# Alkane with thirty carbons: a lower bound proved in Lean

## Problem

I want a rigorous lower bound on the ground-state energy of the straight-chain alkane C₃₀H₆₂. The carbons form a flat zigzag (the all-trans form), and every bond lies along a diagonal of a cube, so all angles are tetrahedral. The C–C bonds are 2.893 bohr long and the C–H bonds 2.052. The Hamiltonian is the nonrelativistic Coulomb one, with fixed point nuclei, and the energy includes their repulsion. The known value, an estimate, is -1180.6 hartree.

## Result

The exact value is at least -1210.806. That is below the reference value by 2.6% of that value's size.

## The claim in Lean 4

```lean
import Mathlib

open MeasureTheory

abbrev Space := EuclideanSpace ℝ (Fin 3)

/-- The Coulomb energy of electrons at `x`, among nuclei given as (charge, position). -/
noncomputable def potential {N : ℕ} (nuclei : List (ℝ × Space)) (x : Fin N → Space) : ℝ :=
  ∑ i, ((∑ j ∈ Finset.Iio i, 1 / ‖x i - x j‖) - (nuclei.map fun n => n.1 / ‖x i - n.2‖).sum)

noncomputable def kinetic {N : ℕ} (ψ : (Fin N → Space) → ℝ) (x : Fin N → Space) : ℝ :=
  ∑ i, ∑ k, fderiv ℝ ψ x (Pi.single i (EuclideanSpace.single k 1)) ^ 2 / 2

/-- Every state of `N` electrons, of which the first `up` have spin up, has energy at least `E`. -/
def EnergyAtLeast (N up : ℕ) (nuclei : List (ℝ × Space)) (E : ℝ) : Prop :=
  ∀ ψ : (Fin N → Space) → ℝ, ContDiff ℝ (⊤ : ℕ∞) ψ → HasCompactSupport ψ →
    (∀ i j : Fin N, i ≠ j → (i.val < up ↔ j.val < up) → ∀ x, ψ (x ∘ Equiv.swap i j) = -ψ x) →
    E * ∫ x, ψ x ^ 2 ≤ ∫ x, (kinetic ψ x + potential nuclei x * ψ x ^ 2)

/-- The Coulomb repulsion of the nuclei, with each pair counted once. -/
noncomputable def nuclearRepulsion : List (ℝ × Space) → ℝ
  | [] => 0
  | n :: rest => (rest.map fun m => n.1 * m.1 / ‖n.2 - m.2‖).sum + nuclearRepulsion rest

/-- The electrons' energy plus the nuclei's repulsion is at least `E` in every state. -/
def TotalEnergyAtLeast (N up : ℕ) (nuclei : List (ℝ × Space)) (E : ℝ) : Prop :=
  EnergyAtLeast N up nuclei (E - nuclearRepulsion nuclei)

/-- The position of carbon `k` in the zigzag. -/
noncomputable def carbon (k : ℕ) : Space := !₂[1.67 * k, 1.67 * k, -0.835 * (-1) ^ k]

/-- A hydrogen on carbon `k`, along the cube diagonal `u`. -/
noncomputable def hydrogen (k : ℕ) (u : Space) : ℝ × Space := (1, carbon k + (1.1848 : ℝ) • u)

/-- The alkane with `n ≥ 1` carbons: a hydrogen at each end, and `n` CH₂ groups. -/
noncomputable def alkane (n : ℕ) : List (ℝ × Space) :=
  [hydrogen 0 !₂[-1, -1, 1], hydrogen (n - 1) !₂[1, 1, (-1) ^ (n - 1)]] ++
    (List.range n).flatMap fun k : ℕ =>
      [(6, carbon k), hydrogen k !₂[1, -1, -(-1) ^ k], hydrogen k !₂[-1, 1, -(-1) ^ k]]

def Claim (bound : ℝ) : Prop :=
  TotalEnergyAtLeast 242 121 (alkane 30) bound
```

## Numerical facts

These assertions were checked in ball arithmetic. The proof assumes them, as the proposition `Facts` about exact real numbers, with their definitions in the namespace `Numerics`. A body of `...` stands for an array in the certificate.

```python
# The finite facts behind Solution.lean. Each definition here unfolds to the one of similar name there.
# A Gaussian is seven numbers: exp(-sum a_i x_i^2 + 2 sum b_i x_i + c).
bits = 128
pi3 = pi ** 3
LL = 1.67 * sqrt(2)
sE = real(1)
sO = -1
sZ = real(0)
def II(g0: Real, g1: Real, g2: Real, g3: Real, g4: Real, g5: Real, g6: Real) -> Real:
    return sqrt(pi3 / (g0 * g1 * g2)) * exp(g3 * g3 / g0 + g4 * g4 / g1 + g5 * g5 / g2 + g6)
def kin1(a: Real, b: Real, c: Real, d: Real) -> Real:
    return 2 * a * c / (a + c) - 4 * ((b * c - a * d) / (a + c)) ** 2
def K7(g0: Real, g1: Real, g2: Real, g3: Real, g4: Real, g5: Real, g6: Real, h0: Real, h1: Real, h2: Real, h3: Real, h4: Real, h5: Real, h6: Real) -> Real:
    return II(g0 + h0, g1 + h1, g2 + h2, g3 + h3, g4 + h4, g5 + h5, g6 + h6) * (kin1(g0, g3, h0, h3) + kin1(g1, g4, h1, h4) + kin1(g2, g5, h2, h5))
def ht(a: Real, b: Real, c: Real, x: Real, y: Real, z: Real) -> Real:
    return exp(-(x / a + y / b + z / c)) / sqrt(pi3 * (a * b * c))
def isoG(j: Nat, a: Real, x: Real, y: Real, z: Real) -> Real:
    return a if j < 3 else a * x if j == 3 else a * y if j == 4 else a * z if j == 5 else -a * (x * x + y * y + z * z)
def exm(s: Real) -> Real:
    return exp(s) - s

# The 34 slabs and their nuclei.
def ty(k: Nat) -> Nat:
    return 0 if k < 30 else 1 if k < 32 else 2
def pa(k: Nat) -> Nat:
    return 0 if k < 30 else k % 2
def pc(k: Nat) -> Nat:
    return k if k < 30 else k // 2 + k
@table(34)
def po(k: Nat) -> Real:
    return real(k) if k < 30 else 14 - real(k // 2) if k % 2 == 0 else real(k // 2 + 15)
@table(3, 3)
def Zn(t: Nat, j: Nat) -> Real:
    return (real(6) if j == 0 else 1) if t == 0 else real(1) if t == 1 and j == 0 else 0
@table(3, 3, 3)
def Rn(t: Nat, j: Nat, i: Nat) -> Real:
    return (0.4852 * sqrt(2) if i == 0 else 0 if i == 1 else -0.3498) if t == 1 and j == 0 else 0 if i == 0 else (0 if j == 0 else 1.1848 * sqrt(2) if j == 1 else -1.1848 * sqrt(2)) if i == 1 else -0.835 if j == 0 else -2.0198
@table(34, 3, 3)
def NX(k: Nat, j: Nat, i: Nat) -> Real:
    return (-1) ** pa(k) * Rn(ty(k), j, 0) + po(k) * LL if i == 0 else Rn(ty(k), j, 1) if i == 1 else (-1) ** pc(k) * Rn(ty(k), j, 2)
def dist2(k: Nat, j: Nat, l: Nat, i: Nat) -> Real:
    return (NX(k, j, 0) - NX(l, i, 0)) ** 2 + (NX(k, j, 1) - NX(l, i, 1)) ** 2 + (NX(k, j, 2) - NX(l, i, 2)) ** 2
NN = sum(Zn(ty(k), j) * sum(Zn(ty(l), i) * (0 if k == l and j == i else 1 / sqrt(dist2(k, j, l, i))) for l in range(34) for i in range(3)) for k in range(34) for j in range(3)) / 2

# The split of 1/r into a smooth positive definite part and short-range parts.
def kerv(a: Real, b: Real, y: Real, h: Real) -> Real:
    return a * y - h * abs(4 * a - b * y) - 4 * abs(b) * h * h
def lamW() -> Real: ...
def sa() -> Real: ...
def nu() -> Real: ...
def nd() -> Nat: ...
def dd(i0: Nat) -> Real: ...
def dc(i0: Nat) -> Real: ...
def tl() -> Real: ...
def eps1() -> Real: ...
def eps2() -> Real: ...
def zeta() -> Real: ...
def KK() -> Real: ...
def nr() -> Nat: ...
def nseg() -> Nat: ...
def segi(i0: Nat) -> Nat: ...
def segr(i0: Nat) -> Real: ...
def segh(i0: Nat) -> Real: ...
def cU(i0: Nat, i1: Nat) -> Real: ...
def dU(i0: Nat, i1: Nat, i2: Nat) -> Real: ...
def cW(i0: Nat, i1: Nat) -> Real: ...
def aW(i0: Nat, i1: Nat) -> Real: ...
def ow(i0: Nat, i1: Nat) -> Nat: ...
def nkW() -> Nat: ...
def kkW(i0: Nat) -> Real: ...
def vkW(i0: Nat) -> Real: ...
def mkW() -> Nat: ...
def hkW(i0: Nat) -> Real: ...
@table(mkW() + 1)
def rkW(i: Nat) -> Real:
    return hkW(0) * (exp(hkW(1) * i) - 1)
assert 0 < nkW() and all(0 <= kkW(j) and 0 <= vkW(j) for j in range(nkW())) and 0 < lamW() and rkW(0) <= 0 and vkW(0) == 0 and 1 <= kkW(0) * (4 * rkW(mkW()) + lamW()) and all(1 <= kerv(sum(kkW(j) * exp(-vkW(j) * rkW(i)) for j in range(nkW())), sum(kkW(j) * vkW(j) * exp(-vkW(j) * rkW(i)) for j in range(nkW())), 4 * rkW(i) + lamW(), rkW(i + 1) - rkW(i)) for i in range(mkW()))  # kerW
def nU(t: Nat) -> Nat:
    return 11 if t == 0 else 14 if t == 1 else 0
def nW(t: Nat) -> Nat:
    return 50 if t == 0 else 14 if t == 1 else 0
@table(3, 14, 7)
def gU(t: Nat, p: Nat, j: Nat) -> Real:
    return ((dU(t, p, j) if j < 3 else dU(t, p, j - 3) * dU(t, p, j)) * LL if j == 3 else (dU(t, p, j) if j < 3 else dU(t, p, j - 3) * dU(t, p, j)) if j < 6 else 0) if j < 6 else dU(t, p, 6) - (dU(t, p, 0) * (dU(t, p, 3) * LL) ** 2 + dU(t, p, 1) * dU(t, p, 4) ** 2 + dU(t, p, 2) * dU(t, p, 5) ** 2)
def cV(t: Nat, p: Nat) -> Real:
    return cU(t, p) if p < nU(t) else -cW(t, p - nU(t))
def gV(t: Nat, p: Nat, j: Nat) -> Real:
    return gU(t, p, j) if p < nU(t) else isoG(j, aW(t, p - nU(t)), Rn(t, ow(t, p - nU(t)), 0), Rn(t, ow(t, p - nU(t)), 1), Rn(t, ow(t, p - nU(t)), 2))
@table(nr() + 1)
def rr(i: Nat) -> Real:
    return sum(segr(k) * exp(segh(k) * (i - segi(k))) if segi(k) <= i and i < segi(k + 1) else 0 for k in range(nseg()))
@table(nkW())
def kw(j: Nat) -> Real:
    return nu() * kkW(j) / sqrt(pi3 * (2 / sa() + vkW(j)) ** 3)
@table(nkW())
def vw(j: Nat) -> Real:
    return 1 / (2 / sa() + vkW(j))
def wf(s: Real) -> Real:
    return sum(kw(j) * exp(-vw(j) * s) for j in range(nkW()))
def Df(s: Real) -> Real:
    return sum(dd(j) * exp(-dc(j) * s) for j in range(nd()))
@table(nr() + 1)
def rsq(i: Nat) -> Real:
    return rr(i) ** 2
@table(nr() + 1)
def wr(i: Nat) -> Real:
    return wf(rsq(i))
@table(3, 3, 50)
def cWj(t: Nat, j: Nat, p: Nat) -> Real:
    return cW(t, p) if ow(t, p) == j else 0
assert (0 < sa() and 0 < nu() and 0 < tl()) and (0 <= zeta() and 0 < eps2() and 0 < KK() and 1 <= eps2() * rr(nr())) and (all(0 <= kw(j) and 0 <= vw(j) for j in range(nkW())) and rr(0) <= 0 and all(0 <= rr(i) for i in range(nr() + 1))) and (dc(0) <= 0 and 0 < Df(0) and all(j == 0 or (dd(j) <= 0 and dc(0) <= dc(j)) for j in range(nd()))) and wr(nr()) + 1 / Df(rsq(nr())) <= eps1() and all((wr(i) + 1 / Df(rsq(i)) - eps1()) * rr(i + 1) <= 1 for i in range(nr())) and all(all(((0 < gU(t, p, 0) and 0 < gU(t, p, 1) and 0 < gU(t, p, 2)) and gU(t, p, 0) < sa() and gU(t, p, 1) < sa() and gU(t, p, 2) < sa()) for p in range(nU(t))) and all(ow(t, p) < 3 and 0 < aW(t, p) for p in range(nW(t))) and all(0 <= Zn(t, j) and all(0 <= cWj(t, j, p) and 0 <= aW(t, p) for p in range(nW(t))) and (Zn(t, j) == 0 or all(Zn(t, j) <= (Zn(t, j) * (zeta() * wr(i + 1) + eps2()) + sum(cWj(t, j, p) * exp(-aW(t, p) * rsq(i + 1)) for p in range(nW(t)))) * max(rr(i), 1 / KK()) for i in range(nr()))) for j in range(3)) for t in range(3))  # ok1

# The mean field.
@table(34, 14, 7)
def gM(k: Nat, p: Nat, j: Nat) -> Real:
    return (-1) ** pa(k) * gU(ty(k), p, 3) + gU(ty(k), p, 0) * (po(k) * LL) if j == 3 else (-1) ** pc(k) * gU(ty(k), p, 5) if j == 5 else gU(ty(k), p, 6) - (gU(ty(k), p, 0) * (po(k) * LL) + 2 * (-1) ** pa(k) * gU(ty(k), p, 3)) * (po(k) * LL) if j == 6 else gU(ty(k), p, j)
@table(3, 14, 7)
def gD(t: Nat, p: Nat, j: Nat) -> Real:
    return gU(t, p, j) * sa() / (sa() - gU(t, p, j % 3)) if j < 6 else gU(t, p, 6) - (gU(t, p, 3) ** 2 / (sa() - gU(t, p, 0)) + gU(t, p, 4) ** 2 / (sa() - gU(t, p, 1)) + gU(t, p, 5) ** 2 / (sa() - gU(t, p, 2))) + log(sa() ** 3 / ((sa() - gU(t, p, 0)) * (sa() - gU(t, p, 1)) * (sa() - gU(t, p, 2)))) / 2
@table(34, 14, 7)
def gMD(k: Nat, p: Nat, j: Nat) -> Real:
    return (-1) ** pa(k) * gD(ty(k), p, 3) + gD(ty(k), p, 0) * (po(k) * LL) if j == 3 else (-1) ** pc(k) * gD(ty(k), p, 5) if j == 5 else gD(ty(k), p, 6) - (gD(ty(k), p, 0) * (po(k) * LL) + 2 * (-1) ** pa(k) * gD(ty(k), p, 3)) * (po(k) * LL) if j == 6 else gD(ty(k), p, j)
def Gf(g0: Real, g1: Real, g2: Real, g3: Real, g4: Real, g5: Real, g6: Real, x: Real, y: Real, z: Real) -> Real:
    return exp((-g0 * x ** 2 + 2 * g3 * x) + (-g1 * y ** 2 + 2 * g4 * y) + (-g2 * z ** 2 + 2 * g5 * z) + g6)
def R7(g0: Real, g1: Real, g2: Real, g3: Real, g4: Real, g5: Real, g6: Real, h0: Real, h1: Real, h2: Real, h3: Real, h4: Real, h5: Real, h6: Real) -> Real:
    return (K7(g0, g1, g2, g3, g4, g5, g6, h0, h1, h2, h3, h4, h5, h6) + lamW() * II(g0 + h0, g1 + h1, g2 + h2, g3 + h3, g4 + h4, g5 + h5, g6 + h6)) / nu()
UN = sum(Zn(ty(k), j) * sum(cU(ty(l), p) * Gf(gM(l, p, 0), gM(l, p, 1), gM(l, p, 2), gM(l, p, 3), gM(l, p, 4), gM(l, p, 5), gM(l, p, 6), NX(k, j, 0), NX(k, j, 1), NX(k, j, 2)) for l in range(34) for p in range(nU(ty(l)))) for k in range(34) for j in range(3))
UU = sum(cU(ty(k), p) * sum(R7(gMD(k, p, 0), gMD(k, p, 1), gMD(k, p, 2), gMD(k, p, 3), gMD(k, p, 4), gMD(k, p, 5), gMD(k, p, 6), gMD(l, q, 0), gMD(l, q, 1), gMD(l, q, 2), gMD(l, q, 3), gMD(l, q, 4), gMD(l, q, 5), gMD(l, q, 6)) * cU(ty(l), q) for l in range(34) for q in range(nU(ty(l)))) for k in range(34) for p in range(nU(ty(k))))
WN = sum(Zn(ty(k), j) * sum(Zn(ty(l), i) * wf(dist2(k, j, l, i)) for l in range(34) for i in range(3)) for k in range(34) for j in range(3))

# The partition of the kinetic energy into slabs, and the test functions that the slabs share.
def ca() -> Real: ...
def cc() -> Real: ...
def dl() -> Real: ...
def kp() -> Real: ...
def mu() -> Real: ...
def lam(i0: Nat) -> Real: ...
def npub() -> Nat: ...
def dP(i0: Nat, i1: Nat) -> Real: ...
def NG() -> Nat: ...
def dG(i0: Nat, i1: Nat) -> Real: ...
def gx(i0: Nat, i1: Nat) -> Nat: ...
def inv(i0: Nat, i1: Nat) -> Nat: ...
def chi(j: Nat) -> Real:
    return ca() if j == 0 else cc() if j == 6 else 0
def nnP1() -> Nat: ...
def biP1(i0: Nat, i1: Nat) -> Nat: ...
def bIP1(i0: Nat, i1: Nat) -> Real: ...
def chP1(i0: Nat) -> Nat: ...
def axP1(i0: Nat) -> Nat: ...
def bxP1(i: Nat, j: Nat) -> Real:
    return bIP1(biP1(j % 3, i), j // 3)
@table(34)
def bcP1(p: Nat) -> Real:
    return -exp(2 * cc())
@table(34, 7)
def bgP1(p: Nat, j: Nat) -> Real:
    return isoG(j, 2 * ca(), po(p) * LL, 0, 0)
@table(34)
def bRP1(p: Nat) -> Real:
    return 8 + (max(1, 10.5 + log(-bcP1(p) / (1)) + bgP1(p, 3) ** 2 / bgP1(p, 0) + bgP1(p, 4) ** 2 / bgP1(p, 1) + bgP1(p, 5) ** 2 / bgP1(p, 2) + bgP1(p, 6)) if bcP1(p) < 0 else 6 if bcP1(p) < 100 else 10)
@table(34, 3)
def blP1(p: Nat, d: Nat) -> Real:
    return bgP1(p, d + 3) / bgP1(p, d) - sqrt(bRP1(p) / bgP1(p, d))
@table(34, 3)
def bhP1(p: Nat, d: Nat) -> Real:
    return bgP1(p, d + 3) / bgP1(p, d) + sqrt(bRP1(p) / bgP1(p, d))
bsP1 = 1 - sum(max(-bcP1(p), 0) * exp(bgP1(p, 3) ** 2 / bgP1(p, 0) + bgP1(p, 4) ** 2 / bgP1(p, 1) + bgP1(p, 5) ** 2 / bgP1(p, 2) + bgP1(p, 6) - bRP1(p)) for p in range(34))
def bvP1(i: Nat, m0: Real, m1: Real, m2: Real, h0: Real, h1: Real, h2: Real) -> Real:
    q0 = h0 * h0 / 4
    x0 = bxP1(i, 0)
    x1 = bxP1(i, 1)
    x2 = bxP1(i, 2)
    x3 = bxP1(i, 3)
    x4 = bxP1(i, 4)
    x5 = bxP1(i, 5)
    q1 = h1 * h1 / 4
    q2 = h2 * h2 / 4
    @table(34)
    def far(p: Nat) -> Nat:
        return 1 if x4 < blP1(p, 1) or bhP1(p, 1) < x1 or x5 < blP1(p, 2) or bhP1(p, 2) < x2 or x3 < blP1(p, 0) or bhP1(p, 0) < x0 else 0
    @table(34)
    def A(p: Nat) -> Real:
        return 0 if far(p) == 1 else bgP1(p, 3) - bgP1(p, 0) * m0
    @table(34)
    def B(p: Nat) -> Real:
        return 0 if far(p) == 1 else bgP1(p, 4) - bgP1(p, 1) * m1
    @table(34)
    def C(p: Nat) -> Real:
        return 0 if far(p) == 1 else bgP1(p, 5) - bgP1(p, 2) * m2
    @table(34)
    def E(p: Nat) -> Real:
        return 0 if far(p) == 1 else bcP1(p) * exp((A(p) + bgP1(p, 3)) * m0 + (B(p) + bgP1(p, 4)) * m1 + (C(p) + bgP1(p, 5)) * m2 + bgP1(p, 6))
    return sum(0 if far(p) == 1 else E(p) * (exm(abs(A(p)) * h0 + abs(B(p)) * h1 + abs(C(p)) * h2) if bcP1(p) < 0 else 1 - (bgP1(p, 0) * q0 + bgP1(p, 1) * q1 + bgP1(p, 2) * q2)) for p in range(34)) - (abs(sum(0 if far(p) == 1 else E(p) * A(p) for p in range(34))) * h0 + abs(sum(0 if far(p) == 1 else E(p) * B(p) for p in range(34))) * h1 + abs(sum(0 if far(p) == 1 else E(p) * C(p) for p in range(34))) * h2)
assert 0 < nnP1() and all((0 < bgP1(p, 0) and 0 < bgP1(p, 1) and 0 < bgP1(p, 2)) and all(bxP1(0, d) <= blP1(p, d) and bhP1(p, d) <= bxP1(0, d + 3) for d in range(3)) for p in range(34)) and 0 <= bsP1 and all((0 <= bsP1 + bvP1(i, (bxP1(i, 0) + bxP1(i, 3)) / 2, (bxP1(i, 1) + bxP1(i, 4)) / 2, (bxP1(i, 2) + bxP1(i, 5)) / 2, bxP1(i, 3) - bxP1(i, 0), bxP1(i, 4) - bxP1(i, 1), bxP1(i, 5) - bxP1(i, 2))) if chP1(i) == 0 else (i + chP1(i) < nnP1() and all(bxP1(i + 1, d) <= bxP1(i, d) and bxP1(i, d + 3) <= bxP1(i + chP1(i), d + 3) and ((bxP1(i + chP1(i), d) <= bxP1(i + 1, d + 3)) if d == axP1(i) else (bxP1(i + chP1(i), d) <= bxP1(i, d) and bxP1(i, d + 3) <= bxP1(i + 1, d + 3))) for d in range(3))) for i in range(nnP1()))  # boxP1
def nnP2() -> Nat: ...
def biP2(i0: Nat, i1: Nat) -> Nat: ...
def bIP2(i0: Nat, i1: Nat) -> Real: ...
def chP2(i0: Nat) -> Nat: ...
def axP2(i0: Nat) -> Nat: ...
def bxP2(i: Nat, j: Nat) -> Real:
    return bIP2(biP2(j % 3, i), j // 3)
@table(34 + 34)
def bcP2(p: Nat) -> Real:
    return -kp() * exp(2 * cc()) * (lam(ty(p)) + 2 * ca() - 4 * ca() * ca() / dl()) if p < 34 else -kp() * exp(2 * cc()) * (4 * ca() * ca() / dl())
@table(34 + 34, 7)
def bgP2(p: Nat, j: Nat) -> Real:
    return (1 / 100 if j == 1 or j == 2 else isoG(j, 2 * ca(), po(p) * LL, 0, 0)) if p < 34 else isoG(j, 2 * ca() + dl(), po(p - 34) * LL, 0, 0)
@table(34 + 34)
def bRP2(p: Nat) -> Real:
    return 8 + (max(1, 10.5 + log(-bcP2(p) / (-mu())) + bgP2(p, 3) ** 2 / bgP2(p, 0) + bgP2(p, 4) ** 2 / bgP2(p, 1) + bgP2(p, 5) ** 2 / bgP2(p, 2) + bgP2(p, 6)) if bcP2(p) < 0 else 6 if bcP2(p) < 100 else 10)
@table(34 + 34, 3)
def blP2(p: Nat, d: Nat) -> Real:
    return bgP2(p, d + 3) / bgP2(p, d) - sqrt(bRP2(p) / bgP2(p, d))
@table(34 + 34, 3)
def bhP2(p: Nat, d: Nat) -> Real:
    return bgP2(p, d + 3) / bgP2(p, d) + sqrt(bRP2(p) / bgP2(p, d))
bsP2 = -mu() - sum(max(-bcP2(p), 0) * exp(bgP2(p, 3) ** 2 / bgP2(p, 0) + bgP2(p, 4) ** 2 / bgP2(p, 1) + bgP2(p, 5) ** 2 / bgP2(p, 2) + bgP2(p, 6) - bRP2(p)) for p in range(34 + 34))
def bvP2(i: Nat, m0: Real, m1: Real, m2: Real, h0: Real, h1: Real, h2: Real) -> Real:
    q0 = h0 * h0 / 4
    x0 = bxP2(i, 0)
    x1 = bxP2(i, 1)
    x2 = bxP2(i, 2)
    x3 = bxP2(i, 3)
    x4 = bxP2(i, 4)
    x5 = bxP2(i, 5)
    q1 = h1 * h1 / 4
    q2 = h2 * h2 / 4
    @table(34 + 34)
    def far(p: Nat) -> Nat:
        return 1 if x4 < blP2(p, 1) or bhP2(p, 1) < x1 or x5 < blP2(p, 2) or bhP2(p, 2) < x2 or x3 < blP2(p, 0) or bhP2(p, 0) < x0 else 0
    @table(34 + 34)
    def A(p: Nat) -> Real:
        return 0 if far(p) == 1 else bgP2(p, 3) - bgP2(p, 0) * m0
    @table(34 + 34)
    def B(p: Nat) -> Real:
        return 0 if far(p) == 1 else bgP2(p, 4) - bgP2(p, 1) * m1
    @table(34 + 34)
    def C(p: Nat) -> Real:
        return 0 if far(p) == 1 else bgP2(p, 5) - bgP2(p, 2) * m2
    @table(34 + 34)
    def E(p: Nat) -> Real:
        return 0 if far(p) == 1 else bcP2(p) * exp((A(p) + bgP2(p, 3)) * m0 + (B(p) + bgP2(p, 4)) * m1 + (C(p) + bgP2(p, 5)) * m2 + bgP2(p, 6))
    return sum(0 if far(p) == 1 else E(p) * (exm(abs(A(p)) * h0 + abs(B(p)) * h1 + abs(C(p)) * h2) if bcP2(p) < 0 else 1 - (bgP2(p, 0) * q0 + bgP2(p, 1) * q1 + bgP2(p, 2) * q2)) for p in range(34 + 34)) - (abs(sum(0 if far(p) == 1 else E(p) * A(p) for p in range(34 + 34))) * h0 + abs(sum(0 if far(p) == 1 else E(p) * B(p) for p in range(34 + 34))) * h1 + abs(sum(0 if far(p) == 1 else E(p) * C(p) for p in range(34 + 34))) * h2)
assert 0 < nnP2() and all((0 < bgP2(p, 0) and 0 < bgP2(p, 1) and 0 < bgP2(p, 2)) and all(bxP2(0, d) <= blP2(p, d) and bhP2(p, d) <= bxP2(0, d + 3) for d in range(3)) for p in range(34 + 34)) and 0 <= bsP2 and all((0 <= bsP2 + bvP2(i, (bxP2(i, 0) + bxP2(i, 3)) / 2, (bxP2(i, 1) + bxP2(i, 4)) / 2, (bxP2(i, 2) + bxP2(i, 5)) / 2, bxP2(i, 3) - bxP2(i, 0), bxP2(i, 4) - bxP2(i, 1), bxP2(i, 5) - bxP2(i, 2))) if chP2(i) == 0 else (i + chP2(i) < nnP2() and all(bxP2(i + 1, d) <= bxP2(i, d) and bxP2(i, d + 3) <= bxP2(i + chP2(i), d + 3) and ((bxP2(i + chP2(i), d) <= bxP2(i + 1, d + 3)) if d == axP2(i) else (bxP2(i + chP2(i), d) <= bxP2(i, d) and bxP2(i, d + 3) <= bxP2(i + 1, d + 3))) for d in range(3))) for i in range(nnP2()))  # boxP2
@table(npub(), 7)
def gP(i: Nat, j: Nat) -> Real:
    return ((dP(i, j) if j < 3 else dP(i, j - 3) * dP(i, j)) * LL if j == 3 else (dP(i, j) if j < 3 else dP(i, j - 3) * dP(i, j)) if j < 6 else 0) if j < 6 else dP(i, 6) - (dP(i, 0) * (dP(i, 3) * LL) ** 2 + dP(i, 1) * dP(i, 4) ** 2 + dP(i, 2) * dP(i, 5) ** 2)
@table(2 * npub(), 7)
def gPd(b: Nat, j: Nat) -> Real:
    return (-gP(b // 2, j) if b % 2 == 1 and j == 4 else gP(b // 2, j))
@table(2 * npub(), 7)
def dPd(b: Nat, j: Nat) -> Real:
    return (-dP(b // 2, j) if b % 2 == 1 and j == 4 else dP(b // 2, j))
@table(NG(), 7)
def gG(i: Nat, j: Nat) -> Real:
    return ((dG(i, j) if j < 3 else dG(i, j - 3) * dG(i, j)) * LL if j == 3 else (dG(i, j) if j < 3 else dG(i, j - 3) * dG(i, j)) if j < 6 else 0) if j < 6 else dG(i, 6) - (dG(i, 0) * (dG(i, 3) * LL) ** 2 + dG(i, 1) * dG(i, 4) ** 2 + dG(i, 2) * dG(i, 5) ** 2)
@table(2 * NG(), 7)
def gGd(b: Nat, j: Nat) -> Real:
    return (-gG(b // 2, j) if b % 2 == 1 and j == 4 else gG(b // 2, j))
assert all(all(npub() <= inv(k, i) or gx(k, inv(k, i)) == i for i in range(NG())) and all(gx(k, b) < NG() and inv(k, gx(k, b)) == b and all(dG(gx(k, b), j) == ((-1) ** pa(k) * dP(b, j) + po(k) if j == 3 else (-1) ** pc(k) * dP(b, j) if j == 5 else dP(b, j)) for j in range(7)) for b in range(npub())) for k in range(34))  # place

# The particle-hole squares.
def na() -> Nat: ...
def nb() -> Nat: ...
def nt() -> Nat: ...
def ne() -> Nat: ...
def aix(i0: Nat) -> Nat: ...
def bix(i0: Nat) -> Nat: ...
def GGr(i0: Nat, i1: Nat) -> Real: ...
def GGp(i0: Nat, i1: Nat) -> Nat: ...
def CPr(i0: Nat, i1: Nat, i2: Nat) -> Real: ...
def CPp(i0: Nat, i1: Nat) -> Nat: ...
def E0(i0: Nat, i1: Nat, i2: Nat) -> Real: ...
def MM(i0: Nat) -> Real: ...
def ET(i0: Nat) -> Real: ...
def nprod() -> Nat: ...
def rP(i0: Nat, i1: Nat) -> Real: ...
def prd(i0: Nat, i1: Nat) -> Nat: ...
def bkT(i0: Nat, i1: Nat) -> Nat: ...
nt2 = nt() + nt()
nt4 = nt() // 4
@table(nt(), na())
def GG(t: Nat, s: Nat) -> Real:
    return GGr(t % nt4, GGp(t // nt4, s))
@table(nt2, nb())
def CP(t: Nat, s: Nat) -> Real:
    return CPr(t // nt(), t % nt4, CPp(t // nt4 % 4, s))
assert 0 < ne() and 0 <= ca() and 0 < dl() and 0 <= kp() and 0 < KK() and kp() + 242 / KK() <= 1 / 2 and all((0 < gP(b, 0) and 0 < gP(b, 1) and 0 < gP(b, 2)) for b in range(npub())) and all(bix(b) < 2 * npub() for b in range(nb()))  # basic
@table(na(), 7)
def gA(s: Nat, j: Nat) -> Real:
    return gPd(aix(s), j) * sa() / (sa() - gPd(aix(s), j % 3)) if j < 6 else gPd(aix(s), 6) - (gPd(aix(s), 3) ** 2 / (sa() - gPd(aix(s), 0)) + gPd(aix(s), 4) ** 2 / (sa() - gPd(aix(s), 1)) + gPd(aix(s), 5) ** 2 / (sa() - gPd(aix(s), 2))) + log(sa() ** 3 / ((sa() - gPd(aix(s), 0)) * (sa() - gPd(aix(s), 1)) * (sa() - gPd(aix(s), 2)))) / 2
@table(30, na(), 7)
def gAm(d: Nat, s: Nat, j: Nat) -> Real:
    return (-1) ** 0 * gA(s, 3) + gA(s, 0) * (d * LL) if j == 3 else (-1) ** d * gA(s, 5) if j == 5 else gA(s, 6) - (gA(s, 0) * (d * LL) + 2 * (-1) ** 0 * gA(s, 3)) * (d * LL) if j == 6 else gA(s, j)
@table(nb(), 7)
def gB(s: Nat, j: Nat) -> Real:
    return gPd(bix(s), j)
@table(ne(), nb(), 7)
def gBm(d: Nat, s: Nat, j: Nat) -> Real:
    return (-1) ** 0 * gB(s, 3) + gB(s, 0) * (d * LL) if j == 3 else (-1) ** d * gB(s, 5) if j == 5 else gB(s, 6) - (gB(s, 0) * (d * LL) + 2 * (-1) ** 0 * gB(s, 3)) * (d * LL) if j == 6 else gB(s, j)
@table(7, na(), na())
def Gm0(d: Nat, i: Nat, j: Nat) -> Real:
    return R7(gA(i, 0), gA(i, 1), gA(i, 2), gA(i, 3), gA(i, 4), gA(i, 5), gA(i, 6), gAm(d, j, 0), gAm(d, j, 1), gAm(d, j, 2), gAm(d, j, 3), gAm(d, j, 4), gAm(d, j, 5), gAm(d, j, 6))
@table(7, nt(), na())
def Gm1(d: Nat, u: Nat, i: Nat) -> Real:
    return sum(Gm0(d, i, j) * GG(u, j) for j in range(na()))
@table(7, nt(), nt())
def Gm(d: Nat, t: Nat, u: Nat) -> Real:
    return sum(GG(t, i) * Gm1(d, u, i) for i in range(na()))
@table(ne(), nb(), nb())
def SS0(d: Nat, i: Nat, j: Nat) -> Real:
    return II(gB(i, 0) + gBm(d, j, 0), gB(i, 1) + gBm(d, j, 1), gB(i, 2) + gBm(d, j, 2), gB(i, 3) + gBm(d, j, 3), gB(i, 4) + gBm(d, j, 4), gB(i, 5) + gBm(d, j, 5), gB(i, 6) + gBm(d, j, 6))
@table(ne(), nt2, nb())
def SS1(d: Nat, u: Nat, i: Nat) -> Real:
    return sum(SS0(d, i, j) * CP(u, j) for j in range(nb()))
@table(ne(), nt2, nt2)
def SS(d: Nat, t: Nat, u: Nat) -> Real:
    return sum(CP(t, i) * SS1(d, u, i) for i in range(nb()))
@table(na())
def gabs(i: Nat) -> Real:
    return sum(abs(GG(t, i)) for t in range(nt()))
tail = 60 * sum(0 if d < 7 else sum(gabs(i) * sum(abs(R7(gA(i, 0), gA(i, 1), gA(i, 2), gA(i, 3), gA(i, 4), gA(i, 5), gA(i, 6), gAm(d, j, 0), gAm(d, j, 1), gAm(d, j, 2), gAm(d, j, 3), gAm(d, j, 4), gAm(d, j, 5), gAm(d, j, 6))) * gabs(j) for j in range(na())) for i in range(na())) for d in range(30))
def Gt(d: Nat, t: Nat, u: Nat) -> Real:
    return (Gm(d, t, u) if d < 7 else 0) + (tail if d == 0 and t == u else 0)
def EE(d: Nat, t: Nat, u: Nat) -> Real:
    return E0(d, t, u) if d < ne() else 0
def TBa(d: Nat, t: Nat, u: Nat) -> Real:
    return EE(d, t, u) - (real(1) if d == 0 else 2) * Gt(d, t, u)
def TBb(d: Nat, t: Nat, u: Nat) -> Real:
    return EE(d, t, u) + (2 * MM(t) if d == 0 and t == u else 0)
def TBd(d: Nat, t: Nat, u: Nat) -> Real:
    return (1 + 2 * MM(t) if d == 0 and t == u else 0)
@table(nt2, nt2, 30)
def TB(i: Nat, j: Nat, d: Nat) -> Real:
    return ((TBa(d, i, j) if j < nt() else TBb(d, i, j - nt())) if i < nt() else (EE(d, i - nt(), j) if j < nt() else TBd(d, i - nt(), j - nt())))
@table(30, 30)
def trc(k: Nat, d: Nat) -> Real:
    return cos(pi * (2 * k + 1) / (2 * 30) * d)
def TCc(k: Nat, i: Nat, j: Nat) -> Real:
    return sum(trc(k, d) * TB(i, j, d) for d in range(30))
@table(30, 30)
def trs(k: Nat, d: Nat) -> Real:
    return sin(pi * (2 * k + 1) / (2 * 30) * d)
def TCs(k: Nat, i: Nat, j: Nat) -> Real:
    return sum(trs(k, d) * TB(i, j, d) for d in range(30))
@table(30, 30)
def trn(k: Nat, d: Nat) -> Real:
    return -sin(pi * (2 * k + 1) / (2 * 30) * d)
def TCn(k: Nat, i: Nat, j: Nat) -> Real:
    return sum(trn(k, d) * TB(i, j, d) for d in range(30))
assert all(((0 < gPd(aix(s), 0) and 0 < gPd(aix(s), 1) and 0 < gPd(aix(s), 2)) and gPd(aix(s), 0) < sa() and gPd(aix(s), 1) < sa() and gPd(aix(s), 2) < sa()) for s in range(na())) and all((0 < gB(s, 0) and 0 < gB(s, 1) and 0 < gB(s, 2)) for s in range(nb())) and all(MM(t) * MM(t) < ET(t) * (1 - ET(t)) for t in range(nt())) and all(psd(nt2 + nt2, lambda i, j: ((TCc(k, i, j) if j < nt2 else TCs(k, i, j - nt2)) if i < nt2 else (TCn(k, i - nt2, j) if j < nt2 else TCc(k, i - nt2, j - nt2)))) for k in range(30))  # ok2
def AEa(d: Nat, t: Nat, u: Nat) -> Real:
    return -(EE(d, t, u) + (ET(t) if d == 0 and t == u else 0)) * SS(d, nt() + t, nt() + u) / 2
def AEb(d: Nat, t: Nat, u: Nat) -> Real:
    return 0
def AEc(d: Nat, t: Nat, u: Nat) -> Real:
    return (-2 * MM(t) * SS(0, t, nt() + t) if d == 0 and t == u else 0)
def AEd(d: Nat, t: Nat, u: Nat) -> Real:
    return (EE(d, t, u) + (ET(t) - 2 if d == 0 and t == u else 0)) * SS(d, t, u) / 2
@table(ne(), nt2, nt2)
def AE(d: Nat, i: Nat, j: Nat) -> Real:
    return ((AEa(d, i, j) if j < nt() else AEb(d, i, j - nt())) if i < nt() else (AEc(d, i - nt(), j) if j < nt() else AEd(d, i - nt(), j - nt())))
@table(nt2, na())
def GA(k: Nat, s: Nat) -> Real:
    return GG(k, s) if k < nt() else GG(k - nt(), s)
@table(nt2, nb())
def CB(k: Nat, b: Nat) -> Real:
    return CP(nt() + k, b) if k < nt() else -CP(k - nt(), b)
def bk(s: Nat, p: Nat) -> Nat:
    return bkT(p, s)
def rPd(b: Nat, j: Nat) -> Real:
    return (-rP(b // 2, j) if b % 2 == 1 and j == 4 else rP(b // 2, j))
def im1(k: Nat) -> Nat:
    return k if k < 2 * nt4 else k + 2 * nt4
def im2(k: Nat) -> Nat:
    return im1(k) + 2 * nt4
def imv(k: Nat) -> Nat:
    return 2 * (k // nt() * 2 * nt4 + k % (2 * nt4)) + k // (2 * nt4) % 2
def mirA(b: Nat) -> Nat:
    return GGp(2, b)
def mirB(b: Nat) -> Nat:
    return CPp(2, b)
assert all(all(nb() <= bk(s, p) or prd(s, bk(s, p)) == p for p in range(2 * nprod())) and all((prd(s, b) < 2 * nprod() and bk(s, prd(s, b)) == b and all((dPd(aix(s), j) if j < 3 else dPd(aix(s), j - 3) * dPd(aix(s), j)) + (dPd(bix(b), j) if j < 3 else dPd(bix(b), j - 3) * dPd(bix(b), j)) == rPd(prd(s, b), j) for j in range(6))) or all(GA(im1(k), s) == 0 or CB(im1(k), b) == 0 for k in range(nt())) for b in range(nb())) for s in range(na()))  # prod
assert all(aix(s) < 2 * npub() for s in range(na()))  # aix
assert all(mirA(b) < na() and mirA(mirA(b)) == b and aix(mirA(b)) // 2 == aix(b) // 2 and (aix(mirA(b)) != aix(b) or dP(aix(b) // 2, 4) == 0) for b in range(na())) and all(mirB(b) < nb() and mirB(mirB(b)) == b and bix(mirB(b)) // 2 == bix(b) // 2 and (bix(mirB(b)) != bix(b) or dP(bix(b) // 2, 4) == 0) for b in range(nb())) and all(imv(k) < 2 * nt() and (im1(imv(k) // 2) if imv(k) % 2 == 0 else im2(imv(k) // 2)) == k for k in range(nt2)) and all((im1(k) < nt2 and im2(k) < nt2 and imv(im1(k)) == 2 * k and imv(im2(k)) == 2 * k + 1) and all(GA(im2(k), b) == GA(im1(k), mirA(b)) for b in range(na())) and all(CP(im2(k), b) == CP(im1(k), mirB(b)) and CB(im2(k), b) == CB(im1(k), mirB(b)) for b in range(nb())) for k in range(nt()))  # half
@table(nt(), na())
def GH(k: Nat, s: Nat) -> Real:
    return GA(im1(k), s)
@table(nt(), nb())
def CH(k: Nat, b: Nat) -> Real:
    return CB(im1(k), b)
@table(nt(), nb())
def ZH(k: Nat, b: Nat) -> Real:
    return 2 * CP(im1(k), b)
@table(na(), nb())
def kx(s: Nat, b: Nat) -> Real:
    return exp(gPd(aix(s), 6) + gB(b, 6))
@table(nt(), 2 * nprod())
def Yd(k: Nat, p: Nat) -> Real:
    return sum(GH(k, s) * CH(k, bk(s, p)) * kx(s, bk(s, p)) if bk(s, p) < nb() else 0 for s in range(na()))
@table(nprod(), 7)
def gY(i: Nat, j: Nat) -> Real:
    return (rP(i, j) * LL if j == 3 else rP(i, j) if j < 6 else 0) - chi(j)
@table(2 * nprod(), 7)
def gYd(b: Nat, j: Nat) -> Real:
    return (-gY(b // 2, j) if b % 2 == 1 and j == 4 else gY(b // 2, j))

# The pair squares.
def nh0() -> Nat: ...
def dL0(i0: Nat, i1: Nat) -> Real: ...
def nE() -> Nat: ...
def nF() -> Nat: ...
def nI() -> Nat: ...
def nZ() -> Nat: ...
def fix(i0: Nat) -> Nat: ...
def pr1(i0: Nat) -> Nat: ...
def pr2(i0: Nat) -> Nat: ...
def pinv(i0: Nat, i1: Nat) -> Nat: ...
def B0(i0: Nat, i1: Nat) -> Real: ...
def nB(i0: Nat) -> Nat: ...
def nS(i0: Nat) -> Nat: ...
def uu(i0: Nat, i1: Nat, i2: Nat) -> Real: ...
def W0(i0: Nat, i1: Nat, i2: Nat) -> Real: ...
def sg(i0: Nat, i1: Nat) -> Real: ...
def PT(i0: Nat, i1: Nat) -> Real: ...
def Pv(i0: Nat, i1: Nat) -> Real: ...
def Pq(i0: Nat, i1: Nat) -> Nat: ...
def Pm(i0: Nat, i1: Nat) -> Nat: ...
def Pi(i0: Nat, i1: Nat) -> Nat: ...
def Ps(i0: Nat, i1: Nat) -> Real: ...
@table(nh0(), 7)
def gL0(i: Nat, j: Nat) -> Real:
    return ((dL0(i, j) if j < 3 else dL0(i, j - 3) * dL0(i, j)) * LL if j == 3 else (dL0(i, j) if j < 3 else dL0(i, j - 3) * dL0(i, j)) if j < 6 else 0) if j < 6 else dL0(i, 6) - (dL0(i, 0) * (dL0(i, 3) * LL) ** 2 + dL0(i, 1) * dL0(i, 4) ** 2 + dL0(i, 2) * dL0(i, 5) ** 2)
def gL0d(b: Nat, j: Nat) -> Real:
    return (-gL0(b // 2, j) if b % 2 == 1 and j == 4 else gL0(b // 2, j))
@table(nF(), 7)
def gF(s: Nat, j: Nat) -> Real:
    return gL0d(fix(s), j)
@table(2, nI(), nS(0))
def qT(k: Nat, a: Nat, t: Nat) -> Real:
    return sum(PT(a, i) * Ps(Pi(k, t), i) * Pv(Pq(k, t), i) for i in range(nI())) if t < nS(k) else 0
def qq(k: Nat, t: Nat, a: Nat) -> Real:
    return qT(k, a, t)
@table(2, nI(), nS(0))
def mT(k: Nat, a: Nat, t: Nat) -> Real:
    return sum(PT(a, i) * Ps(Pi(k, t), i) * Pv(Pm(k, t), i) for i in range(nI())) if t < nS(k) else 0
def mm(k: Nat, t: Nat, a: Nat) -> Real:
    return mT(k, a, t)
def WW(k: Nat, y: Nat, t: Nat) -> Real:
    return (1 if t % 2 == 0 else sg(k, y)) * W0(k, y, t // 2)
def uM(k: Nat, y: Nat, a: Nat, b: Nat) -> Real:
    return uu(k, y, pinv(a, b)) if pinv(a, b) < nZ() else 0
@table(nI(), nF())
def Bc(a: Nat, s: Nat) -> Real:
    return (real(1) if a == s else 0) if a < nE() else B0(a, s)
@table(nF(), nF())
def SF(i: Nat, j: Nat) -> Real:
    return II(gF(i, 0) + gF(j, 0), gF(i, 1) + gF(j, 1), gF(i, 2) + gF(j, 2), gF(i, 3) + gF(j, 3), gF(i, 4) + gF(j, 4), gF(i, 5) + gF(j, 5), gF(i, 6) + gF(j, 6))
@table(nI(), nF())
def SB(b: Nat, i: Nat) -> Real:
    return sum(SF(i, j) * Bc(b, j) for j in range(nF()))
@table(nI(), nI())
def SI(a: Nat, b: Nat) -> Real:
    return sum(Bc(a, i) * SB(b, i) for i in range(nF()))
tA = exp(-tl() * LL / 2)
@table(3)
def tk(k: Nat) -> Real:
    return (1 + tA * tA if k == 1 else tA) / (1 - tA * tA)
@table(nE(), nE(), 3, 7)
def gT(a: Nat, b: Nat, k: Nat, j: Nat) -> Real:
    return gF(a, j) + gF(b, j) + ((real(k) - 1) * tl() / 4 if j == 3 else 0)
@table(nE(), nE(), 3, nd())
def JI(a: Nat, b: Nat, k: Nat, j: Nat) -> Real:
    return II(gT(a, b, k, 0) + dc(j), gT(a, b, k, 1) + dc(j), gT(a, b, k, 2) + dc(j), gT(a, b, k, 3), gT(a, b, k, 4), gT(a, b, k, 5), gT(a, b, k, 6))
@table(nE(), nE(), 3, nd(), 6)
def JR(a: Nat, b: Nat, k: Nat, j: Nat, i: Nat) -> Real:
    return dc(j) / (gT(a, b, k, i % 3) + dc(j)) * gT(a, b, k, i)
def GG2(a: Nat, b: Nat, x: Nat, y: Nat) -> Real:
    return sum(tk(k) * sum(dd(j) * (JI(x, y, k, j) * II(gT(a, b, k, 0) + JR(x, y, k, j, 0), gT(a, b, k, 1) + JR(x, y, k, j, 1), gT(a, b, k, 2) + JR(x, y, k, j, 2), gT(a, b, k, 3) + JR(x, y, k, j, 3), gT(a, b, k, 4) + JR(x, y, k, j, 4), gT(a, b, k, 5) + JR(x, y, k, j, 5), gT(a, b, k, 6))) for j in range(nd())) for k in range(3))
@table(nZ(), nZ())
def Gam(z: Nat, y: Nat) -> Real:
    return (0 if z < y else (real(1) if z == y else 2) * (GG2(pr1(z), pr1(y), pr2(z), pr2(y))))
@table(2, nB(0), nZ())
def GamU(k: Nat, j: Nat, z: Nat) -> Real:
    return sum(Gam(z, y) * uu(k, j, y) for y in range(nZ()))
assert nE() <= nF() and all((0 < gF(s, 0) and 0 < gF(s, 1) and 0 < gF(s, 2)) for s in range(nF())) and all((0 < gF(s, 0) + dc(0) and 0 < gF(s, 1) + dc(0) and 0 < gF(s, 2) + dc(0)) for s in range(nE())) and all(pr1(z) < nE() and pr2(z) < nE() for z in range(nZ())) and (all(pr1(z) < nI() and pr2(z) < nI() and pinv(pr1(z), pr2(z)) == z for z in range(nZ())) and all(nZ() <= pinv(a, b) or (pr1(pinv(a, b)) == a and pr2(pinv(a, b)) == b) for a in range(nI()) for b in range(nI()))) and all(psd(nB(k), lambda i, j: (real(1) if i == j else 0) - sum(uu(k, i, z) * GamU(k, j, z) for z in range(nZ())) - sum(WW(k, i, t) * WW(k, j, t) for t in range(2 * nS(k)))) for k in range(2)) and all(sg(k, y) * sg(k, y) == 1 and all(uM(k, y, a, b) == sg(k, y) * uM(k, y, b, a) for a in range(nI()) for b in range(nI())) for k in range(2) for y in range(nB(k)))  # ok3
assert all(fix(b) < 2 * nh0() for b in range(nF()))  # fix
@table(2, nB(0), nI(), nS(0))
def WQ(k: Nat, y: Nat, a: Nat, t: Nat) -> Real:
    return W0(k, y, t) * qT(k, a, t)
@table(2, nB(0), nI(), nI())
def dM(k: Nat, y: Nat, a: Nat, b: Nat) -> Real:
    return sum(WQ(k, y, a, t) * mT(k, b, t) for t in range(nS(k)))
@table(2, nB(0), nI(), nI())
def oM(k: Nat, y: Nat, a: Nat, b: Nat) -> Real:
    return uM(k, y, a, b) - (dM(k, y, a, b) + sg(k, y) * dM(k, y, b, a))
@table(2, nB(0), nI(), nI())
def So(k: Nat, y: Nat, b: Nat, i: Nat) -> Real:
    return sum(SI(i, j) * oM(k, y, b, j) for j in range(nI())) if y < nB(k) else 0
@table(2, nI(), nI())
def NA(k: Nat, a: Nat, b: Nat) -> Real:
    return (0 if a < b else (real(1) if a == b else 2) * (sum((2 - 2 * real(k) * sg(k, y)) * sum(oM(k, y, a, i) * So(k, y, b, i) for i in range(nI())) for y in range(nB(k)))))
@table(2, nS(0))
def mN(k: Nat, t: Nat) -> Real:
    return sum(mT(k, i, t) * sum(SI(i, j) * mT(k, j, t) for j in range(nI())) for i in range(nI()))
@table(nI(), nI())
def NP(a: Nat, b: Nat) -> Real:
    return sum(NA(k, a, b) - 2 * sum(mN(k, t) * qT(k, a, t) * qT(k, b, t) for t in range(nS(k))) for k in range(2)) / 2
cP = sum(NA(k, a, b) * SI(a, b) for k in range(2) for a in range(nI()) for b in range(nI())) / 2
def signed(z: Nat, k: Nat) -> Real:
    return (real(z // 2) if z % 2 == 0 else -real(z // 2)) / 2 ** k

# The one-body inequality for slabs of type 0.
def px0(i0: Nat) -> Nat: ...
def ep0(i0: Nat) -> Real: ...
def dH0(i0: Nat, i1: Nat) -> Real: ...
def nu0() -> Nat: ...
def db0(i0: Nat, i1: Nat) -> Real: ...
def tb0(i0: Nat) -> Real: ...
def kone0() -> Real: ...
def nk0() -> Nat: ...
def kk0(i0: Nat) -> Real: ...
def vk0(i0: Nat) -> Real: ...
def mk0() -> Nat: ...
def hk0(i0: Nat) -> Real: ...
@table(mk0() + 1)
def rk0(i: Nat) -> Real:
    return hk0(0) * (exp(hk0(1) * i) - 1)
assert 0 < nk0() and all(0 <= kk0(j) and 0 <= vk0(j) for j in range(nk0())) and 0 < lam(0) and rk0(0) <= 0 and vk0(0) == 0 and 1 <= kk0(0) * (4 * rk0(mk0()) + lam(0)) and all(1 <= kerv(sum(kk0(j) * exp(-vk0(j) * rk0(i)) for j in range(nk0())), sum(kk0(j) * vk0(j) * exp(-vk0(j) * rk0(i)) for j in range(nk0())), 4 * rk0(i) + lam(0), rk0(i + 1) - rk0(i)) for i in range(mk0()))  # ker0
@table(nh0(), 7)
def gt0(i: Nat, j: Nat) -> Real:
    return gL0(i, j) - chi(j)
@table(2 * nh0(), 7)
def gd0(b: Nat, j: Nat) -> Real:
    return (-gt0(b // 2, j) if b % 2 == 1 and j == 4 else gt0(b // 2, j))
@table(61, 7)
def vt0(p: Nat, j: Nat) -> Real:
    return gV(0, p, j) - chi(j) - chi(j)
@table(22, 7)
def hh0(i: Nat, j: Nat) -> Real:
    return ((dH0(i, j) if j < 3 else dH0(i, j - 3) * dH0(i, j)) * LL if j == 3 else (dH0(i, j) if j < 3 else dH0(i, j - 3) * dH0(i, j)) if j < 6 else 0) if j < 6 else dH0(i, 6) - (dH0(i, 0) * (dH0(i, 3) * LL) ** 2 + dH0(i, 1) * dH0(i, 4) ** 2 + dH0(i, 2) * dH0(i, 5) ** 2)
@table(nu0(), 7)
def gb0(i: Nat, j: Nat) -> Real:
    return ((db0(i, j) if j < 3 else db0(i, j - 3) * db0(i, j)) * LL if j == 3 else (db0(i, j) if j < 3 else db0(i, j - 3) * db0(i, j)) if j < 6 else 0) if j < 6 else db0(i, 6) - (db0(i, 0) * (db0(i, 3) * LL) ** 2 + db0(i, 1) * db0(i, 4) ** 2 + db0(i, 2) * db0(i, 5) ** 2)
def gbd0(b: Nat, j: Nat) -> Real:
    return (-gb0(b // 2, j) if b % 2 == 1 and j == 4 else gb0(b // 2, j))
assert all(px0(b) < nh0() and all(dL0(px0(b), j) == dP(b, j) for j in range(7)) for b in range(npub()))  # px0
assert 0 <= ca() and 0 < kone0() and all(px0(b) < nh0() for b in range(npub()))  # h0
assert all((0 < gb0(j, 0) and 0 < gb0(j, 1) and 0 < gb0(j, 2)) and gb0(j, 1) == gb0(j, 0) and gb0(j, 2) == gb0(j, 0) and 0 <= tb0(j) for j in range(nu0())) and (0 < hh0(21, 0) and 0 < hh0(21, 1) and 0 < hh0(21, 2))  # bump0
def nnA0() -> Nat: ...
def biA0(i0: Nat, i1: Nat) -> Nat: ...
def bIA0(i0: Nat, i1: Nat) -> Real: ...
def chA0(i0: Nat) -> Nat: ...
def axA0(i0: Nat) -> Nat: ...
def bxA0(i: Nat, j: Nat) -> Real:
    return bIA0(biA0(j % 3, i), j // 3)
@table(2 * nu0())
def bcA0(p: Nat) -> Real:
    return -tb0(p // 2)
@table(2 * nu0(), 7)
def bgA0(p: Nat, j: Nat) -> Real:
    return gbd0(p, j)
@table(2 * nu0())
def bRA0(p: Nat) -> Real:
    return 0 + (max(1, 10.5 + log(-bcA0(p) / ((kp() - kone0()))) + bgA0(p, 3) ** 2 / bgA0(p, 0) + bgA0(p, 4) ** 2 / bgA0(p, 1) + bgA0(p, 5) ** 2 / bgA0(p, 2) + bgA0(p, 6)) if bcA0(p) < 0 else 6 if bcA0(p) < 100 else 10)
@table(2 * nu0(), 3)
def blA0(p: Nat, d: Nat) -> Real:
    return bgA0(p, d + 3) / bgA0(p, d) - sqrt(bRA0(p) / bgA0(p, d))
@table(2 * nu0(), 3)
def bhA0(p: Nat, d: Nat) -> Real:
    return bgA0(p, d + 3) / bgA0(p, d) + sqrt(bRA0(p) / bgA0(p, d))
bsA0 = (kp() - kone0()) - sum(max(-bcA0(p), 0) * exp(bgA0(p, 3) ** 2 / bgA0(p, 0) + bgA0(p, 4) ** 2 / bgA0(p, 1) + bgA0(p, 5) ** 2 / bgA0(p, 2) + bgA0(p, 6) - bRA0(p)) for p in range(2 * nu0()))
def bvA0(i: Nat, m0: Real, m1: Real, m2: Real, h0: Real, h1: Real, h2: Real) -> Real:
    q0 = h0 * h0 / 4
    x0 = bxA0(i, 0)
    x1 = bxA0(i, 1)
    x2 = bxA0(i, 2)
    x3 = bxA0(i, 3)
    x4 = bxA0(i, 4)
    x5 = bxA0(i, 5)
    q1 = h1 * h1 / 4
    q2 = h2 * h2 / 4
    @table(2 * nu0())
    def far(p: Nat) -> Nat:
        return 1 if x4 < blA0(p, 1) or bhA0(p, 1) < x1 or x5 < blA0(p, 2) or bhA0(p, 2) < x2 or x3 < blA0(p, 0) or bhA0(p, 0) < x0 else 0
    @table(2 * nu0())
    def A(p: Nat) -> Real:
        return 0 if far(p) == 1 else bgA0(p, 3) - bgA0(p, 0) * m0
    @table(2 * nu0())
    def B(p: Nat) -> Real:
        return 0 if far(p) == 1 else bgA0(p, 4) - bgA0(p, 1) * m1
    @table(2 * nu0())
    def C(p: Nat) -> Real:
        return 0 if far(p) == 1 else bgA0(p, 5) - bgA0(p, 2) * m2
    @table(2 * nu0())
    def E(p: Nat) -> Real:
        return 0 if far(p) == 1 else bcA0(p) * exp((A(p) + bgA0(p, 3)) * m0 + (B(p) + bgA0(p, 4)) * m1 + (C(p) + bgA0(p, 5)) * m2 + bgA0(p, 6))
    return sum(0 if far(p) == 1 else E(p) * (exm(abs(A(p)) * h0 + abs(B(p)) * h1 + abs(C(p)) * h2) if bcA0(p) < 0 else 1 - (bgA0(p, 0) * q0 + bgA0(p, 1) * q1 + bgA0(p, 2) * q2)) for p in range(2 * nu0())) - (abs(sum(0 if far(p) == 1 else E(p) * A(p) for p in range(2 * nu0()))) * h0 + abs(sum(0 if far(p) == 1 else E(p) * B(p) for p in range(2 * nu0()))) * h1 + abs(sum(0 if far(p) == 1 else E(p) * C(p) for p in range(2 * nu0()))) * h2)
assert 0 < nnA0() and all((0 < bgA0(p, 0) and 0 < bgA0(p, 1) and 0 < bgA0(p, 2)) and all(bxA0(0, d) <= blA0(p, d) and bhA0(p, d) <= bxA0(0, d + 3) for d in range(3)) for p in range(2 * nu0())) and 0 <= bsA0 and all((0 <= bsA0 + bvA0(i, (bxA0(i, 0) + bxA0(i, 3)) / 2, (bxA0(i, 1) + bxA0(i, 4)) / 2, (bxA0(i, 2) + bxA0(i, 5)) / 2, bxA0(i, 3) - bxA0(i, 0), bxA0(i, 4) - bxA0(i, 1), bxA0(i, 5) - bxA0(i, 2))) if chA0(i) == 0 else (i + chA0(i) < nnA0() and all(bxA0(i + 1, d) <= bxA0(i, d) and bxA0(i, d + 3) <= bxA0(i + chA0(i), d + 3) and ((bxA0(i + chA0(i), d) <= bxA0(i + 1, d + 3)) if d == axA0(i) else (bxA0(i + chA0(i), d) <= bxA0(i, d) and bxA0(i, d + 3) <= bxA0(i + 1, d + 3))) for d in range(3))) for i in range(nnA0()))  # boxA0
def nnB0() -> Nat: ...
def biB0(i0: Nat, i1: Nat) -> Nat: ...
def bIB0(i0: Nat, i1: Nat) -> Real: ...
def chB0(i0: Nat) -> Nat: ...
def axB0(i0: Nat) -> Nat: ...
def bxB0(i: Nat, j: Nat) -> Real:
    return bIB0(biB0(j % 3, i), j // 3)
@table((61 + (21 + 1)) + 2 * nu0())
def bcB0(p: Nat) -> Real:
    return (cV(0, p) if p < 61 else -1) if p < (61 + (21 + 1)) else 2 * gb0((p - (61 + (21 + 1))) // 2, 0) * tb0((p - (61 + (21 + 1))) // 2)
@table((61 + (21 + 1)) + 2 * nu0(), 7)
def bgB0(p: Nat, j: Nat) -> Real:
    return (vt0(p, j) if p < 61 else hh0(p - 61, j) + hh0(p - 61, j)) if p < (61 + (21 + 1)) else gbd0(p - (61 + (21 + 1)), j)
@table((61 + (21 + 1)) + 2 * nu0())
def bRB0(p: Nat) -> Real:
    return 0 + (max(1, 10.5 + log(-bcB0(p) / ((kp() - kone0()) * lam(0))) + bgB0(p, 3) ** 2 / bgB0(p, 0) + bgB0(p, 4) ** 2 / bgB0(p, 1) + bgB0(p, 5) ** 2 / bgB0(p, 2) + bgB0(p, 6)) if bcB0(p) < 0 else 6 if bcB0(p) < 100 else 10)
@table((61 + (21 + 1)) + 2 * nu0(), 3)
def blB0(p: Nat, d: Nat) -> Real:
    return bgB0(p, d + 3) / bgB0(p, d) - sqrt(bRB0(p) / bgB0(p, d))
@table((61 + (21 + 1)) + 2 * nu0(), 3)
def bhB0(p: Nat, d: Nat) -> Real:
    return bgB0(p, d + 3) / bgB0(p, d) + sqrt(bRB0(p) / bgB0(p, d))
bsB0 = (kp() - kone0()) * lam(0) - sum(max(-bcB0(p), 0) * exp(bgB0(p, 3) ** 2 / bgB0(p, 0) + bgB0(p, 4) ** 2 / bgB0(p, 1) + bgB0(p, 5) ** 2 / bgB0(p, 2) + bgB0(p, 6) - bRB0(p)) for p in range((61 + (21 + 1)) + 2 * nu0()))
def bvB0(i: Nat, m0: Real, m1: Real, m2: Real, h0: Real, h1: Real, h2: Real) -> Real:
    q0 = h0 * h0 / 4
    x0 = bxB0(i, 0)
    x1 = bxB0(i, 1)
    x2 = bxB0(i, 2)
    x3 = bxB0(i, 3)
    x4 = bxB0(i, 4)
    x5 = bxB0(i, 5)
    q1 = h1 * h1 / 4
    q2 = h2 * h2 / 4
    @table((61 + (21 + 1)) + 2 * nu0())
    def far(p: Nat) -> Nat:
        return 1 if x4 < blB0(p, 1) or bhB0(p, 1) < x1 or x5 < blB0(p, 2) or bhB0(p, 2) < x2 or x3 < blB0(p, 0) or bhB0(p, 0) < x0 else 0
    @table((61 + (21 + 1)) + 2 * nu0())
    def A(p: Nat) -> Real:
        return 0 if far(p) == 1 else bgB0(p, 3) - bgB0(p, 0) * m0
    @table((61 + (21 + 1)) + 2 * nu0())
    def B(p: Nat) -> Real:
        return 0 if far(p) == 1 else bgB0(p, 4) - bgB0(p, 1) * m1
    @table((61 + (21 + 1)) + 2 * nu0())
    def C(p: Nat) -> Real:
        return 0 if far(p) == 1 else bgB0(p, 5) - bgB0(p, 2) * m2
    @table((61 + (21 + 1)) + 2 * nu0())
    def E(p: Nat) -> Real:
        return 0 if far(p) == 1 else bcB0(p) * exp((A(p) + bgB0(p, 3)) * m0 + (B(p) + bgB0(p, 4)) * m1 + (C(p) + bgB0(p, 5)) * m2 + bgB0(p, 6))
    return sum(0 if far(p) == 1 else E(p) * (exm(abs(A(p)) * h0 + abs(B(p)) * h1 + abs(C(p)) * h2) if bcB0(p) < 0 else 1 - (bgB0(p, 0) * q0 + bgB0(p, 1) * q1 + bgB0(p, 2) * q2)) for p in range((61 + (21 + 1)) + 2 * nu0())) - (abs(sum(0 if far(p) == 1 else E(p) * A(p) for p in range((61 + (21 + 1)) + 2 * nu0()))) * h0 + abs(sum(0 if far(p) == 1 else E(p) * B(p) for p in range((61 + (21 + 1)) + 2 * nu0()))) * h1 + abs(sum(0 if far(p) == 1 else E(p) * C(p) for p in range((61 + (21 + 1)) + 2 * nu0()))) * h2)
assert 0 < nnB0() and all((0 < bgB0(p, 0) and 0 < bgB0(p, 1) and 0 < bgB0(p, 2)) and all(bxB0(0, d) <= blB0(p, d) and bhB0(p, d) <= bxB0(0, d + 3) for d in range(3)) for p in range((61 + (21 + 1)) + 2 * nu0())) and 0 <= bsB0 and all((0 <= bsB0 + bvB0(i, (bxB0(i, 0) + bxB0(i, 3)) / 2, (bxB0(i, 1) + bxB0(i, 4)) / 2, (bxB0(i, 2) + bxB0(i, 5)) / 2, bxB0(i, 3) - bxB0(i, 0), bxB0(i, 4) - bxB0(i, 1), bxB0(i, 5) - bxB0(i, 2))) if chB0(i) == 0 else (i + chB0(i) < nnB0() and all(bxB0(i + 1, d) <= bxB0(i, d) and bxB0(i, d + 3) <= bxB0(i + chB0(i), d + 3) and ((bxB0(i + chB0(i), d) <= bxB0(i + 1, d + 3)) if d == axB0(i) else (bxB0(i + chB0(i), d) <= bxB0(i, d) and bxB0(i, d + 3) <= bxB0(i + 1, d + 3))) for d in range(3))) for i in range(nnB0()))  # boxB0
@table(2 * nh0())
def cn0(b: Nat) -> Nat:
    return 2 * (b // 2) if gt0(b // 2, 4) == 0 else b
@table(11)
def vc0_0(p: Nat) -> Real:
    return cV(0, 0 + p)
@table(11, 7)
def vs0_0(p: Nat, j: Nat) -> Real:
    return vt0(0 + p, j)
@table(11, 7)
def vh0_0(p: Nat, j: Nat) -> Real:
    return vs0_0(p, j) - hh0(0, j)
@table(11, 11, 7)
def vv0_0(p: Nat, q: Nat, j: Nat) -> Real:
    return vh0_0(p, j) + vh0_0(q, j)
def fV0_0(x0: Real, x1: Real, x2: Real, x3: Real, x4: Real, x5: Real, x6: Real) -> Real:
    return sum(vc0_0(p) * (II(x0 + vs0_0(p, 0), x1 + vs0_0(p, 1), x2 + vs0_0(p, 2), x3 + vs0_0(p, 3), x4 + vs0_0(p, 4), x5 + vs0_0(p, 5), x6 + vs0_0(p, 6)) - sum((0 if p < q else (real(1) if p == q else 2) * (vc0_0(q) * II(x0 + vv0_0(p, q, 0), x1 + vv0_0(p, q, 1), x2 + vv0_0(p, q, 2), x3 + vv0_0(p, q, 3), x4 + vv0_0(p, q, 4), x5 + vv0_0(p, q, 5), x6 + vv0_0(p, q, 6)))) for q in range(11))) for p in range(11))
def fY0_0(x0: Real, x1: Real, x2: Real, x3: Real, x4: Real, x5: Real, x6: Real) -> Real:
    return sum(vc0_0(p) * II(x0 + vh0_0(p, 0), x1 + vh0_0(p, 1), x2 + vh0_0(p, 2), x3 + vh0_0(p, 3), x4 + vh0_0(p, 4), x5 + vh0_0(p, 5), x6 + vh0_0(p, 6)) for p in range(11))
@table(2 * nh0(), 2 * nh0())
def VT0_0(b: Nat, d: Nat) -> Real:
    return fV0_0(gd0(b, 0) + gd0(d, 0), gd0(b, 1) + gd0(d, 1), gd0(b, 2) + gd0(d, 2), gd0(b, 3) + gd0(d, 3), gd0(b, 4) + gd0(d, 4), gd0(b, 5) + gd0(d, 5), gd0(b, 6) + gd0(d, 6)) if d <= b and cn0(b) == b and cn0(d) == d else 0
def VV0_0(b: Nat, d: Nat) -> Real:
    return (0 if b < d else (real(1) if b == d else 2) * (VT0_0(max(cn0(b), cn0(d)), min(cn0(b), cn0(d)))))
# Left out here: 420 repetitive lines, which define vc0_1, vs0_1, vh0_1, vv0_1, fV0_1, fY0_1, VT0_1, VV0_1, vc0_2, vs0_2, vh0_2, vv0_2 and more.

def ga0(i: Nat, j: Nat) -> Real:
    return gb0(i, j) if i < nu0() else gt0(i - nu0(), j)
@table(2 * (nu0() + nh0()), 7)
def gad0(b: Nat, j: Nat) -> Real:
    return (-ga0(b // 2, j) if b % 2 == 1 and j == 4 else ga0(b // 2, j))
@table(2 * (nu0() + nh0()))
def ma0(b: Nat) -> Real:
    return II(gad0(b, 0), gad0(b, 1), gad0(b, 2), gad0(b, 3), gad0(b, 4), gad0(b, 5), gad0(b, 6))
def Yk0(a: Real, b: Real, c: Real, x: Real, y: Real, z: Real) -> Real:
    return sum(kk0(j) * ht(a + vk0(j), b + vk0(j), c + vk0(j), x, y, z) for j in range(nk0()))
def Yt0(b: Nat, d: Nat) -> Real:
    return ma0(b) * ma0(d) * Yk0(1 / gad0(b, 0) + 1 / gad0(d, 0), 1 / gad0(b, 1) + 1 / gad0(d, 1), 1 / gad0(b, 2) + 1 / gad0(d, 2), (gad0(b, 3) / gad0(b, 0) - gad0(d, 3) / gad0(d, 0)) ** 2, (gad0(b, 4) / gad0(b, 1) - gad0(d, 4) / gad0(d, 1)) ** 2, (gad0(b, 5) / gad0(b, 2) - gad0(d, 5) / gad0(d, 2)) ** 2)
@table(nu0() + nh0(), nu0() + nh0())
def Ya0(i: Nat, j: Nat) -> Real:
    return Yt0(2 * i, 2 * j) if j <= i else 0
@table(nu0() + nh0(), nu0() + nh0())
def Yc0(i: Nat, j: Nat) -> Real:
    return (Ya0(i, j) if ga0(i, 4) == 0 or ga0(j, 4) == 0 else Yt0(2 * i, 2 * j + 1)) if j <= i else 0
def Sa0(b: Nat, d: Nat) -> Real:
    return II(gad0(b, 0) + gad0(d, 0), gad0(b, 1) + gad0(d, 1), gad0(b, 2) + gad0(d, 2), gad0(b, 3) + gad0(d, 3), gad0(b, 4) + gad0(d, 4), gad0(b, 5) + gad0(d, 5), gad0(b, 6) + gad0(d, 6))
def Sd0(b: Nat, d: Nat) -> Real:
    return II(gd0(b, 0) + gd0(d, 0), gd0(b, 1) + gd0(d, 1), gd0(b, 2) + gd0(d, 2), gd0(b, 3) + gd0(d, 3), gd0(b, 4) + gd0(d, 4), gd0(b, 5) + gd0(d, 5), gd0(b, 6) + gd0(d, 6))
def Rd0(b: Nat, d: Nat) -> Real:
    return K7(gd0(b, 0), gd0(b, 1), gd0(b, 2), gd0(b, 3), gd0(b, 4), gd0(b, 5), gd0(b, 6), gd0(d, 0), gd0(d, 1), gd0(d, 2), gd0(d, 3), gd0(d, 4), gd0(d, 5), gd0(d, 6)) + lam(0) * Sd0(b, d)
def ns0E() -> Nat: ...
assert ns0E() <= nh0() and all((0 < gt0(i, 0) and 0 < gt0(i, 1) and 0 < gt0(i, 2)) and (i < ns0E() or (sE == -1 and gt0(i, 4) == 0)) for i in range(nh0()))  # cut0E
def KX0E(i0: Nat, i1: Nat) -> Real: ...
def KU0E(i0: Nat) -> Nat: ...
@table(ns0E(), ns0E())
def KT0E(j: Nat, k: Nat) -> Real:
    return KX0E(k, j) + KX0E(KU0E(k), KU0E(j))
@table(ns0E(), ns0E())
def SS0E(i: Nat, j: Nat) -> Real:
    return (Sd0(2 * i, 2 * j) + sE * Sd0(2 * i, 2 * j + 1) + sE * (Sd0(2 * i + 1, 2 * j) + sE * Sd0(2 * i + 1, 2 * j + 1)))
@table(nh0(), ns0E())
def EP0E(i: Nat, j: Nat) -> Real:
    return (ep0(i) * (KT0E(j, i) + (1 if i == j else 0)) + sum(SS0E(i, k) * KT0E(j, k) for k in range(ns0E()))) if i < ns0E() else 0
@table(ns0E(), ns0E())
def SD0E(j: Nat, k: Nat) -> Real:
    return SS0E(k, j) + EP0E(k, j)
assert all(i < ns0E() or all(EP0E(i, j) == 0 for j in range(ns0E())) for i in range(nh0())) and psd(ns0E(), lambda i, j: (0 if i < j else (real(1) if i == j else 2) * (sum(SD0E(i, k) * SD0E(j, k) for k in range(ns0E())))) - (1 / real(10) ** 30 if i == j else 0))  # inv0E
def Dm0E(b: Nat, j: Nat) -> Real:
    return (real(1) if b % 2 == 0 else sE) * EP0E(b // 2, j) / 2
@table(ns0E(), 2 * nh0())
def Sm0E(j: Nat, b: Nat) -> Real:
    return Sd0(b, 2 * j) + sE * Sd0(b, 2 * j + 1) + Dm0E(b, j)
def Q0E_0(i: Nat, j: Nat) -> Real:
    return 0
def ng0E_0() -> Nat: ...
def cx0E_0(i0: Nat) -> Nat: ...
def CI0E_0rz(i0: Nat, i1: Nat, i2: Nat) -> Nat: ...
def CI0E_0rk(i0: Nat) -> Nat: ...
def CI0E_0r(i: Nat, j: Nat) -> Real:
    return signed(sum(CI0E_0rz(k, i, j) * 256 ** k for k in range(CI0E_0rk(0))), CI0E_0rk(1))
def CI0E_0u(i0: Nat) -> Nat: ...
def CI0E_0s(i0: Nat) -> Real: ...
@table(ng0E_0(), ng0E_0())
def CI0E_0(i: Nat, j: Nat) -> Real:
    return (CI0E_0r(i, j) + CI0E_0r(j, i) + CI0E_0r(CI0E_0u(i), CI0E_0u(j)) + CI0E_0r(CI0E_0u(j), CI0E_0u(i))) * CI0E_0s(i) * CI0E_0s(j)
@table(2 * ng0E_0(), 7)
def gc0E_0(d: Nat, j: Nat) -> Real:
    return gd0(cx0E_0(d), j) - hh0(0, j)
def C00E_0(b: Nat, d: Nat) -> Real:
    return II(gc0E_0(b, 0) + gc0E_0(d, 0), gc0E_0(b, 1) + gc0E_0(d, 1), gc0E_0(b, 2) + gc0E_0(d, 2), gc0E_0(b, 3) + gc0E_0(d, 3), gc0E_0(b, 4) + gc0E_0(d, 4), gc0E_0(b, 5) + gc0E_0(d, 5), gc0E_0(b, 6) + gc0E_0(d, 6))
@table(ng0E_0(), ng0E_0())
def CC0E_0(k: Nat, d: Nat) -> Real:
    return (C00E_0(2 * k, 2 * d) + sE * C00E_0(2 * k, 2 * d + 1) + sE * (C00E_0(2 * k + 1, 2 * d) + sE * C00E_0(2 * k + 1, 2 * d + 1)))
def DC0E_0(j: Nat, c: Nat) -> Real:
    return Dm0E(cx0E_0(2 * c), j) + sE * Dm0E(cx0E_0(2 * c + 1), j)
assert ((0 < hh0(0, 0) and 0 < hh0(0, 1) and 0 < hh0(0, 2)) and all(cx0E_0(c) < 2 * nh0() and (0 < gc0E_0(c, 0) and 0 < gc0E_0(c, 1) and 0 < gc0E_0(c, 2)) for c in range(2 * ng0E_0()))) and all((0 < vs0_0(p, 0) and 0 < vs0_0(p, 1) and 0 < vs0_0(p, 2)) and all((0 < gd0(b, 0) + vh0_0(p, 0) and 0 < gd0(b, 1) + vh0_0(p, 1) and 0 < gd0(b, 2) + vh0_0(p, 2)) for b in range(2 * ns0E())) for p in range(11))  # grp0E_0
def Y00E_0(b: Nat, d: Nat) -> Real:
    return fY0_0(gd0(b, 0) + gc0E_0(d, 0), gd0(b, 1) + gc0E_0(d, 1), gd0(b, 2) + gc0E_0(d, 2), gd0(b, 3) + gc0E_0(d, 3), gd0(b, 4) + gc0E_0(d, 4), gd0(b, 5) + gc0E_0(d, 5), gd0(b, 6) + gc0E_0(d, 6))
@table(ns0E(), ng0E_0())
def YC0E_0(j: Nat, k: Nat) -> Real:
    return (Y00E_0(2 * j, 2 * k) + sE * Y00E_0(2 * j, 2 * k + 1) + sE * (Y00E_0(2 * j + 1, 2 * k) + sE * Y00E_0(2 * j + 1, 2 * k + 1)))
@table(ns0E(), ng0E_0())
def YR0E_0(j: Nat, k: Nat) -> Real:
    return YC0E_0(j, k) + DC0E_0(j, k)
@table(ns0E(), ng0E_0())
def Lm0E_0(j: Nat, k: Nat) -> Real:
    return sum(YR0E_0(j, d) * CI0E_0(k, d) for d in range(ng0E_0()))
@table(ns0E(), ng0E_0())
def XX0E_0(j: Nat, k: Nat) -> Real:
    return 2 * YC0E_0(j, k) - sum(CC0E_0(k, d) * Lm0E_0(j, d) for d in range(ng0E_0())) + 2 * DC0E_0(j, k)
def Q0E_1(i: Nat, j: Nat) -> Real:
    return Q0E_0(i, j) + ((VV0_0(2 * i, 2 * j) + sE * VV0_0(2 * i, 2 * j + 1) + sE * (VV0_0(2 * i + 1, 2 * j) + sE * VV0_0(2 * i + 1, 2 * j + 1))) + sum(Lm0E_0(i, k) * XX0E_0(j, k) for k in range(ng0E_0())))
def ng0E_1() -> Nat: ...
def cx0E_1(i0: Nat) -> Nat: ...
def CI0E_1rz(i0: Nat, i1: Nat, i2: Nat) -> Nat: ...
def CI0E_1rk(i0: Nat) -> Nat: ...
def CI0E_1r(i: Nat, j: Nat) -> Real:
    return signed(sum(CI0E_1rz(k, i, j) * 256 ** k for k in range(CI0E_1rk(0))), CI0E_1rk(1))
def CI0E_1u(i0: Nat) -> Nat: ...
def CI0E_1s(i0: Nat) -> Real: ...
@table(ng0E_1(), ng0E_1())
def CI0E_1(i: Nat, j: Nat) -> Real:
    return (CI0E_1r(i, j) + CI0E_1r(j, i) + CI0E_1r(CI0E_1u(i), CI0E_1u(j)) + CI0E_1r(CI0E_1u(j), CI0E_1u(i))) * CI0E_1s(i) * CI0E_1s(j)
def gc0E_1(d: Nat, j: Nat) -> Real:
    return gd0(cx0E_1(d), j) - hh0(1, j)
# Left out here: 124 repetitive lines, which define C00E_1, CC0E_1, DC0E_1, Y00E_1, YC0E_1, YR0E_1, Lm0E_1, XX0E_1, Q0E_2, ng0E_2, cx0E_2, CI0E_2rz and more.

def YR0E_4(j: Nat, k: Nat) -> Real:
    return YC0E_4(j, k) + DC0E_4(j, k)
# Left out here: 159 repetitive lines, which define Lm0E_4, XX0E_4, Q0E_5, ng0E_5, cx0E_5, CI0E_5rz, CI0E_5rk, CI0E_5r, CI0E_5u, CI0E_5s, CI0E_5, gc0E_5 and more.

@table(ng0E_9(), ng0E_9())
def CC0E_9(k: Nat, d: Nat) -> Real:
    return (C00E_9(2 * k, 2 * d) + sZ * C00E_9(2 * k, 2 * d + 1) + sZ * (C00E_9(2 * k + 1, 2 * d) + sZ * C00E_9(2 * k + 1, 2 * d + 1)))
def DC0E_9(j: Nat, c: Nat) -> Real:
    return Dm0E(cx0E_9(2 * c), j) + sZ * Dm0E(cx0E_9(2 * c + 1), j)
assert ((0 < hh0(9, 0) and 0 < hh0(9, 1) and 0 < hh0(9, 2)) and all(cx0E_9(c) < 2 * nh0() and (0 < gc0E_9(c, 0) and 0 < gc0E_9(c, 1) and 0 < gc0E_9(c, 2)) for c in range(2 * ng0E_9()))) and all((0 < vs0_9(p, 0) and 0 < vs0_9(p, 1) and 0 < vs0_9(p, 2)) and all((0 < gd0(b, 0) + vh0_9(p, 0) and 0 < gd0(b, 1) + vh0_9(p, 1) and 0 < gd0(b, 2) + vh0_9(p, 2)) for b in range(2 * ns0E())) for p in range(3))  # grp0E_9
def Y00E_9(b: Nat, d: Nat) -> Real:
    return fY0_9(gd0(b, 0) + gc0E_9(d, 0), gd0(b, 1) + gc0E_9(d, 1), gd0(b, 2) + gc0E_9(d, 2), gd0(b, 3) + gc0E_9(d, 3), gd0(b, 4) + gc0E_9(d, 4), gd0(b, 5) + gc0E_9(d, 5), gd0(b, 6) + gc0E_9(d, 6))
@table(ns0E(), ng0E_9())
def YC0E_9(j: Nat, k: Nat) -> Real:
    return (Y00E_9(2 * j, 2 * k) + sZ * Y00E_9(2 * j, 2 * k + 1) + sE * (Y00E_9(2 * j + 1, 2 * k) + sZ * Y00E_9(2 * j + 1, 2 * k + 1)))
# Left out here: 61 repetitive lines, which define YR0E_9, Lm0E_9, XX0E_9, Q0E_10, ng0E_10, cx0E_10, CI0E_10rz, CI0E_10rk, CI0E_10r, CI0E_10u, CI0E_10s, CI0E_10 and more.

def CC0E_11(k: Nat, d: Nat) -> Real:
    return (C00E_11(2 * k, 2 * d) + sZ * C00E_11(2 * k, 2 * d + 1) + sZ * (C00E_11(2 * k + 1, 2 * d) + sZ * C00E_11(2 * k + 1, 2 * d + 1)))
# Left out here: 329 repetitive lines, which define DC0E_11, Y00E_11, YC0E_11, YR0E_11, Lm0E_11, XX0E_11, Q0E_12, ng0E_12, cx0E_12, CI0E_12rz, CI0E_12rk, CI0E_12r and more.

def ng0EG() -> Nat: ...
def cx0EG(i0: Nat) -> Nat: ...
def CI0EGrz(i0: Nat, i1: Nat, i2: Nat) -> Nat: ...
def CI0EGrk(i0: Nat) -> Nat: ...
def CI0EGr(i: Nat, j: Nat) -> Real:
    return signed(sum(CI0EGrz(k, i, j) * 256 ** k for k in range(CI0EGrk(0))), CI0EGrk(1))
def CI0EGu(i0: Nat) -> Nat: ...
def CI0EGs(i0: Nat) -> Real: ...
@table(ng0EG(), ng0EG())
def CI0EG(i: Nat, j: Nat) -> Real:
    return (CI0EGr(i, j) + CI0EGr(j, i) + CI0EGr(CI0EGu(i), CI0EGu(j)) + CI0EGr(CI0EGu(j), CI0EGu(i))) * CI0EGs(i) * CI0EGs(j)
@table(2 * ng0EG(), 7)
def gc0EG(d: Nat, j: Nat) -> Real:
    return gd0(cx0EG(d), j) - hh0(21, j)
def C00EG(b: Nat, d: Nat) -> Real:
    return II(gc0EG(b, 0) + gc0EG(d, 0), gc0EG(b, 1) + gc0EG(d, 1), gc0EG(b, 2) + gc0EG(d, 2), gc0EG(b, 3) + gc0EG(d, 3), gc0EG(b, 4) + gc0EG(d, 4), gc0EG(b, 5) + gc0EG(d, 5), gc0EG(b, 6) + gc0EG(d, 6))
@table(ng0EG(), ng0EG())
def CC0EG(k: Nat, d: Nat) -> Real:
    return (C00EG(2 * k, 2 * d) + sE * C00EG(2 * k, 2 * d + 1) + sE * (C00EG(2 * k + 1, 2 * d) + sE * C00EG(2 * k + 1, 2 * d + 1)))
@table(ns0E(), ng0EG())
def DC0EG(j: Nat, c: Nat) -> Real:
    return Dm0E(cx0EG(2 * c), j) + sE * Dm0E(cx0EG(2 * c + 1), j)
@table(2 * nprod(), 7)
def gh0EG(b: Nat, j: Nat) -> Real:
    return gYd(b, j) - hh0(21, j)
assert ((0 < hh0(21, 0) and 0 < hh0(21, 1) and 0 < hh0(21, 2)) and all(cx0EG(c) < 2 * nh0() and (0 < gc0EG(c, 0) and 0 < gc0EG(c, 1) and 0 < gc0EG(c, 2)) for c in range(2 * ng0EG()))) and all((0 < gh0EG(b, 0) and 0 < gh0EG(b, 1) and 0 < gh0EG(b, 2)) for b in range(2 * nprod()))  # grp0EG
@table(ns0E(), nI())
def SP0E(j: Nat, k: Nat) -> Real:
    return sum(Bc(k, b) * Sm0E(j, fix(b)) for b in range(nF()))
@table(ns0E(), nI())
def NS0EP(j: Nat, k: Nat) -> Real:
    return sum(NP(k, l) * SP0E(j, l) for l in range(nI()))
@table(nt(), nprod())
def Yf0E(k: Nat, p: Nat) -> Real:
    return (Yd(k, 2 * p) + sE * Yd(k, 2 * p + 1)) / 2
@table(ns0E(), nt())
def ZS0E(j: Nat, k: Nat) -> Real:
    return sum(ZH(k, b) * Sm0E(j, 2 * px0(bix(b) // 2) + bix(b) % 2) for b in range(nb()))
def PS00E(b: Nat, d: Nat) -> Real:
    return II(gYd(b, 0) + gd0(d, 0), gYd(b, 1) + gd0(d, 1), gYd(b, 2) + gd0(d, 2), gYd(b, 3) + gd0(d, 3), gYd(b, 4) + gd0(d, 4), gYd(b, 5) + gd0(d, 5), gYd(b, 6) + gd0(d, 6))
@table(ns0E(), nprod())
def PS0E(j: Nat, p: Nat) -> Real:
    return (PS00E(2 * p, 2 * j) + sE * PS00E(2 * p, 2 * j + 1) + sE * (PS00E(2 * p + 1, 2 * j) + sE * PS00E(2 * p + 1, 2 * j + 1)))
def PP00E(b: Nat, d: Nat) -> Real:
    return II(gh0EG(b, 0) + gh0EG(d, 0), gh0EG(b, 1) + gh0EG(d, 1), gh0EG(b, 2) + gh0EG(d, 2), gh0EG(b, 3) + gh0EG(d, 3), gh0EG(b, 4) + gh0EG(d, 4), gh0EG(b, 5) + gh0EG(d, 5), gh0EG(b, 6) + gh0EG(d, 6))
@table(nprod(), nprod())
def PP0E(p: Nat, q: Nat) -> Real:
    return (PP00E(2 * p, 2 * q) + sE * PP00E(2 * p, 2 * q + 1) + sE * (PP00E(2 * p + 1, 2 * q) + sE * PP00E(2 * p + 1, 2 * q + 1)))
def PC00E(b: Nat, d: Nat) -> Real:
    return II(gh0EG(b, 0) + gc0EG(d, 0), gh0EG(b, 1) + gc0EG(d, 1), gh0EG(b, 2) + gc0EG(d, 2), gh0EG(b, 3) + gc0EG(d, 3), gh0EG(b, 4) + gc0EG(d, 4), gh0EG(b, 5) + gc0EG(d, 5), gh0EG(b, 6) + gc0EG(d, 6))
@table(ng0EG(), nprod())
def PC0E(c: Nat, p: Nat) -> Real:
    return (PC00E(2 * p, 2 * c) + sE * PC00E(2 * p, 2 * c + 1) + sE * (PC00E(2 * p + 1, 2 * c) + sE * PC00E(2 * p + 1, 2 * c + 1)))
@table(nt(), nprod())
def PY0E(l: Nat, p: Nat) -> Real:
    return sum(PP0E(p, q) * Yf0E(l, q) for q in range(nprod()))
@table(nt(), ng0EG())
def YC0EG(k: Nat, c: Nat) -> Real:
    return sum(Yf0E(k, p) * PC0E(c, p) for p in range(nprod()))
@table(nt(), ng0EG())
def Lm0EG(k: Nat, c: Nat) -> Real:
    return sum(YC0EG(k, d) * CI0EG(c, d) for d in range(ng0EG()))
@table(nt(), ng0EG())
def XC0EG(l: Nat, c: Nat) -> Real:
    return 2 * YC0EG(l, c) - sum(CC0EG(c, d) * Lm0EG(l, d) for d in range(ng0EG()))
@table(nt(), nt())
def RR0EG(k: Nat, l: Nat) -> Real:
    return sum(Yf0E(k, p) * PY0E(l, p) for p in range(nprod())) - sum(Lm0EG(k, c) * XC0EG(l, c) for c in range(ng0EG()))
@table(ns0E(), nt())
def XX0EG(j: Nat, k: Nat) -> Real:
    return sum(Yf0E(k, p) * PS0E(j, p) for p in range(nprod())) + sum(Lm0EG(k, c) * DC0EG(j, c) for c in range(ng0EG())) - sum(RR0EG(k, l) * ZS0E(j, l) for l in range(nt())) / 4
def QX0E(i: Nat, j: Nat) -> Real:
    return (sum(SP0E(i, k) * NS0EP(j, k) for k in range(nI())) + sum(ZS0E(i, k) * XX0EG(j, k) for k in range(nt())))
def MP0Erz(i0: Nat, i1: Nat, i2: Nat) -> Nat: ...
def MP0Erk(i0: Nat) -> Nat: ...
def MP0Er(i: Nat, j: Nat) -> Real:
    return signed(sum(MP0Erz(k, i, j) * 256 ** k for k in range(MP0Erk(0))), MP0Erk(1))
def MP0Eu(i0: Nat) -> Nat: ...
def MP0Es(i0: Nat) -> Real: ...
@table(npub(), npub())
def MP0E(i: Nat, j: Nat) -> Real:
    return (MP0Er(i, j) + MP0Er(j, i) + MP0Er(MP0Eu(i), MP0Eu(j)) + MP0Er(MP0Eu(j), MP0Eu(i))) * MP0Es(i) * MP0Es(j)
@table(ns0E(), npub())
def S20E(j: Nat, b: Nat) -> Real:
    return Sm0E(j, 2 * px0(b)) + sE * Sm0E(j, 2 * px0(b) + 1)
@table(ns0E(), npub())
def NS0EM(j: Nat, k: Nat) -> Real:
    return sum(MP0E(k, l) * S20E(j, l) for l in range(npub()))
@table(ns0E(), ns0E())
def QA0E(i: Nat, j: Nat) -> Real:
    return Q0E_21(i, j) + QX0E(i, j) - sum(S20E(i, k) * NS0EM(j, k) for k in range(npub())) + kp() * (1 - kp() / kone0()) * (Rd0(2 * i, 2 * j) + sE * Rd0(2 * i, 2 * j + 1) + sE * (Rd0(2 * i + 1, 2 * j) + sE * Rd0(2 * i + 1, 2 * j + 1)))
@table((nu0() + ns0E()))
def ff0E(i: Nat) -> Real:
    return tb0(i) * gb0(i, 0) / II(gb0(i, 0), gb0(i, 1), gb0(i, 2), gb0(i, 3), gb0(i, 4), gb0(i, 5), gb0(i, 6)) if i < nu0() else 0
@table((nu0() + ns0E()), (nu0() + ns0E()))
def SX0E(i: Nat, j: Nat) -> Real:
    return 0 if j < nu0() else (Sa0(2 * i, 2 * j) + sE * Sa0(2 * i, 2 * j + 1) + sE * (Sa0(2 * i + 1, 2 * j) + sE * Sa0(2 * i + 1, 2 * j + 1)))
@table((nu0() + ns0E()), (nu0() + ns0E()))
def Y20E(i: Nat, j: Nat) -> Real:
    return 2 * (Ya0(max(i, j), min(i, j)) + sE * Yc0(max(i, j), min(i, j)))
@table((nu0() + ns0E()), ns0E())
def ZR0E(i: Nat, l: Nat) -> Real:
    return -Y20E(i, nu0() + l) * ff0E(i) if i < nu0() else kp() * SX0E(nu0() + l, i) + kone0() * EP0E(l, i - nu0())
def YI0Erz(i0: Nat, i1: Nat, i2: Nat) -> Nat: ...
def YI0Erk(i0: Nat) -> Nat: ...
def YI0Er(i: Nat, j: Nat) -> Real:
    return signed(sum(YI0Erz(k, i, j) * 256 ** k for k in range(YI0Erk(0))), YI0Erk(1))
def YI0Eu(i0: Nat) -> Nat: ...
def YI0Es(i0: Nat) -> Real: ...
@table(ns0E(), ns0E())
def YI0E(i: Nat, j: Nat) -> Real:
    return (YI0Er(i, j) + YI0Er(j, i) + YI0Er(YI0Eu(i), YI0Eu(j)) + YI0Er(YI0Eu(j), YI0Eu(i))) * YI0Es(i) * YI0Es(j)
@table((nu0() + ns0E()), ns0E())
def ZZ0E(i: Nat, k: Nat) -> Real:
    return sum(ZR0E(i, l) * YI0E(k, l) for l in range(ns0E()))
@table((nu0() + ns0E()), ns0E())
def XK0E(j: Nat, k: Nat) -> Real:
    return 2 * (kp() / kone0()) * SX0E(nu0() + k, j) + (0 if j < nu0() else 2 * EP0E(k, j - nu0())) - (2 * (Y20E(nu0() + k, j) * ff0E(j)) + sum(Y20E(nu0() + k, nu0() + l) * ZZ0E(j, l) for l in range(ns0E()))) / kone0()
assert psd((nu0() + ns0E()), lambda i, j: (0 if i < nu0() or j < nu0() else QA0E(i - nu0(), j - nu0())) + (ff0E(i) if i == j else 0) + ff0E(i) * (2 * (kp() / kone0()) * SX0E(i, j) - Y20E(i, j) * ff0E(j) / kone0()) + sum(ZZ0E(i, k) * XK0E(j, k) for k in range(ns0E())))  # psd0E
def ns0O() -> Nat: ...
assert ns0O() <= nh0() and all((0 < gt0(i, 0) and 0 < gt0(i, 1) and 0 < gt0(i, 2)) and (i < ns0O() or (sO == -1 and gt0(i, 4) == 0)) for i in range(nh0()))  # cut0O
def KX0O(i0: Nat, i1: Nat) -> Real: ...
def KU0O(i0: Nat) -> Nat: ...
@table(ns0O(), ns0O())
def KT0O(j: Nat, k: Nat) -> Real:
    return KX0O(k, j) + KX0O(KU0O(k), KU0O(j))
@table(ns0O(), ns0O())
def SS0O(i: Nat, j: Nat) -> Real:
    return (Sd0(2 * i, 2 * j) + sO * Sd0(2 * i, 2 * j + 1) + sO * (Sd0(2 * i + 1, 2 * j) + sO * Sd0(2 * i + 1, 2 * j + 1)))
@table(nh0(), ns0O())
def EP0O(i: Nat, j: Nat) -> Real:
    return (ep0(i) * (KT0O(j, i) + (1 if i == j else 0)) + sum(SS0O(i, k) * KT0O(j, k) for k in range(ns0O()))) if i < ns0O() else 0
@table(ns0O(), ns0O())
def SD0O(j: Nat, k: Nat) -> Real:
    return SS0O(k, j) + EP0O(k, j)
assert all(i < ns0O() or all(EP0O(i, j) == 0 for j in range(ns0O())) for i in range(nh0())) and psd(ns0O(), lambda i, j: (0 if i < j else (real(1) if i == j else 2) * (sum(SD0O(i, k) * SD0O(j, k) for k in range(ns0O())))) - (1 / real(10) ** 30 if i == j else 0))  # inv0O
def Dm0O(b: Nat, j: Nat) -> Real:
    return (real(1) if b % 2 == 0 else sO) * EP0O(b // 2, j) / 2
@table(ns0O(), 2 * nh0())
def Sm0O(j: Nat, b: Nat) -> Real:
    return Sd0(b, 2 * j) + sO * Sd0(b, 2 * j + 1) + Dm0O(b, j)
def Q0O_0(i: Nat, j: Nat) -> Real:
    return 0
def ng0O_0() -> Nat: ...
def cx0O_0(i0: Nat) -> Nat: ...
def CI0O_0rz(i0: Nat, i1: Nat, i2: Nat) -> Nat: ...
def CI0O_0rk(i0: Nat) -> Nat: ...
def CI0O_0r(i: Nat, j: Nat) -> Real:
    return signed(sum(CI0O_0rz(k, i, j) * 256 ** k for k in range(CI0O_0rk(0))), CI0O_0rk(1))
def CI0O_0u(i0: Nat) -> Nat: ...
def CI0O_0s(i0: Nat) -> Real: ...
@table(ng0O_0(), ng0O_0())
def CI0O_0(i: Nat, j: Nat) -> Real:
    return (CI0O_0r(i, j) + CI0O_0r(j, i) + CI0O_0r(CI0O_0u(i), CI0O_0u(j)) + CI0O_0r(CI0O_0u(j), CI0O_0u(i))) * CI0O_0s(i) * CI0O_0s(j)
@table(2 * ng0O_0(), 7)
def gc0O_0(d: Nat, j: Nat) -> Real:
    return gd0(cx0O_0(d), j) - hh0(0, j)
def C00O_0(b: Nat, d: Nat) -> Real:
    return II(gc0O_0(b, 0) + gc0O_0(d, 0), gc0O_0(b, 1) + gc0O_0(d, 1), gc0O_0(b, 2) + gc0O_0(d, 2), gc0O_0(b, 3) + gc0O_0(d, 3), gc0O_0(b, 4) + gc0O_0(d, 4), gc0O_0(b, 5) + gc0O_0(d, 5), gc0O_0(b, 6) + gc0O_0(d, 6))
@table(ng0O_0(), ng0O_0())
def CC0O_0(k: Nat, d: Nat) -> Real:
    return (C00O_0(2 * k, 2 * d) + sO * C00O_0(2 * k, 2 * d + 1) + sO * (C00O_0(2 * k + 1, 2 * d) + sO * C00O_0(2 * k + 1, 2 * d + 1)))
def DC0O_0(j: Nat, c: Nat) -> Real:
    return Dm0O(cx0O_0(2 * c), j) + sO * Dm0O(cx0O_0(2 * c + 1), j)
assert ((0 < hh0(0, 0) and 0 < hh0(0, 1) and 0 < hh0(0, 2)) and all(cx0O_0(c) < 2 * nh0() and (0 < gc0O_0(c, 0) and 0 < gc0O_0(c, 1) and 0 < gc0O_0(c, 2)) for c in range(2 * ng0O_0()))) and all((0 < vs0_0(p, 0) and 0 < vs0_0(p, 1) and 0 < vs0_0(p, 2)) and all((0 < gd0(b, 0) + vh0_0(p, 0) and 0 < gd0(b, 1) + vh0_0(p, 1) and 0 < gd0(b, 2) + vh0_0(p, 2)) for b in range(2 * ns0O())) for p in range(11))  # grp0O_0
def Y00O_0(b: Nat, d: Nat) -> Real:
    return fY0_0(gd0(b, 0) + gc0O_0(d, 0), gd0(b, 1) + gc0O_0(d, 1), gd0(b, 2) + gc0O_0(d, 2), gd0(b, 3) + gc0O_0(d, 3), gd0(b, 4) + gc0O_0(d, 4), gd0(b, 5) + gc0O_0(d, 5), gd0(b, 6) + gc0O_0(d, 6))
@table(ns0O(), ng0O_0())
def YC0O_0(j: Nat, k: Nat) -> Real:
    return (Y00O_0(2 * j, 2 * k) + sO * Y00O_0(2 * j, 2 * k + 1) + sO * (Y00O_0(2 * j + 1, 2 * k) + sO * Y00O_0(2 * j + 1, 2 * k + 1)))
@table(ns0O(), ng0O_0())
def YR0O_0(j: Nat, k: Nat) -> Real:
    return YC0O_0(j, k) + DC0O_0(j, k)
@table(ns0O(), ng0O_0())
def Lm0O_0(j: Nat, k: Nat) -> Real:
    return sum(YR0O_0(j, d) * CI0O_0(k, d) for d in range(ng0O_0()))
@table(ns0O(), ng0O_0())
def XX0O_0(j: Nat, k: Nat) -> Real:
    return 2 * YC0O_0(j, k) - sum(CC0O_0(k, d) * Lm0O_0(j, d) for d in range(ng0O_0())) + 2 * DC0O_0(j, k)
def Q0O_1(i: Nat, j: Nat) -> Real:
    return Q0O_0(i, j) + ((VV0_0(2 * i, 2 * j) + sO * VV0_0(2 * i, 2 * j + 1) + sO * (VV0_0(2 * i + 1, 2 * j) + sO * VV0_0(2 * i + 1, 2 * j + 1))) + sum(Lm0O_0(i, k) * XX0O_0(j, k) for k in range(ng0O_0())))
def ng0O_1() -> Nat: ...
def cx0O_1(i0: Nat) -> Nat: ...
def CI0O_1rz(i0: Nat, i1: Nat, i2: Nat) -> Nat: ...
def CI0O_1rk(i0: Nat) -> Nat: ...
def CI0O_1r(i: Nat, j: Nat) -> Real:
    return signed(sum(CI0O_1rz(k, i, j) * 256 ** k for k in range(CI0O_1rk(0))), CI0O_1rk(1))
def CI0O_1u(i0: Nat) -> Nat: ...
def CI0O_1s(i0: Nat) -> Real: ...
@table(ng0O_1(), ng0O_1())
def CI0O_1(i: Nat, j: Nat) -> Real:
    return (CI0O_1r(i, j) + CI0O_1r(j, i) + CI0O_1r(CI0O_1u(i), CI0O_1u(j)) + CI0O_1r(CI0O_1u(j), CI0O_1u(i))) * CI0O_1s(i) * CI0O_1s(j)
def gc0O_1(d: Nat, j: Nat) -> Real:
    return gd0(cx0O_1(d), j) - hh0(1, j)
# Left out here: 87 repetitive lines, which define C00O_1, CC0O_1, DC0O_1, Y00O_1, YC0O_1, YR0O_1, Lm0O_1, XX0O_1, Q0O_2, ng0O_2, cx0O_2, CI0O_2rz and more.

def YR0O_3(j: Nat, k: Nat) -> Real:
    return YC0O_3(j, k) + DC0O_3(j, k)
# Left out here: 193 repetitive lines, which define Lm0O_3, XX0O_3, Q0O_4, ng0O_4, cx0O_4, CI0O_4rz, CI0O_4rk, CI0O_4r, CI0O_4u, CI0O_4s, CI0O_4, gc0O_4 and more.

@table(ng0O_9(), ng0O_9())
def CC0O_9(k: Nat, d: Nat) -> Real:
    return (C00O_9(2 * k, 2 * d) + sZ * C00O_9(2 * k, 2 * d + 1) + sZ * (C00O_9(2 * k + 1, 2 * d) + sZ * C00O_9(2 * k + 1, 2 * d + 1)))
def DC0O_9(j: Nat, c: Nat) -> Real:
    return Dm0O(cx0O_9(2 * c), j) + sZ * Dm0O(cx0O_9(2 * c + 1), j)
assert ((0 < hh0(9, 0) and 0 < hh0(9, 1) and 0 < hh0(9, 2)) and all(cx0O_9(c) < 2 * nh0() and (0 < gc0O_9(c, 0) and 0 < gc0O_9(c, 1) and 0 < gc0O_9(c, 2)) for c in range(2 * ng0O_9()))) and all((0 < vs0_9(p, 0) and 0 < vs0_9(p, 1) and 0 < vs0_9(p, 2)) and all((0 < gd0(b, 0) + vh0_9(p, 0) and 0 < gd0(b, 1) + vh0_9(p, 1) and 0 < gd0(b, 2) + vh0_9(p, 2)) for b in range(2 * ns0O())) for p in range(3))  # grp0O_9
def Y00O_9(b: Nat, d: Nat) -> Real:
    return fY0_9(gd0(b, 0) + gc0O_9(d, 0), gd0(b, 1) + gc0O_9(d, 1), gd0(b, 2) + gc0O_9(d, 2), gd0(b, 3) + gc0O_9(d, 3), gd0(b, 4) + gc0O_9(d, 4), gd0(b, 5) + gc0O_9(d, 5), gd0(b, 6) + gc0O_9(d, 6))
@table(ns0O(), ng0O_9())
def YC0O_9(j: Nat, k: Nat) -> Real:
    return (Y00O_9(2 * j, 2 * k) + sZ * Y00O_9(2 * j, 2 * k + 1) + sO * (Y00O_9(2 * j + 1, 2 * k) + sZ * Y00O_9(2 * j + 1, 2 * k + 1)))
# Left out here: 392 repetitive lines, which define YR0O_9, Lm0O_9, XX0O_9, Q0O_10, ng0O_10, cx0O_10, CI0O_10rz, CI0O_10rk, CI0O_10r, CI0O_10u, CI0O_10s, CI0O_10 and more.

def ng0OG() -> Nat: ...
def cx0OG(i0: Nat) -> Nat: ...
def CI0OGrz(i0: Nat, i1: Nat, i2: Nat) -> Nat: ...
def CI0OGrk(i0: Nat) -> Nat: ...
def CI0OGr(i: Nat, j: Nat) -> Real:
    return signed(sum(CI0OGrz(k, i, j) * 256 ** k for k in range(CI0OGrk(0))), CI0OGrk(1))
def CI0OGu(i0: Nat) -> Nat: ...
def CI0OGs(i0: Nat) -> Real: ...
@table(ng0OG(), ng0OG())
def CI0OG(i: Nat, j: Nat) -> Real:
    return (CI0OGr(i, j) + CI0OGr(j, i) + CI0OGr(CI0OGu(i), CI0OGu(j)) + CI0OGr(CI0OGu(j), CI0OGu(i))) * CI0OGs(i) * CI0OGs(j)
@table(2 * ng0OG(), 7)
def gc0OG(d: Nat, j: Nat) -> Real:
    return gd0(cx0OG(d), j) - hh0(21, j)
def C00OG(b: Nat, d: Nat) -> Real:
    return II(gc0OG(b, 0) + gc0OG(d, 0), gc0OG(b, 1) + gc0OG(d, 1), gc0OG(b, 2) + gc0OG(d, 2), gc0OG(b, 3) + gc0OG(d, 3), gc0OG(b, 4) + gc0OG(d, 4), gc0OG(b, 5) + gc0OG(d, 5), gc0OG(b, 6) + gc0OG(d, 6))
@table(ng0OG(), ng0OG())
def CC0OG(k: Nat, d: Nat) -> Real:
    return (C00OG(2 * k, 2 * d) + sO * C00OG(2 * k, 2 * d + 1) + sO * (C00OG(2 * k + 1, 2 * d) + sO * C00OG(2 * k + 1, 2 * d + 1)))
@table(ns0O(), ng0OG())
def DC0OG(j: Nat, c: Nat) -> Real:
    return Dm0O(cx0OG(2 * c), j) + sO * Dm0O(cx0OG(2 * c + 1), j)
@table(2 * nprod(), 7)
def gh0OG(b: Nat, j: Nat) -> Real:
    return gYd(b, j) - hh0(21, j)
assert ((0 < hh0(21, 0) and 0 < hh0(21, 1) and 0 < hh0(21, 2)) and all(cx0OG(c) < 2 * nh0() and (0 < gc0OG(c, 0) and 0 < gc0OG(c, 1) and 0 < gc0OG(c, 2)) for c in range(2 * ng0OG()))) and all((0 < gh0OG(b, 0) and 0 < gh0OG(b, 1) and 0 < gh0OG(b, 2)) for b in range(2 * nprod()))  # grp0OG
@table(ns0O(), nI())
def SP0O(j: Nat, k: Nat) -> Real:
    return sum(Bc(k, b) * Sm0O(j, fix(b)) for b in range(nF()))
@table(ns0O(), nI())
def NS0OP(j: Nat, k: Nat) -> Real:
    return sum(NP(k, l) * SP0O(j, l) for l in range(nI()))
@table(nt(), nprod())
def Yf0O(k: Nat, p: Nat) -> Real:
    return (Yd(k, 2 * p) + sO * Yd(k, 2 * p + 1)) / 2
@table(ns0O(), nt())
def ZS0O(j: Nat, k: Nat) -> Real:
    return sum(ZH(k, b) * Sm0O(j, 2 * px0(bix(b) // 2) + bix(b) % 2) for b in range(nb()))
def PS00O(b: Nat, d: Nat) -> Real:
    return II(gYd(b, 0) + gd0(d, 0), gYd(b, 1) + gd0(d, 1), gYd(b, 2) + gd0(d, 2), gYd(b, 3) + gd0(d, 3), gYd(b, 4) + gd0(d, 4), gYd(b, 5) + gd0(d, 5), gYd(b, 6) + gd0(d, 6))
@table(ns0O(), nprod())
def PS0O(j: Nat, p: Nat) -> Real:
    return (PS00O(2 * p, 2 * j) + sO * PS00O(2 * p, 2 * j + 1) + sO * (PS00O(2 * p + 1, 2 * j) + sO * PS00O(2 * p + 1, 2 * j + 1)))
def PP00O(b: Nat, d: Nat) -> Real:
    return II(gh0OG(b, 0) + gh0OG(d, 0), gh0OG(b, 1) + gh0OG(d, 1), gh0OG(b, 2) + gh0OG(d, 2), gh0OG(b, 3) + gh0OG(d, 3), gh0OG(b, 4) + gh0OG(d, 4), gh0OG(b, 5) + gh0OG(d, 5), gh0OG(b, 6) + gh0OG(d, 6))
@table(nprod(), nprod())
def PP0O(p: Nat, q: Nat) -> Real:
    return (PP00O(2 * p, 2 * q) + sO * PP00O(2 * p, 2 * q + 1) + sO * (PP00O(2 * p + 1, 2 * q) + sO * PP00O(2 * p + 1, 2 * q + 1)))
def PC00O(b: Nat, d: Nat) -> Real:
    return II(gh0OG(b, 0) + gc0OG(d, 0), gh0OG(b, 1) + gc0OG(d, 1), gh0OG(b, 2) + gc0OG(d, 2), gh0OG(b, 3) + gc0OG(d, 3), gh0OG(b, 4) + gc0OG(d, 4), gh0OG(b, 5) + gc0OG(d, 5), gh0OG(b, 6) + gc0OG(d, 6))
@table(ng0OG(), nprod())
def PC0O(c: Nat, p: Nat) -> Real:
    return (PC00O(2 * p, 2 * c) + sO * PC00O(2 * p, 2 * c + 1) + sO * (PC00O(2 * p + 1, 2 * c) + sO * PC00O(2 * p + 1, 2 * c + 1)))
@table(nt(), nprod())
def PY0O(l: Nat, p: Nat) -> Real:
    return sum(PP0O(p, q) * Yf0O(l, q) for q in range(nprod()))
@table(nt(), ng0OG())
def YC0OG(k: Nat, c: Nat) -> Real:
    return sum(Yf0O(k, p) * PC0O(c, p) for p in range(nprod()))
@table(nt(), ng0OG())
def Lm0OG(k: Nat, c: Nat) -> Real:
    return sum(YC0OG(k, d) * CI0OG(c, d) for d in range(ng0OG()))
@table(nt(), ng0OG())
def XC0OG(l: Nat, c: Nat) -> Real:
    return 2 * YC0OG(l, c) - sum(CC0OG(c, d) * Lm0OG(l, d) for d in range(ng0OG()))
@table(nt(), nt())
def RR0OG(k: Nat, l: Nat) -> Real:
    return sum(Yf0O(k, p) * PY0O(l, p) for p in range(nprod())) - sum(Lm0OG(k, c) * XC0OG(l, c) for c in range(ng0OG()))
@table(ns0O(), nt())
def XX0OG(j: Nat, k: Nat) -> Real:
    return sum(Yf0O(k, p) * PS0O(j, p) for p in range(nprod())) + sum(Lm0OG(k, c) * DC0OG(j, c) for c in range(ng0OG())) - sum(RR0OG(k, l) * ZS0O(j, l) for l in range(nt())) / 4
def QX0O(i: Nat, j: Nat) -> Real:
    return (sum(SP0O(i, k) * NS0OP(j, k) for k in range(nI())) + sum(ZS0O(i, k) * XX0OG(j, k) for k in range(nt())))
def MP0Orz(i0: Nat, i1: Nat, i2: Nat) -> Nat: ...
def MP0Ork(i0: Nat) -> Nat: ...
def MP0Or(i: Nat, j: Nat) -> Real:
    return signed(sum(MP0Orz(k, i, j) * 256 ** k for k in range(MP0Ork(0))), MP0Ork(1))
def MP0Ou(i0: Nat) -> Nat: ...
def MP0Os(i0: Nat) -> Real: ...
@table(npub(), npub())
def MP0O(i: Nat, j: Nat) -> Real:
    return (MP0Or(i, j) + MP0Or(j, i) + MP0Or(MP0Ou(i), MP0Ou(j)) + MP0Or(MP0Ou(j), MP0Ou(i))) * MP0Os(i) * MP0Os(j)
@table(ns0O(), npub())
def S20O(j: Nat, b: Nat) -> Real:
    return Sm0O(j, 2 * px0(b)) + sO * Sm0O(j, 2 * px0(b) + 1)
@table(ns0O(), npub())
def NS0OM(j: Nat, k: Nat) -> Real:
    return sum(MP0O(k, l) * S20O(j, l) for l in range(npub()))
@table(ns0O(), ns0O())
def QA0O(i: Nat, j: Nat) -> Real:
    return Q0O_21(i, j) + QX0O(i, j) - sum(S20O(i, k) * NS0OM(j, k) for k in range(npub())) + kp() * (1 - kp() / kone0()) * (Rd0(2 * i, 2 * j) + sO * Rd0(2 * i, 2 * j + 1) + sO * (Rd0(2 * i + 1, 2 * j) + sO * Rd0(2 * i + 1, 2 * j + 1)))
@table((nu0() + ns0O()))
def ff0O(i: Nat) -> Real:
    return tb0(i) * gb0(i, 0) / II(gb0(i, 0), gb0(i, 1), gb0(i, 2), gb0(i, 3), gb0(i, 4), gb0(i, 5), gb0(i, 6)) if i < nu0() else 0
@table((nu0() + ns0O()), (nu0() + ns0O()))
def SX0O(i: Nat, j: Nat) -> Real:
    return 0 if j < nu0() else (Sa0(2 * i, 2 * j) + sO * Sa0(2 * i, 2 * j + 1) + sO * (Sa0(2 * i + 1, 2 * j) + sO * Sa0(2 * i + 1, 2 * j + 1)))
@table((nu0() + ns0O()), (nu0() + ns0O()))
def Y20O(i: Nat, j: Nat) -> Real:
    return 2 * (Ya0(max(i, j), min(i, j)) + sO * Yc0(max(i, j), min(i, j)))
@table((nu0() + ns0O()), ns0O())
def ZR0O(i: Nat, l: Nat) -> Real:
    return -Y20O(i, nu0() + l) * ff0O(i) if i < nu0() else kp() * SX0O(nu0() + l, i) + kone0() * EP0O(l, i - nu0())
def YI0Orz(i0: Nat, i1: Nat, i2: Nat) -> Nat: ...
def YI0Ork(i0: Nat) -> Nat: ...
def YI0Or(i: Nat, j: Nat) -> Real:
    return signed(sum(YI0Orz(k, i, j) * 256 ** k for k in range(YI0Ork(0))), YI0Ork(1))
def YI0Ou(i0: Nat) -> Nat: ...
def YI0Os(i0: Nat) -> Real: ...
@table(ns0O(), ns0O())
def YI0O(i: Nat, j: Nat) -> Real:
    return (YI0Or(i, j) + YI0Or(j, i) + YI0Or(YI0Ou(i), YI0Ou(j)) + YI0Or(YI0Ou(j), YI0Ou(i))) * YI0Os(i) * YI0Os(j)
@table((nu0() + ns0O()), ns0O())
def ZZ0O(i: Nat, k: Nat) -> Real:
    return sum(ZR0O(i, l) * YI0O(k, l) for l in range(ns0O()))
@table((nu0() + ns0O()), ns0O())
def XK0O(j: Nat, k: Nat) -> Real:
    return 2 * (kp() / kone0()) * SX0O(nu0() + k, j) + (0 if j < nu0() else 2 * EP0O(k, j - nu0())) - (2 * (Y20O(nu0() + k, j) * ff0O(j)) + sum(Y20O(nu0() + k, nu0() + l) * ZZ0O(j, l) for l in range(ns0O()))) / kone0()
assert psd((nu0() + ns0O()), lambda i, j: (0 if i < nu0() or j < nu0() else QA0O(i - nu0(), j - nu0())) + (ff0O(i) if i == j else 0) + ff0O(i) * (2 * (kp() / kone0()) * SX0O(i, j) - Y20O(i, j) * ff0O(j) / kone0()) + sum(ZZ0O(i, k) * XK0O(j, k) for k in range(ns0O())))  # psd0O

# Left out here: 1125 repetitive lines, which define nh1, dL1, gL1, px1, ep1, dH1, nu1, db1, tb1, kone1, nk1, kk1 and more.

@table(nh2(), ns2E())
def EP2E(i: Nat, j: Nat) -> Real:
    return (ep2(i) * (KT2E(j, i) + (1 if i == j else 0))) if i < ns2E() else 0
# Left out here: 67 repetitive lines, which define SD2E, Dm2E, Sm2E, Q2E_0, MP2Erz, MP2Erk, MP2Er, MP2Eu, MP2Es, MP2E, S22E, NS2EM and more.

@table(nh2(), ns2O())
def EP2O(i: Nat, j: Nat) -> Real:
    return (ep2(i) * (KT2O(j, i) + (1 if i == j else 0))) if i < ns2O() else 0
# Left out here: 58 repetitive lines, which define SD2O, Dm2O, Sm2O, Q2O_0, MP2Orz, MP2Ork, MP2Or, MP2Ou, MP2Os, MP2O, S22O, NS2OM and more.

# The whole chain, for functions that are even under the mirror.
def NGE() -> Nat: ...
def nOE() -> Nat: ...
def UpE(i0: Nat) -> Nat: ...
def UnE() -> Nat: ...
def UrEz(i0: Nat, i1: Nat, i2: Nat) -> Nat: ...
def UrEk(i0: Nat) -> Nat: ...
def UrE(i: Nat, j: Nat) -> Real:
    return signed(sum(UrEz(k, i, j) * 256 ** k for k in range(UrEk(0))), UrEk(1))
@table(NGE(), nOE())
def UOE(i: Nat, k: Nat) -> Real:
    return UrE(i, k) + (1 if k < UnE() else -1) * UrE(UpE(i), k)
assert NGE() <= NG() and all((0 < gG(i, 0) and 0 < gG(i, 1) and 0 < gG(i, 2)) and (i < NGE() or (sE == -1 and gG(i, 4) == 0)) for i in range(NG()))  # cutE
def MTE(t: Nat, i: Nat, j: Nat) -> Real:
    return MP0E(i, j) if t == 0 else MP1E(i, j) if t == 1 else MP2E(i, j)
@table(npub(), nb())
def DFE(j: Nat, b: Nat) -> Real:
    return (real(1) if bix(b) % 2 == 0 else sE) * (real(1) if bix(b) // 2 == j else 0) / 2
@table(npub(), nt2)
def CFE(j: Nat, k: Nat) -> Real:
    return sum(CP(k, b) * DFE(j, b) for b in range(nb()))
@table(ne(), npub(), nt2)
def ACE(d: Nat, j: Nat, k: Nat) -> Real:
    return sum(AE(d, k, l) * CFE(j, l) for l in range(nt2))
@table(ne(), npub(), npub())
def MEE(d: Nat, i: Nat, j: Nat) -> Real:
    return sum(CFE(i, k) * ACE(d, j, k) for k in range(nt2))
@table(NGE(), NGE())
def UME(i: Nat, j: Nat) -> Real:
    return (0 if i < j else (real(1) if i == j else 2) * (sum(UOE(i, k) * UOE(j, k) for k in range(nOE()))))
def SGE(b: Nat, d: Nat) -> Real:
    return II(gGd(b, 0) + gGd(d, 0), gGd(b, 1) + gGd(d, 1), gGd(b, 2) + gGd(d, 2), gGd(b, 3) + gGd(d, 3), gGd(b, 4) + gGd(d, 4), gGd(b, 5) + gGd(d, 5), gGd(b, 6) + gGd(d, 6))
TrE = sum(0 if i < j else UME(i, j) * (2 * (SGE(2 * i, 2 * j) + sE * SGE(2 * i, 2 * j + 1))) for i in range(NGE()) for j in range(NGE()))
assert psd(NGE(), lambda i, j: sum(MTE(ty(k), inv(k, i), inv(k, j)) if inv(k, i) < npub() and inv(k, j) < npub() else 0 for k in range(34)) + sum(sum(MEE(d, inv(k, i), inv(k + d, j)) if inv(k, i) < npub() and inv(k + d, j) < npub() else 0 for d in range(min(ne(), 30 - k))) if inv(k, i) < npub() else 0 for k in range(30)) + UME(i, j))  # psdE

# The whole chain, for functions that are odd under the mirror.
def NGO() -> Nat: ...
def nOO() -> Nat: ...
def UpO(i0: Nat) -> Nat: ...
def UnO() -> Nat: ...
def UrOz(i0: Nat, i1: Nat, i2: Nat) -> Nat: ...
def UrOk(i0: Nat) -> Nat: ...
def UrO(i: Nat, j: Nat) -> Real:
    return signed(sum(UrOz(k, i, j) * 256 ** k for k in range(UrOk(0))), UrOk(1))
@table(NGO(), nOO())
def UOO(i: Nat, k: Nat) -> Real:
    return UrO(i, k) + (1 if k < UnO() else -1) * UrO(UpO(i), k)
assert NGO() <= NG() and all((0 < gG(i, 0) and 0 < gG(i, 1) and 0 < gG(i, 2)) and (i < NGO() or (sO == -1 and gG(i, 4) == 0)) for i in range(NG()))  # cutO
def MTO(t: Nat, i: Nat, j: Nat) -> Real:
    return MP0O(i, j) if t == 0 else MP1O(i, j) if t == 1 else MP2O(i, j)
@table(npub(), nb())
def DFO(j: Nat, b: Nat) -> Real:
    return (real(1) if bix(b) % 2 == 0 else sO) * (real(1) if bix(b) // 2 == j else 0) / 2
@table(npub(), nt2)
def CFO(j: Nat, k: Nat) -> Real:
    return sum(CP(k, b) * DFO(j, b) for b in range(nb()))
@table(ne(), npub(), nt2)
def ACO(d: Nat, j: Nat, k: Nat) -> Real:
    return sum(AE(d, k, l) * CFO(j, l) for l in range(nt2))
@table(ne(), npub(), npub())
def MEO(d: Nat, i: Nat, j: Nat) -> Real:
    return sum(CFO(i, k) * ACO(d, j, k) for k in range(nt2))
@table(NGO(), NGO())
def UMO(i: Nat, j: Nat) -> Real:
    return (0 if i < j else (real(1) if i == j else 2) * (sum(UOO(i, k) * UOO(j, k) for k in range(nOO()))))
def SGO(b: Nat, d: Nat) -> Real:
    return II(gGd(b, 0) + gGd(d, 0), gGd(b, 1) + gGd(d, 1), gGd(b, 2) + gGd(d, 2), gGd(b, 3) + gGd(d, 3), gGd(b, 4) + gGd(d, 4), gGd(b, 5) + gGd(d, 5), gGd(b, 6) + gGd(d, 6))
TrO = sum(0 if i < j else UMO(i, j) * (2 * (SGO(2 * i, 2 * j) + sO * SGO(2 * i, 2 * j + 1))) for i in range(NGO()) for j in range(NGO()))
assert psd(NGO(), lambda i, j: sum(MTO(ty(k), inv(k, i), inv(k, j)) if inv(k, i) < npub() and inv(k, j) < npub() else 0 for k in range(34)) + sum(sum(MEO(d, inv(k, i), inv(k + d, j)) if inv(k, i) < npub() and inv(k + d, j) < npub() else 0 for d in range(min(ne(), 30 - k))) if inv(k, i) < npub() else 0 for k in range(30)) + UMO(i, j))  # psdO

# The bound.
total = NN + (-(zeta() * UN + UU / 2 + zeta() * zeta() * WN / 2 + 121 * wf(0) + 29161 * eps1() + 58564 * eps2() + 30 * cP) + mu() * 242 - 2 * (TrE + TrO))
assert -1210.806 <= NN and -1210.806 <= show(total)  # bound
```

The certificate's arrays, by value or by size: MP1Erk = [6, 26]; CI1E_6rz = [[[0]]]; ep0: 747; bIA0: 1085 × 2; nkW = 96; kone0 = 0.2249973225; inv: 34 × 5494; CI0O_6rk = [1, 20]; CI0E_20s = [1.0]; tb2 = [0.0001]; CI0E_20rz = [[[0]]]; chP1: 94797; bIA2: 35 × 2; cx1E_4 = [0]; CI1O_4rk = [1, 20]; bIB2: 43 × 2; vk1: 45; kkW: 96; CI0E_0rz: 6 × 720 × 720; CI0O_17rk = [3, 20]; chA1: 149915; CI0E_11u = [0, 1, 2, 3]; MP1Orz: 6 × 577 × 577; CI1O_0u: 389; bIP2: 5061 × 2; CI0E_19rk = [1, 20]; CI0E_20u = [0]; CI0O_11s = [4.0, 8.0, 8.0, 8.0]; MP0Eu: 577; MP0Ork = [6, 26]; ns2O = 403; CI0E_2rk = [5, 20]; vk0: 45; axB0: 441731; bIB0: 2263 × 2; CI1E_1rz: 5 × 67 × 67; ns1O = 405; kone1 = 0.2249973225; sg: 2 × 30; CI0O_14rz = [[[0]]]; CI1O_0rz: 5 × 389 × 389; ng1O_1 = 14; CI0O_12rz = [[[0]]]; prd: 526 × 547; MP0Os: 577; CI0OGu: 496; ng0E_9 = 93; cx0EG: 1416; nnA0 = 338739; CI0OGrz: 5 × 496 × 496; CI1O_1u = [0, 1, 2, 3, 4, 5, 6, 7, 8, 9, 10, 11, 12, 13]; CI0O_14u = [0]; ng0E_4 = 12; dl = 0.006; cx0E_4: 24; CI0O_6rz = [[[0]]]; MP1Os: 577; ow: 3 × 50; CI0E_19s = [1.0]; cx0E_16: 24; CI0OGs: 496; ng0E_3 = 58; ne = 7; CI0E_12rz = [[[0]]]; YI0Os: 521; nh2 = 577; ng1O_6 = 0; ca = 0.12; CI0O_19u = [0]; aW: 3 × 50; mk1 = 33076; pinv: 317 × 317; aix: 526; CI1E_4s = [1.0]; CI0O_13s = [1.0]; CI0O_18u = [0]; lam = [0.072, 0.072, 0.045]; ng0E_8 = 0; chA2: 355; ng1E_2 = 7; ….

The calls to `show` printed:

```text
[-1210.804452730873396042483 +/- 4.26e-22]
```

## Proof

Comments that start with `-->` or `/->` are Lean's own output: what is new in the first goal and its hypotheses before the next tactic, apart from very long entries. In them, … is a subterm that hasn't changed since that goal or hypothesis was last shown.

```lean
/-!
A lower bound for the ground-state energy of C₃₀H₆₂.

1/r is split into a smooth positive definite kernel and a short-range rest. The smooth part is bounded below by a one-body
operator with Onsager's argument plus particle-hole squares (`gtype`), and the rest with Bazley's projection plus pair squares
(`channel`). The one-body operator is cut into slabs (`partition`); on each, Gaussian Poincaré inequalities control everything
outside a finite basis (`local_ineq`). The Pauli principle (`pauli`) then gives the bound (`Cert.final`).
-/
noncomputable section
namespace LB
open MeasureTheory Function Finset

/-! ### Fermions -/
section

abbrev Sw := SchwartzMap Space ℝ

def wt (y : Space) : ℝ := ((1 + ‖y‖) ^ 4)⁻¹
lemma wt_pos (y : Space) : 0 < wt y := by unfold wt; positivity
lemma wt_le (y : Space) : wt y ≤ 1 :=
  inv_le_one_of_one_le₀ (one_le_pow₀ (by linarith [norm_nonneg y]))
lemma wt_int : Integrable wt := by
  have h := integrable_one_add_norm (E := Space) (μ := volume) (r := 4) (by simp; norm_num)
  refine h.congr (.of_forall fun y => ?_)
  simp only [wt]
  rw [Real.rpow_neg (by positivity)]; norm_cast

lemma sw_bd (f : Sw) : ∃ C, 0 ≤ C ∧ ∀ y, |f y| ≤ C * wt y := by
  refine ⟨2 ^ 4 * (Finset.Iic (4, 0)).sup (fun m => SchwartzMap.seminorm ℝ m.1 m.2) f, by positivity, fun y => ?_⟩
  --> y : Space  ⊢ |f y| ≤ 2 ^ 4 * ((Iic (4, 0)).sup fun m => SchwartzMap.seminorm ℝ m.1 m.2) f * wt y
  have h := SchwartzMap.one_add_le_sup_seminorm_apply (𝕜 := ℝ) (m := (4, 0)) (k := 4) (n := 0) le_rfl le_rfl f y
  --> h : (1 + ‖y‖) ^ 4 * ‖iteratedFDeriv ℝ 0 (⇑f) y‖ ≤ 2 ^ (4, 0).1 * ((Iic (4, 0)).sup fun m => SchwartzMap.seminorm ℝ m.1 m.2) f
  rw [wt, le_mul_inv_iff₀ (by positivity), mul_comm]
  --> ⊢ (1 + ‖y‖) ^ 4 * |f y| ≤ 2 ^ 4 * ((Iic (4, 0)).sup fun m => SchwartzMap.seminorm ℝ m.1 m.2) f
  simpa using h

def Bd {X : Type} [TopologicalSpace X] (h : X → ℝ) : Prop := Continuous h ∧ ∃ C, 0 ≤ C ∧ ∀ x, |h x| ≤ C

section bd
variable {X Y : Type} [TopologicalSpace X] [TopologicalSpace Y] {f g : X → ℝ}
lemma Bd.const (c : ℝ) : Bd fun _ : X => c := ⟨continuous_const, |c|, abs_nonneg _, fun _ => le_rfl⟩
lemma Bd.add (hf : Bd f) (hg : Bd g) : Bd fun x => f x + g x := by
  obtain ⟨h1, C, h2, h3⟩ := hf; obtain ⟨h4, D, h5, h6⟩ := hg
  --> h1 : Continuous f;  C : ℝ;  h2 : 0 ≤ C;  h3 : ∀ (x : X), |f x| ≤ C;  h4 : Continuous g;  D : ℝ
  --> h5 : 0 ≤ D;  h6 : ∀ (x : X), |g x| ≤ D
  exact ⟨h1.add h4, C + D, by positivity, fun x => (abs_add_le _ _).trans (add_le_add (h3 x) (h6 x))⟩
lemma Bd.mul (hf : Bd f) (hg : Bd g) : Bd fun x => f x * g x := by
  obtain ⟨h1, C, h2, h3⟩ := hf; obtain ⟨h4, D, h5, h6⟩ := hg
  --> h1 : Continuous f;  C : ℝ;  h2 : 0 ≤ C;  h3 : ∀ (x : X), |f x| ≤ C;  h4 : Continuous g;  D : ℝ
  --> h5 : 0 ≤ D;  h6 : ∀ (x : X), |g x| ≤ D
  exact ⟨h1.mul h4, C * D, by positivity, fun x => by rw [abs_mul]; /-> x : X  ⊢ |f x| * |g x| ≤ C * D -/ exact mul_le_mul (h3 x) (h6 x) (abs_nonneg _) h2⟩
lemma Bd.comp (hf : Bd f) {p : Y → X} (hp : Continuous p) : Bd fun y => f (p y) := by
  obtain ⟨h1, C, h2, h3⟩ := hf
  --> h1 : Continuous f;  C : ℝ;  h2 : 0 ≤ C;  h3 : ∀ (x : X), |f x| ≤ C
  exact ⟨h1.comp hp, C, h2, fun y => h3 _⟩
lemma Bd.sum {α : Type} (s : Finset α) {f : α → X → ℝ} (h : ∀ a ∈ s, Bd (f a)) : Bd fun x => ∑ a ∈ s, f a x := by
  classical
  induction s using Finset.induction_on with
  --> h : ∀ a ∈ ∅, Bd (f a)  ⊢ Bd fun x => ∑ a ∈ ∅, f a x
  | empty => simpa using Bd.const 0
  | insert a s ha ih =>
    --> a : α;  ha : a ∉ s;  ih : (∀ a ∈ s, Bd (f a)) → Bd fun x => ∑ a ∈ s, f a x
    --> h : ∀ a_1 ∈ insert a s, Bd (f a_1)  ⊢ Bd fun x => ∑ a ∈ insert a s, f a x
    simp only [sum_insert ha]
    --> ⊢ Bd fun x => f a x + ∑ a ∈ s, f a x
    exact (h a (by simp)).add (ih fun b hb => h b (by simp [hb]))
end bd

lemma sw_Bd (f : Sw) : Bd f := by
  obtain ⟨C, h, h'⟩ := sw_bd f
  --> C : ℝ;  h : 0 ≤ C;  h' : ∀ (y : Space), |f y| ≤ C * wt y
  exact ⟨f.continuous, C, h, fun y => (h' y).trans (mul_le_of_le_one_right h (wt_le y))⟩

lemma Bd.int {X : Type} [TopologicalSpace X] [MeasurableSpace X] [OpensMeasurableSpace X] {μ : Measure X} {f g : X → ℝ}
    (hf : Bd f) (hg : Integrable g μ) : Integrable (fun x => f x * g x) μ := by
  obtain ⟨h1, C, h2, h3⟩ := hf
  --> h1 : Continuous f;  C : ℝ;  h2 : 0 ≤ C;  h3 : ∀ (x : X), |f x| ≤ C
  exact hg.bdd_mul h1.aestronglyMeasurable (.of_forall h3)

lemma sw_int (f g : Sw) : Integrable fun x => f x * g x := (sw_Bd f).int g.integrable

def ip : Sw →ₗ[ℝ] Sw →ₗ[ℝ] ℝ := LinearMap.mk₂ ℝ (fun f g => ∫ x, f x * g x)
  (fun f g h => by simp [add_mul, integral_add (sw_int f h) (sw_int g h)])
  (fun c f g => by simp [mul_assoc, integral_const_mul])
  (fun f g h => by simp [mul_add, integral_add (sw_int f g) (sw_int f h)])
  (fun c f g => by simp [mul_left_comm _ c, integral_const_mul])
lemma ip_def (f g : Sw) : ip f g = ∫ x, f x * g x := rfl
lemma ip_comm (f g : Sw) : ip f g = ip g f := by simp [ip_def, mul_comm]
lemma ip_nonneg (f : Sw) : 0 ≤ ip f f := integral_nonneg fun x => mul_self_nonneg _

variable {ι : Type} [Fintype ι] [DecidableEq ι]

def Ok (F : (ι → Space) → ℝ) : Prop := Continuous F ∧ ∃ C, 0 ≤ C ∧ ∀ x, |F x| ≤ C * ∏ i, wt (x i)

lemma Ok.bd {F : (ι → Space) → ℝ} (h : Ok F) : Bd F := by
  obtain ⟨h1, C, h2, h3⟩ := h
  --> h1 : Continuous F;  C : ℝ;  h2 : 0 ≤ C;  h3 : ∀ (x : ι → Space), |F x| ≤ C * ∏ i, wt (x i)
  exact ⟨h1, C, h2, fun x => (h3 x).trans (mul_le_of_le_one_right h2
    (prod_le_one (fun i _ => (wt_pos _).le) fun i _ => wt_le _))⟩
lemma Ok.int {F : (ι → Space) → ℝ} (h : Ok F) : Integrable F := by
  obtain ⟨h1, C, h2, h3⟩ := h
  --> h1 : Continuous F;  C : ℝ;  h2 : 0 ≤ C;  h3 : ∀ (x : ι → Space), |F x| ≤ C * ∏ i, wt (x i)
  exact ((Integrable.fintype_prod (f := fun _ : ι => wt) fun _ => wt_int).const_mul C).mono'
    h1.aestronglyMeasurable (.of_forall h3)
lemma Bd.ok {G F : (ι → Space) → ℝ} (hg : Bd G) (h : Ok F) : Ok fun x => G x * F x := by
  obtain ⟨h1, C, h2, h3⟩ := hg; obtain ⟨h4, D, h5, h6⟩ := h
  --> h1 : Continuous G;  C : ℝ;  h2 : 0 ≤ C;  h3 : ∀ (x : ι → Space), |G x| ≤ C;  h4 : Continuous F;  D : ℝ
  --> h5 : 0 ≤ D;  h6 : ∀ (x : ι → Space), |F x| ≤ D * ∏ i, wt (x i)
  exact ⟨h1.mul h4, C * D, by positivity, fun x => by
    --> x : ι → Space  ⊢ |(fun x => G x * F x) x| ≤ C * D * ∏ i, wt (x i)
    rw [abs_mul, mul_assoc]; /-> ⊢ |G x| * |F x| ≤ C * (D * ∏ i, wt (x i)) -/ exact mul_le_mul (h3 x) (h6 x) (abs_nonneg _) h2⟩

def VS (ι : Type) [Fintype ι] [DecidableEq ι] : Submodule ℝ ((ι → Space) → ℝ) where
  carrier := {F | Ok F}
  zero_mem' := ⟨continuous_const, 0, le_rfl, by simp⟩
  add_mem' := by
    --> ⊢ ∀ {a b : (ι → Space) → ℝ}, a ∈ {F | Ok F} → b ∈ {F | Ok F} → a + b ∈ {F | Ok F}
    rintro F G ⟨h1, C, h2, h3⟩ ⟨h4, D, h5, h6⟩
    --> F G : (ι → Space) → ℝ;  h1 : Continuous F;  C : ℝ;  h2 : 0 ≤ C
    --> h3 : ∀ (x : ι → Space), |F x| ≤ C * ∏ i, wt (x i);  h4 : Continuous G;  D : ℝ;  h5 : 0 ≤ D
    --> h6 : ∀ (x : ι → Space), |G x| ≤ D * ∏ i, wt (x i)  ⊢ F + G ∈ {F | Ok F}
    exact ⟨h1.add h4, C + D, by positivity, fun x => (abs_add_le _ _).trans (by linarith [h3 x, h6 x])⟩
  smul_mem' := fun c F h => (Bd.const c).ok h

def V (ι : Type) [Fintype ι] [DecidableEq ι] : Type := VS ι
instance : AddCommGroup (V ι) := inferInstanceAs (AddCommGroup (VS ι))
instance : Module ℝ (V ι) := inferInstanceAs (Module ℝ (VS ι))
instance : FunLike (V ι) (ι → Space) ℝ := ⟨fun F => F.1, fun _ _ h => Subtype.ext h⟩
def V.mk (F : (ι → Space) → ℝ) (h : Ok F) : V ι := ⟨F, h⟩
lemma V.ok (F : V ι) : Ok F := F.2
@[ext] lemma V.ext {F G : V ι} (h : ∀ x, F x = G x) : F = G := DFunLike.ext _ _ h
@[simp] lemma V.mk_apply (F : (ι → Space) → ℝ) (h x) : V.mk F h x = F x := rfl
@[simp] lemma V.add_apply (F G : V ι) (x) : (F + G) x = F x + G x := rfl
@[simp] lemma V.sub_apply (F G : V ι) (x) : (F - G) x = F x - G x := rfl
@[simp] lemma V.neg_apply (F : V ι) (x) : (-F) x = -F x := rfl
@[simp] lemma V.zero_apply (x) : (0 : V ι) x = 0 := rfl
@[simp] lemma V.smul_apply (c : ℝ) (F : V ι) (x) : (c • F) x = c * F x := rfl
@[simp] lemma V.sum_apply {α : Type} (s : Finset α) (F : α → V ι) (x) : (∑ a ∈ s, F a) x = ∑ a ∈ s, F a x := by
  classical
  induction s using Finset.induction_on <;> simp_all
lemma V.int (F G : V ι) : Integrable fun x => F x * G x := (F.ok.bd.ok G.ok).int

def B : V ι →ₗ[ℝ] V ι →ₗ[ℝ] ℝ := LinearMap.mk₂ ℝ (fun f g => ∫ x, f x * g x)
  (fun f g h => by simp [add_mul, integral_add (V.int f h) (V.int g h)])
  (fun c f g => by simp [mul_assoc, integral_const_mul])
  (fun f g h => by simp [mul_add, integral_add (V.int f g) (V.int f h)])
  (fun c f g => by simp [mul_left_comm _ c, integral_const_mul])
lemma B_def (f g : V ι) : B f g = ∫ x, f x * g x := rfl
lemma B_comm (f g : V ι) : B f g = B g f := by simp [B_def, mul_comm]
lemma B_nonneg (f : V ι) : 0 ≤ B f f := integral_nonneg fun x => mul_self_nonneg _

lemma prod_wt_update (x : ι → Space) (i : ι) (y : Space) :
    ∏ j, wt (update x i y j) = wt y * ∏ j ∈ univ.erase i, wt (x j) := by
  rw [← mul_prod_erase _ _ (mem_univ i), update_self]
  --> ⊢ wt y * ∏ x_1 ∈ univ.erase i, wt (update x i y x_1) = wt y * ∏ j ∈ univ.erase i, wt (x j)
  exact congrArg _ (prod_congr rfl fun j hj => by rw [update_of_ne (ne_of_mem_erase hj)])

lemma Ok.slice_bd {F : (ι → Space) → ℝ} (h : Ok F) (i : ι) : ∃ C, ∀ x y, ‖F (update x i y)‖ ≤ C * wt y := by
  obtain ⟨h1, C, h2, h3⟩ := h
  --> h1 : Continuous F;  C : ℝ;  h2 : 0 ≤ C;  h3 : ∀ (x : ι → Space), |F x| ≤ C * ∏ i, wt (x i)
  refine ⟨C, fun x y => (h3 _).trans ?_⟩
  --> x : ι → Space;  y : Space  ⊢ C * ∏ i_1, wt (update x i y i_1) ≤ C * wt y
  rw [prod_wt_update]
  --> ⊢ C * (wt y * ∏ j ∈ univ.erase i, wt (x j)) ≤ C * wt y
  exact mul_le_mul_of_nonneg_left (mul_le_of_le_one_right (wt_pos y).le
    (prod_le_one (fun i _ => (wt_pos _).le) fun i _ => wt_le _)) h2

lemma Ok.slice {F : (ι → Space) → ℝ} (h : Ok F) (i : ι) (x) : Integrable fun y => F (update x i y) := by
  obtain ⟨C, hC⟩ := h.slice_bd i
  --> C : ℝ;  hC : ∀ (x : ι → Space) (y : Space), ‖F (update x i y)‖ ≤ C * wt y
  exact (wt_int.const_mul C).mono' (h.1.comp (by fun_prop)).aestronglyMeasurable (.of_forall (hC x))

lemma Ok.avg {F : (ι → Space) → ℝ} (h : Ok F) (i : ι) (f : Sw) : Ok fun x => f (x i) * ∫ y, F (update x i y) := by
  obtain ⟨C, hC⟩ := h.slice_bd i
  --> C : ℝ;  hC : ∀ (x : ι → Space) (y : Space), ‖F (update x i y)‖ ≤ C * wt y
  obtain ⟨D, hD, hD'⟩ := sw_bd f
  --> D : ℝ;  hD : 0 ≤ D;  hD' : ∀ (y : Space), |f y| ≤ D * wt y
  obtain ⟨h1, C', h2, h3⟩ := h
  --> h1 : Continuous F;  C' : ℝ;  h2 : 0 ≤ C';  h3 : ∀ (x : ι → Space), |F x| ≤ C' * ∏ i, wt (x i)
  refine ⟨(f.continuous.comp (continuous_apply i)).mul (continuous_of_dominated
    (fun x => (h1.comp (by fun_prop)).aestronglyMeasurable) (fun x => .of_forall (hC x)) (wt_int.const_mul C)
    (.of_forall fun y => h1.comp (by fun_prop))), D * (C' * ∫ y, wt y), ?_, fun x => ?_⟩
  --> ⊢ 0 ≤ D * (C' * ∫ (y : Space), wt y)
  · have : 0 ≤ ∫ y, wt y := integral_nonneg fun y => (wt_pos y).le
    positivity
  --> x : ι → Space
  --> ⊢ |(fun x => f (x i) * ∫ (y : Space), F (update x i y)) x| ≤ D * (C' * ∫ (y : Space), wt y) * ∏ i, wt (x i)
  have : ‖∫ y, F (update x i y)‖ ≤ ∫ y, C' * (wt y * ∏ j ∈ univ.erase i, wt (x j)) :=
    norm_integral_le_of_norm_le ((wt_int.mul_const _).const_mul _) (.of_forall fun y => by
      --> y : Space  ⊢ ‖F (update x i y)‖ ≤ C' * (wt y * ∏ j ∈ univ.erase i, wt (x j))
      rw [← prod_wt_update]; /-> ⊢ ‖F (update x i y)‖ ≤ C' * ∏ j, wt (update x i y j) -/ exact h3 _)
  rw [integral_const_mul, integral_mul_const] at this
  --> this : ‖∫ (y : Space), F (update x i y)‖ ≤ C' * ((∫ (a : Space), wt a) * ∏ j ∈ univ.erase i, wt (x j))
  rw [abs_mul, ← mul_prod_erase _ _ (mem_univ i)]
  --> ⊢ |f (x i)| * |∫ (y : Space), F (update x i y)| ≤ D * (C' * ∫ (y : Space), wt y) * (wt (x i) * ∏ x_1 ∈ univ.erase i, wt (x x_1))
  exact (mul_le_mul (hD' _) this (abs_nonneg _) (mul_nonneg hD (wt_pos _).le)).trans (le_of_eq (by ring))

lemma integral_perm (σ : Equiv.Perm ι) (F : (ι → Space) → ℝ) : ∫ x : ι → Space, F (x ∘ σ) = ∫ x, F x := by
  have h := (volume_measurePreserving_piCongrLeft (fun _ : ι => Space) σ).symm
  --> h : MeasurePreserving (⇑(MeasurableEquiv.piCongrLeft (fun x => Space) σ).symm) volume volume
  exact h.integral_comp' F

lemma Ok.perm {F : (ι → Space) → ℝ} (h : Ok F) (σ : Equiv.Perm ι) : Ok fun x => F (x ∘ σ) := by
  obtain ⟨h1, C, h2, h3⟩ := h
  --> h1 : Continuous F;  C : ℝ;  h2 : 0 ≤ C;  h3 : ∀ (x : ι → Space), |F x| ≤ C * ∏ i, wt (x i)
  refine ⟨h1.comp (by fun_prop), C, h2, fun x => (h3 _).trans (le_of_eq ?_)⟩
  --> x : ι → Space  ⊢ C * ∏ i, wt ((x ∘ ⇑σ) i) = C * ∏ i, wt (x i)
  exact congrArg _ (Equiv.prod_comp σ fun i => wt (x i))

def cns (x : ι → Space) (y : Space) : Option ι → Space := fun o => o.elim y x
@[simp] lemma cns_none (x : ι → Space) (y) : cns x y none = y := rfl
@[simp] lemma cns_some (x : ι → Space) (y i) : cns x y (some i) = x i := rfl
@[simp] lemma cns_comp (x : ι → Space) (y) : cns x y ∘ some = x := rfl
lemma cns_surj (z : Option ι → Space) : ∃ x y, z = cns x y := ⟨z ∘ some, z none, by funext o; /-> o : Option ι  ⊢ z o = cns (z ∘ some) (z none) o -/ cases o <;> rfl⟩
lemma cns_swap (x : ι → Space) (y i) : cns x y ∘ Equiv.swap (some i) none = cns (update x i y) (x i) := by
  funext o; rcases o with _ | j
  --> ⊢ (cns x y ∘ ⇑(Equiv.swap (some i) none)) none = cns (update x i y) (x i) none
  · simp
  --> j : ι  ⊢ (cns x y ∘ ⇑(Equiv.swap (some i) none)) (some j) = cns (update x i y) (x i) (some j)
  · by_cases h : j = i <;> simp [h, Equiv.swap_apply_def]
lemma cns_swap' (x : ι → Space) (y i j) : cns x y ∘ Equiv.swap (some i) (some j) = cns (x ∘ Equiv.swap i j) y := by
  funext o; rcases o with _ | k
  --> ⊢ (cns x y ∘ ⇑(Equiv.swap (some i) (some j))) none = cns (x ∘ ⇑(Equiv.swap i j)) y none
  · simp [Equiv.swap_apply_def]
  --> k : ι
  --> ⊢ (cns x y ∘ ⇑(Equiv.swap (some i) (some j))) (some k) = cns (x ∘ ⇑(Equiv.swap i j)) y (some k)
  · simp [Equiv.swap_apply_def]; /-> ⊢ cns x y (if k = i then some j else if k = j then some i else some k) = x (if k = i then j else if k = j then i else k) -/ split_ifs <;> simp

lemma integral_option {F : (Option ι → Space) → ℝ} (h : Integrable F) : ∫ z, F z = ∫ x, ∫ y, F (cns x y) := by
  have m : MeasurePreserving (MeasurableEquiv.piOptionEquivProd fun _ : Option ι => Space).symm
      ((volume : Measure (ι → Space)).prod volume) volume :=
    ⟨MeasurableEquiv.measurable _, Measure.pi_map_piOptionEquivProd (fun _ => volume)⟩
  --> m : MeasurePreserving (⇑(MeasurableEquiv.piOptionEquivProd fun x => Space).symm) (volume.prod volume) volume
  have e : ∀ x y, (MeasurableEquiv.piOptionEquivProd fun _ : Option ι => Space).symm (x, y) = cns x y := by
    intro x y
    --> x : ι → Space;  y : Space
    rw [MeasurableEquiv.symm_apply_eq]; /-> ⊢ (x, y) = (MeasurableEquiv.piOptionEquivProd fun x => Space) (cns x y) -/ rfl
  --> e : ∀ (x : ι → Space) (y : Space), (MeasurableEquiv.piOptionEquivProd fun x => Space).symm (x, y) = cns x y
  rw [← m.integral_comp' F, integral_prod]
  --> ⊢ ∫ (x : ι → Space) (y : Space), F ((MeasurableEquiv.piOptionEquivProd fun x => Space).symm (x, y)) = …
  · simp only [e]
  --> ⊢ Integrable (fun x => F ((MeasurableEquiv.piOptionEquivProd fun x => Space).symm x)) (volume.prod volume)
  · exact (m.integrable_comp_emb (MeasurableEquiv.measurableEmbedding _)).2 h

lemma Ok.tens {F : (ι → Space) → ℝ} (h : Ok F) (f : Sw) : Ok fun z : Option ι → Space => f (z none) * F (z ∘ some) := by
  obtain ⟨D, hD, hD'⟩ := sw_bd f
  --> D : ℝ;  hD : 0 ≤ D;  hD' : ∀ (y : Space), |f y| ≤ D * wt y
  obtain ⟨h1, C, h2, h3⟩ := h
  --> h1 : Continuous F;  C : ℝ;  h2 : 0 ≤ C;  h3 : ∀ (x : ι → Space), |F x| ≤ C * ∏ i, wt (x i)
  refine ⟨by fun_prop, D * C, by positivity, fun x => ?_⟩
  --> x : Option ι → Space  ⊢ |(fun z => f (z none) * F (z ∘ some)) x| ≤ D * C * ∏ i, wt (x i)
  rw [abs_mul, Fintype.prod_option]
  --> ⊢ |f (x none)| * |F (x ∘ some)| ≤ D * C * (wt (x none) * ∏ i, wt (x (some i)))
  exact (mul_le_mul (hD' _) (h3 _) (abs_nonneg _) (mul_nonneg hD (wt_pos _).le)).trans (le_of_eq (by simp only [comp]; /-> ⊢ D * wt (x none) * (C * ∏ x_1, wt (x (some x_1))) = D * C * (wt (x none) * ∏ x_1, wt (x (some x_1))) -/ ring))

def K (i : ι) (f g : Sw) : V ι →ₗ[ℝ] V ι where
  toFun F := V.mk (fun x => f (x i) * ∫ y, g y * F (update x i y))
    (by simpa using (((sw_Bd g).comp (continuous_apply i)).ok F.ok).avg i f)
  map_add' F G := by
    --> ⊢ V.mk (fun x => f (x i) * ∫ (y : Space), g y * (F + G) (update x i y)) ⋯ = V.mk (fun x => f (x i) * ∫ (y : Space), g y * F (update x i y)) ⋯ + V.mk (fun x => f (x i) * ∫ (y : Space), g y * G (update x i y)) ⋯
    ext x
    --> x : ι → Space  ⊢ (V.mk … ⋯) x = (… + …) x
    simp [mul_add, integral_add ((sw_Bd g).int (F.ok.slice i x)) ((sw_Bd g).int (G.ok.slice i x))]
  map_smul' c F := by ext x; /-> x : ι → Space  ⊢ (V.mk (fun x => f (x i) * ∫ (y : Space), g y * (c • F) (update x i y)) ⋯) x = ((RingHom.id ℝ) c • V.mk (fun x => f (x i) * ∫ (y : Space), g y * F (update x i y)) ⋯) x -/ simp [mul_left_comm _ c, integral_const_mul]
lemma K_apply (i : ι) (f g : Sw) (F : V ι) (x) : K i f g F x = f (x i) * ∫ y, g y * F (update x i y) := rfl

def Pm (σ : Equiv.Perm ι) : V ι →ₗ[ℝ] V ι where
  toFun F := V.mk _ (F.ok.perm σ)
  map_add' F G := rfl
  map_smul' c F := rfl
@[simp] lemma Pm_apply (σ : Equiv.Perm ι) (F : V ι) (x) : Pm σ F x = F (x ∘ σ) := rfl
lemma B_Pm (σ : Equiv.Perm ι) (F G : V ι) : B (Pm σ F) (Pm σ G) = B F G := integral_perm σ fun x => F x * G x
lemma B_swap (i j : ι) (F G : V ι) : B (Pm (Equiv.swap i j) F) G = B F (Pm (Equiv.swap i j) G) := by
  rw [← B_Pm (Equiv.swap i j) F]; congr 1; ext x; /-> x : ι → Space  ⊢ G x = ((Pm (Equiv.swap i j)) ((Pm (Equiv.swap i j)) G)) x -/ simp [comp_def]

def Tn (f : Sw) : V ι →ₗ[ℝ] V (Option ι) where
  toFun F := V.mk _ (F.ok.tens f)
  map_add' F G := by ext x; /-> x : Option ι → Space  ⊢ (V.mk (fun z => f (z none) * (F + G) (z ∘ some)) ⋯) x = (V.mk (fun z => f (z none) * F (z ∘ some)) ⋯ + V.mk (fun z => f (z none) * G (z ∘ some)) ⋯) x -/ simp [mul_add]
  map_smul' c F := by ext x; /-> x : Option ι → Space  ⊢ (V.mk (fun z => f (z none) * (c • F) (z ∘ some)) ⋯) x = ((RingHom.id ℝ) c • V.mk (fun z => f (z none) * F (z ∘ some)) ⋯) x -/ simp [mul_left_comm]
@[simp] lemma Tn_apply (f : Sw) (F : V ι) (x) : Tn f F x = f (x none) * F (x ∘ some) := rfl

lemma B_Tn (f g : Sw) (F G : V ι) : B (Tn f F) (Tn g G) = ip f g * B F G := by
  rw [B_def, integral_option (V.int _ _), B_def, ← integral_const_mul]
  --> ⊢ ∫ (x : ι → Space) (y : Space), ((Tn f) F) (cns x y) * ((Tn g) G) (cns x y) = ∫ (a : ι → Space), (ip f) g * (F a * G a)
  congr 1; funext x
  --> x : ι → Space  ⊢ ∫ (y : Space), ((Tn f) F) (cns x y) * ((Tn g) G) (cns x y) = (ip f) g * (F x * G x)
  rw [ip_def, ← integral_mul_const]; congr 1; funext y; simp; /-> y : Space  ⊢ f y * F x * (g y * G x) = f y * g y * (F x * G x) -/ ring
lemma B_Tn' (i : ι) (f g : Sw) (F G : V ι) :
    B (Tn f F) (Pm (Equiv.swap (some i) none) (Tn g G)) = B F (K i g f G) := by
  rw [B_def, integral_option (V.int _ _), B_def]
  --> ⊢ ∫ (x : ι → Space) (y : Space), ((Tn f) F) (cns x y) * … (cns x y) = ∫ (x : ι → Space), F x * ((K i g f) G) x
  congr 1; funext x
  --> x : ι → Space  ⊢ ∫ (y : Space), … = F x * ((K i g f) G) x
  rw [K_apply, ← integral_const_mul, ← integral_const_mul]; congr 1; funext y
  --> y : Space  ⊢ … = F x * (g (x i) * (f y * G (update x i y)))
  rw [Pm_apply, cns_swap]; simp; /-> ⊢ f y * F x * (g (x i) * G (update x i y)) = F x * (g (x i) * (f y * G (update x i y))) -/ ring
lemma K_adj (i : ι) (f g : Sw) (F G : V ι) : B (K i f g F) G = B F (K i g f G) := by
  rw [B_comm, ← B_Tn', ← B_Tn', B_comm, B_swap]
lemma K_K (i : ι) (f g f' g' : Sw) (F : V ι) : K i f g (K i f' g' F) = ip g f' • K i f g' F := by
  ext x; simp [K_apply, ← mul_assoc, integral_mul_const, ip_def]; left; /-> x : ι → Space  ⊢ f (x i) * ∫ (a : Space), g a * f' a = (∫ (x : Space), g x * f' x) * f (x i) -/ ring

lemma Ok.slice2 {F : (ι → Space) → ℝ} (h : Ok F) {i j : ι} (hij : i ≠ j) (x) :
    Integrable (fun p : Space × Space => F (update (update x i p.1) j p.2)) (volume.prod volume) := by
  obtain ⟨h1, C, h2, h3⟩ := h
  --> h1 : Continuous F;  C : ℝ;  h2 : 0 ≤ C;  h3 : ∀ (x : ι → Space), |F x| ≤ C * ∏ i, wt (x i)
  refine ((wt_int.mul_prod wt_int).const_mul C).mono' (h1.comp (by fun_prop)).aestronglyMeasurable
    (.of_forall fun p => (h3 _).trans (mul_le_mul_of_nonneg_left ?_ h2))
  --> p : Space × Space  ⊢ ∏ i_1, wt (update (update x i p.1) j p.2 i_1) ≤ wt p.1 * wt p.2
  refine (prod_le_prod_of_subset_of_le_one (subset_univ {i, j}) (fun _ _ => (wt_pos _).le) fun _ _ _ => wt_le _).trans ?_
  --> ⊢ ∏ i_1 ∈ {i, j}, wt (update (update x i p.1) j p.2 i_1) ≤ wt p.1 * wt p.2
  rw [prod_pair hij]; /-> ⊢ wt (update (update x i p.1) j p.2 i) * wt (update (update x i p.1) j p.2 j) ≤ wt p.1 * wt p.2 -/ simp [hij]

lemma KK_apply {i j : ι} (hij : i ≠ j) (f g f' g' : Sw) (F : V ι) (x) : K i f g (K j f' g' F) x =
    f (x i) * f' (x j) * ∫ p : Space × Space, g p.1 * g' p.2 * F (update (update x i p.1) j p.2) ∂volume.prod volume := by
  rw [integral_prod _ ((((sw_Bd g).comp continuous_fst).mul ((sw_Bd g').comp continuous_snd)).int (F.ok.slice2 hij x))]
  --> ⊢ ((K i f g) ((K j f' g') F)) x = f (x i) * f' (x j) * ∫ (x_1 : Space), ∫ (y : Space), g (x_1, y).1 * g' (x_1, y).2 * F (update (update x i (x_1, y).1) j (x_1, y).2) ∂volume ∂volume
  simp only [K_apply, update_of_ne hij.symm, ← integral_const_mul]
  --> ⊢ ∫ (a : Space) (a_1 : Space), f (x i) * (g a * (f' (x j) * (g' a_1 * F (update (update x i a) j a_1)))) = ∫ (a : Space), ∫ (a_1 : Space), f (x i) * f' (x j) * (g a * g' a_1 * F (update (update x i a) j a_1)) ∂volume ∂volume
  congr 1; funext y; congr 1; funext y'; /-> y y' : Space  ⊢ f (x i) * (g y * (f' (x j) * (g' y' * F (update (update x i y) j y')))) = f (x i) * f' (x j) * (g y * g' y' * F (update (update x i y) j y')) -/ ring
lemma K_comm {i j : ι} (hij : i ≠ j) (f g f' g' : Sw) (F : V ι) : K i f g (K j f' g' F) = K j f' g' (K i f g F) := by
  ext x
  --> x : ι → Space  ⊢ ((K i f g) ((K j f' g') F)) x = ((K j f' g') ((K i f g) F)) x
  rw [KK_apply hij, KK_apply hij.symm, mul_comm (f _), ← integral_prod_swap]
  --> ⊢ f' (x j) * f (x i) * ∫ (z : Space × Space), g z.swap.1 * g' z.swap.2 * F (update (update x i z.swap.1) j z.swap.2) ∂volume.prod volume = f' (x j) * f (x i) * ∫ (p : Space × Space), g' p.1 * g p.2 * F (update (update x j p.1) i p.2) ∂volume.prod volume
  simp only [Prod.swap, update_comm hij, mul_comm (g _)]

lemma Pm_K (σ : Equiv.Perm ι) (i : ι) (f g : Sw) (F : V ι) : Pm σ (K i f g F) = K (σ i) f g (Pm σ F) := by
  ext x; /-> x : ι → Space  ⊢ ((Pm σ) ((K i f g) F)) x = ((K (σ i) f g) ((Pm σ) F)) x -/ simp [K_apply, update_comp_equiv]

def Anti (s : ι → ℕ) (F : V ι) : Prop := ∀ i j, i ≠ j → s i = s j → Pm (Equiv.swap i j) F = -F
lemma Anti.app {s : ι → ℕ} {F : V ι} (h : Anti s F) {i j} (hij : i ≠ j) (hs : s i = s j) (x) :
    F (x ∘ Equiv.swap i j) = -F x := congrArg (· x) (h i j hij hs)
lemma Anti.upd {s : ι → ℕ} {F : V ι} (h : Anti s F) {i j} (hij : i ≠ j) (hs : s i = s j) (x y y') :
    F (update (update x i y) j y') = -F (update (update x i y') j y) := by
  rw [← h.app hij hs]; congr 1; funext k
  --> k : ι  ⊢ update (update x i y) j y' k = (update (update x i y') j y ∘ ⇑(Equiv.swap i j)) k
  simp only [comp, Equiv.swap_apply_def, update_apply]; /-> ⊢ (if k = j then y' else if k = i then y else x k) = if (if k = i then j else if k = j then i else k) = j then y else if (if k = i then j else if k = j then i else k) = i then y' else x (if k = i then j else if k = j then i else k) -/ grind

lemma K_exch {s : ι → ℕ} {F : V ι} (h : Anti s F) {i j} (hij : i ≠ j) (hs : s i = s j) (f g f' g' : Sw) :
    K i f g (K j f' g' F) = -K i f g' (K j f' g F) := by
  ext x
  --> x : ι → Space  ⊢ ((K i f g) ((K j f' g') F)) x = (-(K i f g') ((K j f' g) F)) x
  rw [V.neg_apply, KK_apply hij, KK_apply hij, ← integral_prod_swap, ← mul_neg, ← integral_neg]
  --> ⊢ f (x i) * f' (x j) * ∫ (z : Space × Space), g z.swap.1 * g' z.swap.2 * F (update (update x i z.swap.1) j z.swap.2) ∂volume.prod volume = f (x i) * f' (x j) * ∫ (a : Space × Space), -(g' a.1 * g a.2 * F (update (update x i a.1) j a.2)) ∂volume.prod volume
  congr 2; funext p
  --> p : Space × Space
  --> ⊢ g p.swap.1 * g' p.swap.2 * F (update (update x i p.swap.1) j p.swap.2) = -(g' p.1 * g p.2 * F (update (update x i p.1) j p.2))
  rw [h.upd hij hs]; simp only [Prod.swap]; /-> ⊢ g p.2 * g' p.1 * -F (update (update x i p.1) j p.2) = -(g' p.1 * g p.2 * F (update (update x i p.1) j p.2)) -/ ring

def cls (s : ι → ℕ) (σ : ℕ) : Finset ι := univ.filter (s · = σ)
@[simp] lemma mem_cls {s : ι → ℕ} {σ i} : i ∈ cls s σ ↔ s i = σ := by simp [cls]
def En (s : ι → ℕ) (σ : ℕ) (f g : Sw) (F : V ι) : V ι := ∑ i ∈ cls s σ, K i f g F

lemma sum_cls_swap {M : Type} [AddCommMonoid M] {s : ι → ℕ} {i j} (hs : s i = s j) (σ) (f : ι → M) :
    ∑ k ∈ cls s σ, f (Equiv.swap i j k) = ∑ k ∈ cls s σ, f k :=
  sum_equiv (Equiv.swap i j) (fun k => by simp only [mem_cls, Equiv.swap_apply_def]; grind) fun _ _ => rfl

lemma Anti.en {s : ι → ℕ} {F : V ι} (h : Anti s F) (σ f g) : Anti s (En s σ f g F) := by
  intro i j hij hs
  --> i j : ι;  hij : i ≠ j;  hs : s i = s j  ⊢ (Pm (Equiv.swap i j)) (En s σ f g F) = -En s σ f g F
  simp only [En, map_sum, Pm_K, h i j hij hs, map_neg, sum_neg_distrib]
  --> ⊢ -∑ x ∈ cls s σ, (K ((Equiv.swap i j) x) f g) F = -∑ i ∈ cls s σ, (K i f g) F
  rw [sum_cls_swap hs σ fun k => K k f g F]
lemma En_adj (s : ι → ℕ) (σ f g) (F G : V ι) : B (En s σ f g F) G = B F (En s σ g f G) := by
  simp only [En, map_sum, LinearMap.sum_apply, K_adj]

def Cr (s : ι → ℕ) (σ : ℕ) (f : Sw) (F : V ι) : V (Option ι) :=
  Tn f F - ∑ i ∈ cls s σ, Pm (Equiv.swap (some i) none) (Tn f F)
lemma Cr_apply (s : ι → ℕ) (σ f F x y) :
    Cr s σ f F (cns x y) = f y * F x - ∑ i ∈ cls s σ, f (x i) * F (update x i y) := by
  simp only [Cr, V.sub_apply, V.sum_apply, Pm_apply, cns_swap]; /-> ⊢ ((Tn f) F) (cns x y) - ∑ a ∈ cls s σ, ((Tn f) F) (cns (update x a y) (x a)) = … -/ simp
def ext1 (s : ι → ℕ) (σ : ℕ) : Option ι → ℕ := fun o => o.elim σ s

lemma Anti.cr {s : ι → ℕ} {F : V ι} (h : Anti s F) (σ f) : Anti (ext1 s σ) (Cr s σ f F) := by
  have key : ∀ a, s a = σ → Pm (Equiv.swap (some a) none) (Cr s σ f F) = -Cr s σ f F := by
    intro a ha
    --> a : ι;  ha : s a = σ
    ext z; obtain ⟨x, y, rfl⟩ := cns_surj z
    --> x : ι → Space;  y : Space
    --> ⊢ ((Pm (Equiv.swap (some a) none)) (Cr s σ f F)) (cns x y) = (-Cr s σ f F) (cns x y)
    rw [Pm_apply, cns_swap, V.neg_apply, Cr_apply, Cr_apply, ← add_sum_erase _ _ (mem_cls.2 ha), ← add_sum_erase _ _ (mem_cls.2 ha)]
    --> ⊢ f (x a) * F (update x a y) - (f (update x a y a) * F (update (update x a y) a (x a)) + ∑ x_1 ∈ (cls s σ).erase a, f (update x a y x_1) * F (update (update x a y) x_1 (x a))) = -(f y * F x - (f (x a) * F (update x a y) + ∑ x_1 ∈ (cls s σ).erase a, f (x x_1) * F (update x x_1 y)))
    have : ∑ i ∈ (cls s σ).erase a, f (update x a y i) * F (update (update x a y) i (x a)) =
        -∑ i ∈ (cls s σ).erase a, f (x i) * F (update x i y) := by
      rw [← sum_neg_distrib]
      --> ⊢ … = ∑ x_1 ∈ (cls s σ).erase a, -(f (x x_1) * F (update x x_1 y))
      refine sum_congr rfl fun i hi => ?_
      --> i : ι;  hi : i ∈ (cls s σ).erase a
      --> ⊢ f (update x a y i) * F (update (update x a y) i (x a)) = -(f (x i) * F (update x i y))
      simp only [mem_erase, mem_cls] at hi
      --> hi : i ≠ a ∧ s i = σ
      rw [h.upd hi.1.symm (ha.trans hi.2.symm)]; /-> ⊢ f (update x a y i) * -F (update (update x a (x a)) i y) = -(f (x i) * F (update x i y)) -/ simp [hi.1]
    rw [this]; simp; /-> ⊢ f (x a) * F (update x a y) - (f y * F x + -∑ i ∈ (cls s σ).erase a, f (x i) * F (update x i y)) = f (x a) * F (update x a y) + ∑ i ∈ (cls s σ).erase a, f (x i) * F (update x i y) - f y * F x -/ ring
  rintro (_ | a) (_ | b) hab hs
  --> hab : none ≠ none;  hs : ext1 s σ none = ext1 s σ none
  --> ⊢ (Pm (Equiv.swap none none)) (Cr s σ f F) = -Cr s σ f F
  · exact absurd rfl hab
  --> b : ι;  hab : none ≠ some b;  hs : ext1 s σ none = ext1 s σ (some b)
  --> ⊢ (Pm (Equiv.swap none (some b))) (Cr s σ f F) = -Cr s σ f F
  · rw [Equiv.swap_comm]; /-> ⊢ (Pm (Equiv.swap (some b) none)) (Cr s σ f F) = -Cr s σ f F -/ exact key b hs.symm
  --> a : ι;  hab : some a ≠ none;  hs : ext1 s σ (some a) = ext1 s σ none
  --> ⊢ (Pm (Equiv.swap (some a) none)) (Cr s σ f F) = -Cr s σ f F
  · exact key a hs
  --> a b : ι;  hab : some a ≠ some b;  hs : ext1 s σ (some a) = ext1 s σ (some b)
  --> ⊢ (Pm (Equiv.swap (some a) (some b))) (Cr s σ f F) = -Cr s σ f F
  have hab' : a ≠ b := fun e => hab (e ▸ rfl)
  have hs' : s a = s b := hs
  ext z; obtain ⟨x, y, rfl⟩ := cns_surj z
  --> x : ι → Space;  y : Space
  --> ⊢ ((Pm (Equiv.swap (some a) (some b))) (Cr s σ f F)) (cns x y) = (-Cr s σ f F) (cns x y)
  rw [Pm_apply, cns_swap', V.neg_apply, Cr_apply, Cr_apply, h.app hab' hs', ← sum_cls_swap hs']
  --> ⊢ f y * -F x - ∑ k ∈ cls s σ, f ((x ∘ ⇑(Equiv.swap a b)) ((Equiv.swap a b) k)) * F (update (x ∘ ⇑(Equiv.swap a b)) ((Equiv.swap a b) k) y) = -(f y * F x - ∑ i ∈ cls s σ, f (x i) * F (update x i y))
  have : ∀ k, F (update (x ∘ Equiv.swap a b) (Equiv.swap a b k) y) = -F (update x k y) := fun k => by
    --> k : ι  ⊢ F (update (x ∘ ⇑(Equiv.swap a b)) ((Equiv.swap a b) k) y) = -F (update x k y)
    rw [← h.app hab' hs', update_comp_equiv]; /-> ⊢ … = F (update (x ∘ ⇑(Equiv.swap a b)) ((Equiv.symm (Equiv.swap a b)) k) y) -/ simp
  simp [this]; /-> ⊢ -(f y * F x) + ∑ x_1 ∈ cls s σ, f (x x_1) * F (update x x_1 y) = … - f y * F x -/ ring

lemma B_Cr {s : ι → ℕ} {σ} {G : V (Option ι)} (h : Anti (ext1 s σ) G) (f F) :
    B (Cr s σ f F) G = (#(cls s σ) + 1) * B (Tn f F) G := by
  simp only [Cr, map_sub, map_sum, LinearMap.sub_apply, LinearMap.sum_apply, B_swap]
  --> ⊢ (B ((Tn f) F)) G - ∑ x ∈ cls s σ, (B ((Tn f) F)) ((Pm (Equiv.swap (some x) none)) G) = …
  have : ∀ i ∈ cls s σ, B (Tn f F) (Pm (Equiv.swap (some i) none) G) = -B (Tn f F) G := fun i hi => by
    --> i : ι;  hi : i ∈ cls s σ  ⊢ (B ((Tn f) F)) ((Pm (Equiv.swap (some i) none)) G) = -(B ((Tn f) F)) G
    rw [h (some i) none (by simp) (show s i = σ from mem_cls.1 hi), map_neg]
  rw [sum_congr rfl this]
  --> ⊢ (B ((Tn f) F)) G - ∑ x ∈ cls s σ, -(B ((Tn f) F)) G = (↑(#(cls s σ)) + 1) * (B ((Tn f) F)) G
  simp; /-> ⊢ (B ((Tn f) F)) G + ↑(#(cls s σ)) * (B ((Tn f) F)) G = (↑(#(cls s σ)) + 1) * (B ((Tn f) F)) G -/ ring
lemma B_TC (s : ι → ℕ) (σ f g) (F G : V ι) : B (Tn f F) (Cr s σ g G) = ip f g * B F G - B F (En s σ g f G) := by
  simp only [Cr, En, map_sub, map_sum, B_Tn, B_Tn']

lemma Q1 {α : Type} (A : Finset α) {s : ι → ℕ} (σ) (f : α → Sw) (F : α → V ι) (h : ∀ a, Anti s (F a)) :
    0 ≤ ∑ a ∈ A, ∑ b ∈ A, (ip (f a) (f b) * B (F a) (F b) - B (F a) (En s σ (f b) (f a) (F b))) := by
  have := B_nonneg (∑ a ∈ A, Cr s σ (f a) (F a))
  --> this : 0 ≤ (B (∑ a ∈ A, Cr s σ (f a) (F a))) (∑ a ∈ A, Cr s σ (f a) (F a))
  simp only [map_sum, LinearMap.sum_apply, B_Cr ((h _).cr _ _), B_TC, ← mul_sum] at this
  --> this : 0 ≤ (↑(#(cls s σ)) + 1) * ∑ i ∈ A, ∑ i_1 ∈ A, ((ip (f i_1)) (f i) * (B (F i_1)) (F i) - (B (F i_1)) (En s σ (f i) (f i_1) (F i)))
  rw [sum_comm]
  --> ⊢ 0 ≤ ∑ y ∈ A, ∑ x ∈ A, ((ip (f x)) (f y) * (B (F x)) (F y) - (B (F x)) (En s σ (f y) (f x) (F y)))
  exact nonneg_of_mul_nonneg_right this (by positivity)

lemma pauli {s : ι → ℕ} {F : V ι} (h : Anti s F) (σ f) : B F (En s σ f f F) ≤ ip f f * B F F := by
  simpa using Q1 {()} σ (fun _ => f) (fun _ => F) fun _ => h

lemma En_Tn (s : ι → ℕ) (σ τ p q g) (F : V ι) : En (ext1 s σ) τ p q (Tn g F) =
    Tn g (En s τ p q F) + ((if τ = σ then 1 else 0) * ip q g) • Tn p F := by
  have h1 : K none p q (Tn g F) = ip q g • Tn p F := by
    ext z
    --> z : Option ι → Space  ⊢ ((K none p q) ((Tn g) F)) z = ((ip q) g • (Tn p) F) z
    have : ∀ y, update z none y ∘ some = z ∘ some := fun y => by funext i; /-> y : Space;  i : ι  ⊢ (update z none y ∘ some) i = (z ∘ some) i -/ simp
    simp [K_apply, this, ← mul_assoc, integral_mul_const, ip_def]; left; /-> ⊢ p (z none) * ∫ (a : Space), q a * g a = (∫ (x : Space), q x * g x) * p (z none) -/ ring
  have h2 : ∀ i, K (some i) p q (Tn g F) = Tn g (K i p q F) := fun i => by
    --> i : ι  ⊢ (K (some i) p q) ((Tn g) F) = (Tn g) ((K i p q) F)
    ext z
    --> z : Option ι → Space  ⊢ ((K (some i) p q) ((Tn g) F)) z = ((Tn g) ((K i p q) F)) z
    simp [K_apply, update_comp_eq_of_injective _ (Option.some_injective ι), mul_left_comm _ (g _), integral_const_mul]
  simp only [En, map_sum]
  --> ⊢ ∑ i ∈ cls (ext1 s σ) τ, (K i p q) ((Tn g) F) = ∑ x ∈ cls s τ, (Tn g) ((K x p q) F) + …
  simp only [cls, sum_filter, Fintype.sum_option, h1, h2]
  --> ⊢ ((if ext1 s σ none = τ then (ip q) g • (Tn p) F else 0) + ∑ x, if ext1 s σ (some x) = τ then (Tn g) ((K x p q) F) else 0) = (∑ a, if s a = τ then (Tn g) ((K a p q) F) else 0) + …
  rw [add_comm]; congr 1
  --> ⊢ (if ext1 s σ none = τ then (ip q) g • (Tn p) F else 0) = ((if τ = σ then 1 else 0) * (ip q) g) • (Tn p) F
  by_cases h : τ = σ
  --> h : τ = σ
  · simp [ext1, h]
  --> h : ¬τ = σ
  · simp [ext1, h, Ne.symm h]

lemma Q2 {α : Type} (A : Finset α) {s : ι → ℕ} {F : V ι} (h : Anti s F) (τ σ) (f g : α → Sw) :
    0 ≤ ∑ a ∈ A, ∑ b ∈ A, (ip (f a) (f b) * (ip (g a) (g b) * B F F - B F (En s σ (g a) (g b) F))
      - (ip (g a) (g b) * B F (En s τ (f a) (f b) F) - B F (En s τ (f a) (f b) (En s σ (g a) (g b) F)))
      - (if τ = σ then 1 else 0) * ip (f a) (g b) * (ip (g a) (f b) * B F F - B F (En s σ (g a) (f b) F))) := by
  have := Q1 A τ f (fun a => Cr s σ (g a) F) fun a => h.cr _ _
  --> this : 0 ≤ ∑ a ∈ A, ∑ b ∈ A, ((ip (f a)) (f b) * (B (Cr s σ (g a) F)) (Cr s σ (g b) F) - (B (Cr s σ (g a) F)) (En (ext1 s σ) τ (f b) (f a) (Cr s σ (g b) F)))
  refine nonneg_of_mul_nonneg_right (a := (#(cls s σ) + 1 : ℝ)) (this.trans (le_of_eq ?_)) (by positivity)
  --> ⊢ ∑ a ∈ A, ∑ b ∈ A, ((ip (f a)) (f b) * (B (Cr s σ (g a) F)) (Cr s σ (g b) F) - (B (Cr s σ (g a) F)) (En (ext1 s σ) τ (f b) (f a) (Cr s σ (g b) F))) = (↑(#(cls s σ)) + 1) * …
  rw [sum_comm]
  --> ⊢ ∑ y ∈ A, ∑ x ∈ A, ((ip (f x)) (f y) * (B (Cr s σ (g x) F)) (Cr s σ (g y) F) - (B (Cr s σ (g x) F)) (En (ext1 s σ) τ (f y) (f x) (Cr s σ (g y) F))) = …
  simp only [mul_sum]
  --> ⊢ … = ∑ x ∈ A, ∑ i ∈ A, (↑(#(cls s σ)) + 1) * ((ip (f x)) (f i) * ((ip (g x)) (g i) * (B F) F - (B F) (En s σ (g x) (g i) F)) - ((ip (g x)) (g i) * (B F) (En s τ (f x) (f i) F) - (B F) (En s τ (f x) (f i) (En s σ (g x) (g i) F))) - (if τ = σ then 1 else 0) * (ip (f x)) (g i) * ((ip (g x)) (f i) * (B F) F - (B F) (En s σ (g x) (f i) F)))
  refine sum_congr rfl fun a _ => sum_congr rfl fun b _ => ?_
  --> a : α;  x✝¹ : a ∈ A;  b : α;  x✝ : b ∈ A  ⊢ (long)
  rw [B_Cr (h.cr _ _), B_Cr ((h.cr _ _).en _ _ _), ← En_adj (ext1 s σ), En_Tn]
  simp only [map_add, map_smul, LinearMap.add_apply, LinearMap.smul_apply, B_TC, En_adj, smul_eq_mul]
  rw [ip_comm (f b) (f a), ip_comm (g b) (g a), ip_comm (f b) (g a)]; ring

end

/-! ### Gaussians -/
section

abbrev Gp := ℕ → ℝ
def Pos (g : Gp) : Prop := 0 < g 0 ∧ 0 < g 1 ∧ 0 < g 2
def qf (g : Gp) (x : Space) : ℝ :=
  (-g 0 * x 0 ^ 2 + 2 * g 3 * x 0) + (-g 1 * x 1 ^ 2 + 2 * g 4 * x 1) + (-g 2 * x 2 ^ 2 + 2 * g 5 * x 2) + g 6
def Gf (g : Gp) (x : Space) : ℝ := Real.exp (qf g x)
lemma Gf_pos (g x) : 0 < Gf g x := Real.exp_pos _
lemma Gf_add (g h x) : Gf (g + h) x = Gf g x * Gf h x := by
  simp only [Gf, ← Real.exp_add, qf, Pi.add_apply]; congr 1; ring
lemma Gf_sub (g h x) : Gf (g - h) x = Gf g x / Gf h x := by
  rw [eq_div_iff (Gf_pos _ _).ne', ← Gf_add]; /-> ⊢ Gf (g - h + h) x = Gf g x -/ simp
lemma Pos.add {g h} (a : Pos g) (b : Pos h) : Pos (g + h) :=
  ⟨add_pos a.1 b.1, add_pos a.2.1 b.2.1, add_pos a.2.2 b.2.2⟩
@[fun_prop] lemma Gf_cont (g) : Continuous (Gf g) := by unfold Gf qf; /-> ⊢ Continuous fun x => Real.exp (-g 0 * x.ofLp 0 ^ 2 + 2 * g 3 * x.ofLp 0 + (-g 1 * x.ofLp 1 ^ 2 + 2 * g 4 * x.ofLp 1) + (-g 2 * x.ofLp 2 ^ 2 + 2 * g 5 * x.ofLp 2) + g 6) -/ fun_prop

lemma coord_tg (k : Fin 3) : HasTemperateGrowth fun x : Space => x k := (EuclideanSpace.proj k).hasTemperateGrowth
lemma qf_tg (g) : HasTemperateGrowth (qf g) := by
  have h0 := coord_tg 0; have h1 := coord_tg 1; have h2 := coord_tg 2
  --> h0 : HasTemperateGrowth fun x => x.ofLp 0;  h1 : HasTemperateGrowth fun x => x.ofLp 1
  --> h2 : HasTemperateGrowth fun x => x.ofLp 2
  unfold qf; /-> ⊢ HasTemperateGrowth fun x => -g 0 * x.ofLp 0 ^ 2 + 2 * g 3 * x.ofLp 0 + (-g 1 * x.ofLp 1 ^ 2 + 2 * g 4 * x.ofLp 1) + (-g 2 * x.ofLp 2 ^ 2 + 2 * g 5 * x.ofLp 2) + g 6 -/ fun_prop

lemma Gf_der (g : Gp) (n : ℕ) : ∃ (k : ℕ) (C : ℝ), 0 ≤ C ∧ ∀ x, ‖iteratedFDeriv ℝ n (Gf g) x‖ ≤ C * ((1 + ‖x‖) ^ k * Gf g x) := by
  obtain ⟨k, C, hC, h⟩ := (qf_tg g).norm_iteratedFDeriv_le_uniform n
  --> k : ℕ;  C : ℝ;  hC : 0 ≤ C
  --> h : ∀ N ≤ n, ∀ (x : Space), ‖iteratedFDeriv ℝ N (qf g) x‖ ≤ C * (1 + ‖x‖) ^ k
  refine ⟨k * n, n.factorial * (C + 1) ^ n, by positivity, fun x => ?_⟩
  --> x : Space
  --> ⊢ ‖iteratedFDeriv ℝ n (Gf g) x‖ ≤ ↑n.factorial * (C + 1) ^ n * ((1 + ‖x‖) ^ (k * n) * Gf g x)
  have h1 : 1 ≤ (1 + ‖x‖) ^ k := one_le_pow₀ (by linarith [norm_nonneg x])
  refine (norm_iteratedFDeriv_comp_le (g := Real.exp) (C := Gf g x) (D := (C + 1) * (1 + ‖x‖) ^ k) Real.contDiff_exp (qf_tg g).1
    (by exact_mod_cast le_top) x (fun i _ => ?_) fun i hi hn => ?_).trans (le_of_eq (by rw [mul_pow, pow_mul]; /-> ⊢ ↑n.factorial * Gf g x * ((C + 1) ^ n * ((1 + ‖x‖) ^ k) ^ n) = ↑n.factorial * (C + 1) ^ n * (((1 + ‖x‖) ^ k) ^ n * Gf g x) -/ ring))
  --> i : ℕ;  x✝ : i ≤ n  ⊢ ‖iteratedFDeriv ℝ i Real.exp (qf g x)‖ ≤ Gf g x
  · simp [norm_iteratedFDeriv_eq_norm_iteratedDeriv, iteratedDeriv_eq_iterate, Real.iter_deriv_exp, Gf]
  --> i : ℕ;  hi : 1 ≤ i;  hn : i ≤ n  ⊢ ‖iteratedFDeriv ℝ i (qf g) x‖ ≤ ((C + 1) * (1 + ‖x‖) ^ k) ^ i
  · exact (h i hn x).trans (le_trans (by nlinarith) (le_self_pow₀ (by nlinarith) (by omega)))

lemma quad_le {a : ℝ} (ha : 0 < a) (b x : ℝ) : -a * x ^ 2 + 2 * b * x ≤ b ^ 2 / a := by
  rw [le_div_iff₀ ha]; /-> ⊢ (-a * x ^ 2 + 2 * b * x) * a ≤ b ^ 2 -/ nlinarith [sq_nonneg (a * x - b)]
lemma nsq (x : Space) : ‖x‖ ^ 2 = x 0 ^ 2 + x 1 ^ 2 + x 2 ^ 2 := by
  simp [EuclideanSpace.norm_sq_eq, Fin.sum_univ_three]

lemma Gf_decay {g} (h : Pos g) (k : ℕ) : ∃ C, ∀ x, (1 + ‖x‖) ^ k * Gf g x ≤ C := by
  have q : ∀ a b : ℝ, 0 < a → ∃ C, ∀ x : ℝ, k * |x| + (-a * x ^ 2 + 2 * b * x) ≤ C := fun a b ha =>
    ⟨(k / 2 + |b|) ^ 2 / a, fun x => by
      --> a b : ℝ;  ha : 0 < a;  x : ℝ  ⊢ ↑k * |x| + (-a * x ^ 2 + 2 * b * x) ≤ (↑k / 2 + |b|) ^ 2 / a
      have := quad_le ha (k / 2 + |b|) |x|
      --> this : -a * |x| ^ 2 + 2 * (↑k / 2 + |b|) * |x| ≤ (↑k / 2 + |b|) ^ 2 / a
      rw [sq_abs] at this; /-> this : -a * x ^ 2 + 2 * (↑k / 2 + |b|) * |x| ≤ (↑k / 2 + |b|) ^ 2 / a -/ nlinarith [le_abs_self (b * x), abs_mul b x]⟩
  obtain ⟨C0, h0⟩ := q _ (g 3) h.1; obtain ⟨C1, h1⟩ := q _ (g 4) h.2.1; obtain ⟨C2, h2⟩ := q _ (g 5) h.2.2
  --> C0 : ℝ;  h0 : ∀ (x : ℝ), ↑k * |x| + (-g 0 * x ^ 2 + 2 * g 3 * x) ≤ C0;  C1 : ℝ
  --> h1 : ∀ (x : ℝ), ↑k * |x| + (-g 1 * x ^ 2 + 2 * g 4 * x) ≤ C1;  C2 : ℝ
  --> h2 : ∀ (x : ℝ), ↑k * |x| + (-g 2 * x ^ 2 + 2 * g 5 * x) ≤ C2
  refine ⟨Real.exp (C0 + C1 + C2 + g 6), fun x => ?_⟩
  --> x : Space  ⊢ (1 + ‖x‖) ^ k * Gf g x ≤ Real.exp (C0 + C1 + C2 + g 6)
  have : ‖x‖ ≤ |x 0| + |x 1| + |x 2| := abs_le_of_sq_le_sq' (by
    --> ⊢ ‖x‖ ^ 2 ≤ (|x.ofLp 0| + |x.ofLp 1| + |x.ofLp 2|) ^ 2
    rw [nsq]; nlinarith [sq_abs (x 0), sq_abs (x 1), sq_abs (x 2), abs_nonneg (x 0), abs_nonneg (x 1), abs_nonneg (x 2)]) (by positivity) |>.2
  calc _ ≤ Real.exp (|x 0| + |x 1| + |x 2|) ^ k * Gf g x := by
        gcongr
        --> ⊢ 0 ≤ Gf g x
        · exact (Gf_pos _ _).le
        --> ⊢ 1 + ‖x‖ ≤ Real.exp (|x.ofLp 0| + |x.ofLp 1| + |x.ofLp 2|)
        · linarith [Real.add_one_le_exp (|x 0| + |x 1| + |x 2|)]
    _ ≤ _ := by
      rw [← Real.exp_nat_mul, Gf, ← Real.exp_add, Real.exp_le_exp, qf]; /-> ⊢ ↑k * … + (-g 0 * x.ofLp 0 ^ 2 + 2 * g 3 * x.ofLp 0 + (-g 1 * x.ofLp 1 ^ 2 + 2 * g 4 * x.ofLp 1) + (-g 2 * x.ofLp 2 ^ 2 + 2 * g 5 * x.ofLp 2) + g 6) ≤ C0 + C1 + C2 + g 6 -/ linarith [h0 (x 0), h1 (x 1), h2 (x 2)]

open Classical in
def Gs (g : Gp) : Sw := if h : Pos g then
  { toFun := Gf g
    smooth' := Real.contDiff_exp.comp (qf_tg g).1
    decay' := fun m n => by
      --> ⊢ ∃ C, ∀ (x : Space), ‖x‖ ^ m * ‖iteratedFDeriv ℝ n (Gf g) x‖ ≤ C
      obtain ⟨k, C, hC, h1⟩ := Gf_der g n
      --> k : ℕ;  C : ℝ;  hC : 0 ≤ C
      --> h1 : ∀ (x : Space), ‖iteratedFDeriv ℝ n (Gf g) x‖ ≤ C * ((1 + ‖x‖) ^ k * Gf g x)
      obtain ⟨D, h2⟩ := Gf_decay h (m + k)
      --> D : ℝ;  h2 : ∀ (x : Space), (1 + ‖x‖) ^ (m + k) * Gf g x ≤ D
      refine ⟨C * D, fun x => le_trans ?_ (mul_le_mul_of_nonneg_left (h2 x) hC)⟩
      --> x : Space  ⊢ ‖x‖ ^ m * ‖iteratedFDeriv ℝ n (Gf g) x‖ ≤ C * ((1 + ‖x‖) ^ (m + k) * Gf g x)
      calc _ ≤ (1 + ‖x‖) ^ m * (C * ((1 + ‖x‖) ^ k * Gf g x)) := by gcongr; /-> ⊢ ‖x‖ ≤ 1 + ‖x‖ -/ exacts [by linarith, h1 x]
        _ = _ := by ring } else 0
lemma Gs_apply {g} (h : Pos g) (x) : Gs g x = Gf g x := by rw [Gs, dif_pos h]; /-> ⊢ { toFun := Gf g, smooth' := ⋯, decay' := ⋯ } x = Gf g x -/ rfl
lemma Gs_coe {g} (h : Pos g) : ⇑(Gs g) = Gf g := funext (Gs_apply h)
lemma Pos.bd {g} (h : Pos g) : Bd (Gf g) := Gs_coe h ▸ sw_Bd (Gs g)
lemma Pos.int {g} (h : Pos g) : Integrable (Gf g) := Gs_coe h ▸ (Gs g).integrable

lemma Gf_tg {g} (h : Bd (Gf g)) : HasTemperateGrowth (Gf g) := by
  obtain ⟨-, D, hD, h⟩ := h
  --> D : ℝ;  hD : 0 ≤ D;  h : ∀ (x : Space), |Gf g x| ≤ D
  refine ⟨Real.contDiff_exp.comp (qf_tg g).1, fun n => ?_⟩
  --> n : ℕ  ⊢ ∃ k C, ∀ (x : Space), ‖iteratedFDeriv ℝ n (Gf g) x‖ ≤ C * (1 + ‖x‖) ^ k
  obtain ⟨k, C, hC, h1⟩ := Gf_der g n
  --> k : ℕ;  C : ℝ;  hC : 0 ≤ C
  --> h1 : ∀ (x : Space), ‖iteratedFDeriv ℝ n (Gf g) x‖ ≤ C * ((1 + ‖x‖) ^ k * Gf g x)
  refine ⟨k, C * D, fun x => (h1 x).trans ?_⟩
  --> x : Space  ⊢ C * ((1 + ‖x‖) ^ k * Gf g x) ≤ C * D * (1 + ‖x‖) ^ k
  rw [mul_assoc, mul_comm D]; gcongr; /-> ⊢ Gf g x ≤ D -/ exact (le_abs_self _).trans (h x)

lemma int3 {𝕜 : Type} [RCLike 𝕜] (f g h : ℝ → 𝕜) :
    ∫ x : Space, f (x 0) * g (x 1) * h (x 2) = (∫ x, f x) * (∫ x, g x) * ∫ x, h x := by
  rw [← (PiLp.volume_preserving_toLp (Fin 3)).integral_comp (MeasurableEquiv.toLp 2 _).measurableEmbedding]
  --> ⊢ ∫ (x : Fin 3 → ℝ), f ((WithLp.toLp 2 x).ofLp 0) * g ((WithLp.toLp 2 x).ofLp 1) * h ((WithLp.toLp 2 x).ofLp 2) ∂volume = …
  simpa [Fin.prod_univ_three] using integral_fintype_prod_volume_eq_prod (E := fun _ : Fin 3 => ℝ) ![f, g, h]

lemma int1c {a : ℝ} (ha : 0 < a) (b : ℂ) :
    ∫ x : ℝ, Complex.exp (-a * x ^ 2 + 2 * b * x) = (√(Real.pi / a) : ℝ) * Complex.exp (b * b / a) := by
  have := integral_cexp_quadratic (b := -a) (by simpa) (2 * b) 0
  --> this : ∫ (x : ℝ), Complex.exp (-↑a * ↑x ^ 2 + 2 * b * ↑x + 0) = (↑Real.pi / - -↑a) ^ (1 / 2) * Complex.exp (0 - (2 * b) ^ 2 / (4 * -↑a))
  simp only [add_zero] at this
  --> this : ∫ (x : ℝ), Complex.exp (-↑a * ↑x ^ 2 + 2 * b * ↑x) = …
  rw [this, Real.sqrt_eq_rpow, Complex.ofReal_cpow (by positivity)]
  --> ⊢ (↑Real.pi / - -↑a) ^ (1 / 2) * Complex.exp (0 - (2 * b) ^ 2 / (4 * -↑a)) = ↑(Real.pi / a) ^ ↑(1 / 2) * Complex.exp (b * b / ↑a)
  push_cast; rw [neg_neg]; congr 2; /-> ⊢ 0 - (2 * b) ^ 2 / (4 * -↑a) = b * b / ↑a -/ ring
lemma int1 {a : ℝ} (ha : 0 < a) (b : ℝ) :
    ∫ x : ℝ, Real.exp (-a * x ^ 2 + 2 * b * x) = √(Real.pi / a) * Real.exp (b * b / a) := by
  apply Complex.ofReal_injective
  --> ⊢ ↑(∫ (x : ℝ), Real.exp (-a * x ^ 2 + 2 * b * x)) = ↑(√(Real.pi / a) * Real.exp (b * b / a))
  rw [← integral_complex_ofReal]; push_cast; /-> ⊢ ∫ (x : ℝ), Complex.exp (-↑a * ↑x ^ 2 + 2 * ↑b * ↑x) = ↑√(Real.pi / a) * Complex.exp (↑b * ↑b / ↑a) -/ exact int1c ha b

def I7 (g : Gp) : ℝ := √(Real.pi ^ 3 / (g 0 * g 1 * g 2)) * Real.exp (g 3 * g 3 / g 0 + g 4 * g 4 / g 1 + g 5 * g 5 / g 2 + g 6)

lemma sqrt3 {a b c : ℝ} (ha : 0 < a) (hb : 0 < b) (hc : 0 < c) :
    √(Real.pi ^ 3 / (a * b * c)) = √(Real.pi / a) * √(Real.pi / b) * √(Real.pi / c) := by
  rw [← Real.sqrt_mul (by positivity), ← Real.sqrt_mul (by positivity)]; congr 1; /-> ⊢ Real.pi ^ 3 / (a * b * c) = Real.pi / a * (Real.pi / b) * (Real.pi / c) -/ field_simp

lemma int_Gf {g} (h : Pos g) : ∫ x, Gf g x = I7 g := by
  have := int3 (fun x => Real.exp (-g 0 * x ^ 2 + 2 * g 3 * x)) (fun x => Real.exp (-g 1 * x ^ 2 + 2 * g 4 * x)) (fun x => Real.exp (-g 2 * x ^ 2 + 2 * g 5 * x))
  --> this : ∫ (x : Space), Real.exp (-g 0 * x.ofLp 0 ^ 2 + 2 * g 3 * x.ofLp 0) * Real.exp (-g 1 * x.ofLp 1 ^ 2 + 2 * g 4 * x.ofLp 1) * Real.exp (-g 2 * x.ofLp 2 ^ 2 + 2 * g 5 * x.ofLp 2) = ((∫ (x : ℝ), Real.exp (-g 0 * x ^ 2 + 2 * g 3 * x)) * ∫ (x : ℝ), Real.exp (-g 1 * x ^ 2 + 2 * g 4 * x)) * ∫ (x : ℝ), Real.exp (-g 2 * x ^ 2 + 2 * g 5 * x)
  rw [int1 h.1, int1 h.2.1, int1 h.2.2] at this
  --> this : … = √(Real.pi / g 0) * Real.exp (g 3 * g 3 / g 0) * (√(Real.pi / g 1) * Real.exp (g 4 * g 4 / g 1)) * (√(Real.pi / g 2) * Real.exp (g 5 * g 5 / g 2))
  simp only [Gf, qf, I7, Real.exp_add] at this ⊢
  --> this : ∫ (x : Space), Real.exp (-g 0 * x.ofLp 0 ^ 2) * Real.exp (2 * g 3 * x.ofLp 0) * (Real.exp (-g 1 * x.ofLp 1 ^ 2) * Real.exp (2 * g 4 * x.ofLp 1)) * (Real.exp (-g 2 * x.ofLp 2 ^ 2) * Real.exp (2 * g 5 * x.ofLp 2)) = …
  --> ⊢ ∫ (x : Space), Real.exp (-g 0 * x.ofLp 0 ^ 2) * Real.exp (2 * g 3 * x.ofLp 0) * (Real.exp (-g 1 * x.ofLp 1 ^ 2) * Real.exp (2 * g 4 * x.ofLp 1)) * (Real.exp (-g 2 * x.ofLp 2 ^ 2) * Real.exp (2 * g 5 * x.ofLp 2)) * Real.exp (g 6) = √(Real.pi ^ 3 / (g 0 * g 1 * g 2)) * (Real.exp (g 3 * g 3 / g 0) * Real.exp (g 4 * g 4 / g 1) * Real.exp (g 5 * g 5 / g 2) * Real.exp (g 6))
  rw [integral_mul_const, this, sqrt3 h.1 h.2.1 h.2.2]; /-> ⊢ √(Real.pi / g 0) * Real.exp (g 3 * g 3 / g 0) * (√(Real.pi / g 1) * Real.exp (g 4 * g 4 / g 1)) * (√(Real.pi / g 2) * Real.exp (g 5 * g 5 / g 2)) * Real.exp (g 6) = √(Real.pi / g 0) * √(Real.pi / g 1) * √(Real.pi / g 2) * … -/ ring
lemma I7_pos {g} (h : Pos g) : 0 < I7 g := by
  obtain ⟨h0, h1, h2⟩ := h; unfold I7; /-> h0 : 0 < g 0;  h1 : 0 < g 1;  h2 : 0 < g 2  ⊢ 0 < √(Real.pi ^ 3 / (g 0 * g 1 * g 2)) * Real.exp (g 3 * g 3 / g 0 + g 4 * g 4 / g 1 + g 5 * g 5 / g 2 + g 6) -/ positivity
lemma ip_Gs {g h} (a : Pos g) (b : Pos h) : ip (Gs g) (Gs h) = I7 (g + h) := by
  simp only [ip_def, Gs_apply a, Gs_apply b, ← Gf_add, int_Gf (a.add b)]

def ek (k : Fin 3) : Space := EuclideanSpace.single k 1
def Dk (k : Fin 3) : Sw →ₗ[ℝ] Sw := (LineDeriv.lineDerivOpCLM ℝ Sw (ek k)).toLinearMap
lemma Dk_apply (k f x) : Dk k f x = fderiv ℝ f x (ek k) := rfl
lemma ip_Dk (k f g) : ip f (Dk k g) = -ip (Dk k f) g := SchwartzMap.integral_mul_lineDerivOp_right_eq_neg_left f g _
lemma Dk_line (k) (f : Sw) (x : Space) (t : ℝ) : HasDerivAt (fun t : ℝ => f (x + t • ek k)) (Dk k f (x + t • ek k)) t := by
  have h : HasDerivAt (fun t : ℝ => x + t • ek k) (ek k) t := by
    simpa using ((hasDerivAt_id t).smul_const (ek k)).const_add x
  exact f.differentiableAt.hasFDerivAt.comp_hasDerivAt t h
lemma Dk_eq {k} {f : Sw} {x : Space} {d} (h : HasDerivAt (fun t : ℝ => f (x + t • ek k)) d 0) : Dk k f x = d := by
  simpa using (Dk_line k f x 0).unique h
def kin : Sw →ₗ[ℝ] Sw →ₗ[ℝ] ℝ := ∑ k, ip.compl₁₂ (Dk k) (Dk k)
lemma kin_def (f g) : kin f g = ∑ k, ip (Dk k f) (Dk k g) := by simp [kin]
lemma kin_comm (f g) : kin f g = kin g f := by simp only [kin_def, ip_comm (Dk _ f)]
lemma kin_nonneg (f) : 0 ≤ kin f f := by rw [kin_def]; /-> ⊢ 0 ≤ ∑ k, (ip ((Dk k) f)) ((Dk k) f) -/ exact sum_nonneg fun _ _ => ip_nonneg _

def Ml (h : Space → ℝ) : Sw →ₗ[ℝ] Sw := (SchwartzMap.smulLeftCLM ℝ h).toLinearMap
lemma Ml_apply {h : Space → ℝ} (t : HasTemperateGrowth h) (f x) : Ml h f x = h x * f x :=
  SchwartzMap.smulLeftCLM_apply_apply t f x
lemma ip_Ml {h : Space → ℝ} (t : HasTemperateGrowth h) (f g) : ip f (Ml h g) = ip (Ml h f) g := by
  simp only [ip_def, Ml_apply t]; congr 1; funext x; /-> x : Space  ⊢ f x * (h x * g x) = h x * f x * g x -/ ring

lemma Gf_line (g : Gp) (k : Fin 3) (x : Space) :
    HasDerivAt (fun t : ℝ => Gf g (x + t • ek k)) ((2 * g (k + 3) - 2 * g k * x k) * Gf g x) 0 := by
  have : ∀ t : ℝ, qf g (x + t • ek k) = qf g x + (2 * g (k + 3) - 2 * g k * x k) * t - g k * t ^ 2 := fun t => by
    --> t : ℝ  ⊢ qf g (x + t • ek k) = qf g x + (2 * g (↑k + 3) - 2 * g ↑k * x.ofLp k) * t - g ↑k * t ^ 2
    fin_cases k <;> simp [qf, ek] <;> ring
  simp only [Gf, this]
  --> ⊢ HasDerivAt (fun t => Real.exp (qf g x + … * t - g ↑k * t ^ 2)) ((2 * g (↑k + 3) - 2 * g ↑k * x.ofLp k) * Real.exp (qf g x)) 0
  exact (((((hasDerivAt_id (0 : ℝ)).const_mul _).const_add _).sub ((hasDerivAt_pow 2 0).const_mul _)).exp).congr_deriv (by simp; /-> ⊢ Real.exp (qf g x) * … = … * Real.exp (qf g x) -/ ring)

lemma Dk_Gs {g} (h : Pos g) (k : Fin 3) : Dk k (Gs g) = (2 * g (k + 3)) • Gs g - (2 * g k) • Ml (· k) (Gs g) := by
  ext x; apply Dk_eq
  --> x : Space  ⊢ HasDerivAt (fun t => (Gs g) (x + t • ek k)) (((2 * g (↑k + 3)) • Gs g - …) x) 0
  simp only [Gs_apply h]
  --> ⊢ HasDerivAt (fun t => Gf g (x + t • ek k)) … 0
  exact (Gf_line g k x).congr_deriv (by simp [Ml_apply (coord_tg k), Gs_apply h]; /-> ⊢ (2 * g (↑k + 3) - 2 * g ↑k * x.ofLp k) * Gf g x = 2 * g (↑k + 3) * Gf g x - 2 * g ↑k * (x.ofLp k * Gf g x) -/ ring)

def kin1 (a b c d : ℝ) : ℝ := 2 * a * c / (a + c) - 4 * ((b * c - a * d) / (a + c)) ^ 2
def K7 (g h : Gp) : ℝ := I7 (g + h) * (kin1 (g 0) (g 3) (h 0) (h 3) + kin1 (g 1) (g 4) (h 1) (h 4) + kin1 (g 2) (g 5) (h 2) (h 5))

lemma kin_Gs {g h} (a : Pos g) (b : Pos h) : kin (Gs g) (Gs h) = K7 g h := by
  have : ∀ k : Fin 3, ip (Dk k (Gs g)) (Dk k (Gs h)) = I7 (g + h) * kin1 (g k) (g (k + 3)) (h k) (h (k + 3)) := by
    intro k
    --> k : Fin 3
    have hp : 0 < g k + h k := by obtain ⟨h0, h1, h2⟩ := a.add b; /-> h0 : 0 < (g + h) 0;  h1 : 0 < (g + h) 1;  h2 : 0 < (g + h) 2 -/ fin_cases k <;> assumption
    have hX : ∀ f, Dk k (Ml (· k) f) = f + Ml (· k) (Dk k f) := fun f => by
      --> f : Sw  ⊢ (Dk k) ((Ml fun x => x.ofLp k) f) = f + (Ml fun x => x.ofLp k) ((Dk k) f)
      ext x; apply Dk_eq
      --> x : Space
      --> ⊢ HasDerivAt (fun t => ((Ml fun x => x.ofLp k) f) (x + t • ek k)) ((f + (Ml fun x => x.ofLp k) ((Dk k) f)) x) 0
      have e : ∀ t : ℝ, (x + t • ek k) k = x k + t := fun t => by simp [ek]
      simp only [Ml_apply (coord_tg k), e]
      --> ⊢ HasDerivAt (fun t => (x.ofLp k + t) * f (x + t • ek k)) ((f + (Ml fun x => x.ofLp k) ((Dk k) f)) x) 0
      exact (((hasDerivAt_id (0 : ℝ)).const_add _).mul (Dk_line k f x 0)).congr_deriv (by simp [Ml_apply (coord_tg k)])
    have e1 := ip_Dk k (Gs g) (Gs h)
    --> e1 : (ip (Gs g)) ((Dk k) (Gs h)) = -(ip ((Dk k) (Gs g))) (Gs h)
    have e2 := ip_Dk k (Ml (· k) (Gs g)) (Gs h)
    --> e2 : (ip ((Ml fun x => x.ofLp k) (Gs g))) ((Dk k) (Gs h)) = -(ip ((Dk k) ((Ml fun x => x.ofLp k) (Gs g)))) (Gs h)
    simp only [hX, Dk_Gs a, Dk_Gs b, map_sub, map_smul, map_add, LinearMap.sub_apply, LinearMap.smul_apply, LinearMap.add_apply,
      smul_eq_mul, ip_Ml (coord_tg k), ip_Gs a b] at e1 e2 ⊢
    --> e1 : 2 * h (↑k + 3) * I7 (g + h) - 2 * h ↑k * (ip ((Ml fun x => x.ofLp k) (Gs g))) (Gs h) = -(2 * g (↑k + 3) * I7 (g + h) - 2 * g ↑k * (ip ((Ml fun x => x.ofLp k) (Gs g))) (Gs h))
    --> e2 : 2 * h (↑k + 3) * … (Gs h) - 2 * h ↑k * (ip ((Ml fun x => x.ofLp k) ((Ml fun x => x.ofLp k) (Gs g)))) (Gs h) = -(I7 (g + h) + (2 * g (↑k + 3) * (ip ((Ml fun x => x.ofLp k) (Gs g))) (Gs h) - 2 * g ↑k * (ip ((Ml fun x => x.ofLp k) ((Ml fun x => x.ofLp k) (Gs g)))) (Gs h)))
    --> ⊢ 2 * h (↑k + 3) * (2 * g (↑k + 3) * I7 (g + h) - 2 * g ↑k * (ip ((Ml fun x => x.ofLp k) (Gs g))) (Gs h)) - 2 * h ↑k * (2 * g (↑k + 3) * (ip ((Ml fun x => x.ofLp k) (Gs g))) (Gs h) - 2 * g ↑k * (ip ((Ml fun x => x.ofLp k) ((Ml fun x => x.ofLp k) (Gs g)))) (Gs h)) = …
    generalize ip (Ml (· k) (Ml (· k) (Gs g))) (Gs h) = J2 at *
    --> J2 : ℝ;  e2 : … - 2 * h ↑k * J2 = -(I7 (g + h) + (… - 2 * g ↑k * J2))
    --> ⊢ … - 2 * h ↑k * (… - 2 * g ↑k * J2) = …
    generalize ip (Ml (· k) (Gs g)) (Gs h) = J1 at *
    --> J1 : ℝ
    --> e1 : 2 * h (↑k + 3) * I7 (g + h) - 2 * h ↑k * J1 = -(2 * g (↑k + 3) * I7 (g + h) - 2 * g ↑k * J1)
    --> e2 : 2 * h (↑k + 3) * J1 - 2 * h ↑k * J2 = -(I7 (g + h) + (2 * g (↑k + 3) * J1 - 2 * g ↑k * J2))
    --> ⊢ 2 * h (↑k + 3) * (2 * g (↑k + 3) * I7 (g + h) - 2 * g ↑k * J1) - 2 * h ↑k * (2 * g (↑k + 3) * J1 - 2 * g ↑k * J2) = …
    obtain rfl : J2 = (I7 (g + h) / 2 + (g (k + 3) + h (k + 3)) * J1) / (g k + h k) := by rw [eq_div_iff hp.ne']; /-> ⊢ J2 * (g ↑k + h ↑k) = I7 (g + h) / 2 + (g (↑k + 3) + h (↑k + 3)) * J1 -/ linarith
    --> ⊢ … - 2 * h ↑k * (2 * g (↑k + 3) * J1 - 2 * g ↑k * ((I7 (g + h) / 2 + (g (↑k + 3) + h (↑k + 3)) * J1) / (g ↑k + h ↑k))) = …
    obtain rfl : J1 = (g (k + 3) + h (k + 3)) * I7 (g + h) / (g k + h k) := by rw [eq_div_iff hp.ne']; /-> ⊢ J1 * (g ↑k + h ↑k) = (g (↑k + 3) + h (↑k + 3)) * I7 (g + h) -/ linarith
    --> ⊢ 2 * h (↑k + 3) * (2 * g (↑k + 3) * I7 (g + h) - 2 * g ↑k * ((g (↑k + 3) + h (↑k + 3)) * I7 (g + h) / (g ↑k + h ↑k))) - 2 * h ↑k * (2 * g (↑k + 3) * ((g (↑k + 3) + h (↑k + 3)) * I7 (g + h) / (g ↑k + h ↑k)) - 2 * g ↑k * ((I7 (g + h) / 2 + (g (↑k + 3) + h (↑k + 3)) * ((g (↑k + 3) + h (↑k + 3)) * I7 (g + h) / (g ↑k + h ↑k))) / (g ↑k + h ↑k))) = …
    unfold kin1; field_simp; /-> ⊢ 2 * I7 (g + h) * (2 * h (↑k + 3) * (g ↑k + h ↑k) * (g (↑k + 3) * (g ↑k + h ↑k) - g ↑k * (g (↑k + 3) + h (↑k + 3))) - h ↑k * (2 * g (↑k + 3) * (g (↑k + 3) + h (↑k + 3)) * (g ↑k + h ↑k) - g ↑k * (g ↑k + h ↑k + 2 * (g (↑k + 3) + h (↑k + 3)) ^ 2))) = I7 (g + h) * (2 * g ↑k * h ↑k * (g ↑k + h ↑k) - 4 * (g (↑k + 3) * h ↑k - h (↑k + 3) * g ↑k) ^ 2) -/ ring
  simp [kin_def, this, Fin.sum_univ_three, K7]; /-> ⊢ I7 (g + h) * kin1 (g 0) (g 3) (h 0) (h 3) + I7 (g + h) * kin1 (g 1) (g 4) (h 1) (h 4) + I7 (g + h) * kin1 (g 2) (g 5) (h 2) (h 5) = I7 (g + h) * (kin1 (g 0) (g 3) (h 0) (h 3) + kin1 (g 1) (g 4) (h 1) (h 4) + kin1 (g 2) (g 5) (h 2) (h 5)) -/ ring

open FourierTransform in
def FT : Sw →ₗ[ℝ] SchwartzMap Space ℂ :=
  ((SchwartzMap.fourierTransformCLM ℝ).comp (SchwartzMap.postcompCLM Complex.ofRealCLM)).toLinearMap

lemma int_inner (f g : SchwartzMap Space ℂ) : Integrable fun x => inner ℂ (f x) (g x) := by
  simp only [RCLike.inner_apply']
  --> ⊢ Integrable (fun x => (starRingEnd ℂ) (f x) * g x) volume
  exact g.integrable.bdd_mul (c := SchwartzMap.seminorm ℝ 0 0 f) (by fun_prop) (.of_forall fun x => by simpa using f.norm_le_seminorm ℝ x)
lemma inner_re (a b : ℂ) : inner ℝ a b = RCLike.re (inner ℂ a b) := rfl
lemma int_innerR (f g : SchwartzMap Space ℂ) : Integrable fun x => inner ℝ (f x) (g x) := (int_inner f g).re
lemma planch (f g : Sw) : ip f g = ∫ x, inner ℝ (FT f x) (FT g x) := by
  simp only [inner_re]
  --> ⊢ (ip f) g = ∫ (x : Space), RCLike.re (inner ℂ ((FT f) x) ((FT g) x))
  rw [integral_re (int_inner _ _)]
  --> ⊢ (ip f) g = RCLike.re (∫ (x : Space), inner ℂ ((FT f) x) ((FT g) x))
  have := SchwartzMap.integral_inner_fourier_fourier (f.postcompCLM Complex.ofRealCLM) (g.postcompCLM Complex.ofRealCLM)
  --> this : ∫ (ξ : Space), inner ℂ ((FourierTransform.fourier ((SchwartzMap.postcompCLM Complex.ofRealCLM) f)) ξ) ((FourierTransform.fourier ((SchwartzMap.postcompCLM Complex.ofRealCLM) g)) ξ) = ∫ (x : Space), inner ℂ (((SchwartzMap.postcompCLM Complex.ofRealCLM) f) x) (((SchwartzMap.postcompCLM Complex.ofRealCLM) g) x)
  erw [this, ← integral_re (int_inner _ _)]
  --> ⊢ (ip f) g = ∫ (x : Space), RCLike.re (inner ℂ (((SchwartzMap.postcompCLM Complex.ofRealCLM) f) x) (((SchwartzMap.postcompCLM Complex.ofRealCLM) g) x))
  simp [ip_def, mul_comm]

lemma FT_Dk (k f x) : FT (Dk k f) x = 2 * Real.pi * Complex.I * (x k * FT f x) := by
  have h : (Dk k f).postcompCLM Complex.ofRealCLM = LineDeriv.lineDerivOp (ek k) (f.postcompCLM Complex.ofRealCLM) := by
    ext y
    --> y : Space  ⊢ (… ((Dk k) f)) y = (LineDeriv.lineDerivOp (ek k) …) y
    rw [SchwartzMap.lineDerivOp_apply_eq_fderiv]
    --> ⊢ … = (fderiv ℝ (⇑…) y) (ek k)
    erw [(Complex.ofRealCLM.hasFDerivAt.comp y f.differentiableAt.hasFDerivAt).fderiv]; /-> ⊢ ((SchwartzMap.postcompCLM Complex.ofRealCLM) ((Dk k) f)) y = (Complex.ofRealCLM ∘SL fderiv ℝ (⇑f) y) (ek k) -/ rfl
  have t : HasTemperateGrowth fun x : Space => inner ℝ x (ek k) := by fun_prop
  change (FourierTransform.fourier ((Dk k f).postcompCLM Complex.ofRealCLM) : SchwartzMap Space ℂ) x = _
  --> ⊢ (FourierTransform.fourier ((SchwartzMap.postcompCLM Complex.ofRealCLM) ((Dk k) f))) x = …
  rw [h, SchwartzMap.fourier_lineDerivOp_eq]
  --> ⊢ ((2 * ↑Real.pi * Complex.I) • (SchwartzMap.smulLeftCLM ℂ fun x => inner ℝ x (ek k)) (FourierTransform.fourier (… f))) x = …
  simp only [smul_apply, SchwartzMap.smulLeftCLM_apply_apply t]
  --> ⊢ (2 * ↑Real.pi * Complex.I) • inner ℝ x (ek k) • … x = …
  simp [ek, EuclideanSpace.inner_single_right, FT]

lemma int3c {a b c : ℝ} (ha : 0 < a) (hb : 0 < b) (hc : 0 < c) (p q r s : ℂ) :
    ∫ x : Space, Complex.exp ((-a * x 0 ^ 2 + 2 * p * x 0) + (-b * x 1 ^ 2 + 2 * q * x 1) + (-c * x 2 ^ 2 + 2 * r * x 2) + s) =
    (√(Real.pi ^ 3 / (a * b * c)) : ℝ) * Complex.exp (p * p / a + q * q / b + r * r / c + s) := by
  have := int3 (fun x : ℝ => Complex.exp (-a * x ^ 2 + 2 * p * x)) (fun x : ℝ => Complex.exp (-b * x ^ 2 + 2 * q * x)) (fun x : ℝ => Complex.exp (-c * x ^ 2 + 2 * r * x))
  --> this : ∫ (x : Space), Complex.exp (-↑a * ↑(x.ofLp 0) ^ 2 + 2 * p * ↑(x.ofLp 0)) * Complex.exp (-↑b * ↑(x.ofLp 1) ^ 2 + 2 * q * ↑(x.ofLp 1)) * Complex.exp (-↑c * ↑(x.ofLp 2) ^ 2 + 2 * r * ↑(x.ofLp 2)) = ((∫ (x : ℝ), Complex.exp (-↑a * ↑x ^ 2 + 2 * p * ↑x)) * ∫ (x : ℝ), Complex.exp (-↑b * ↑x ^ 2 + 2 * q * ↑x)) * ∫ (x : ℝ), Complex.exp (-↑c * ↑x ^ 2 + 2 * r * ↑x)
  rw [int1c ha, int1c hb, int1c hc] at this
  --> this : … = ↑√(Real.pi / a) * Complex.exp (p * p / ↑a) * (↑√(Real.pi / b) * Complex.exp (q * q / ↑b)) * (↑√(Real.pi / c) * Complex.exp (r * r / ↑c))
  simp only [Complex.exp_add] at this ⊢
  --> this : ∫ (x : Space), Complex.exp (-↑a * ↑(x.ofLp 0) ^ 2) * Complex.exp (2 * p * ↑(x.ofLp 0)) * (Complex.exp (-↑b * ↑(x.ofLp 1) ^ 2) * Complex.exp (2 * q * ↑(x.ofLp 1))) * (Complex.exp (-↑c * ↑(x.ofLp 2) ^ 2) * Complex.exp (2 * r * ↑(x.ofLp 2))) = …
  --> ⊢ ∫ (x : Space), Complex.exp (-↑a * ↑(x.ofLp 0) ^ 2) * Complex.exp (2 * p * ↑(x.ofLp 0)) * (Complex.exp (-↑b * ↑(x.ofLp 1) ^ 2) * Complex.exp (2 * q * ↑(x.ofLp 1))) * (Complex.exp (-↑c * ↑(x.ofLp 2) ^ 2) * Complex.exp (2 * r * ↑(x.ofLp 2))) * Complex.exp s = ↑√(Real.pi ^ 3 / (a * b * c)) * (Complex.exp (p * p / ↑a) * Complex.exp (q * q / ↑b) * Complex.exp (r * r / ↑c) * Complex.exp s)
  rw [integral_mul_const, this, sqrt3 ha hb hc]; push_cast; /-> ⊢ ↑√(Real.pi / a) * Complex.exp (p * p / ↑a) * (↑√(Real.pi / b) * Complex.exp (q * q / ↑b)) * (↑√(Real.pi / c) * Complex.exp (r * r / ↑c)) * Complex.exp s = ↑√(Real.pi / a) * ↑√(Real.pi / b) * ↑√(Real.pi / c) * … -/ ring

def fq (g : Gp) (x : Space) : ℝ := -Real.pi ^ 2 * (x 0 ^ 2 / g 0 + x 1 ^ 2 / g 1 + x 2 ^ 2 / g 2)
def fl (g : Gp) (x : Space) : ℝ := -2 * Real.pi * (x 0 * g 3 / g 0 + x 1 * g 4 / g 1 + x 2 * g 5 / g 2)
lemma FT_Gs {g} (h : Pos g) (x) : FT (Gs g) x = I7 g * Complex.exp (fq g x + fl g x * Complex.I) := by
  change FourierTransform.fourier (fun y => (Gs g y : ℂ)) x = _
  --> ⊢ FourierTransform.fourier (fun y => ↑((Gs g) y)) x = ↑(I7 g) * Complex.exp (↑(fq g x) + ↑(fl g x) * Complex.I)
  rw [Real.fourier_eq']
  --> ⊢ ∫ (v : Space), Complex.exp (↑(-2 * Real.pi * inner ℝ v x) * Complex.I) • ↑((Gs g) v) = …
  refine Eq.trans ?_ ((int3c h.1 h.2.1 h.2.2 (g 3 - Real.pi * x 0 * Complex.I) (g 4 - Real.pi * x 1 * Complex.I) (g 5 - Real.pi * x 2 * Complex.I) (g 6)).trans ?_)
  --> ⊢ … = ∫ (x_1 : Space), Complex.exp (-↑(g 0) * ↑(x_1.ofLp 0) ^ 2 + 2 * (↑(g 3) - ↑Real.pi * ↑(x.ofLp 0) * Complex.I) * ↑(x_1.ofLp 0) + (-↑(g 1) * ↑(x_1.ofLp 1) ^ 2 + 2 * (↑(g 4) - ↑Real.pi * ↑(x.ofLp 1) * Complex.I) * ↑(x_1.ofLp 1)) + (-↑(g 2) * ↑(x_1.ofLp 2) ^ 2 + 2 * (↑(g 5) - ↑Real.pi * ↑(x.ofLp 2) * Complex.I) * ↑(x_1.ofLp 2)) + ↑(g 6))
  · congr 1; funext y
    --> y : Space
    --> ⊢ Complex.exp (↑(-2 * Real.pi * inner ℝ y x) * Complex.I) • ↑((Gs g) y) = Complex.exp (-↑(g 0) * ↑(y.ofLp 0) ^ 2 + … * ↑(y.ofLp 0) + (-↑(g 1) * ↑(y.ofLp 1) ^ 2 + … * ↑(y.ofLp 1)) + (-↑(g 2) * ↑(y.ofLp 2) ^ 2 + … * ↑(y.ofLp 2)) + ↑(g 6))
    simp only [Gs_apply h, Gf, qf, Complex.ofReal_exp, smul_eq_mul, ← Complex.exp_add]; congr 1
    --> ⊢ ↑(-2 * Real.pi * inner ℝ y x) * Complex.I + ↑(-g 0 * y.ofLp 0 ^ 2 + 2 * g 3 * y.ofLp 0 + (-g 1 * y.ofLp 1 ^ 2 + 2 * g 4 * y.ofLp 1) + (-g 2 * y.ofLp 2 ^ 2 + 2 * g 5 * y.ofLp 2) + g 6) = … + ↑(g 6)
    simp [PiLp.inner_apply, Fin.sum_univ_three]; /-> ⊢ -(2 * ↑Real.pi * (↑(x.ofLp 0) * ↑(y.ofLp 0) + ↑(x.ofLp 1) * ↑(y.ofLp 1) + ↑(x.ofLp 2) * ↑(y.ofLp 2)) * Complex.I) + (-(↑(g 0) * ↑(y.ofLp 0) ^ 2) + 2 * ↑(g 3) * ↑(y.ofLp 0) + (-(↑(g 1) * ↑(y.ofLp 1) ^ 2) + 2 * ↑(g 4) * ↑(y.ofLp 1)) + (-(↑(g 2) * ↑(y.ofLp 2) ^ 2) + 2 * ↑(g 5) * ↑(y.ofLp 2)) + ↑(g 6)) = -(↑(g 0) * ↑(y.ofLp 0) ^ 2) + … + (-(↑(g 1) * ↑(y.ofLp 1) ^ 2) + …) + (-(↑(g 2) * ↑(y.ofLp 2) ^ 2) + …) + ↑(g 6) -/ ring
  --> ⊢ ↑√(Real.pi ^ 3 / (g 0 * g 1 * g 2)) * Complex.exp ((↑(g 3) - ↑Real.pi * ↑(x.ofLp 0) * Complex.I) * (↑(g 3) - ↑Real.pi * ↑(x.ofLp 0) * Complex.I) / ↑(g 0) + (↑(g 4) - ↑Real.pi * ↑(x.ofLp 1) * Complex.I) * (↑(g 4) - ↑Real.pi * ↑(x.ofLp 1) * Complex.I) / ↑(g 1) + (↑(g 5) - ↑Real.pi * ↑(x.ofLp 2) * Complex.I) * (↑(g 5) - ↑Real.pi * ↑(x.ofLp 2) * Complex.I) / ↑(g 2) + ↑(g 6)) = …
  · rw [I7, Complex.ofReal_mul, mul_assoc (Complex.ofReal _) (Complex.ofReal (Real.exp _)), Complex.ofReal_exp, ← Complex.exp_add]; congr 2
    --> ⊢ … + ↑(g 6) = ↑(g 3 * g 3 / g 0 + g 4 * g 4 / g 1 + g 5 * g 5 / g 2 + g 6) + (↑(fq g x) + ↑(fl g x) * Complex.I)
    simp only [fq, fl]; push_cast; ring_nf; simp only [Complex.I_sq]; ring

def ht (a b c x y z : ℝ) : ℝ := Real.exp (-(x / a + y / b + z / c)) / √(Real.pi ^ 3 * (a * b * c))
def H7 (v : ℝ) (g h : Gp) : ℝ := ht (1 / g 0 + 1 / h 0 + v) (1 / g 1 + 1 / h 1 + v) (1 / g 2 + 1 / h 2 + v)
  ((g 3 / g 0 - h 3 / h 0) ^ 2) ((g 4 / g 1 - h 4 / h 1) ^ 2) ((g 5 / g 2 - h 5 / h 2) ^ 2)

lemma heat_bd {v : ℝ} (hv : 0 ≤ v) : Bd fun x : Space => Real.exp (-v * (Real.pi ^ 2 * ‖x‖ ^ 2)) :=
  ⟨by fun_prop, 1, zero_le_one, fun x => by simp; /-> ⊢ 0 ≤ v * (Real.pi ^ 2 * ‖x‖ ^ 2) -/ positivity⟩

lemma heat_Gs {g h} (a : Pos g) (b : Pos h) {v : ℝ} (hv : 0 ≤ v) :
    ∫ x, Real.exp (-v * (Real.pi ^ 2 * ‖x‖ ^ 2)) * inner ℝ (FT (Gs g) x) (FT (Gs h) x) = I7 g * I7 h * H7 v g h := by
  have hi : Integrable fun x : Space => (Real.exp (-v * (Real.pi ^ 2 * ‖x‖ ^ 2)) : ℂ) * inner ℂ (FT (Gs g) x) (FT (Gs h) x) := by
    obtain ⟨-, C, -, hC⟩ := heat_bd hv
    --> C : ℝ;  hC : ∀ (x : Space), |(fun x => Real.exp (-v * (Real.pi ^ 2 * ‖x‖ ^ 2))) x| ≤ C
    exact (int_inner _ _).bdd_mul (c := C) (by fun_prop) (.of_forall fun x => by rw [Complex.norm_real]; /-> x : Space  ⊢ ‖Real.exp (-v * (Real.pi ^ 2 * ‖x‖ ^ 2))‖ ≤ C -/ exact hC x)
  suffices e : ∫ x : Space, (Real.exp (-v * (Real.pi ^ 2 * ‖x‖ ^ 2)) : ℂ) * inner ℂ (FT (Gs g) x) (FT (Gs h) x) = (I7 g * I7 h * H7 v g h : ℝ) by
    --> e : ∫ (x : Space), ↑(Real.exp (-v * (Real.pi ^ 2 * ‖x‖ ^ 2))) * inner ℂ ((FT (Gs g)) x) ((FT (Gs h)) x) = ↑(I7 g * I7 h * H7 v g h)
    have := integral_re hi
    --> this : ∫ (x : Space), RCLike.re (↑(Real.exp (-v * (Real.pi ^ 2 * ‖x‖ ^ 2))) * inner ℂ ((FT (Gs g)) x) ((FT (Gs h)) x)) = RCLike.re (∫ (x : Space), ↑(Real.exp (-v * (Real.pi ^ 2 * ‖x‖ ^ 2))) * inner ℂ ((FT (Gs g)) x) ((FT (Gs h)) x))
    rw [e] at this
    --> this : … = RCLike.re ↑(I7 g * I7 h * H7 v g h)
    simpa only [inner_re, RCLike.re_to_complex, Complex.re_ofReal_mul, Complex.ofReal_re] using this
  simp only [FT_Gs a, FT_Gs b, RCLike.inner_apply', map_mul, ← Complex.exp_conj, map_add, Complex.conj_ofReal, Complex.conj_I]
  --> ⊢ ∫ (x : Space), … * (↑(I7 g) * Complex.exp (↑(fq g x) + ↑(fl g x) * -Complex.I) * (↑(I7 h) * Complex.exp (↑(fq h x) + ↑(fl h x) * Complex.I))) = ↑(I7 g * I7 h * H7 v g h)
  obtain ⟨a0, a1, a2⟩ := a; obtain ⟨b0, b1, b2⟩ := b
  --> a0 : 0 < g 0;  a1 : 0 < g 1;  a2 : 0 < g 2;  b0 : 0 < h 0;  b1 : 0 < h 1;  b2 : 0 < h 2
  have key : ∀ A B C X Y Z : ℝ, 0 < A → 0 < B → 0 < C → ∫ x : Space, Complex.exp (-Real.pi ^ 2 * (A * x 0 ^ 2 + B * x 1 ^ 2 + C * x 2 ^ 2)
      + 2 * Real.pi * Complex.I * (X * x 0 + Y * x 1 + Z * x 2)) = (ht A B C (X ^ 2) (Y ^ 2) (Z ^ 2) : ℝ) := by
    intro A B C X Y Z hA hB hC
    --> A B C X Y Z : ℝ;  hA : 0 < A;  hB : 0 < B;  hC : 0 < C
    refine Eq.trans ?_ ((int3c (a := Real.pi ^ 2 * A) (b := Real.pi ^ 2 * B) (c := Real.pi ^ 2 * C) (by positivity) (by positivity) (by positivity)
      (Real.pi * X * Complex.I) (Real.pi * Y * Complex.I) (Real.pi * Z * Complex.I) 0).trans ?_)
    --> ⊢ … = ∫ (x : Space), Complex.exp (-↑(Real.pi ^ 2 * A) * ↑(x.ofLp 0) ^ 2 + 2 * (↑Real.pi * ↑X * Complex.I) * ↑(x.ofLp 0) + (-↑(Real.pi ^ 2 * B) * ↑(x.ofLp 1) ^ 2 + 2 * (↑Real.pi * ↑Y * Complex.I) * ↑(x.ofLp 1)) + (-↑(Real.pi ^ 2 * C) * ↑(x.ofLp 2) ^ 2 + 2 * (↑Real.pi * ↑Z * Complex.I) * ↑(x.ofLp 2)) + 0)
    · congr 1; funext x; congr 1; push_cast; /-> x : Space  ⊢ … + … = -(↑Real.pi ^ 2 * ↑A) * ↑(x.ofLp 0) ^ 2 + … + (-(↑Real.pi ^ 2 * ↑B) * ↑(x.ofLp 1) ^ 2 + …) + (-(↑Real.pi ^ 2 * ↑C) * ↑(x.ofLp 2) ^ 2 + …) + 0 -/ ring
    --> ⊢ ↑√(Real.pi ^ 3 / (Real.pi ^ 2 * A * (Real.pi ^ 2 * B) * (Real.pi ^ 2 * C))) * Complex.exp (↑Real.pi * ↑X * Complex.I * (↑Real.pi * ↑X * Complex.I) / ↑(Real.pi ^ 2 * A) + ↑Real.pi * ↑Y * Complex.I * (↑Real.pi * ↑Y * Complex.I) / ↑(Real.pi ^ 2 * B) + ↑Real.pi * ↑Z * Complex.I * (↑Real.pi * ↑Z * Complex.I) / ↑(Real.pi ^ 2 * C) + 0) = ↑(ht A B C (X ^ 2) (Y ^ 2) (Z ^ 2))
    · rw [ht, div_eq_inv_mul (Real.exp _), Complex.ofReal_mul _ (Real.exp _), Complex.ofReal_exp, ← Real.sqrt_inv]; congr 2
      --> ⊢ √(Real.pi ^ 3 / (Real.pi ^ 2 * A * (Real.pi ^ 2 * B) * (Real.pi ^ 2 * C))) = √(Real.pi ^ 3 * (A * B * C))⁻¹
      · congr 1; /-> ⊢ Real.pi ^ 3 / (Real.pi ^ 2 * A * (Real.pi ^ 2 * B) * (Real.pi ^ 2 * C)) = (Real.pi ^ 3 * (A * B * C))⁻¹ -/ field_simp
      --> ⊢ … + 0 = ↑(-(X ^ 2 / A + Y ^ 2 / B + Z ^ 2 / C))
      · have : (Real.pi : ℂ) ≠ 0 := by simp
        push_cast; field_simp; simp only [Complex.I_sq]; /-> ⊢ -1 * (↑X ^ 2 / ↑A + ↑Y ^ 2 / ↑B + ↑Z ^ 2 / ↑C) + 0 = -(↑X ^ 2 / ↑A + ↑Y ^ 2 / ↑B + ↑Z ^ 2 / ↑C) -/ ring
  rw [Complex.ofReal_mul, H7, ← key _ _ _ _ _ _ (by positivity) (by positivity) (by positivity), ← integral_const_mul]
  --> ⊢ … = ∫ (a : Space), ↑(I7 g * I7 h) * Complex.exp (-↑Real.pi ^ 2 * (↑(1 / g 0 + 1 / h 0 + v) * ↑(a.ofLp 0) ^ 2 + ↑(1 / g 1 + 1 / h 1 + v) * ↑(a.ofLp 1) ^ 2 + ↑(1 / g 2 + 1 / h 2 + v) * ↑(a.ofLp 2) ^ 2) + 2 * ↑Real.pi * Complex.I * (↑(g 3 / g 0 - h 3 / h 0) * ↑(a.ofLp 0) + ↑(g 4 / g 1 - h 4 / h 1) * ↑(a.ofLp 1) + ↑(g 5 / g 2 - h 5 / h 2) * ↑(a.ofLp 2)))
  congr 1; funext x
  --> x : Space
  --> ⊢ … = ↑(I7 g * I7 h) * Complex.exp (-↑Real.pi ^ 2 * (↑(1 / g 0 + 1 / h 0 + v) * ↑(x.ofLp 0) ^ 2 + ↑(1 / g 1 + 1 / h 1 + v) * ↑(x.ofLp 1) ^ 2 + ↑(1 / g 2 + 1 / h 2 + v) * ↑(x.ofLp 2) ^ 2) + 2 * ↑Real.pi * Complex.I * (↑(g 3 / g 0 - h 3 / h 0) * ↑(x.ofLp 0) + ↑(g 4 / g 1 - h 4 / h 1) * ↑(x.ofLp 1) + ↑(g 5 / g 2 - h 5 / h 2) * ↑(x.ofLp 2)))
  rw [mul_mul_mul_comm, mul_left_comm, Complex.ofReal_exp, ← Complex.exp_add, ← Complex.exp_add, nsq]
  --> ⊢ ↑(I7 g) * ↑(I7 h) * Complex.exp (↑(-v * (Real.pi ^ 2 * (x.ofLp 0 ^ 2 + x.ofLp 1 ^ 2 + x.ofLp 2 ^ 2))) + (↑(fq g x) + ↑(fl g x) * -Complex.I + (↑(fq h x) + ↑(fl h x) * Complex.I))) = …
  simp only [fq, fl]; push_cast; congr 2; ring

def KerOk (n : ℕ) (k v : ℕ → ℝ) (lam : ℝ) : Prop :=
  (∀ j < n, 0 ≤ v j) ∧ 0 < lam ∧ ∀ s, 0 ≤ s → 1 ≤ (∑ j ∈ range n, k j * Real.exp (-v j * s)) * (4 * s + lam)
def Y7 (n : ℕ) (k v : ℕ → ℝ) (g h : Gp) : ℝ := I7 g * I7 h * ∑ j ∈ range n, k j * H7 (v j) g h

theorem dual_ineq {n k v lam} (hk : KerOk n k v lam) {α : Type} (A : Finset α) (c : α → ℝ) (g : α → Gp) (hg : ∀ a ∈ A, Pos (g a)) (F : Sw) :
    2 * ∑ a ∈ A, c a * ip (Gs (g a)) F ≤ kin F F + lam * ip F F + ∑ a ∈ A, ∑ b ∈ A, c a * Y7 n k v (g a) (g b) * c b := by
  set b : Sw := ∑ a ∈ A, c a • Gs (g a) with hb
  have i1 : ∀ j ∈ range n, ∀ f f' : Sw, Integrable fun x : Space => Real.exp (-v j * (Real.pi ^ 2 * ‖x‖ ^ 2)) * inner ℝ (FT f x) (FT f' x) :=
    fun j hj f f' => (heat_bd (hk.1 j (mem_range.1 hj))).int (int_innerR _ _)
  have e1 : ∑ a ∈ A, c a * ip (Gs (g a)) F = ip b F := by simp [hb]
  have e2 : ∑ a ∈ A, ∑ b ∈ A, c a * Y7 n k v (g a) (g b) * c b =
      ∫ x, ∑ j ∈ range n, k j * (Real.exp (-v j * (Real.pi ^ 2 * ‖x‖ ^ 2)) * inner ℝ (FT b x) (FT b x)) := by
    rw [integral_finsetSum _ fun j hj => (i1 j hj _ _).const_mul _]
    --> ⊢ … = ∑ i ∈ range n, ∫ (a : Space), k i * (Real.exp (-v i * (Real.pi ^ 2 * ‖a‖ ^ 2)) * inner ℝ ((FT b) a) ((FT b) a)) ∂volume
    simp only [Y7, mul_sum, sum_mul]
    --> ⊢ ∑ x ∈ A, ∑ x_1 ∈ A, ∑ i ∈ range n, c x * (I7 (g x) * I7 (g x_1) * (k i * H7 (v i) (g x) (g x_1))) * c x_1 = …
    rw [← sum_product', sum_comm]
    --> ⊢ ∑ y ∈ range n, ∑ x ∈ A ×ˢ A, c x.1 * (I7 (g x.1) * I7 (g x.2) * (k y * H7 (v y) (g x.1) (g x.2))) * c x.2 = …
    refine sum_congr rfl fun j hj => ?_
    --> j : ℕ;  hj : j ∈ range n
    --> ⊢ ∑ x ∈ A ×ˢ A, c x.1 * (I7 (g x.1) * I7 (g x.2) * (k j * H7 (v j) (g x.1) (g x.2))) * c x.2 = ∫ (a : Space), k j * (Real.exp (-v j * (Real.pi ^ 2 * ‖a‖ ^ 2)) * inner ℝ ((FT b) a) ((FT b) a)) ∂volume
    have : ∀ x, Real.exp (-v j * (Real.pi ^ 2 * ‖x‖ ^ 2)) * inner ℝ (FT b x) (FT b x) =
        ∑ p ∈ A ×ˢ A, c p.1 * c p.2 * (Real.exp (-v j * (Real.pi ^ 2 * ‖x‖ ^ 2)) * inner ℝ (FT (Gs (g p.1)) x) (FT (Gs (g p.2)) x)) := fun x => by
      --> x : Space
      --> ⊢ Real.exp (-v j * (Real.pi ^ 2 * ‖x‖ ^ 2)) * inner ℝ ((FT b) x) ((FT b) x) = ∑ p ∈ A ×ˢ A, c p.1 * c p.2 * (Real.exp (-v j * (Real.pi ^ 2 * ‖x‖ ^ 2)) * inner ℝ ((FT (Gs (g p.1))) x) ((FT (Gs (g p.2))) x))
      rw [sum_product_right]
      --> ⊢ … = ∑ y ∈ A, ∑ x_1 ∈ A, c (x_1, y).1 * c (x_1, y).2 * (… * inner ℝ ((FT (Gs (g (x_1, y).1))) x) ((FT (Gs (g (x_1, y).2))) x))
      simp only [hb, map_sum, map_smul, _root_.sum_apply, smul_apply, inner_sum, sum_inner, real_inner_smul_left, real_inner_smul_right, mul_sum]
      --> ⊢ ∑ x_1 ∈ A, ∑ i ∈ A, … * (c x_1 * (c i * inner ℝ ((FT (Gs (g i))) x) ((FT (Gs (g x_1))) x))) = ∑ x_1 ∈ A, ∑ x_2 ∈ A, c x_2 * c x_1 * (… * inner ℝ ((FT (Gs (g x_2))) x) ((FT (Gs (g x_1))) x))
      exact sum_congr rfl fun _ _ => sum_congr rfl fun _ _ => by ring
    simp only [this]
    --> ⊢ … = ∫ (a : Space), k j * ∑ p ∈ A ×ˢ A, c p.1 * c p.2 * (… * inner ℝ ((FT (Gs (g p.1))) a) ((FT (Gs (g p.2))) a)) ∂volume
    rw [integral_const_mul, integral_finsetSum _ fun p _ => (i1 j hj _ _).const_mul _, mul_sum]
    --> ⊢ … = ∑ i ∈ A ×ˢ A, k j * ∫ (a : Space), c i.1 * c i.2 * (… * inner ℝ ((FT (Gs (g i.1))) a) ((FT (Gs (g i.2))) a)) ∂volume
    refine sum_congr rfl fun p hp => ?_
    --> p : α × α;  hp : p ∈ A ×ˢ A
    --> ⊢ c p.1 * (I7 (g p.1) * I7 (g p.2) * (k j * H7 (v j) (g p.1) (g p.2))) * c p.2 = k j * ∫ (a : Space), c p.1 * c p.2 * (… * inner ℝ ((FT (Gs (g p.1))) a) ((FT (Gs (g p.2))) a)) ∂volume
    rw [integral_const_mul, heat_Gs (hg _ (mem_product.1 hp).1) (hg _ (mem_product.1 hp).2) (hk.1 j (mem_range.1 hj))]; /-> ⊢ … = k j * (c p.1 * c p.2 * (I7 (g p.1) * I7 (g p.2) * H7 (v j) (g p.1) (g p.2))) -/ ring
  have i2 := integrable_finsetSum (range n) fun j hj => (i1 j hj b b).const_mul (k j)
  --> i2 : Integrable (fun a => ∑ i ∈ range n, k i * (Real.exp (-v i * (Real.pi ^ 2 * ‖a‖ ^ 2)) * inner ℝ ((FT b) a) ((FT b) a))) volume
  have i3 := integrable_finsetSum univ fun k _ => int_innerR (FT (Dk k F)) (FT (Dk k F))
  --> i3 : Integrable (fun a => ∑ i, inner ℝ ((FT ((Dk i) F)) a) ((FT ((Dk i) F)) a)) volume
  have i4 := (int_innerR (FT F) (FT F)).const_mul lam
  --> i4 : Integrable (fun x => lam * inner ℝ ((FT F) x) ((FT F) x)) volume
  rw [e1, e2, kin_def]
  --> ⊢ 2 * (ip b) F ≤ ∑ k, (ip ((Dk k) F)) ((Dk k) F) + lam * (ip F) F + ∫ (x : Space), ∑ j ∈ range n, k j * (Real.exp (-v j * (Real.pi ^ 2 * ‖x‖ ^ 2)) * inner ℝ ((FT b) x) ((FT b) x))
  simp only [planch]
  --> ⊢ 2 * ∫ (x : Space), inner ℝ ((FT b) x) ((FT F) x) ≤ ((∑ x, ∫ (x_1 : Space), inner ℝ ((FT ((Dk x) F)) x_1) ((FT ((Dk x) F)) x_1)) + lam * ∫ (x : Space), inner ℝ ((FT F) x) ((FT F) x)) + …
  rw [← integral_finsetSum _ fun k _ => int_innerR _ _, ← integral_const_mul, ← integral_const_mul, ← integral_add i3 i4, ← integral_add (i3.fun_add i4) i2]
  --> ⊢ ∫ (a : Space), 2 * inner ℝ ((FT b) a) ((FT F) a) ≤ ∫ (a : Space), ∑ i, inner ℝ ((FT ((Dk i) F)) a) ((FT ((Dk i) F)) a) + lam * inner ℝ ((FT F) a) ((FT F) a) + ∑ i ∈ range n, k i * (Real.exp (-v i * (Real.pi ^ 2 * ‖a‖ ^ 2)) * inner ℝ ((FT b) a) ((FT b) a))
  refine integral_mono ((int_innerR _ _).const_mul _) ((i3.add i4).add i2) fun x => ?_
  --> x : Space
  --> ⊢ 2 * inner ℝ ((FT b) x) ((FT F) x) ≤ ∑ i, inner ℝ ((FT ((Dk i) F)) x) ((FT ((Dk i) F)) x) + lam * inner ℝ ((FT F) x) ((FT F) x) + ∑ i ∈ range n, k i * (Real.exp (-v i * (Real.pi ^ 2 * ‖x‖ ^ 2)) * inner ℝ ((FT b) x) ((FT b) x))
  have h := hk.2.2 (Real.pi ^ 2 * ‖x‖ ^ 2) (by positivity)
  --> h : 1 ≤ (∑ j ∈ range n, k j * Real.exp (-v j * (Real.pi ^ 2 * ‖x‖ ^ 2))) * (4 * (Real.pi ^ 2 * ‖x‖ ^ 2) + lam)
  have e : ∑ k, inner ℝ (FT (Dk k F) x) (FT (Dk k F) x) = 4 * (Real.pi ^ 2 * ‖x‖ ^ 2) * ‖FT F x‖ ^ 2 := by
    simp only [real_inner_self_eq_norm_sq, FT_Dk, nsq, Fin.sum_univ_three]; simp [mul_pow]; /-> ⊢ 2 ^ 2 * Real.pi ^ 2 * (x.ofLp 0 ^ 2 * ‖(FT F) x‖ ^ 2) + 2 ^ 2 * Real.pi ^ 2 * (x.ofLp 1 ^ 2 * ‖(FT F) x‖ ^ 2) + 2 ^ 2 * Real.pi ^ 2 * (x.ofLp 2 ^ 2 * ‖(FT F) x‖ ^ 2) = 4 * (Real.pi ^ 2 * (x.ofLp 0 ^ 2 + x.ofLp 1 ^ 2 + x.ofLp 2 ^ 2)) * ‖(FT F) x‖ ^ 2 -/ ring
  simp only [e, ← mul_assoc (k _), ← sum_mul]
  --> ⊢ 2 * inner ℝ ((FT b) x) ((FT F) x) ≤ 4 * (Real.pi ^ 2 * ‖x‖ ^ 2) * ‖(FT F) x‖ ^ 2 + lam * inner ℝ ((FT F) x) ((FT F) x) + (∑ i ∈ range n, k i * …) * inner ℝ ((FT b) x) ((FT b) x)
  simp only [real_inner_self_eq_norm_sq]
  --> ⊢ 2 * inner ℝ ((FT b) x) ((FT F) x) ≤ … + lam * ‖(FT F) x‖ ^ 2 + … * ‖(FT b) x‖ ^ 2
  have hp : 0 < 4 * (Real.pi ^ 2 * ‖x‖ ^ 2) + lam := by have := hk.2.1; /-> this : 0 < lam -/ positivity
  rw [← add_mul]
  --> ⊢ 2 * inner ℝ ((FT b) x) ((FT F) x) ≤ (4 * (Real.pi ^ 2 * ‖x‖ ^ 2) + lam) * ‖(FT F) x‖ ^ 2 + …
  generalize 4 * (Real.pi ^ 2 * ‖x‖ ^ 2) + lam = s at *
  --> s : ℝ;  h : 1 ≤ (∑ j ∈ range n, k j * Real.exp (-v j * (Real.pi ^ 2 * ‖x‖ ^ 2))) * s;  hp : 0 < s
  --> ⊢ 2 * inner ℝ ((FT b) x) ((FT F) x) ≤ s * ‖(FT F) x‖ ^ 2 + …
  refine le_trans (by gcongr; exact real_inner_le_norm _ _ : _ ≤ 2 * (‖FT b x‖ * ‖FT F x‖)) (le_of_mul_le_mul_left ?_ hp)
  --> ⊢ s * (2 * (‖(FT b) x‖ * ‖(FT F) x‖)) ≤ s * (s * ‖(FT F) x‖ ^ 2 + …)
  nlinarith [sq_nonneg (s * ‖FT F x‖ - ‖FT b x‖), mul_le_mul_of_nonneg_right h (sq_nonneg ‖FT b x‖)]

end

/-! ### The Poincaré and Hardy inequalities -/
section

lemma Bd.sq {X : Type} [TopologicalSpace X] {f : X → ℝ} (h : Bd f) : Bd fun x => f x ^ 2 := by
  simpa only [_root_.sq] using h.mul h
lemma Bd.sub {X : Type} [TopologicalSpace X] {f g : X → ℝ} (h : Bd f) (h' : Bd g) : Bd fun x => f x - g x := by
  simpa [sub_eq_add_neg] using h.add ((Bd.const (-1)).mul h')

section var
variable {X : Type} [TopologicalSpace X] [MeasureSpace X] [BorelSpace X] [SecondCountableTopology X] [SFinite (volume : Measure X)]
def Wt (p : X → ℝ) : Prop := Integrable p ∧ (∀ x, 0 ≤ p x) ∧ ∫ x, p x = 1
def PI (p f e : X → ℝ) : Prop := (∫ x, f x ^ 2 * p x) - (∫ x, f x * p x) ^ 2 ≤ ∫ x, e x * p x

lemma Wt.shift {p f : X → ℝ} (hp : Wt p) (hf : Bd f) (c : ℝ) :
    ∫ x, (f x - c) ^ 2 * p x = (∫ x, f x ^ 2 * p x) - 2 * c * (∫ x, f x * p x) + c ^ 2 := by
  have : ∀ x, (f x - c) ^ 2 * p x = f x ^ 2 * p x - 2 * c * (f x * p x) + c ^ 2 * p x := fun x => by ring
  simp only [this]
  --> ⊢ ∫ (x : X), f x ^ 2 * p x - 2 * c * (f x * p x) + c ^ 2 * p x = …
  have i1 := hf.sq.int hp.1; have i2 := (hf.int hp.1).const_mul (2 * c)
  --> i1 : Integrable (fun x => f x ^ 2 * p x) volume
  --> i2 : Integrable (fun x => 2 * c * (f x * p x)) volume
  rw [integral_add (i1.sub' i2) (hp.1.const_mul _), integral_sub i1 i2, integral_const_mul, integral_const_mul, hp.2.2, mul_one]
lemma Wt.jensen {p f : X → ℝ} (hp : Wt p) (hf : Bd f) : (∫ x, f x * p x) ^ 2 ≤ ∫ x, f x ^ 2 * p x := by
  have h := hp.shift hf (∫ x, f x * p x)
  --> h : ∫ (x : X), (f x - ∫ (x : X), f x * p x) ^ 2 * p x = ((∫ (x : X), f x ^ 2 * p x) - (2 * ∫ (x : X), f x * p x) * ∫ (x : X), f x * p x) + (∫ (x : X), f x * p x) ^ 2
  have : 0 ≤ ∫ x, (f x - ∫ x, f x * p x) ^ 2 * p x := integral_nonneg fun x => mul_nonneg (sq_nonneg _) (hp.2.1 x)
  linarith
lemma Wt.prod {p : ℝ → ℝ} {q : X → ℝ} (hp : Wt p) (hq : Wt q) : Wt fun z : ℝ × X => p z.1 * q z.2 :=
  ⟨hp.1.mul_prod hq.1, fun z => mul_nonneg (hp.2.1 _) (hq.2.1 _), by
    --> ⊢ ∫ (x : ℝ × X), (fun z => p z.1 * q z.2) x = 1
    rw [Measure.volume_eq_prod, integral_prod_mul, hp.2.2, hq.2.2, mul_one]⟩
lemma Wt.marg {Y : Type} [TopologicalSpace Y] [FirstCountableTopology Y] {p : X → ℝ} (hp : Wt p) {F : Y × X → ℝ} (hF : Bd F) :
    Bd fun y => ∫ x, F (y, x) * p x := by
  have i : ∀ y, Integrable fun x => F (y, x) * p x := fun y => (hF.comp (by fun_prop)).int hp.1
  obtain ⟨h1, C, h2, h3⟩ := hF
  --> h1 : Continuous F;  C : ℝ;  h2 : 0 ≤ C;  h3 : ∀ (x : Y × X), |F x| ≤ C
  have b : ∀ y x, ‖F (y, x) * p x‖ ≤ C * p x := fun y x => by
    --> y : Y;  x : X  ⊢ ‖F (y, x) * p x‖ ≤ C * p x
    rw [norm_mul, Real.norm_of_nonneg (hp.2.1 x)]; /-> ⊢ ‖F (y, x)‖ * p x ≤ C * p x -/ exact mul_le_mul_of_nonneg_right (h3 _) (hp.2.1 x)
  refine ⟨continuous_of_dominated (fun y => (i y).1) (fun y => .of_forall (b y)) (hp.1.const_mul C) (.of_forall fun x => by fun_prop), C, h2, fun y => ?_⟩
  --> y : Y  ⊢ |(fun y => ∫ (x : X), F (y, x) * p x) y| ≤ C
  simpa [integral_const_mul, hp.2.2] using norm_integral_le_of_norm_le (hp.1.const_mul C) (.of_forall (b y))

lemma PI.prod {p : ℝ → ℝ} {q : X → ℝ} (hp : Wt p) (hq : Wt q) {F E1 E2 : ℝ × X → ℝ} (hF : Bd F) (h1 : Bd E1) (h2 : Bd E2)
    (p1 : ∀ y, PI p (fun x => F (x, y)) fun x => E1 (x, y)) (p2 : ∀ x, PI q (fun y => F (x, y)) fun y => E2 (x, y)) :
    PI (fun z : ℝ × X => p z.1 * q z.2) F fun z => E1 z + E2 z := by
  have hw := (hp.prod hq).1
  --> hw : Integrable (fun z => p z.1 * q z.2) volume
  have f1 : ∀ G : ℝ × X → ℝ, Bd G → ∫ z, G z * (p z.1 * q z.2) = ∫ x, (∫ y, G (x, y) * q y) * p x := fun G hG => by
    --> G : ℝ × X → ℝ;  hG : Bd G
    --> ⊢ ∫ (z : ℝ × X), G z * (p z.1 * q z.2) = ∫ (x : ℝ), (∫ (y : X), G (x, y) * q y) * p x
    rw [Measure.volume_eq_prod, integral_prod _ (hG.int hw)]
    --> ⊢ ∫ (x : ℝ), ∫ (y : X), G (x, y) * (p (x, y).1 * q (x, y).2) ∂volume = …
    simp only [← integral_mul_const]; congr 1; funext x; congr 1; funext y; /-> x : ℝ;  y : X  ⊢ G (x, y) * (p x * q y) = G (x, y) * q y * p x -/ ring
  have f2 : ∀ G : ℝ × X → ℝ, Bd G → ∫ z, G z * (p z.1 * q z.2) = ∫ y, (∫ x, G (x, y) * p x) * q y := fun G hG => by
    --> G : ℝ × X → ℝ;  hG : Bd G
    --> ⊢ ∫ (z : ℝ × X), G z * (p z.1 * q z.2) = ∫ (y : X), (∫ (x : ℝ), G (x, y) * p x) * q y
    rw [Measure.volume_eq_prod, integral_prod_symm _ (hG.int hw)]
    --> ⊢ ∫ (y : X), ∫ (x : ℝ), G (x, y) * (p (x, y).1 * q (x, y).2) ∂volume = …
    simp only [← integral_mul_const, mul_assoc]
  have m2 : ∀ G : ℝ × X → ℝ, Bd G → Bd fun y => ∫ x, G (x, y) * p x := fun G hG => hp.marg (hG.comp continuous_swap)
  have ha := hq.marg hF; have hb := m2 F hF
  --> ha : Bd fun y => ∫ (x : X), F (y, x) * q x;  hb : Bd fun y => ∫ (x : ℝ), F (x, y) * p x
  have hG : Bd fun z : ℝ × X => F z - ∫ y, F (z.1, y) * q y := hF.sub (ha.comp continuous_fst)
  have s1 : (∫ z, F z ^ 2 * (p z.1 * q z.2)) - ∫ y, (∫ x, F (x, y) * p x) ^ 2 * q y ≤ ∫ z, E1 z * (p z.1 * q z.2) := by
    rw [f2 _ hF.sq, f2 _ h1, ← integral_sub ((m2 _ hF.sq).int hq.1) (hb.sq.int hq.1)]
    --> ⊢ ∫ (a : X), (∫ (x : ℝ), F (x, a) ^ 2 * p x) * q a - (∫ (x : ℝ), F (x, a) * p x) ^ 2 * q a ≤ ∫ (y : X), (∫ (x : ℝ), E1 (x, y) * p x) * q y
    refine integral_mono (((m2 _ hF.sq).int hq.1).sub (hb.sq.int hq.1)) ((m2 _ h1).int hq.1) fun y => ?_
    --> y : X
    --> ⊢ (∫ (x : ℝ), F (x, y) ^ 2 * p x) * q y - (∫ (x : ℝ), F (x, y) * p x) ^ 2 * q y ≤ (∫ (x : ℝ), E1 (x, y) * p x) * q y
    simp only [← sub_mul]; /-> ⊢ ((∫ (x : ℝ), F (x, y) ^ 2 * p x) - (∫ (x : ℝ), F (x, y) * p x) ^ 2) * q y ≤ (∫ (x : ℝ), E1 (x, y) * p x) * q y -/ exact mul_le_mul_of_nonneg_right (p1 y) (hq.2.1 y)
  have s2 : ∫ z : ℝ × X, (F z - ∫ y, F (z.1, y) * q y) ^ 2 * (p z.1 * q z.2) ≤ ∫ z, E2 z * (p z.1 * q z.2) := by
    rw [f1 _ hG.sq, f1 _ h2]
    --> ⊢ ∫ (x : ℝ), (∫ (y : X), (F (x, y) - ∫ (y_1 : X), F ((x, y).1, y_1) * q y_1) ^ 2 * q y) * p x ≤ ∫ (x : ℝ), (∫ (y : X), E2 (x, y) * q y) * p x
    refine integral_mono ((hq.marg hG.sq).int hp.1) ((hq.marg h2).int hp.1) fun x => mul_le_mul_of_nonneg_right ?_ (hp.2.1 x)
    --> x : ℝ
    --> ⊢ ∫ (y : X), (F (x, y) - ∫ (y_1 : X), F ((x, y).1, y_1) * q y_1) ^ 2 * q y ≤ ∫ (y : X), E2 (x, y) * q y
    have := hq.shift (f := fun y => F (x, y)) (hF.comp (by fun_prop)) (∫ y, F (x, y) * q y)
    --> this : ∫ (x_1 : X), (F (x, x_1) - ∫ (y : X), F (x, y) * q y) ^ 2 * q x_1 = ((∫ (x_1 : X), F (x, x_1) ^ 2 * q x_1) - (2 * ∫ (y : X), F (x, y) * q y) * ∫ (x_1 : X), F (x, x_1) * q x_1) + (∫ (y : X), F (x, y) * q y) ^ 2
    have h := p2 x; unfold PI at h; dsimp only at *; /-> h : (∫ (x_1 : X), F (x, x_1) ^ 2 * q x_1) - (∫ (x_1 : X), F (x, x_1) * q x_1) ^ 2 ≤ ∫ (x_1 : X), E2 (x, x_1) * q x_1  ⊢ ∫ (y : X), (F (x, y) - ∫ (y : X), F (x, y) * q y) ^ 2 * q y ≤ ∫ (y : X), E2 (x, y) * q y -/ linarith
  have s3 : ∫ y, ((∫ x, F (x, y) * p x) - ∫ z, F z * (p z.1 * q z.2)) ^ 2 * q y ≤ ∫ z : ℝ × X, (F z - ∫ y, F (z.1, y) * q y) ^ 2 * (p z.1 * q z.2) := by
    rw [f2 _ hG.sq]
    --> ⊢ … ≤ ∫ (y : X), (∫ (x : ℝ), (F (x, y) - ∫ (y_1 : X), F ((x, y).1, y_1) * q y_1) ^ 2 * p x) * q y
    refine integral_mono ((hb.sub (.const _)).sq.int hq.1) ((m2 _ hG.sq).int hq.1) fun y => mul_le_mul_of_nonneg_right ?_ (hq.2.1 y)
    --> y : X  ⊢ … ≤ ∫ (x : ℝ), …
    rw [f1 _ hF, ← integral_sub ((hF.comp (by fun_prop)).int hp.1) (ha.int hp.1)]
    --> ⊢ (∫ (a : ℝ), F (a, y) * p a - (∫ (x : X), F (a, x) * q x) * p a) ^ 2 ≤ …
    simp only [← sub_mul]
    --> ⊢ (∫ (a : ℝ), (F (a, y) - ∫ (x : X), F (a, x) * q x) * p a) ^ 2 ≤ ∫ (x : ℝ), (F (x, y) - ∫ (y : X), F (x, y) * q y) ^ 2 * p x
    exact hp.jensen (hG.comp (p := fun x => (x, y)) (by fun_prop))
  rw [hq.shift hb, ← f2 _ hF] at s3
  --> s3 : ((∫ (x : X), (∫ (x_1 : ℝ), F (x_1, x) * p x_1) ^ 2 * q x) - (2 * …) * ∫ (z : ℝ × X), F z * (p z.1 * q z.2)) + (∫ (z : ℝ × X), F z * (p z.1 * q z.2)) ^ 2 ≤ …
  simp only [PI, add_mul]
  --> ⊢ (∫ (x : ℝ × X), F x ^ 2 * (p x.1 * q x.2)) - (∫ (x : ℝ × X), F x * (p x.1 * q x.2)) ^ 2 ≤ ∫ (x : ℝ × X), E1 x * (p x.1 * q x.2) + E2 x * (p x.1 * q x.2)
  rw [integral_add (h1.int hw) (h2.int hw)]; /-> ⊢ … ≤ ∫ (a : ℝ × X), E1 a * (p a.1 * q a.2) ∂volume + ∫ (a : ℝ × X), E2 a * (p a.1 * q a.2) ∂volume -/ linarith
end var

def gd (b c x : ℝ) : ℝ := Real.exp (-b * (x - c) ^ 2) / √(Real.pi / b)
lemma gd_wt {b : ℝ} (hb : 0 < b) (c : ℝ) : Wt (gd b c) :=
  ⟨((integrable_exp_neg_mul_sq hb).comp_sub_right c).div_const _, fun x => by unfold gd; positivity, by
    --> ⊢ ∫ (x : ℝ), gd b c x = 1
    unfold gd
    --> ⊢ ∫ (x : ℝ), Real.exp (-b * (x - c) ^ 2) / √(Real.pi / b) = 1
    rw [integral_div, integral_sub_right_eq_self (fun x => Real.exp (-b * x ^ 2)), integral_gaussian, div_self (by positivity)]⟩

lemma PI1 {b : ℝ} (hb : 0 < b) (c : ℝ) {f d : ℝ → ℝ} (hf : Bd f) (hd : Bd d) (h : ∀ x, HasDerivAt f (d x) x) :
    PI (gd b c) f fun x => (2 * b)⁻¹ * d x ^ 2 := by
  have hp := gd_wt hb c
  --> hp : Wt (gd b c)
  set H := fun x => ∫ t in c..x, d t ^ 2 with hH
  have dH : ∀ x, HasDerivAt H (d x ^ 2) x := fun x => (hd.sq.1.integral_hasStrictDerivAt c x).hasDerivAt
  have cH : Continuous H := continuous_iff_continuousAt.2 fun x => (dH x).continuousAt
  have cs : ∀ x, (f x - f c) ^ 2 ≤ (x - c) * H x := fun x => by
    --> x : ℝ  ⊢ (f x - f c) ^ 2 ≤ (x - c) * H x
    rcases eq_or_ne x c with rfl | hx
    --> hp : Wt (gd b x);  hH : H = fun x_1 => ∫ (t : ℝ) in x..x_1, d t ^ 2
    --> ⊢ (f x - f x) ^ 2 ≤ (x - x) * H x
    · simp
    --> hx : x ≠ c
    obtain ⟨k, hk⟩ : ∃ k, f x = f c + k * (x - c) := ⟨(f x - f c) / (x - c), by have := sub_ne_zero.2 hx; field_simp; /-> this : x - c ≠ 0  ⊢ f x = f c + (f x - f c) -/ ring⟩
    have m : Monotone fun x => H x - 2 * k * f x + k ^ 2 * x := monotone_of_hasDerivAt_nonneg (f' := fun x => (d x - k) ^ 2)
      (fun x => (((dH x).sub ((h x).const_mul _)).add ((hasDerivAt_id x).const_mul _)).congr_deriv (by ring)) fun x => sq_nonneg _
    have h0 : H c = 0 := by simp [hH]
    rcases le_total x c with l | l <;> have := m l <;> simp only [hk, h0] at this ⊢ <;> nlinarith
  obtain ⟨-, C, hC, hC'⟩ := hd.sq
  --> C : ℝ;  hC : 0 ≤ C;  hC' : ∀ (x : ℝ), |(fun x => d x ^ 2) x| ≤ C
  have bH : ∀ x, |H x| ≤ C * |x - c| := fun x => intervalIntegral.norm_integral_le_of_norm_le_const (f := fun t => d t ^ 2) fun t _ => hC' t
  have im : ∀ n : ℕ, Integrable fun x => (x - c) ^ n * H x * gd b c x := fun n => by
    --> n : ℕ  ⊢ Integrable (fun x => (x - c) ^ n * H x * gd b c x) volume
    have := (integrable_rpow_mul_exp_neg_mul_sq hb (s := (n + 1 : ℕ)) (by linarith [(n + 1).cast_nonneg (α := ℝ)])).comp_sub_right c
    --> this : Integrable (fun t => (t - c) ^ ↑(n + 1) * Real.exp (-b * (t - c) ^ 2)) volume
    simp only [Real.rpow_natCast] at this
    --> this : Integrable (fun t => (t - c) ^ (n + 1) * Real.exp (-b * (t - c) ^ 2)) volume
    refine ((this.div_const (√(Real.pi / b))).const_mul C).mono (Continuous.aestronglyMeasurable (by unfold gd; fun_prop)) (.of_forall fun x => ?_)
    --> x : ℝ
    --> ⊢ ‖(x - c) ^ n * H x * gd b c x‖ ≤ ‖C * ((x - c) ^ (n + 1) * Real.exp (-b * (x - c) ^ 2) / √(Real.pi / b))‖
    rw [mul_div_assoc, ← gd]
    --> ⊢ ‖(x - c) ^ n * H x * gd b c x‖ ≤ ‖C * ((x - c) ^ (n + 1) * gd b c x)‖
    simp only [norm_mul, norm_pow, Real.norm_eq_abs, abs_of_nonneg hC]
    --> ⊢ |x - c| ^ n * |H x| * |gd b c x| ≤ C * (|x - c| ^ (n + 1) * |gd b c x|)
    calc _ ≤ |x - c| ^ n * (C * |x - c|) * |gd b c x| := by gcongr; /-> ⊢ |H x| ≤ C * |x - c| -/ exact bH x
      _ = _ := by ring
  have i0 := im 0; have i1 := im 1
  --> i0 : Integrable (fun x => (x - c) ^ 0 * H x * gd b c x) volume
  --> i1 : Integrable (fun x => (x - c) ^ 1 * H x * gd b c x) volume
  simp only [pow_zero, pow_one, one_mul] at i0 i1
  --> i0 : Integrable (fun x => H x * gd b c x) volume
  --> i1 : Integrable (fun x => (x - c) * H x * gd b c x) volume
  have ibp := integral_eq_zero_of_hasDerivAt_of_integrable (f := fun x => H x * gd b c x)
    (f' := fun x => d x ^ 2 * gd b c x - 2 * b * ((x - c) * H x * gd b c x))
    (fun x => ((dH x).mul ((((((hasDerivAt_id x).sub_const c).pow 2).const_mul (-b)).exp).div_const _)).congr_deriv (by simp [gd]; /-> x : ℝ  ⊢ d x ^ 2 * (Real.exp (-(b * (x - c) ^ 2)) / √(Real.pi / b)) + H x * (-(Real.exp (-(b * (x - c) ^ 2)) * (b * (2 * (x - c)))) / √(Real.pi / b)) = d x ^ 2 * (Real.exp (-(b * (x - c) ^ 2)) / √(Real.pi / b)) - 2 * b * ((x - c) * H x * (Real.exp (-(b * (x - c) ^ 2)) / √(Real.pi / b))) -/ ring))
    ((hd.sq.int hp.1).sub (i1.const_mul _)) i0
  --> ibp : ∫ (x : ℝ), d x ^ 2 * gd b c x - 2 * b * ((x - c) * H x * gd b c x) = 0
  rw [integral_sub (hd.sq.int hp.1) (i1.const_mul _), integral_const_mul, sub_eq_zero] at ibp
  --> ibp : ∫ (a : ℝ), d a ^ 2 * gd b c a ∂volume = 2 * b * ∫ (a : ℝ), (a - c) * H a * gd b c a ∂volume
  have le : ∫ x, (f x - f c) ^ 2 * gd b c x ≤ ∫ x, (x - c) * H x * gd b c x :=
    integral_mono ((hf.sub (.const _)).sq.int hp.1) i1 fun x => mul_le_mul_of_nonneg_right (cs x) (hp.2.1 x)
  rw [hp.shift hf] at le
  --> le : ((∫ (x : ℝ), f x ^ 2 * gd b c x) - 2 * f c * ∫ (x : ℝ), f x * gd b c x) + f c ^ 2 ≤ ∫ (x : ℝ), (x - c) * H x * gd b c x
  simp only [PI, mul_assoc (2 * b)⁻¹]
  --> ⊢ (∫ (x : ℝ), f x ^ 2 * gd b c x) - (∫ (x : ℝ), f x * gd b c x) ^ 2 ≤ ∫ (x : ℝ), (2 * b)⁻¹ * (d x ^ 2 * gd b c x)
  rw [integral_const_mul, ibp, inv_mul_cancel_left₀ (by positivity)]
  --> ⊢ … ≤ ∫ (a : ℝ), (a - c) * H a * gd b c a ∂volume
  nlinarith [sq_nonneg (f c - ∫ x, f x * gd b c x)]

def tr3 (z : ℝ × ℝ × ℝ) : Space := !₂[z.1, z.2.1, z.2.2]
@[fun_prop] lemma tr3_cont : Continuous tr3 := by unfold tr3; /-> ⊢ Continuous fun z => !₂[z.1, z.2.1, z.2.2] -/ fun_prop
lemma int_tr3 (F : Space → ℝ) : ∫ z, F (tr3 z) = ∫ x, F x := by
  have m1 := volume_preserving_piFinSuccAbove (fun _ : Fin 3 => ℝ) 0
  --> m1 : MeasurePreserving (⇑(MeasurableEquiv.piFinSuccAbove (fun x => ℝ) 0)) volume volume
  have m2 : MeasurePreserving ((MeasurableEquiv.refl ℝ).prodCongr (MeasurableEquiv.finTwoArrow (α := ℝ))) :=
    (MeasurePreserving.id volume).prod (volume_preserving_finTwoArrow ℝ)
  rw [← (PiLp.volume_preserving_toLp (Fin 3)).integral_comp (MeasurableEquiv.toLp 2 _).measurableEmbedding, ← m2.integral_comp', ← m1.integral_comp']
  --> ⊢ ∫ (x : Fin (2 + 1) → ℝ), F (tr3 (((MeasurableEquiv.refl ℝ).prodCongr MeasurableEquiv.finTwoArrow) ((MeasurableEquiv.piFinSuccAbove (fun x => ℝ) 0) x))) ∂volume = ∫ (x : Fin 3 → ℝ), F (WithLp.toLp 2 x) ∂volume
  congr 1; funext x; congr 1; ext i; /-> x : Fin (2 + 1) → ℝ;  i : Fin 3  ⊢ ….ofLp i = (WithLp.toLp 2 x).ofLp i -/ fin_cases i <;> rfl

def gsq (f : Sw) (x : Space) : ℝ := ∑ k, Dk k f x ^ 2
lemma gsq_nonneg (f x) : 0 ≤ gsq f x := sum_nonneg fun _ _ => sq_nonneg _
lemma sq_int (f : Sw) : Integrable fun x => f x ^ 2 := by simpa only [sq] using sw_int f f
lemma gsq_int (f) : Integrable (gsq f) := integrable_finsetSum _ fun k _ => sq_int _
lemma kin_self (f) : kin f f = ∫ x, gsq f x := by
  simp only [gsq, kin_def, ip_def, ← sq]; /-> ⊢ ∑ k, ∫ (x : Space), ((Dk k) f) x ^ 2 = ∫ (x : Space), ∑ k, ((Dk k) f) x ^ 2 -/ rw [integral_finsetSum _ fun k _ => sq_int _]
lemma ip_self (f) : ip f f = ∫ x, f x ^ 2 := by simp only [ip_def, sq]

theorem poincare {g} (h : Pos g) (h1 : g 1 = g 0) (h2 : g 2 = g 0) (f : Sw) :
    ∫ x, Gf g x * f x ^ 2 ≤ ip (Gs g) f ^ 2 / I7 g + (2 * g 0)⁻¹ * ∫ x, Gf g x * gsq f x := by
  have hb := h.1
  --> hb : 0 < g 0
  have w := gd_wt hb
  --> w : ∀ (c : ℝ), Wt (gd (g 0) c)
  have bE : ∀ k, Bd fun x => (2 * g 0)⁻¹ * Dk k f x ^ 2 := fun k => (Bd.const _).mul (sw_Bd _).sq
  have line : ∀ c k (p : ℝ → Space), (∀ t, p t = p 0 + t • ek k) → PI (gd (g 0) c) (fun t => f (p t)) fun t => (2 * g 0)⁻¹ * Dk k f (p t) ^ 2 := by
    intro c k p hp
    --> c : ℝ;  k : Fin 3;  p : ℝ → Space;  hp : ∀ (t : ℝ), p t = p 0 + t • ek k
    rw [funext hp]
    --> ⊢ PI (gd (g 0) c) (fun t => f ((fun x => p 0 + x • ek k) t)) fun t => (2 * g 0)⁻¹ * ((Dk k) f) ((fun x => p 0 + x • ek k) t) ^ 2
    exact PI1 hb c ((sw_Bd f).comp (by fun_prop)) ((sw_Bd _).comp (by fun_prop)) (Dk_line k f _)
  have main := PI.prod (w (g 3 / g 0)) ((w (g 4 / g 0)).prod (w (g 5 / g 0))) ((sw_Bd f).comp tr3_cont) ((bE 0).comp tr3_cont)
    (((bE 1).add (bE 2)).comp tr3_cont) (fun y => line _ 0 (fun t => tr3 (t, y)) fun t => by ext i; /-> y : ℝ × ℝ;  t : ℝ;  i : Fin 3  ⊢ (tr3 (t, y)).ofLp i = (tr3 (0, y) + t • ek 0).ofLp i -/ fin_cases i <;> simp [tr3, ek])
    fun x => PI.prod (w _) (w _) ((sw_Bd f).comp (p := fun y => tr3 (x, y)) (by fun_prop)) ((bE 1).comp (p := fun y => tr3 (x, y)) (by fun_prop))
      ((bE 2).comp (p := fun y => tr3 (x, y)) (by fun_prop))
      (fun y => line _ 1 (fun t => tr3 (x, t, y)) fun t => by ext i; /-> x y t : ℝ;  i : Fin 3  ⊢ (tr3 (x, t, y)).ofLp i = (tr3 (x, 0, y) + t • ek 1).ofLp i -/ fin_cases i <;> simp [tr3, ek])
      (fun y => line _ 2 (fun t => tr3 (x, y, t)) fun t => by ext i; /-> x y t : ℝ;  i : Fin 3  ⊢ (tr3 (x, y, t)).ofLp i = (tr3 (x, y, 0) + t • ek 2).ofLp i -/ fin_cases i <;> simp [tr3, ek])
  --> main : PI (fun z => gd (g 0) (g 3 / g 0) z.1 * (gd (g 0) (g 4 / g 0) z.2.1 * gd (g 0) (g 5 / g 0) z.2.2)) (fun y => f (tr3 y)) fun z => (2 * g 0)⁻¹ * ((Dk 0) f) (tr3 z) ^ 2 + ((2 * g 0)⁻¹ * ((Dk 1) f) (tr3 z) ^ 2 + (2 * g 0)⁻¹ * ((Dk 2) f) (tr3 z) ^ 2)
  have hI := I7_pos h
  --> hI : 0 < I7 g
  have e : ∀ z : ℝ × ℝ × ℝ, gd (g 0) (g 3 / g 0) z.1 * (gd (g 0) (g 4 / g 0) z.2.1 * gd (g 0) (g 5 / g 0) z.2.2) = Gf g (tr3 z) / I7 g := fun z => by
    --> z : ℝ × ℝ × ℝ
    --> ⊢ gd (g 0) (g 3 / g 0) z.1 * (gd (g 0) (g 4 / g 0) z.2.1 * gd (g 0) (g 5 / g 0) z.2.2) = Gf g (tr3 z) / I7 g
    rw [I7, sqrt3 h.1 h.2.1 h.2.2, ← div_div, div_right_comm, Gf, ← Real.exp_sub]
    --> ⊢ … = Real.exp (qf g (tr3 z) - (g 3 * g 3 / g 0 + g 4 * g 4 / g 1 + g 5 * g 5 / g 2 + g 6)) / (√(Real.pi / g 0) * √(Real.pi / g 1) * √(Real.pi / g 2))
    simp only [gd, div_mul_div_comm, ← Real.exp_add, qf, h1, h2, mul_assoc]; congr 2
    --> ⊢ -g 0 * (z.1 - g 3 / g 0) ^ 2 + (-g 0 * (z.2.1 - g 4 / g 0) ^ 2 + -g 0 * (z.2.2 - g 5 / g 0) ^ 2) = -g 0 * (tr3 z).ofLp 0 ^ 2 + 2 * (g 3 * (tr3 z).ofLp 0) + (-g 0 * (tr3 z).ofLp 1 ^ 2 + 2 * (g 4 * (tr3 z).ofLp 1)) + (-g 0 * (tr3 z).ofLp 2 ^ 2 + 2 * (g 5 * (tr3 z).ofLp 2)) + g 6 - (g 3 * g 3 / g 0 + g 4 * g 4 / g 0 + g 5 * g 5 / g 0 + g 6)
    simp [tr3]; field_simp; /-> ⊢ -(g 0 * z.1 - g 3) ^ 2 + (-(g 0 * z.2.1 - g 4) ^ 2 + -(g 0 * z.2.2 - g 5) ^ 2) = g 0 * (z.1 * (-(g 0 * z.1) + g 3 * 2) + z.2.1 * (-(g 0 * z.2.1) + g 4 * 2) + z.2.2 * (-(g 0 * z.2.2) + g 5 * 2)) - (g 3 ^ 2 + g 4 ^ 2 + g 5 ^ 2) -/ ring
  have t : ∀ F : Space → ℝ, ∫ z, F (tr3 z) * (Gf g (tr3 z) / I7 g) = (∫ x, Gf g x * F x) / I7 g := fun F => by
    --> F : Space → ℝ
    --> ⊢ ∫ (z : ℝ × ℝ × ℝ), F (tr3 z) * (Gf g (tr3 z) / I7 g) = (∫ (x : Space), Gf g x * F x) / I7 g
    rw [← integral_div, ← int_tr3]; congr 1; funext z; /-> z : ℝ × ℝ × ℝ  ⊢ F (tr3 z) * (Gf g (tr3 z) / I7 g) = Gf g (tr3 z) * F (tr3 z) / I7 g -/ ring
  have e2 : ∀ x, (2 * g 0)⁻¹ * Dk 0 f x ^ 2 + ((2 * g 0)⁻¹ * Dk 1 f x ^ 2 + (2 * g 0)⁻¹ * Dk 2 f x ^ 2) = (2 * g 0)⁻¹ * gsq f x := fun x => by
    --> x : Space
    --> ⊢ (2 * g 0)⁻¹ * ((Dk 0) f) x ^ 2 + ((2 * g 0)⁻¹ * ((Dk 1) f) x ^ 2 + (2 * g 0)⁻¹ * ((Dk 2) f) x ^ 2) = (2 * g 0)⁻¹ * gsq f x
    simp only [gsq, Fin.sum_univ_three]; /-> ⊢ … = (2 * g 0)⁻¹ * (((Dk 0) f) x ^ 2 + ((Dk 1) f) x ^ 2 + ((Dk 2) f) x ^ 2) -/ ring
  simp only [PI, e, e2, mul_assoc (2 * g 0)⁻¹, integral_const_mul] at main
  --> main : (∫ (x : ℝ × ℝ × ℝ), f (tr3 x) ^ 2 * (Gf g (tr3 x) / I7 g)) - (∫ (x : ℝ × ℝ × ℝ), f (tr3 x) * (Gf g (tr3 x) / I7 g)) ^ 2 ≤ (2 * g 0)⁻¹ * ∫ (a : ℝ × ℝ × ℝ), gsq f (tr3 a) * (Gf g (tr3 a) / I7 g)
  rw [t fun x => f x ^ 2, t f, t (gsq f)] at main
  --> main : (∫ (x : Space), Gf g x * f x ^ 2) / I7 g - ((∫ (x : Space), Gf g x * f x) / I7 g) ^ 2 ≤ (2 * g 0)⁻¹ * ((∫ (x : Space), Gf g x * gsq f x) / I7 g)
  simp only [ip_def, Gs_apply h]
  --> ⊢ ∫ (x : Space), Gf g x * f x ^ 2 ≤ (∫ (x : Space), Gf g x * f x) ^ 2 / I7 g + …
  rw [← div_le_div_iff_of_pos_right hI]
  --> ⊢ (∫ (x : Space), Gf g x * f x ^ 2) / I7 g ≤ (… + …) / I7 g
  linear_combination main

theorem hardy (R : Space) {d : ℝ} (hd : 0 < d) (f : Sw) : ∫ x, (‖x - R‖ ^ 2 + d)⁻¹ * f x ^ 2 ≤ 4 * kin f f := by
  set w : Space → ℝ := fun x => (‖x - R‖ ^ 2 + d)⁻¹ with hw
  have wp : ∀ x, 0 < w x := fun x => by positivity
  have w1 : ∀ x, w x * (‖x - R‖ ^ 2 + d) = 1 := fun x => inv_mul_cancel₀ (by positivity)
  have wc : Continuous w := Continuous.inv₀ (by fun_prop) fun x => by positivity
  have wl : ∀ x, w x ≤ d⁻¹ := fun x => inv_anti₀ hd (by simp)
  have bw : Bd w := ⟨wc, d⁻¹, by positivity, fun x => by rw [abs_of_pos (wp x)]; /-> x : Space  ⊢ w x ≤ d⁻¹ -/ exact wl x⟩
  have l : ∀ k x, (x k - R k) ^ 2 * w x ≤ 1 := fun k x => by
    --> k : Fin 3;  x : Space  ⊢ (x.ofLp k - R.ofLp k) ^ 2 * w x ≤ 1
    have : (x k - R k) ^ 2 ≤ ‖x - R‖ ^ 2 := by simpa using pow_le_pow_left₀ (norm_nonneg _) (PiLp.norm_apply_le (x - R) k) 2
    nlinarith [w1 x, wp x]
  have b2 : ∀ k, Bd fun x => (x k - R k) ^ 2 * w x := fun k => ⟨by fun_prop, 1, zero_le_one, fun x => by
    --> k : Fin 3;  x : Space  ⊢ |(fun x => (x.ofLp k - R.ofLp k) ^ 2 * w x) x| ≤ 1
    rw [abs_of_nonneg (by have := wp x; positivity)]; /-> ⊢ (fun x => (x.ofLp k - R.ofLp k) ^ 2 * w x) x ≤ 1 -/ exact l k x⟩
  have b1 : ∀ k, Bd fun x => (x k - R k) * w x := fun k => ⟨by fun_prop, 1 + d⁻¹, by positivity, fun x => by
    --> k : Fin 3;  x : Space  ⊢ |(fun x => (x.ofLp k - R.ofLp k) * w x) x| ≤ 1 + d⁻¹
    rw [abs_le]; /-> ⊢ -(1 + d⁻¹) ≤ (fun x => (x.ofLp k - R.ofLp k) * w x) x ∧ (fun x => (x.ofLp k - R.ofLp k) * w x) x ≤ 1 + d⁻¹ -/ constructor <;> nlinarith [l k x, wl x, wp x, mul_nonneg (wp x).le (sq_nonneg (x k - R k - 1)), mul_nonneg (wp x).le (sq_nonneg (x k - R k + 1))]⟩
  set T : Fin 3 → Space → ℝ := fun k x => (x k - R k) * w x * (2 * (f x * Dk k f x)) + w x * (1 - 2 * ((x k - R k) ^ 2 * w x)) * f x ^ 2 with hT
  have hk : ∀ k, Integrable (T k) ∧ ∫ x, T k x = 0 := fun k => by
    --> k : Fin 3  ⊢ Integrable (T k) volume ∧ ∫ (x : Space), T k x = 0
    have i1 := (b1 k).int ((sw_int f (Dk k f)).const_mul 2)
    --> i1 : Integrable (fun x => (x.ofLp k - R.ofLp k) * w x * (2 * (f x * ((Dk k) f) x))) volume
    have i2 := (bw.mul ((Bd.const 1).sub ((Bd.const 2).mul (b2 k)))).int (sq_int f)
    --> i2 : Integrable (fun x => w x * (1 - 2 * ((x.ofLp k - R.ofLp k) ^ 2 * w x)) * f x ^ 2) volume
    refine ⟨i1.add i2, ?_⟩
    --> ⊢ ∫ (x : Space), T k x = 0
    rw [integral_add i1 i2, add_eq_zero_iff_eq_neg]
    --> ⊢ ∫ (a : Space), (a.ofLp k - R.ofLp k) * w a * (2 * (f a * ((Dk k) f) a)) ∂volume = -∫ (a : Space), w a * (1 - 2 * ((a.ofLp k - R.ofLp k) ^ 2 * w a)) * f a ^ 2 ∂volume
    refine integral_bilinear_hasLineDerivAt_right_eq_neg_left_of_integrable (B := ContinuousLinearMap.mul ℝ ℝ) (v := ek k)
      (f := fun x => (x k - R k) * w x) (g := fun x => f x ^ 2) i2 i1 ((b1 k).int (sq_int f)) (fun x _ => ?_) fun x _ => ?_
    --> x : Space;  x✝ : x ∈ tsupport fun x => f x ^ 2
    --> ⊢ HasLineDerivAt ℝ (fun x => (x.ofLp k - R.ofLp k) * w x) (w x * (1 - 2 * ((x.ofLp k - R.ofLp k) ^ 2 * w x))) x (ek k)
    · have e : ∀ t : ℝ, (x + t • ek k) k - R k = x k - R k + t := fun t => by simp [ek]; /-> t : ℝ  ⊢ x.ofLp k + t - R.ofLp k = x.ofLp k - R.ofLp k + t -/ ring
      have e' : ∀ t : ℝ, ‖x + t • ek k - R‖ ^ 2 + d = ‖x - R‖ ^ 2 + d + (2 * (x k - R k) * t + t ^ 2) := fun t => by
        --> t : ℝ  ⊢ ‖x + t • ek k - R‖ ^ 2 + d = ‖x - R‖ ^ 2 + d + (2 * (x.ofLp k - R.ofLp k) * t + t ^ 2)
        simp only [nsq]; /-> ⊢ (x + t • ek k - R).ofLp 0 ^ 2 + (x + t • ek k - R).ofLp 1 ^ 2 + (x + t • ek k - R).ofLp 2 ^ 2 + d = (x - R).ofLp 0 ^ 2 + (x - R).ofLp 1 ^ 2 + (x - R).ofLp 2 ^ 2 + d + … -/ fin_cases k <;> simp [ek] <;> ring
      simp only [HasLineDerivAt, hw, e, e']
      --> ⊢ HasDerivAt (fun t => (x.ofLp k - R.ofLp k + t) * (‖x - R‖ ^ 2 + d + (2 * (x.ofLp k - R.ofLp k) * t + t ^ 2))⁻¹) ((‖x - R‖ ^ 2 + d)⁻¹ * (1 - 2 * ((x.ofLp k - R.ofLp k) ^ 2 * (‖x - R‖ ^ 2 + d)⁻¹))) 0
      refine (((hasDerivAt_id (0 : ℝ)).const_add _).mul (((((hasDerivAt_id (0 : ℝ)).const_mul _).add (hasDerivAt_pow 2 0)).const_add _).inv (by simp; positivity))).congr_deriv ?_
      --> ⊢ 1 * (fun x_1 => ‖x - R‖ ^ 2 + d + ((fun y => 2 * (x.ofLp k - R.ofLp k) * id y) + fun x => x ^ 2) x_1)⁻¹ 0 + (x.ofLp k - R.ofLp k + id 0) * (-(2 * (x.ofLp k - R.ofLp k) * 1 + ↑2 * 0 ^ (2 - 1)) / (‖x - R‖ ^ 2 + d + ((fun y => 2 * (x.ofLp k - R.ofLp k) * id y) + fun x => x ^ 2) 0) ^ 2) = (‖x - R‖ ^ 2 + d)⁻¹ * …
      simp; field_simp; /-> ⊢ ‖x - R‖ ^ 2 + d + -((x.ofLp k - R.ofLp k) ^ 2 * 2) = ‖x - R‖ ^ 2 + d - (x.ofLp k - R.ofLp k) ^ 2 * 2 -/ ring
    --> x : Space;  x✝ : x ∈ tsupport fun x => (x.ofLp k - R.ofLp k) * w x
    --> ⊢ HasLineDerivAt ℝ (fun x => f x ^ 2) (2 * (f x * ((Dk k) f) x)) x (ek k)
    · exact ((Dk_line k f x 0).pow 2).congr_deriv (by simp; /-> ⊢ 2 * f x * ((Dk k) f) x = 2 * (f x * ((Dk k) f) x) -/ ring)
  have iT := integrable_finsetSum univ fun k _ => (hk k).1
  --> iT : Integrable (fun a => ∑ i, T i a) volume
  have : ∫ x, w x * f x ^ 2 ≤ ∫ x, (4 * gsq f x + 2 * ∑ k, T k x) := integral_mono (bw.int (sq_int f)) (((gsq_int f).const_mul 4).add (iT.const_mul 2)) fun x => by
    --> x : Space  ⊢ w x * f x ^ 2 ≤ 4 * gsq f x + 2 * ∑ k, T k x
    have h1 := w1 x; have h2 := wp x
    --> h1 : w x * (‖x - R‖ ^ 2 + d) = 1;  h2 : 0 < w x
    have : 0 ≤ ∑ k, (2 * Dk k f x + (x k - R k) * w x * f x) ^ 2 + 5 * d * (w x * f x) ^ 2 := by positivity
    simp only [gsq, hT, Fin.sum_univ_three, nsq, PiLp.sub_apply] at this h1 ⊢
    --> this : 0 ≤ (2 * ((Dk 0) f) x + (x.ofLp 0 - R.ofLp 0) * w x * f x) ^ 2 + (2 * ((Dk 1) f) x + (x.ofLp 1 - R.ofLp 1) * w x * f x) ^ 2 + (2 * ((Dk 2) f) x + (x.ofLp 2 - R.ofLp 2) * w x * f x) ^ 2 + 5 * d * (w x * f x) ^ 2
    --> h1 : w x * ((x.ofLp 0 - R.ofLp 0) ^ 2 + (x.ofLp 1 - R.ofLp 1) ^ 2 + (x.ofLp 2 - R.ofLp 2) ^ 2 + d) = 1
    --> ⊢ (long)
    linear_combination this + 5 * w x * f x ^ 2 * h1
  rw [integral_add ((gsq_int f).const_mul 4) (iT.const_mul 2), integral_const_mul, integral_const_mul, integral_finsetSum _ fun k _ => (hk k).1] at this
  --> this : ∫ (x : Space), w x * f x ^ 2 ≤ (4 * ∫ (a : Space), gsq f a) + 2 * ∑ i, ∫ (a : Space), T i a ∂volume
  simpa [(hk _).2, kin_self] using this

end

/-! ### Density matrices -/
section

abbrev Mat := ℕ → ℕ → ℝ
def BF (n : ℕ) (M : Mat) (x y : ℕ → ℝ) : ℝ := ∑ i ∈ range n, ∑ j ∈ range n, x i * M i j * y j
def Psd (n : ℕ) (M : Mat) : Prop := ∀ x, 0 ≤ BF n M x x
macro "scong" : tactic => `(tactic| repeat' refine Finset.sum_congr rfl fun _ _ => ?_)

lemma BF_add (n) (A B : Mat) (x y) : BF n (fun i j => A i j + B i j) x y = BF n A x y + BF n B x y := by
  simp only [BF, mul_add, add_mul, sum_add_distrib]
lemma BF_sub (n) (A B : Mat) (x y) : BF n (fun i j => A i j - B i j) x y = BF n A x y - BF n B x y := by
  simp only [BF, mul_sub, sub_mul, sum_sub_distrib]
lemma BF_mul (n) (c : ℝ) (A : Mat) (x y) : BF n (fun i j => c * A i j) x y = c * BF n A x y := by
  simp only [BF, mul_sum]; scong; /-> x✝² : x✝³ ∈ range n;  x✝ : x✝¹ ∈ range n  ⊢ x x✝³ * (c * A x✝³ x✝¹) * y x✝¹ = c * (x x✝³ * A x✝³ x✝¹ * y x✝¹) -/ ring
lemma BF_zero (n x y) : BF n (fun _ _ => 0) x y = 0 := by simp [BF]
lemma BF_sum {α : Type} (s : Finset α) (n) (A : α → Mat) (x y) : BF n (fun i j => ∑ k ∈ s, A k i j) x y = ∑ k ∈ s, BF n (A k) x y := by
  simp only [BF, mul_sum, sum_mul]; /-> ⊢ ∑ x_1 ∈ range n, ∑ x_2 ∈ range n, ∑ i ∈ s, x x_1 * A i x_1 x_2 * y x_2 = ∑ k ∈ s, ∑ i ∈ range n, ∑ j ∈ range n, x i * A k i j * y j -/ exact sum_comm_cycle
lemma BF_one (n) (a b x y : ℕ → ℝ) : BF n (fun i j => a i * b j) x y = (∑ i ∈ range n, a i * x i) * ∑ j ∈ range n, b j * y j := by
  rw [sum_mul_sum, BF]; scong; /-> x✝² : x✝³ ∈ range n;  x✝ : x✝¹ ∈ range n  ⊢ x x✝³ * (a x✝³ * b x✝¹) * y x✝¹ = a x✝³ * x x✝³ * (b x✝¹ * y x✝¹) -/ ring
lemma BF_diag (n) (d x y : ℕ → ℝ) : BF n (fun i j => if i = j then d i else 0) x y = ∑ i ∈ range n, x i * d i * y i :=
  sum_congr rfl fun i hi => by simp [hi]
lemma BF_tr (n) (A : Mat) (x y) : BF n (fun i j => A j i) x y = BF n A y x := by
  rw [BF, sum_comm, BF]; scong; /-> x✝² : x✝³ ∈ range n;  x✝ : x✝¹ ∈ range n  ⊢ x x✝¹ * A x✝³ x✝¹ * y x✝³ = y x✝³ * A x✝³ x✝¹ * x x✝¹ -/ ring
lemma BF_congr {n} {A B : Mat} (h : ∀ i < n, ∀ j < n, A i j = B i j) (x y) : BF n A x y = BF n B x y :=
  sum_congr rfl fun i hi => sum_congr rfl fun j hj => by rw [h i (mem_range.1 hi) j (mem_range.1 hj)]
def tri (A : Mat) : Mat := fun i j => if i < j then 0 else (if i = j then 1 else 2) * A i j
lemma BF_tri {n} {A : Mat} (h : ∀ i < n, ∀ j < n, A i j = A j i) (x) : BF n (tri A) x x = BF n A x x := by
  have := BF_congr (n := n) (A := fun i j => tri A i j + tri A j i) (B := fun i j => 2 * A i j) (fun i hi j hj => by
    --> i : ℕ;  hi : i < n;  j : ℕ;  hj : j < n  ⊢ tri A i j + tri A j i = 2 * A i j
    simp only [tri, h j hj i hi]; split_ifs <;> first | omega | ring) x x
  --> this : BF n (fun i j => tri A i j + tri A j i) x x = BF n (fun i j => 2 * A i j) x x
  rw [BF_add, BF_mul, BF_tr n (tri A)] at this; /-> this : BF n (tri A) x x + BF n (tri A) x x = 2 * BF n A x x -/ linarith
def lc {M : Type} [AddCommGroup M] [Module ℝ M] (n : ℕ) (c : ℕ → ℝ) (f : ℕ → M) : M := ∑ i ∈ range n, c i • f i
section lc
variable {M : Type} [AddCommGroup M] [Module ℝ M] (b : M →ₗ[ℝ] M →ₗ[ℝ] ℝ)
lemma lc_left (n c f g) : b (lc n c f) g = ∑ i ∈ range n, c i * b (f i) g := by simp [lc]
lemma lc_right (n c f g) : b g (lc n c f) = ∑ i ∈ range n, b g (f i) * c i := by simp [lc, mul_comm]
lemma lc_lc (n x y) (f g : ℕ → M) : b (lc n x f) (lc n y g) = BF n (fun i j => b (f i) (g j)) x y := by
  rw [lc_left]; /-> ⊢ ∑ i ∈ range n, x i * (b (f i)) (lc n y g) = BF n (fun i j => (b (f i)) (g j)) x y -/ simp only [lc_right, BF, mul_sum, mul_assoc]
end lc
lemma lc_apply (n c) (f : ℕ → Sw) (x) : lc n c f x = ∑ i ∈ range n, c i * f i x := by simp [lc]

def zg : Gp := fun i => if i < 3 then 1 else 0
lemma zg_pos : Pos zg := by simp [Pos, zg]
def zz : Sw := (√(I7 (zg + zg)))⁻¹ • Gs zg
lemma zz_one : ip zz zz = 1 := by
  have := I7_pos (zg_pos.add zg_pos)
  --> this : 0 < I7 (zg + zg)
  simp only [zz, map_smul, LinearMap.smul_apply, smul_eq_mul, ip_Gs zg_pos zg_pos]
  --> ⊢ (√(I7 (zg + zg)))⁻¹ * ((√(I7 (zg + zg)))⁻¹ * I7 (zg + zg)) = 1
  field_simp; /-> ⊢ I7 (zg + zg) = √(I7 (zg + zg)) ^ 2 -/ rw [Real.sq_sqrt this.le]
lemma zz_norm {x y : Space} (h : ‖x‖ = ‖y‖) : zz x = zz y := by
  have : qf zg x = qf zg y := by have := congrArg (· ^ 2) h; simp [qf, zg, nsq] at this ⊢; /-> this : x.ofLp 0 ^ 2 + x.ofLp 1 ^ 2 + x.ofLp 2 ^ 2 = y.ofLp 0 ^ 2 + y.ofLp 1 ^ 2 + y.ofLp 2 ^ 2  ⊢ -x.ofLp 0 ^ 2 + -x.ofLp 1 ^ 2 + -x.ofLp 2 ^ 2 = -y.ofLp 0 ^ 2 + -y.ofLp 1 ^ 2 + -y.ofLp 2 ^ 2 -/ linarith
  simp [zz, Gs_apply zg_pos, Gf, this]

variable {ι : Type} [Fintype ι] [DecidableEq ι]

/-- `F` is integrable, with integral `t`. -/
def Int (F : (ι → Space) → ℝ) (t : ℝ) : Prop := Integrable F ∧ ∫ x, F x = t
section int
variable {F G : (ι → Space) → ℝ} {t u : ℝ}
lemma Int.add (h : Int F t) (k : Int G u) : Int (fun x => F x + G x) (t + u) := ⟨h.1.add k.1, by rw [integral_add h.1 k.1, h.2, k.2]⟩
lemma Int.sub (h : Int F t) (k : Int G u) : Int (fun x => F x - G x) (t - u) := ⟨h.1.sub k.1, by rw [integral_sub h.1 k.1, h.2, k.2]⟩
lemma Int.mul (h : Int F t) (c : ℝ) : Int (fun x => c * F x) (c * t) := ⟨h.1.const_mul c, by rw [integral_const_mul, h.2]⟩
lemma Int.sum {α : Type} (s : Finset α) {F : α → (ι → Space) → ℝ} {t : α → ℝ} (h : ∀ a ∈ s, Int (F a) (t a)) :
    Int (fun x => ∑ a ∈ s, F a x) (∑ a ∈ s, t a) :=
  ⟨integrable_finsetSum _ fun a ha => (h a ha).1, by rw [integral_finsetSum _ fun a ha => (h a ha).1]; /-> ⊢ ∑ i ∈ s, ∫ (a : ι → Space), F i a = ∑ a ∈ s, t a -/ exact sum_congr rfl fun a ha => (h a ha).2⟩
lemma Int.le (h : Int F t) (k : Int G u) (l : ∀ x, F x ≤ G x) : t ≤ u := h.2 ▸ k.2 ▸ integral_mono h.1 k.1 l
lemma Int.congr (h : Int F t) (e : ∀ x, F x = G x) (e' : t = u) : Int G u := e' ▸ funext e ▸ h
lemma Int.b (F G : V ι) : Int (fun x => F x * G x) (B F G) := ⟨V.int F G, rfl⟩
lemma Int.bf (n M) (F G : ℕ → V ι) : Int (fun x => BF n M (F · x) (G · x)) (∑ i ∈ range n, ∑ j ∈ range n, M i j * B (F i) (G j)) :=
  Int.sum _ fun i _ => Int.sum _ fun j _ => ((Int.b (F i) (G j)).mul (M i j)).congr (fun x => by ring) rfl
end int

lemma K_gram (i : ι) (f g : Sw) (F G : V ι) : B (K i zz f F) (K i zz g G) = B F (K i f g G) := by
  rw [K_adj, K_K, zz_one, one_smul]

lemma Ok.avg2 {F : (ι → Space) → ℝ} (h : Ok F) (i : ι) : Ok fun x => zz (x i) * (zz (x i) * ∫ y, F (update x i y)) :=
  ((sw_Bd zz).comp (continuous_apply i)).ok (h.avg i zz)
lemma Ok.int_avg {F : (ι → Space) → ℝ} (h : Ok F) (i : ι) : Int (fun x => zz (x i) * (zz (x i) * ∫ y, F (update x i y))) (∫ x, F x) := by
  refine ⟨(h.avg2 i).int, ?_⟩
  --> ⊢ ∫ (x : ι → Space), … x = ∫ (x : ι → Space), F x
  have o := ((sw_Bd zz).comp (continuous_apply none)).ok (h.tens zz)
  --> o : Ok fun x => zz (x none) * (zz (x none) * F (x ∘ some))
  have e := integral_perm (Equiv.swap (some i) none) fun z : Option ι → Space => zz (z none) * (zz (z none) * F (z ∘ some))
  --> e : ∫ (x : Option ι → Space), zz ((x ∘ ⇑(Equiv.swap (some i) none)) none) * (zz ((x ∘ ⇑(Equiv.swap (some i) none)) none) * F ((x ∘ ⇑(Equiv.swap (some i) none)) ∘ some)) = ∫ (x : Option ι → Space), zz (x none) * (zz (x none) * F (x ∘ some))
  rw [integral_option o.int, integral_option (o.perm _).int] at e
  --> e : ∫ (x : ι → Space) (y : Space), zz ((cns x y ∘ ⇑(Equiv.swap (some i) none)) none) * (zz ((cns x y ∘ ⇑(Equiv.swap (some i) none)) none) * F ((cns x y ∘ ⇑(Equiv.swap (some i) none)) ∘ some)) = ∫ (x : ι → Space) (y : Space), zz (cns x y none) * (zz (cns x y none) * F (cns x y ∘ some))
  simp only [cns_swap, cns_none, cns_comp, integral_const_mul] at e
  --> e : ∫ (x : ι → Space), zz (x i) * (zz (x i) * ∫ (a : Space), F (update x i a)) = ∫ (x : ι → Space) (y : Space), zz y * (zz y * F x)
  rw [e]; /-> ⊢ ∫ (x : ι → Space) (y : Space), zz y * (zz y * F x) = ∫ (x : ι → Space), F x -/ simp only [← mul_assoc, integral_mul_const, ← ip_def, zz_one, one_mul]

def gam (F : V ι) (f g : Sw) : ℝ := ∑ i, B F (K i f g F)
lemma gam_comm (F : V ι) (f g) : gam F f g = gam F g f := sum_congr rfl fun i _ => by rw [← K_adj, B_comm]
def Ea (f g : Sw) (F : V ι) : V ι := ∑ i, K i f g F
lemma B_Ea (f g) (F : V ι) : B F (Ea f g F) = gam F f g := by simp [Ea, gam]
lemma sum_two {M : Type} [AddCommMonoid M] {s : ι → ℕ} (hs : ∀ i, s i < 2) (f : ι → M) :
    ∑ i, f i = ∑ i ∈ cls s 0, f i + ∑ i ∈ cls s 1, f i := by
  simp only [cls, sum_filter, ← sum_add_distrib]
  --> ⊢ ∑ i, f i = ∑ x, ((if s x = 0 then f x else 0) + if s x = 1 then f x else 0)
  refine sum_congr rfl fun i _ => ?_
  --> i : ι;  x✝ : i ∈ univ  ⊢ f i = (if s i = 0 then f i else 0) + if s i = 1 then f i else 0
  have := hs i; /-> this : s i < 2 -/ interval_cases s i <;> simp
lemma gam_two {s : ι → ℕ} (hs : ∀ i, s i < 2) (F : V ι) (f g) : gam F f g = B F (En s 0 f g F) + B F (En s 1 f g F) := by
  simp only [gam, sum_two hs, En, map_sum]
lemma gam_le {s : ι → ℕ} (hs : ∀ i, s i < 2) {F : V ι} (h : Anti s F) (f) : gam F f f ≤ 2 * ip f f * B F F := by
  rw [gam_two hs]; /-> ⊢ (B F) (En s 0 f f F) + (B F) (En s 1 f f F) ≤ 2 * (ip f) f * (B F) F -/ linarith [pauli h 0 f, pauli h 1 f]

lemma Ea_comm (l r l' r' : Sw) (F : V ι) :
    B (Ea l r F) (Ea l' r' F) - B (Ea r l F) (Ea r' l' F) = ip l l' * gam F r r' - ip r r' * gam F l l' := by
  rw [B_comm (Ea r l F), gam_comm F l, ip_comm r]
  --> ⊢ (B (Ea l r F)) (Ea l' r' F) - (B (Ea r' l' F)) (Ea r l F) = (ip l) l' * gam F r r' - (ip r') r * gam F l' l
  simp only [Ea, gam, map_sum, LinearMap.sum_apply, K_adj, mul_sum]
  --> ⊢ ∑ x, ∑ x_1, (B F) ((K x_1 r l) ((K x l' r') F)) - ∑ x, ∑ x_1, (B F) ((K x_1 l' r') ((K x r l) F)) = ∑ i, (ip l) l' * (B F) ((K i r r') F) - ∑ i, (ip r') r * (B F) ((K i l' l) F)
  rw [sum_comm]
  --> ⊢ ∑ y, ∑ x, (B F) ((K y r l) ((K x l' r') F)) - … = …
  simp only [← sum_sub_distrib]
  --> ⊢ ∑ x, ∑ x_1, ((B F) ((K x r l) ((K x_1 l' r') F)) - (B F) ((K x_1 l' r') ((K x r l) F))) = ∑ x, ((ip l) l' * (B F) ((K x r r') F) - (ip r') r * (B F) ((K x l' l) F))
  refine sum_congr rfl fun i _ => ?_
  --> i : ι;  x✝ : i ∈ univ
  --> ⊢ ∑ x, ((B F) ((K i r l) ((K x l' r') F)) - (B F) ((K x l' r') ((K i r l) F))) = (ip l) l' * (B F) ((K i r r') F) - (ip r') r * (B F) ((K i l' l) F)
  rw [sum_eq_single i (fun j _ hj => by rw [K_comm hj, sub_self]) (by simp)]
  --> ⊢ (B F) ((K i r l) ((K i l' r') F)) - (B F) ((K i l' r') ((K i r l) F)) = …
  simp [K_K]

lemma KK_gram {i j : ι} (h : i ≠ j) (f g f' g' : Sw) (F : V ι) :
    B (K i zz f (K j zz g F)) (K i zz f' (K j zz g' F)) = B F (K i f f' (K j g g' F)) := by
  rw [K_gram, K_comm h, K_gram, K_comm h]

lemma Ea_le {s : ι → ℕ} (hs : ∀ i, s i < 2) {F : V ι} (h : Anti s F) (l r : Sw) :
    B (Ea l r F) (Ea l r F) ≤ 2 * ip l l * gam F r r := by
  have : ∀ σ, B (En s σ l r F) (En s σ l r F) ≤ ip l l * B F (En s σ r r F) := fun σ => by
    --> σ : ℕ  ⊢ (B (En s σ l r F)) (En s σ l r F) ≤ (ip l) l * (B F) (En s σ r r F)
    simp only [En, map_sum, LinearMap.sum_apply, K_adj, mul_sum]
    --> ⊢ ∑ x ∈ cls s σ, ∑ x_1 ∈ cls s σ, (B F) ((K x_1 r l) ((K x l r) F)) ≤ ∑ i ∈ cls s σ, (ip l) l * (B F) ((K i r r) F)
    refine sum_le_sum fun j hj => ?_
    --> j : ι;  hj : j ∈ cls s σ
    --> ⊢ ∑ x ∈ cls s σ, (B F) ((K x r l) ((K j l r) F)) ≤ (ip l) l * (B F) ((K j r r) F)
    rw [← add_sum_erase _ _ hj, K_K, map_smul, smul_eq_mul, add_le_iff_nonpos_right]
    --> ⊢ ∑ x ∈ (cls s σ).erase j, (B F) ((K x r l) ((K j l r) F)) ≤ 0
    refine sum_nonpos fun i hi => ?_
    --> i : ι;  hi : i ∈ (cls s σ).erase j  ⊢ (B F) ((K i r l) ((K j l r) F)) ≤ 0
    simp only [mem_erase, mem_cls] at hi hj
    --> hi : i ≠ j ∧ s i = σ;  hj : s j = σ
    rw [K_exch h hi.1 (hi.2.trans hj.symm), map_neg, neg_nonpos, ← KK_gram hi.1]; /-> ⊢ 0 ≤ (B ((K i zz r) ((K j zz l) F))) ((K i zz r) ((K j zz l) F)) -/ exact B_nonneg _
  have p := B_nonneg (En s 0 l r F - En s 1 l r F)
  --> p : 0 ≤ (B (En s 0 l r F - En s 1 l r F)) (En s 0 l r F - En s 1 l r F)
  rw [gam_two hs, show Ea l r F = En s 0 l r F + En s 1 l r F from sum_two hs _]
  --> ⊢ (B (En s 0 l r F + En s 1 l r F)) (En s 0 l r F + En s 1 l r F) ≤ 2 * (ip l) l * ((B F) (En s 0 r r F) + (B F) (En s 1 r r F))
  simp only [map_add, map_sub, LinearMap.add_apply, LinearMap.sub_apply] at p ⊢
  --> p : 0 ≤ (B (En s 0 l r F)) (En s 0 l r F) - (B (En s 1 l r F)) (En s 0 l r F) - ((B (En s 0 l r F)) (En s 1 l r F) - (B (En s 1 l r F)) (En s 1 l r F))
  --> ⊢ (B (En s 0 l r F)) (En s 0 l r F) + (B (En s 1 l r F)) (En s 0 l r F) + ((B (En s 0 l r F)) (En s 1 l r F) + (B (En s 1 l r F)) (En s 1 l r F)) ≤ …
  linarith [this 0, this 1]

def Mi (i : ι) (g : Sw) (F : V ι) : V ι := V.mk _ (((sw_Bd g).comp (continuous_apply i)).ok F.ok)
lemma Ml_sw (g f : Sw) (x) : Ml g f x = g x * f x := Ml_apply g.hasTemperateGrowth f x
lemma X_comm (g l r : Sw) (F : V ι) :
    Int (fun x => (∑ i, g (x i)) * F x * (Ea r l F x - Ea l r F x)) (gam F l (Ml g r) - gam F r (Ml g l)) := by
  refine (Int.b (∑ i, Mi i g F) (Ea r l F - Ea l r F)).congr (fun x => by simp [Mi, sum_mul]) ?_
  --> ⊢ (B (∑ i, Mi i g F)) (Ea r l F - Ea l r F) = gam F l ((Ml ⇑g) r) - gam F r ((Ml ⇑g) l)
  simp only [Ea, gam, map_sub, map_sum, LinearMap.sum_apply, ← sum_sub_distrib]
  --> ⊢ ∑ x, ∑ x_1, ((B (Mi x_1 g F)) ((K x r l) F) - (B (Mi x_1 g F)) ((K x l r) F)) = ∑ x, ((B F) ((K x l ((Ml ⇑g) r)) F) - (B F) ((K x r ((Ml ⇑g) l)) F))
  refine sum_congr rfl fun j _ => ?_
  --> j : ι;  x✝ : j ∈ univ
  --> ⊢ ∑ x, ((B (Mi x g F)) ((K j r l) F) - (B (Mi x g F)) ((K j l r) F)) = (B F) ((K j l ((Ml ⇑g) r)) F) - (B F) ((K j r ((Ml ⇑g) l)) F)
  have e : ∀ l r, K j l r (Mi j g F) = K j l (Ml g r) F := fun l r => by
    --> ⊢ (K j l r) (Mi j g F) = (K j l ((Ml ⇑g) r)) F
    ext x; /-> x : ι → Space  ⊢ ((K j l r) (Mi j g F)) x = ((K j l ((Ml ⇑g) r)) F) x -/ simp [K_apply, Mi, Ml_sw, mul_assoc, mul_left_comm]
  rw [sum_eq_single j (fun i _ hi => ?_) (by simp)]
  --> ⊢ (B (Mi j g F)) ((K j r l) F) - (B (Mi j g F)) ((K j l r) F) = …
  · rw [← K_adj, ← K_adj j r l, e, e, B_comm, B_comm _ F]
  --> i : ι;  x✝ : i ∈ univ;  hi : i ≠ j  ⊢ (B (Mi i g F)) ((K j r l) F) - (B (Mi i g F)) ((K j l r) F) = 0
  have : K j l r (Mi i g F) = Mi i g (K j l r F) := by
    ext x; /-> x : ι → Space  ⊢ ((K j l r) (Mi i g F)) x = (Mi i g ((K j l r) F)) x -/ simp [K_apply, Mi, hi, mul_left_comm _ (g _), integral_const_mul]
  rw [← K_adj, this, sub_eq_zero]
  --> ⊢ (B (Mi i g ((K j l r) F))) F = (B (Mi i g F)) ((K j l r) F)
  simp only [B_def, Mi, V.mk_apply]; congr 1; funext x; /-> x : ι → Space  ⊢ g (x i) * ((K j l r) F) x * F x = g (x i) * F x * ((K j l r) F) x -/ ring

/-- The two-body density matrix. -/
def Pi2 (s : ι → ℕ) (F : V ι) (τ σ : ℕ) (f g f' g' : Sw) : ℝ :=
  ∑ i ∈ cls s τ, ∑ j ∈ (cls s σ).erase i, B (K i zz f (K j zz g F)) (K i zz f' (K j zz g' F))
lemma Pi2_eq (s : ι → ℕ) (F : V ι) (τ σ f g f' g') : Pi2 s F τ σ f g f' g' =
    B F (En s τ f f' (En s σ g g' F)) - (if τ = σ then 1 else 0) * ip g f' * B F (En s τ f g' F) := by
  conv_rhs => rw [En, map_sum, En.eq_1 s τ, map_sum, mul_sum, ← sum_sub_distrib]
  --> ⊢ Pi2 s F τ σ f g f' g' = ∑ x ∈ cls s τ, ((B F) ((K x f f') (En s σ g g' F)) - … * (B F) ((K x f g') F))
  refine sum_congr rfl fun i hi => ?_
  --> i : ι;  hi : i ∈ cls s τ
  --> ⊢ ∑ j ∈ (cls s σ).erase i, (B ((K i zz f) ((K j zz g) F))) ((K i zz f') ((K j zz g') F)) = (B F) ((K i f f') (En s σ g g' F)) - … * (B F) ((K i f g') F)
  rw [sum_congr rfl fun j hj => KK_gram (ne_of_mem_erase hj).symm _ _ _ _ _]
  --> ⊢ ∑ j ∈ (cls s σ).erase i, (B F) ((K i f f') ((K j g g') F)) = …
  simp only [En, map_sum]
  --> ⊢ … = ∑ j ∈ cls s σ, (B F) ((K i f f') ((K j g g') F)) - …
  by_cases e : τ = σ
  --> e : τ = σ
  · rw [sum_erase_eq_sub (e ▸ hi), K_K, ip_comm]; /-> ⊢ ∑ x ∈ cls s σ, (B F) ((K i f f') ((K x g g') F)) - (B F) ((ip g) f' • (K i f g') F) = … -/ simp [e]
  --> e : ¬τ = σ
  · rw [erase_eq_of_notMem (by simp_all)]; /-> ⊢ … = ∑ j ∈ cls s σ, (B F) ((K i f f') ((K j g g') F)) - … -/ simp [e]

def amp (F : V ι) (i j : ι) (x : ι → Space) : Sw →ₗ[ℝ] Sw →ₗ[ℝ] ℝ :=
  have a : ∀ (i : ι) f g g' (F : V ι), K i f (g + g') F = K i f g F + K i f g' F := fun i f g g' F => by
    --> ⊢ (K i f (g + g')) F = (K i f g) F + (K i f g') F
    ext x; /-> ⊢ ((K i f (g + g')) F) x = ((K i f g) F + (K i f g') F) x -/ simp [K_apply, add_mul, mul_add, integral_add ((sw_Bd g).int (F.ok.slice i x)) ((sw_Bd g').int (F.ok.slice i x))]
  have m : ∀ (i : ι) f g (c : ℝ) (F : V ι), K i f (c • g) F = c • K i f g F := fun i f g c F => by
    --> ⊢ (K i f (c • g)) F = c • (K i f g) F
    ext x; /-> ⊢ ((K i f (c • g)) F) x = (c • (K i f g) F) x -/ simp [K_apply, mul_assoc, integral_const_mul, mul_left_comm _ c]
  LinearMap.mk₂ ℝ (fun f g => K i zz f (K j zz g F) x) (by simp [a]) (by simp [m]) (by simp [a]) (by simp [m])
lemma amp_apply (F : V ι) (i j x f g) : amp F i j x f g = K i zz f (K j zz g F) x := rfl

/-- `b` is a pair amplitude whose `w`-energy is at most `R`. -/
def PairLe (w : Space × Space → ℝ) (b : Sw →ₗ[ℝ] Sw →ₗ[ℝ] ℝ) (R : ℝ) : Prop :=
  ∃ T : Space × Space → ℝ, Bd T ∧ Integrable T ∧ (∀ f g, b f g = ∫ p, f p.1 * g p.2 * T p) ∧ R = ∫ p, w p * (T p * T p)

lemma pair_slice {w : Space × Space → ℝ} (hw : Bd w) (F : V ι) {i j : ι} (h : i ≠ j) :
    ∃ R, Int R (∫ x, w (x i, x j) * (F x * F x)) ∧ ∀ x, PairLe w (amp F i j x) (R x) := by
  have o : Ok fun x => w (x i, x j) * (F x * F x) := (hw.comp (by fun_prop)).ok (F.ok.bd.ok F.ok)
  refine ⟨_, ((o.avg2 j).int_avg i).congr (fun _ => rfl) (o.int_avg j).2, fun x => ?_⟩
  --> x : ι → Space
  --> ⊢ PairLe w (amp F i j x) (zz (x i) * (zz (x i) * ∫ (y : Space), zz (update x i y j) * (zz (update x i y j) * ∫ (y_1 : Space), w (update (update x i y) j y_1 i, update (update x i y) j y_1 j) * (F (update (update x i y) j y_1) * F (update (update x i y) j y_1)))))
  refine ⟨fun p => zz (x i) * zz (x j) * F (update (update x i p.1) j p.2), (Bd.const _).mul (F.ok.bd.comp (by fun_prop)),
    (F.ok.slice2 h x).const_mul _, fun f g => ?_, ?_⟩
  --> f g : Sw
  --> ⊢ ((amp F i j x) f) g = ∫ (p : Space × Space), f p.1 * g p.2 * (fun p => zz (x i) * zz (x j) * F (update (update x i p.1) j p.2)) p
  · rw [amp_apply, KK_apply h, ← integral_const_mul]; congr 1; funext p; /-> p : Space × Space  ⊢ zz (x i) * zz (x j) * (f p.1 * g p.2 * F (update (update x i p.1) j p.2)) = … -/ ring
  --> ⊢ zz (x i) * … = ∫ (p : Space × Space), w p * ((fun p => zz (x i) * zz (x j) * F (update (update x i p.1) j p.2)) p * (fun p => zz (x i) * zz (x j) * F (update (update x i p.1) j p.2)) p)
  · have := integral_prod _ (o.slice2 h x)
    --> this : ∫ (z : Space × Space), w (update (update x i z.1) j z.2 i, update (update x i z.1) j z.2 j) * (F (update (update x i z.1) j z.2) * F (update (update x i z.1) j z.2)) ∂volume.prod volume = ∫ (x_1 : Space) (y : Space), w (update (update x i (x_1, y).1) j (x_1, y).2 i, update (update x i (x_1, y).1) j (x_1, y).2 j) * (F (update (update x i (x_1, y).1) j (x_1, y).2) * F (update (update x i (x_1, y).1) j (x_1, y).2))
    simp only [update_of_ne h.symm, update_of_ne h, update_self, integral_const_mul] at this ⊢
    --> this : ∫ (z : Space × Space), w (z.1, z.2) * … ∂volume.prod volume = ∫ (x_1 : Space) (y : Space), w (x_1, y) * (F (update (update x i x_1) j y) * F (update (update x i x_1) j y))
    --> ⊢ zz (x i) * (zz (x i) * (zz (x j) * (zz (x j) * ∫ (a : Space) (y : Space), w (a, y) * (F (update (update x i a) j y) * F (update (update x i a) j y))))) = ∫ (p : Space × Space), w p * (… * (zz (x i) * zz (x j) * F (update (update x i p.1) j p.2)))
    rw [← this]; simp only [← integral_const_mul]; congr 1; funext p; /-> p : Space × Space  ⊢ zz (x i) * (zz (x i) * (zz (x j) * (zz (x j) * (w (p.1, p.2) * (F (update (update x i p.1) j p.2) * F (update (update x i p.1) j p.2)))))) = … -/ ring

lemma Pi2_le {s : ι → ℕ} (hs : ∀ i, s i < 2) {F : V ι} (h : Anti s F) (τ σ : ℕ) (hσ : σ < 2) (q m : Sw) :
  Pi2 s F τ σ q m q m ≤ ip m m * B F (En s τ q q F) := by
    rw [En, map_sum, mul_sum]
    --> ⊢ Pi2 s F τ σ q m q m ≤ ∑ i ∈ cls s τ, (ip m) m * (B F) ((K i q q) F)
    refine sum_le_sum fun i _ => ?_
    --> i : ι;  x✝ : i ∈ cls s τ
    --> ⊢ ∑ j ∈ (cls s σ).erase i, (B ((K i zz q) ((K j zz m) F))) ((K i zz q) ((K j zz m) F)) ≤ (ip m) m * (B F) ((K i q q) F)
    have an : Anti (update s i 2) (K i zz q F) := fun a b hab e => by
      --> a b : ι;  hab : a ≠ b;  e : update s i 2 a = update s i 2 b
      --> ⊢ (Pm (Equiv.swap a b)) ((K i zz q) F) = -(K i zz q) F
      have := hs a; have := hs b
      --> this✝ : s a < 2;  this : s b < 2
      have : a ≠ i ∧ b ≠ i ∧ s a = s b := by simp only [update_apply] at e; /-> e : (if a = i then 2 else s a) = if b = i then 2 else s b -/ grind
      rw [Pm_K, h a b hab this.2.2, Equiv.swap_apply_of_ne_of_ne this.1.symm this.2.1.symm, map_neg]
    have c : cls (update s i 2) σ = (cls s σ).erase i := by ext j; simp only [mem_cls, mem_erase, update_apply]; /-> j : ι  ⊢ (if j = i then 2 else s j) = σ ↔ j ≠ i ∧ s j = σ -/ grind
    have := pauli an σ m
    --> this : (B ((K i zz q) F)) (En (update s i 2) σ m m ((K i zz q) F)) ≤ (ip m) m * (B ((K i zz q) F)) ((K i zz q) F)
    rw [K_gram, En, c, map_sum] at this
    --> this : ∑ x ∈ (cls s σ).erase i, (B ((K i zz q) F)) ((K x m m) ((K i zz q) F)) ≤ (ip m) m * (B F) ((K i q q) F)
    refine le_trans (le_of_eq (sum_congr rfl fun j hj => ?_)) this
    --> j : ι;  hj : j ∈ (cls s σ).erase i
    --> ⊢ (B ((K i zz q) ((K j zz m) F))) ((K i zz q) ((K j zz m) F)) = (B ((K i zz q) F)) ((K j m m) ((K i zz q) F))
    rw [K_comm (ne_of_mem_erase hj).symm, K_gram]
lemma Pi2_swap (s : ι → ℕ) (F : V ι) (τ σ q m) : Pi2 s F τ σ q m q m = Pi2 s F σ τ m q m q := by
  rw [Pi2, sum_comm' (s' := fun j => (cls s τ).erase j) (t' := cls s σ) fun i j => by simp only [mem_erase]; /-> i j : ι  ⊢ i ∈ cls s τ ∧ j ≠ i ∧ j ∈ cls s σ ↔ (i ≠ j ∧ i ∈ cls s τ) ∧ j ∈ cls s σ -/ tauto]
  --> ⊢ ∑ y ∈ cls s σ, ∑ x ∈ (cls s τ).erase y, (B ((K x zz q) ((K y zz m) F))) ((K x zz q) ((K y zz m) F)) = Pi2 s F σ τ m q m q
  exact sum_congr rfl fun j _ => sum_congr rfl fun i hi => by rw [K_comm (ne_of_mem_erase hi)]

theorem ptype_core {s : ι → ℕ} (hs : ∀ i, s i < 2) {F : V ι} (h : Anti s F) {w : Space × Space → ℝ} (hw : Bd w)
    {α β : Type} (A : Finset α) (T : Finset β) (n : ℕ) (f g : α → ℕ → Sw) (q m : β → Sw)
    (H : ∀ b R, PairLe w b R → ∑ a ∈ A, (∑ k ∈ range n, b (f a k) (g a k)) ^ 2 ≤ R + ∑ t ∈ T, b (q t) (m t) ^ 2) (τ σ : ℕ) (hσ : σ < 2) :
    ∑ a ∈ A, ∑ k ∈ range n, ∑ l ∈ range n, Pi2 s F τ σ (f a k) (g a k) (f a l) (g a l) ≤
      (∑ i ∈ cls s τ, ∑ j ∈ (cls s σ).erase i, ∫ x, w (x i, x j) * (F x * F x)) + ∑ t ∈ T, Pi2 s F τ σ (q t) (m t) (q t) (m t) := by
  have key : ∀ i ∈ cls s τ, ∀ j ∈ (cls s σ).erase i,
      ∑ a ∈ A, ∑ k ∈ range n, ∑ l ∈ range n, B (K i zz (f a k) (K j zz (g a k) F)) (K i zz (f a l) (K j zz (g a l) F)) ≤
      (∫ x, w (x i, x j) * (F x * F x)) + ∑ t ∈ T, B (K i zz (q t) (K j zz (m t) F)) (K i zz (q t) (K j zz (m t) F)) := fun i _ j hj => by
    --> i : ι;  x✝ : i ∈ cls s τ;  j : ι;  hj : j ∈ (cls s σ).erase i
    --> ⊢ ∑ a ∈ A, ∑ k ∈ range n, ∑ l ∈ range n, (B ((K i zz (f a k)) ((K j zz (g a k)) F))) ((K i zz (f a l)) ((K j zz (g a l)) F)) ≤ (∫ (x : ι → Space), w (x i, x j) * (F x * F x)) + ∑ t ∈ T, (B ((K i zz (q t)) ((K j zz (m t)) F))) ((K i zz (q t)) ((K j zz (m t)) F))
    obtain ⟨R, hR, hp⟩ := pair_slice hw F (ne_of_mem_erase hj).symm
    --> R : (ι → Space) → ℝ;  hR : Int R (∫ (x : ι → Space), w (x i, x j) * (F x * F x))
    --> hp : ∀ (x : ι → Space), PairLe w (amp F i j x) (R x)
    refine (Int.sum A fun a _ => Int.sum _ fun k _ => Int.sum _ fun l _ => Int.b _ _).le (hR.add (Int.sum T fun t _ => Int.b _ _)) fun x => ?_
    --> x : ι → Space
    --> ⊢ ∑ a ∈ A, ∑ a_1 ∈ range n, ∑ a_2 ∈ range n, ((K i zz (f a a_1)) ((K j zz (g a a_1)) F)) x * ((K i zz (f a a_2)) ((K j zz (g a a_2)) F)) x ≤ R x + ∑ a ∈ T, ((K i zz (q a)) ((K j zz (m a)) F)) x * ((K i zz (q a)) ((K j zz (m a)) F)) x
    simpa only [sq, sum_mul_sum, amp_apply] using H _ _ (hp x)
  have := sum_le_sum fun i hi => sum_le_sum (key i hi)
  --> this : ∑ i ∈ cls s τ, ∑ i_1 ∈ (cls s σ).erase i, ∑ a ∈ A, ∑ k ∈ range n, ∑ l ∈ range n, (B ((K i zz (f a k)) ((K i_1 zz (g a k)) F))) ((K i zz (f a l)) ((K i_1 zz (g a l)) F)) ≤ ∑ i ∈ cls s τ, ∑ i_1 ∈ (cls s σ).erase i, ((∫ (x : ι → Space), w (x i, x i_1) * (F x * F x)) + ∑ t ∈ T, (B ((K i zz (q t)) ((K i_1 zz (m t)) F))) ((K i zz (q t)) ((K i_1 zz (m t)) F)))
  simp only [Pi2, sum_sigma' (cls s τ)] at this ⊢
  --> this : ∑ x ∈ (cls s τ).sigma (cls s σ).erase, ∑ a ∈ A, ∑ k ∈ range n, ∑ l ∈ range n, (B ((K x.fst zz (f a k)) ((K x.snd zz (g a k)) F))) ((K x.fst zz (f a l)) ((K x.snd zz (g a l)) F)) ≤ ∑ x ∈ (cls s τ).sigma (cls s σ).erase, ((∫ (x_1 : ι → Space), w (x_1 x.fst, x_1 x.snd) * (F x_1 * F x_1)) + ∑ t ∈ T, (B ((K x.fst zz (q t)) ((K x.snd zz (m t)) F))) ((K x.fst zz (q t)) ((K x.snd zz (m t)) F)))
  --> ⊢ (long)
  rw [sum_add_distrib] at this
  --> this : … ≤ (∑ x ∈ (cls s τ).sigma (cls s σ).erase, ∫ (x_1 : ι → Space), …) + ∑ x ∈ (cls s τ).sigma (cls s σ).erase, …
  --> ⊢ (long)
  simpa only [sum_comm (s := (cls s τ).sigma _)] using this

def Qlo (γ : Sw → Sw → ℝ) (d : ℝ) (f g f' g' : Sw) : ℝ :=
  ip g g' * γ f f' + ip f f' * γ g g' - d * (ip f g' * γ g f' + ip g f' * γ f g')
def Wch (s : ι → ℕ) (F : V ι) (w : Space × Space → ℝ) (τ σ : ℕ) : ℝ :=
  ∑ i ∈ cls s τ, ∑ j ∈ (cls s σ).erase i, ∫ x, w (x i, x j) * (F x * F x)

theorem ptype {s : ι → ℕ} (hs : ∀ i, s i < 2) {F : V ι} (h : Anti s F) {w : Space × Space → ℝ} (hw : Bd w)
    {α β : Type} (A : Finset α) (T : Finset β) (n : ℕ) (f g : α → ℕ → Sw) (q m : β → Sw)
    (H : ∀ b R, PairLe w b R → ∑ a ∈ A, (∑ k ∈ range n, b (f a k) (g a k)) ^ 2 ≤ R + ∑ t ∈ T, b (q t) (m t) ^ 2) (c : ℕ) (hc : c < 2)
    (q' m' : β → Sw) (hq : ∀ t, q t = q' t ∧ m t = m' t ∨ q t = m' t ∧ m t = q' t) :
    ∑ a ∈ A, ∑ k ∈ range n, ∑ l ∈ range n, Qlo (fun f g => gam F f g - ip f g * B F F) c (f a k) (g a k) (f a l) (g a l) ≤
      Wch s F w 0 (1 - c) + Wch s F w 1 c + ∑ t ∈ T, ip (m' t) (m' t) * gam F (q' t) (q' t) := by
  have h0 := ptype_core hs h hw A T n f g q m H 0 (1 - c) (by omega)
  --> h0 : ∑ a ∈ A, ∑ k ∈ range n, ∑ l ∈ range n, Pi2 s F 0 (1 - c) (f a k) (g a k) (f a l) (g a l) ≤ (∑ i ∈ cls s 0, ∑ j ∈ (cls s (1 - c)).erase i, ∫ (x : ι → Space), w (x i, x j) * (F x * F x)) + ∑ t ∈ T, Pi2 s F 0 (1 - c) (q t) (m t) (q t) (m t)
  have h1 := ptype_core hs h hw A T n f g q m H 1 c hc
  --> h1 : ∑ a ∈ A, ∑ k ∈ range n, ∑ l ∈ range n, Pi2 s F 1 c (f a k) (g a k) (f a l) (g a l) ≤ (∑ i ∈ cls s 1, ∑ j ∈ (cls s c).erase i, ∫ (x : ι → Space), w (x i, x j) * (F x * F x)) + ∑ t ∈ T, Pi2 s F 1 c (q t) (m t) (q t) (m t)
  refine le_trans ?_ ((add_le_add h0 h1).trans ?_)
  --> ⊢ … ≤ ∑ a ∈ A, ∑ k ∈ range n, ∑ l ∈ range n, Pi2 s F 0 (1 - c) (f a k) (g a k) (f a l) (g a l) + ∑ a ∈ A, ∑ k ∈ range n, ∑ l ∈ range n, Pi2 s F 1 c (f a k) (g a k) (f a l) (g a l)
  · rw [← sum_add_distrib]
    --> ⊢ … ≤ ∑ x ∈ A, (∑ k ∈ range n, ∑ l ∈ range n, Pi2 s F 0 (1 - c) (f x k) (g x k) (f x l) (g x l) + ∑ k ∈ range n, ∑ l ∈ range n, Pi2 s F 1 c (f x k) (g x k) (f x l) (g x l))
    refine sum_le_sum fun a _ => ?_
    --> a : α;  x✝ : a ∈ A
    --> ⊢ … ≤ ∑ k ∈ range n, ∑ l ∈ range n, Pi2 s F 0 (1 - c) (f a k) (g a k) (f a l) (g a l) + ∑ k ∈ range n, ∑ l ∈ range n, Pi2 s F 1 c (f a k) (g a k) (f a l) (g a l)
    have := add_nonneg (Q2 (range n) h 0 (1 - c) (f a) (g a)) (Q2 (range n) h 1 c (f a) (g a))
    rw [← sub_nonneg]
    --> ⊢ 0 ≤ … - ∑ k ∈ range n, ∑ l ∈ range n, Qlo (fun f g => gam F f g - (ip f) g * (B F) F) (↑c) (f a k) (g a k) (f a l) (g a l)
    refine this.trans (le_of_eq ?_)
    simp only [← sum_add_distrib, ← sum_sub_distrib, Pi2_eq, Qlo, gam_two hs]
    scong
    --> x✝² : x✝³ ∈ range n;  x✝ : x✝¹ ∈ range n  ⊢ (long)
    interval_cases c <;> simp <;> ring
  --> ⊢ (∑ i ∈ cls s 0, ∑ j ∈ (cls s (1 - c)).erase i, ∫ (x : ι → Space), w (x i, x j) * (F x * F x)) + ∑ t ∈ T, Pi2 s F 0 (1 - c) (q t) (m t) (q t) (m t) + ((∑ i ∈ cls s 1, ∑ j ∈ (cls s c).erase i, ∫ (x : ι → Space), w (x i, x j) * (F x * F x)) + ∑ t ∈ T, Pi2 s F 1 c (q t) (m t) (q t) (m t)) ≤ …
  · rw [add_add_add_comm, ← sum_add_distrib]
    --> ⊢ (… + ∑ i ∈ cls s 1, …) + ∑ x ∈ T, (Pi2 s F 0 (1 - c) (q x) (m x) (q x) (m x) + Pi2 s F 1 c (q x) (m x) (q x) (m x)) ≤ …
    refine add_le_add le_rfl (sum_le_sum fun t _ => ?_)
    --> t : β;  x✝ : t ∈ T
    --> ⊢ Pi2 s F 0 (1 - c) (q t) (m t) (q t) (m t) + Pi2 s F 1 c (q t) (m t) (q t) (m t) ≤ …
    have p := fun τ σ hσ => Pi2_le hs h τ σ hσ (q' t) (m' t)
    --> p : ∀ (τ σ : ℕ), σ < 2 → Pi2 s F τ σ (q' t) (m' t) (q' t) (m' t) ≤ (ip (m' t)) (m' t) * (B F) (En s τ (q' t) (q' t) F)
    rw [gam_two hs, mul_add]
    --> ⊢ … ≤ (ip (m' t)) (m' t) * (B F) (En s 0 (q' t) (q' t) F) + (ip (m' t)) (m' t) * (B F) (En s 1 (q' t) (q' t) F)
    rcases hq t with ⟨a, b⟩ | ⟨a, b⟩ <;> rw [a, b]
    --> a : q t = q' t;  b : m t = m' t
    --> ⊢ Pi2 s F 0 (1 - c) (q' t) (m' t) (q' t) (m' t) + Pi2 s F 1 c (q' t) (m' t) (q' t) (m' t) ≤ …
    · exact add_le_add (p _ _ (by omega)) (p _ _ hc)
    --> a : q t = m' t;  b : m t = q' t
    --> ⊢ Pi2 s F 0 (1 - c) (m' t) (q' t) (m' t) (q' t) + Pi2 s F 1 c (m' t) (q' t) (m' t) (q' t) ≤ …
    rw [Pi2_swap s F 0, Pi2_swap s F 1 c]
    --> ⊢ Pi2 s F (1 - c) 0 (q' t) (m' t) (q' t) (m' t) + Pi2 s F c 1 (q' t) (m' t) (q' t) (m' t) ≤ …
    interval_cases c
    --> hc : 0 < 2
    --> h0 : ∑ a ∈ A, ∑ k ∈ range n, ∑ l ∈ range n, Pi2 s F 0 (1 - 0) (f a k) (g a k) (f a l) (g a l) ≤ (∑ i ∈ cls s 0, ∑ j ∈ (cls s (1 - 0)).erase i, …) + ∑ t ∈ T, Pi2 s F 0 (1 - 0) (q t) (m t) (q t) (m t)
    --> h1 : ∑ a ∈ A, ∑ k ∈ range n, ∑ l ∈ range n, Pi2 s F 1 0 (f a k) (g a k) (f a l) (g a l) ≤ (∑ i ∈ cls s 1, ∑ j ∈ (cls s 0).erase i, …) + ∑ t ∈ T, Pi2 s F 1 0 (q t) (m t) (q t) (m t)
    --> ⊢ Pi2 s F (1 - 0) 0 (q' t) (m' t) (q' t) (m' t) + Pi2 s F 0 1 (q' t) (m' t) (q' t) (m' t) ≤ …
    · exact (add_le_add (p 1 0 (by omega)) (p 0 1 (by omega))).trans (add_comm _ _).le
    --> hc : 1 < 2
    --> h0 : ∑ a ∈ A, ∑ k ∈ range n, ∑ l ∈ range n, Pi2 s F 0 (1 - 1) (f a k) (g a k) (f a l) (g a l) ≤ (∑ i ∈ cls s 0, ∑ j ∈ (cls s (1 - 1)).erase i, …) + ∑ t ∈ T, Pi2 s F 0 (1 - 1) (q t) (m t) (q t) (m t)
    --> h1 : ∑ a ∈ A, ∑ k ∈ range n, ∑ l ∈ range n, Pi2 s F 1 1 (f a k) (g a k) (f a l) (g a l) ≤ (∑ i ∈ cls s 1, ∑ j ∈ (cls s 1).erase i, …) + ∑ t ∈ T, Pi2 s F 1 1 (q t) (m t) (q t) (m t)
    --> ⊢ Pi2 s F (1 - 1) 0 (q' t) (m' t) (q' t) (m' t) + Pi2 s F 1 1 (q' t) (m' t) (q' t) (m' t) ≤ …
    · exact add_le_add (p 0 0 (by omega)) (p 1 1 (by omega))

lemma Wch_sum {s : ι → ℕ} (hs : ∀ i, s i < 2) (F : V ι) {w : Space × Space → ℝ} (hw : Bd w) :
    Int (fun x => (∑ i, ∑ j ∈ univ.erase i, w (x i, x j)) * (F x * F x)) (Wch s F w 0 1 + Wch s F w 1 0 + (Wch s F w 0 0 + Wch s F w 1 1)) := by
  refine (Int.sum univ fun i _ => Int.sum (univ.erase i) fun j _ =>
    (⟨((hw.comp (p := fun x : ι → Space => (x i, x j)) (by fun_prop)).ok (F.ok.bd.ok F.ok)).int, rfl⟩ : Int _ _)).congr (fun x => by simp only [sum_mul]) ?_
  --> ⊢ ∑ a, ∑ a_1 ∈ univ.erase a, ∫ (x : ι → Space), w (x a, x a_1) * (F x * F x) = Wch s F w 0 1 + Wch s F w 1 0 + (Wch s F w 0 0 + Wch s F w 1 1)
  have : ∀ (i : ι) (f : ι → ℝ), ∑ j ∈ univ.erase i, f j = ∑ j ∈ (cls s 0).erase i, f j + ∑ j ∈ (cls s 1).erase i, f j := fun i f => by
    --> i : ι;  f : ι → ℝ
    --> ⊢ ∑ j ∈ univ.erase i, f j = ∑ j ∈ (cls s 0).erase i, f j + ∑ j ∈ (cls s 1).erase i, f j
    simp only [← filter_ne', sum_filter]; /-> ⊢ (∑ a, if a ≠ i then f a else 0) = (∑ a ∈ cls s 0, if a ≠ i then f a else 0) + ∑ a ∈ cls s 1, if a ≠ i then f a else 0 -/ exact sum_two hs _
  simp only [this, sum_two hs, sum_add_distrib, Wch]; ring

end

/-! ### Finite checks of pointwise inequalities -/
section

def GS (n : ℕ) (c : ℕ → ℝ) (g : Mat) (x : Space) : ℝ := ∑ p ∈ range n, c p * Gf (g p) x
def cat (n : ℕ) (a b : ℕ → ℝ) : ℕ → ℝ := fun p => if p < n then a p else b (p - n)
def cat2 (n : ℕ) (a b : Mat) : Mat := fun p j => if p < n then a p j else b (p - n) j
@[simp] lemma cat_r (n a b p) : cat n a b (n + p) = b p := by simp [cat]
lemma cat_l {n p} (h : p < n) (a b) : cat n a b p = a p := if_pos h
@[simp] lemma cat2_r (n a b p) : cat2 n a b (n + p) = b p := by funext j; /-> j : ℕ  ⊢ cat2 n a b (n + p) j = b p j -/ simp [cat2]
lemma cat2_l {n p} (h : p < n) (a b) : cat2 n a b p = a p := funext fun _ => if_pos h
lemma GS_add (n m c g x) : GS (n + m) c g x = GS n c g x + GS m (fun p => c (n + p)) (fun p => g (n + p)) x := sum_range_add _ _ _
lemma GS_cat (n m c c' g g' x) : GS (n + m) (cat n c c') (cat2 n g g') x = GS n c g x + GS m c' g' x := by
  rw [GS_add]; simp only [cat_r, cat2_r]; congr 1
  --> ⊢ GS n (cat n c c') (cat2 n g g') x = GS n c g x
  exact sum_congr rfl fun p hp => by rw [cat_l (mem_range.1 hp), cat2_l (mem_range.1 hp)]
lemma GS_bd {n c g} (h : ∀ p < n, Pos (g p)) : Bd (GS n c g) := Bd.sum _ fun p hp => (Bd.const _).mul (h p (mem_range.1 hp)).bd

def exm (s : ℝ) : ℝ := Real.exp s - s
def bxv (n : ℕ) (c : ℕ → ℝ) (g : Mat) (m0 m1 m2 h0 h1 h2 : ℝ) : ℝ :=
  let A := fun p => g p 3 - g p 0 * m0
  let B := fun p => g p 4 - g p 1 * m1
  let C := fun p => g p 5 - g p 2 * m2
  let E := fun p => c p * Real.exp ((A p + g p 3) * m0 + (B p + g p 4) * m1 + (C p + g p 5) * m2 + g p 6)
  (∑ p ∈ range n, E p * (if c p < 0 then exm (|A p| * h0 + |B p| * h1 + |C p| * h2)
    else 1 - (g p 0 * (h0 * h0 / 4) + g p 1 * (h1 * h1 / 4) + g p 2 * (h2 * h2 / 4))))
    - (|∑ p ∈ range n, E p * A p| * h0 + |∑ p ∈ range n, E p * B p| * h1 + |∑ p ∈ range n, E p * C p| * h2)

lemma bxv_le {n c g} (hg : ∀ p < n, Pos (g p)) {m0 m1 m2 h0 h1 h2 : ℝ} {x : Space}
    (a0 : |2 * (x 0 - m0)| ≤ h0) (a1 : |2 * (x 1 - m1)| ≤ h1) (a2 : |2 * (x 2 - m2)| ≤ h2) : bxv n c g m0 m1 m2 h0 h1 h2 ≤ GS n c g x := by
  unfold bxv; extract_lets A B C E
  --> A B C E : ℕ → ℝ
  --> ⊢ (∑ p ∈ range n, E p * if c p < 0 then exm (|A p| * h0 + |B p| * h1 + |C p| * h2) else 1 - (g p 0 * (h0 * h0 / 4) + g p 1 * (h1 * h1 / 4) + g p 2 * (h2 * h2 / 4))) - (|∑ p ∈ range n, E p * A p| * h0 + |∑ p ∈ range n, E p * B p| * h1 + |∑ p ∈ range n, E p * C p| * h2) ≤ GS n c g x
  have lin : ∀ a b c : ℝ, |a * (2 * (x 0 - m0)) + b * (2 * (x 1 - m1)) + c * (2 * (x 2 - m2))| ≤ |a| * h0 + |b| * h1 + |c| * h2 := fun a b c =>
    (abs_add_three _ _ _).trans (by rw [abs_mul a, abs_mul b, abs_mul c]; /-> a b c : ℝ  ⊢ |a| * |2 * (x.ofLp 0 - m0)| + |b| * |2 * (x.ofLp 1 - m1)| + |c| * |2 * (x.ofLp 2 - m2)| ≤ |a| * h0 + |b| * h1 + |c| * h2 -/ gcongr)
  rw [sub_eq_add_neg]
  --> ⊢ … + -… ≤ GS n c g x
  refine (add_le_add le_rfl (abs_le.1 (lin _ _ _)).1).trans ?_
  --> ⊢ … + ((∑ p ∈ range n, E p * A p) * (2 * (x.ofLp 0 - m0)) + (∑ p ∈ range n, E p * B p) * (2 * (x.ofLp 1 - m1)) + (∑ p ∈ range n, E p * C p) * (2 * (x.ofLp 2 - m2))) ≤ GS n c g x
  simp only [sum_mul, ← sum_add_distrib]
  --> ⊢ ∑ x_1 ∈ range n, ((E x_1 * if c x_1 < 0 then exm (|A x_1| * h0 + |B x_1| * h1 + |C x_1| * h2) else 1 - (g x_1 0 * (h0 * h0 / 4) + g x_1 1 * (h1 * h1 / 4) + g x_1 2 * (h2 * h2 / 4))) + (E x_1 * A x_1 * (2 * (x.ofLp 0 - m0)) + E x_1 * B x_1 * (2 * (x.ofLp 1 - m1)) + E x_1 * C x_1 * (2 * (x.ofLp 2 - m2)))) ≤ GS n c g x
  refine sum_le_sum fun p hp => ?_
  --> p : ℕ;  hp : p ∈ range n
  --> ⊢ (E p * if c p < 0 then exm (|A p| * h0 + |B p| * h1 + |C p| * h2) else 1 - (g p 0 * (h0 * h0 / 4) + g p 1 * (h1 * h1 / 4) + g p 2 * (h2 * h2 / 4))) + (E p * A p * (2 * (x.ofLp 0 - m0)) + E p * B p * (2 * (x.ofLp 1 - m1)) + E p * C p * (2 * (x.ofLp 2 - m2))) ≤ c p * Gf (g p) x
  obtain ⟨p0, p1, p2⟩ := hg p (mem_range.1 hp)
  --> p0 : 0 < g p 0;  p1 : 0 < g p 1;  p2 : 0 < g p 2
  have hl := lin (A p) (B p) (C p)
  --> hl : |A p * (2 * (x.ofLp 0 - m0)) + B p * (2 * (x.ofLp 1 - m1)) + C p * (2 * (x.ofLp 2 - m2))| ≤ |A p| * h0 + |B p| * h1 + |C p| * h2
  set t := A p * (2 * (x 0 - m0)) + B p * (2 * (x 1 - m1)) + C p * (2 * (x 2 - m2)) with ht
  set r := g p 0 * (x 0 - m0) ^ 2 + g p 1 * (x 1 - m1) ^ 2 + g p 2 * (x 2 - m2) ^ 2 with hr
  have e : c p * Gf (g p) x = E p * Real.exp (t - r) := by
    simp only [E, mul_assoc, ← Real.exp_add, Gf, qf, ht, hr, A, B, C]; congr 2; ring
  have r0 : 0 ≤ r := by positivity
  rw [e]
  --> ⊢ … ≤ E p * Real.exp (t - r)
  split_ifs with hc
  --> hc : c p < 0  ⊢ E p * … + … ≤ E p * Real.exp (t - r)
  · generalize |A p| * h0 + |B p| * h1 + |C p| * h2 = s at *
    --> s : ℝ;  hl : |t| ≤ s  ⊢ E p * exm s + … ≤ E p * Real.exp (t - r)
    have : Real.exp (t - r) ≤ exm s + t := by
      have h1 : Real.exp (t - r) ≤ Real.exp t := Real.exp_le_exp.2 (by linarith)
      have h2 : Real.exp t - t ≤ Real.exp |t| - |t| := by
        rcases le_total 0 t with l | l
        --> l : 0 ≤ t
        · rw [abs_of_nonneg l]
        --> l : t ≤ 0
        · have := Real.sinh_le_self_iff.2 l; rw [Real.sinh_eq] at this; rw [abs_of_nonpos l]; /-> this : (Real.exp t - Real.exp (-t)) / 2 ≤ t  ⊢ Real.exp t - t ≤ Real.exp (-t) - -t -/ linarith
      have h3 := Real.add_one_le_exp (s - |t|)
      --> h3 : s - |t| + 1 ≤ Real.exp (s - |t|)
      have h4 := Real.one_le_exp (abs_nonneg t)
      --> h4 : 1 ≤ Real.exp |t|
      have h5 : Real.exp s = Real.exp (s - |t|) * Real.exp |t| := by rw [← Real.exp_add]; /-> ⊢ Real.exp s = Real.exp (s - |t| + |t|) -/ simp
      unfold exm; /-> ⊢ Real.exp (t - r) ≤ Real.exp s - s + t -/ nlinarith
    have := mul_le_mul_of_nonpos_left this (show E p ≤ 0 from mul_nonpos_of_nonpos_of_nonneg hc.le (Real.exp_pos _).le)
    --> this : E p * (exm s + t) ≤ E p * Real.exp (t - r)
    rw [ht] at this ⊢; /-> this : E p * (exm s + (A p * (2 * (x.ofLp 0 - m0)) + B p * (2 * (x.ofLp 1 - m1)) + C p * (2 * (x.ofLp 2 - m2)))) ≤ E p * Real.exp (A p * (2 * (x.ofLp 0 - m0)) + B p * (2 * (x.ofLp 1 - m1)) + C p * (2 * (x.ofLp 2 - m2)) - r)  ⊢ … ≤ E p * Real.exp (A p * (2 * (x.ofLp 0 - m0)) + B p * (2 * (x.ofLp 1 - m1)) + C p * (2 * (x.ofLp 2 - m2)) - r) -/ linarith
  --> hc : ¬c p < 0  ⊢ E p * (1 - …) + … ≤ E p * Real.exp (t - r)
  · have sq : ∀ y h : ℝ, |2 * y| ≤ h → y ^ 2 ≤ h * h / 4 := fun y h k => by have := abs_le.1 k; /-> y h : ℝ;  k : |2 * y| ≤ h;  this : -h ≤ 2 * y ∧ 2 * y ≤ h  ⊢ y ^ 2 ≤ h * h / 4 -/ nlinarith
    have r1 : r ≤ g p 0 * (h0 * h0 / 4) + g p 1 * (h1 * h1 / 4) + g p 2 * (h2 * h2 / 4) := by
      rw [hr]; /-> ⊢ g p 0 * (x.ofLp 0 - m0) ^ 2 + g p 1 * (x.ofLp 1 - m1) ^ 2 + g p 2 * (x.ofLp 2 - m2) ^ 2 ≤ … -/ gcongr <;> apply sq <;> assumption
    have := mul_le_mul_of_nonneg_left (le_trans (by linarith) (Real.add_one_le_exp (t - r)) :
      1 - (g p 0 * (h0 * h0 / 4) + g p 1 * (h1 * h1 / 4) + g p 2 * (h2 * h2 / 4)) + t ≤ _) (show 0 ≤ E p from mul_nonneg (not_lt.1 hc) (Real.exp_pos _).le)
    --> this : E p * (1 - (g p 0 * (h0 * h0 / 4) + g p 1 * (h1 * h1 / 4) + g p 2 * (h2 * h2 / 4)) + t) ≤ E p * Real.exp (t - r)
    rw [ht] at this ⊢; /-> this : E p * (… + (A p * (2 * (x.ofLp 0 - m0)) + B p * (2 * (x.ofLp 1 - m1)) + C p * (2 * (x.ofLp 2 - m2)))) ≤ E p * Real.exp (A p * (2 * (x.ofLp 0 - m0)) + B p * (2 * (x.ofLp 1 - m1)) + C p * (2 * (x.ofLp 2 - m2)) - r)  ⊢ … ≤ E p * Real.exp (A p * (2 * (x.ofLp 0 - m0)) + B p * (2 * (x.ofLp 1 - m1)) + C p * (2 * (x.ofLp 2 - m2)) - r) -/ linarith

def bxw (n : ℕ) (c : ℕ → ℝ) (g : Mat) (far : ℕ → ℕ) (m0 m1 m2 h0 h1 h2 : ℝ) : ℝ :=
  let A := fun p => if far p = 1 then 0 else g p 3 - g p 0 * m0
  let B := fun p => if far p = 1 then 0 else g p 4 - g p 1 * m1
  let C := fun p => if far p = 1 then 0 else g p 5 - g p 2 * m2
  let E := fun p => if far p = 1 then 0 else c p * Real.exp ((A p + g p 3) * m0 + (B p + g p 4) * m1 + (C p + g p 5) * m2 + g p 6)
  (∑ p ∈ range n, if far p = 1 then 0 else E p * (if c p < 0 then exm (|A p| * h0 + |B p| * h1 + |C p| * h2)
    else 1 - (g p 0 * (h0 * h0 / 4) + g p 1 * (h1 * h1 / 4) + g p 2 * (h2 * h2 / 4))))
    - (|∑ p ∈ range n, if far p = 1 then 0 else E p * A p| * h0 + |∑ p ∈ range n, if far p = 1 then 0 else E p * B p| * h1
      + |∑ p ∈ range n, if far p = 1 then 0 else E p * C p| * h2)
lemma bxw_eq (n c g far m0 m1 m2 h0 h1 h2) : bxw n c g far m0 m1 m2 h0 h1 h2 = bxv n (fun p => if far p = 1 then 0 else c p) g m0 m1 m2 h0 h1 h2 := by
  have e : ∀ a b c d a' b' c' d' : ℝ, a = a' → b = b' → c = c' → d = d' → a - (|b| * h0 + |c| * h1 + |d| * h2) = a' - (|b'| * h0 + |c'| * h1 + |d'| * h2) := by
    intros; subst_vars; /-> ⊢ a'✝ - (|b'✝| * h0 + |c'✝| * h1 + |d'✝| * h2) = a'✝ - (|b'✝| * h0 + |c'✝| * h1 + |d'✝| * h2) -/ rfl
  simp only [bxw, bxv]
  refine e _ _ _ _ _ _ _ _ ?_ ?_ ?_ ?_ <;>
    refine sum_congr rfl fun p _ => ?_ <;> by_cases h : far p = 1 <;> simp only [h, if_true, if_false, zero_mul]
def pk (g : Gp) : ℝ := g 3 ^ 2 / g 0 + g 4 ^ 2 / g 1 + g 5 ^ 2 / g 2 + g 6
def blo (g : Mat) (R : ℕ → ℝ) (p d : ℕ) : ℝ := g p (d + 3) / g p d - √(R p / g p d)
def bhi (g : Mat) (R : ℕ → ℝ) (p d : ℕ) : ℝ := g p (d + 3) / g p d + √(R p / g p d)
def far (g : Mat) (R b : ℕ → ℝ) (p : ℕ) : ℕ :=
  if b 4 < blo g R p 1 ∨ bhi g R p 1 < b 1 ∨ b 5 < blo g R p 2 ∨ bhi g R p 2 < b 2 ∨ b 3 < blo g R p 0 ∨ bhi g R p 0 < b 0 then 1 else 0
def slack (c0 : ℝ) (n : ℕ) (c : ℕ → ℝ) (g : Mat) (R : ℕ → ℝ) : ℝ := c0 - ∑ p ∈ range n, max (-c p) 0 * Real.exp (pk (g p) - R p)
/-- A tree of boxes on each leaf of which a sum of Gaussians is seen to be nonnegative. -/
def BoxOk (c0 : ℝ) (n : ℕ) (c : ℕ → ℝ) (g : Mat) (nn : ℕ) (bx : Mat) (ch ax : ℕ → ℕ) (R : ℕ → ℝ) : Prop :=
  0 < nn ∧ (∀ p < n, Pos (g p) ∧ ∀ d < 3, bx 0 d ≤ blo g R p d ∧ bhi g R p d ≤ bx 0 (d + 3)) ∧ 0 ≤ slack c0 n c g R ∧
  ∀ i < nn, if ch i = 0 then
    0 ≤ slack c0 n c g R + bxw n c g (far g R (bx i)) ((bx i 0 + bx i 3) / 2) ((bx i 1 + bx i 4) / 2) ((bx i 2 + bx i 5) / 2) (bx i 3 - bx i 0) (bx i 4 - bx i 1) (bx i 5 - bx i 2)
    else i + ch i < nn ∧ ∀ d < 3, bx (i + 1) d ≤ bx i d ∧ bx i (d + 3) ≤ bx (i + ch i) (d + 3) ∧
      (if d = ax i then bx (i + ch i) d ≤ bx (i + 1) (d + 3) else bx (i + ch i) d ≤ bx i d ∧ bx i (d + 3) ≤ bx (i + 1) (d + 3))

theorem BoxOk.pos {c0 n c g nn bx ch ax R} (h : BoxOk c0 n c g nn bx ch ax R) (x : Space) : 0 ≤ c0 + GS n c g x := by
  obtain ⟨h0, hg, hr, ht⟩ := h
  --> h0 : 0 < nn;  hg : ∀ p < n, Pos (g p) ∧ ∀ d < 3, bx 0 d ≤ blo g R p d ∧ bhi g R p d ≤ bx 0 (d + 3)
  --> hr : 0 ≤ slack c0 n c g R
  --> ht : ∀ i < nn, if ch i = 0 then 0 ≤ slack c0 n c g R + bxw n c g (far g R (bx i)) ((bx i 0 + bx i 3) / 2) ((bx i 1 + bx i 4) / 2) ((bx i 2 + bx i 5) / 2) (bx i 3 - bx i 0) (bx i 4 - bx i 1) (bx i 5 - bx i 2) else i + ch i < nn ∧ ∀ d < 3, bx (i + 1) d ≤ bx i d ∧ bx i (d + 3) ≤ bx (i + ch i) (d + 3) ∧ if d = ax i then bx (i + ch i) d ≤ bx (i + 1) (d + 3) else bx (i + ch i) d ≤ bx i d ∧ bx i (d + 3) ≤ bx (i + 1) (d + 3)
  have drop : ∀ fl : ℕ → ℕ, (∀ p < n, fl p = 1 → ∃ d : Fin 3, x d < blo g R p d ∨ bhi g R p d < x d) →
      slack c0 n c g R + GS n (fun p => if fl p = 1 then 0 else c p) g x ≤ c0 + GS n c g x := fun fl H => by
    --> fl : ℕ → ℕ;  H : ∀ p < n, fl p = 1 → ∃ d, x.ofLp d < blo g R p ↑d ∨ bhi g R p ↑d < x.ofLp d
    --> ⊢ slack c0 n c g R + GS n (fun p => if fl p = 1 then 0 else c p) g x ≤ c0 + GS n c g x
    rw [slack, sub_add_comm, add_comm, add_le_add_iff_left, GS, ← sum_sub_distrib]
    --> ⊢ ∑ x_1 ∈ range n, ((if fl x_1 = 1 then 0 else c x_1) * Gf (g x_1) x - max (-c x_1) 0 * Real.exp (pk (g x_1) - R x_1)) ≤ GS n c g x
    refine sum_le_sum fun p hp => ?_
    --> p : ℕ;  hp : p ∈ range n
    --> ⊢ (if fl p = 1 then 0 else c p) * Gf (g p) x - max (-c p) 0 * Real.exp (pk (g p) - R p) ≤ c p * Gf (g p) x
    split_ifs with f
    swap
    --> f : ¬fl p = 1  ⊢ c p * Gf (g p) x - max (-c p) 0 * Real.exp (pk (g p) - R p) ≤ c p * Gf (g p) x
    · exact sub_le_self _ (by positivity)
    --> f : fl p = 1  ⊢ 0 * Gf (g p) x - max (-c p) 0 * Real.exp (pk (g p) - R p) ≤ c p * Gf (g p) x
    obtain ⟨d, hd⟩ := H p (mem_range.1 hp) f
    --> d : Fin 3;  hd : x.ofLp d < blo g R p ↑d ∨ bhi g R p ↑d < x.ofLp d
    obtain ⟨p0, p1, p2⟩ := (hg p (mem_range.1 hp)).1
    --> p0 : 0 < g p 0;  p1 : 0 < g p 1;  p2 : 0 < g p 2
    have pd : 0 < g p d := by fin_cases d <;> assumption
    have : R p / g p d ≤ (x d - g p (d + 3) / g p d) ^ 2 := by
      rw [← sq_abs, ← Real.sqrt_le_left (abs_nonneg _), le_abs]; unfold blo bhi at hd
      --> hd : x.ofLp d < g p (↑d + 3) / g p ↑d - √(R p / g p ↑d) ∨ g p (↑d + 3) / g p ↑d + √(R p / g p ↑d) < x.ofLp d
      --> ⊢ √(R p / g p ↑d) ≤ x.ofLp d - g p (↑d + 3) / g p ↑d ∨ √(R p / g p ↑d) ≤ -(x.ofLp d - g p (↑d + 3) / g p ↑d)
      exact hd.symm.imp (fun h => by linarith) fun h => by linarith
    have k : -g p d * x d ^ 2 + 2 * g p (d + 3) * x d ≤ g p (d + 3) ^ 2 / g p d - R p :=
      le_trans (le_of_eq (by field_simp; ring)) (sub_le_sub_left ((div_le_iff₀ pd).1 this) _)
    have l : Gf (g p) x ≤ Real.exp (pk (g p) - R p) := by
      rw [Gf, Real.exp_le_exp, qf, pk]
      --> ⊢ -g p 0 * x.ofLp 0 ^ 2 + 2 * g p 3 * x.ofLp 0 + (-g p 1 * x.ofLp 1 ^ 2 + 2 * g p 4 * x.ofLp 1) + (-g p 2 * x.ofLp 2 ^ 2 + 2 * g p 5 * x.ofLp 2) + g p 6 ≤ g p 3 ^ 2 / g p 0 + g p 4 ^ 2 / g p 1 + g p 5 ^ 2 / g p 2 + g p 6 - R p
      have := quad_le p0 (g p 3) (x 0); have := quad_le p1 (g p 4) (x 1); have := quad_le p2 (g p 5) (x 2)
      --> this✝¹ : -g p 0 * x.ofLp 0 ^ 2 + 2 * g p 3 * x.ofLp 0 ≤ g p 3 ^ 2 / g p 0
      --> this✝ : -g p 1 * x.ofLp 1 ^ 2 + 2 * g p 4 * x.ofLp 1 ≤ g p 4 ^ 2 / g p 1
      --> this : -g p 2 * x.ofLp 2 ^ 2 + 2 * g p 5 * x.ofLp 2 ≤ g p 5 ^ 2 / g p 2
      fin_cases d <;> simp at k ⊢ <;> linarith
    nlinarith [Gf_pos (g p) x, le_max_left (-c p) 0, le_max_right (-c p) 0]
  by_cases hx : ∀ d : Fin 3, bx 0 d ≤ x d ∧ x d ≤ bx 0 (d + 3)
  swap
  --> hx : ¬∀ (d : Fin 3), bx 0 ↑d ≤ x.ofLp d ∧ x.ofLp d ≤ bx 0 (↑d + 3)
  · obtain ⟨d, hd⟩ := not_forall.1 hx
    --> d : Fin 3;  hd : ¬(bx 0 ↑d ≤ x.ofLp d ∧ x.ofLp d ≤ bx 0 (↑d + 3))
    refine le_trans (by simpa [GS]) (drop (fun _ => 1) fun p hp _ => ⟨d, ?_⟩)
    --> p : ℕ;  hp : p < n;  x✝ : 1 = 1  ⊢ x.ofLp d < blo g R p ↑d ∨ bhi g R p ↑d < x.ofLp d
    have := (hg p hp).2 d d.2; clear * - hd this; /-> this : bx 0 ↑d ≤ blo g R p ↑d ∧ bhi g R p ↑d ≤ bx 0 (↑d + 3) -/ grind
  --> hx : ∀ (d : Fin 3), bx 0 ↑d ≤ x.ofLp d ∧ x.ofLp d ≤ bx 0 (↑d + 3)
  suffices ∀ k i, i < nn → nn - i ≤ k → (∀ d : Fin 3, bx i d ≤ x d ∧ x d ≤ bx i (d + 3)) → 0 ≤ c0 + GS n c g x from this nn 0 h0 (by omega) hx
  intro k
  --> k : ℕ
  --> ⊢ ∀ i < nn, nn - i ≤ k → (∀ (d : Fin 3), bx i ↑d ≤ x.ofLp d ∧ x.ofLp d ≤ bx i (↑d + 3)) → 0 ≤ c0 + GS n c g x
  induction k with
  --> ⊢ ∀ i < nn, nn - i ≤ 0 → (∀ (d : Fin 3), bx i ↑d ≤ x.ofLp d ∧ x.ofLp d ≤ bx i (↑d + 3)) → 0 ≤ c0 + GS n c g x
  | zero => intro i _ _; /-> i : ℕ;  a✝¹ : i < nn;  a✝ : nn - i ≤ 0 -/ omega
  | succ k ih =>
    --> ih : ∀ i < nn, nn - i ≤ k → (∀ (d : Fin 3), bx i ↑d ≤ x.ofLp d ∧ x.ofLp d ≤ bx i (↑d + 3)) → 0 ≤ c0 + GS n c g x
    --> ⊢ ∀ i < nn, nn - i ≤ k + 1 → …
    intro i hi hk hb
    --> i : ℕ;  hi : i < nn;  hk : nn - i ≤ k + 1
    --> hb : ∀ (d : Fin 3), bx i ↑d ≤ x.ofLp d ∧ x.ofLp d ≤ bx i (↑d + 3)
    have t := ht i hi
    --> t : if ch i = 0 then 0 ≤ slack c0 n c g R + bxw n c g (far g R (bx i)) ((bx i 0 + bx i 3) / 2) ((bx i 1 + bx i 4) / 2) ((bx i 2 + bx i 5) / 2) (bx i 3 - bx i 0) (bx i 4 - bx i 1) (bx i 5 - bx i 2) else i + ch i < nn ∧ ∀ d < 3, bx (i + 1) d ≤ bx i d ∧ bx i (d + 3) ≤ bx (i + ch i) (d + 3) ∧ if d = ax i then bx (i + ch i) d ≤ bx (i + 1) (d + 3) else bx (i + ch i) d ≤ bx i d ∧ bx i (d + 3) ≤ bx (i + 1) (d + 3)
    split_ifs at t with hc
    --> hc : ch i = 0
    --> t : 0 ≤ slack c0 n c g R + bxw n c g (far g R (bx i)) ((bx i 0 + bx i 3) / 2) ((bx i 1 + bx i 4) / 2) ((bx i 2 + bx i 5) / 2) (bx i 3 - bx i 0) (bx i 4 - bx i 1) (bx i 5 - bx i 2)
    · have b0 : bx i 0 ≤ x 0 ∧ x 0 ≤ bx i 3 := hb 0
      have b1 : bx i 1 ≤ x 1 ∧ x 1 ≤ bx i 4 := hb 1
      have b2 : bx i 2 ≤ x 2 ∧ x 2 ≤ bx i 5 := hb 2
      rw [bxw_eq] at t
      --> t : 0 ≤ slack c0 n c g R + bxv n (fun p => if far g R (bx i) p = 1 then 0 else c p) g ((bx i 0 + bx i 3) / 2) ((bx i 1 + bx i 4) / 2) ((bx i 2 + bx i 5) / 2) (bx i 3 - bx i 0) (bx i 4 - bx i 1) (bx i 5 - bx i 2)
      refine t.trans ((add_le_add le_rfl (bxv_le (fun p l => (hg p l).1) ?_ ?_ ?_)).trans (drop _ fun p _ f => ?_))
      --> ⊢ |2 * (x.ofLp 0 - (bx i 0 + bx i 3) / 2)| ≤ bx i 3 - bx i 0
      iterate 3 rw [abs_le]; constructor <;> linarith
      --> p : ℕ;  x✝ : p < n;  f : far g R (bx i) p = 1
      --> ⊢ ∃ d, x.ofLp d < blo g R p ↑d ∨ bhi g R p ↑d < x.ofLp d
      by_contra! k
      --> ih : ∀ i < nn, nn - i ≤ k✝ → (∀ (d : Fin 3), bx i ↑d ≤ x.ofLp d ∧ x.ofLp d ≤ bx i (↑d + 3)) → 0 ≤ c0 + GS n c g x
      --> hk : nn - i ≤ k✝ + 1;  k : ∀ (d : Fin 3), blo g R p ↑d ≤ x.ofLp d ∧ x.ofLp d ≤ bhi g R p ↑d  ⊢ False
      have k0 : blo g R p 0 ≤ x 0 ∧ x 0 ≤ bhi g R p 0 := k 0
      have k1 : blo g R p 1 ≤ x 1 ∧ x 1 ≤ bhi g R p 1 := k 1
      have k2 : blo g R p 2 ≤ x 2 ∧ x 2 ≤ bhi g R p 2 := k 2
      rw [far, if_neg (by rintro (h | h | h | h | h | h) <;> linarith)] at f; /-> f : 0 = 1 -/ omega
    --> hc : ¬ch i = 0
    --> t : i + ch i < nn ∧ ∀ d < 3, bx (i + 1) d ≤ bx i d ∧ bx i (d + 3) ≤ bx (i + ch i) (d + 3) ∧ if d = ax i then bx (i + ch i) d ≤ bx (i + 1) (d + 3) else bx (i + ch i) d ≤ bx i d ∧ bx i (d + 3) ≤ bx (i + 1) (d + 3)
    by_cases hl : ∀ d : Fin 3, (d : ℕ) = ax i → x d ≤ bx (i + 1) (d + 3)
    --> hl : ∀ (d : Fin 3), ↑d = ax i → x.ofLp d ≤ bx (i + 1) (↑d + 3)
    · refine ih (i + 1) (by omega) (by omega) fun d => ?_
      --> d : Fin 3  ⊢ bx (i + 1) ↑d ≤ x.ofLp d ∧ x.ofLp d ≤ bx (i + 1) (↑d + 3)
      have k1 := t.2 d d.2; have k2 := hb d; have k3 := hl d; clear * - k1 k2 k3; /-> k1 : bx (i + 1) ↑d ≤ bx i ↑d ∧ bx i (↑d + 3) ≤ bx (i + ch i) (↑d + 3) ∧ if ↑d = ax i then bx (i + ch i) ↑d ≤ bx (i + 1) (↑d + 3) else bx (i + ch i) ↑d ≤ bx i ↑d ∧ bx i (↑d + 3) ≤ bx (i + 1) (↑d + 3);  k2 : bx i ↑d ≤ x.ofLp d ∧ x.ofLp d ≤ bx i (↑d + 3);  k3 : ↑d = ax i → x.ofLp d ≤ bx (i + 1) (↑d + 3) -/ grind
    --> hl : ¬∀ (d : Fin 3), ↑d = ax i → x.ofLp d ≤ bx (i + 1) (↑d + 3)
    · push Not at hl; obtain ⟨e, he, hl⟩ := hl
      --> e : Fin 3;  he : ↑e = ax i;  hl : bx (i + 1) (↑e + 3) < x.ofLp e
      refine ih (i + ch i) (by omega) (by omega) fun d => ?_
      --> d : Fin 3  ⊢ bx (i + ch i) ↑d ≤ x.ofLp d ∧ x.ofLp d ≤ bx (i + ch i) (↑d + 3)
      have k1 := t.2 d d.2; have k2 := hb d
      --> k1 : bx (i + 1) ↑d ≤ bx i ↑d ∧ bx i (↑d + 3) ≤ bx (i + ch i) (↑d + 3) ∧ if ↑d = ax i then bx (i + ch i) ↑d ≤ bx (i + 1) (↑d + 3) else bx (i + ch i) ↑d ≤ bx i ↑d ∧ bx i (↑d + 3) ≤ bx (i + 1) (↑d + 3)
      --> k2 : bx i ↑d ≤ x.ofLp d ∧ x.ofLp d ≤ bx i (↑d + 3)
      split_ifs at k1 with hd
      --> hd : ↑d = ax i
      --> k1 : bx (i + 1) ↑d ≤ bx i ↑d ∧ bx i (↑d + 3) ≤ bx (i + ch i) (↑d + 3) ∧ bx (i + ch i) ↑d ≤ bx (i + 1) (↑d + 3)
      · obtain rfl : d = e := Fin.ext (hd.trans he.symm)
        constructor <;> linarith
      --> hd : ¬↑d = ax i;  k1 : bx (i + 1) ↑d ≤ bx i ↑d ∧ … ∧ …
      · constructor <;> linarith

lemma grid_cover (r : ℕ → ℝ) (n : ℕ) {s : ℝ} (h : r 0 ≤ s) : r n ≤ s ∨ ∃ i < n, r i ≤ s ∧ s ≤ r (i + 1) := by
  induction n with
  --> ⊢ r 0 ≤ s ∨ ∃ i < 0, r i ≤ s ∧ s ≤ r (i + 1)
  | zero => exact .inl h
  | succ n ih =>
    --> ih : r n ≤ s ∨ ∃ i < n, r i ≤ s ∧ s ≤ r (i + 1)
    --> ⊢ r (n + 1) ≤ s ∨ ∃ i < n + 1, r i ≤ s ∧ s ≤ r (i + 1)
    rcases ih with h | ⟨i, hi, h⟩
    --> h : r n ≤ s
    · exact (le_total (r (n + 1)) s).imp id fun k => ⟨n, by omega, h, k⟩
    --> i : ℕ;  hi : i < n;  h : r i ≤ s ∧ s ≤ r (i + 1)
    · exact .inr ⟨i, by omega, h⟩

def ES (n : ℕ) (k v : ℕ → ℝ) (s : ℝ) : ℝ := ∑ j ∈ range n, k j * Real.exp (-v j * s)
def kerv (A B y h : ℝ) : ℝ := A * y - h * |4 * A - B * y| - 4 * |B| * h * h
def KerChk (n : ℕ) (k v : ℕ → ℝ) (lam : ℝ) (m : ℕ) (r : ℕ → ℝ) : Prop :=
  0 < n ∧ (∀ j < n, 0 ≤ k j ∧ 0 ≤ v j) ∧ 0 < lam ∧ r 0 ≤ 0 ∧ v 0 = 0 ∧ 1 ≤ k 0 * (4 * r m + lam) ∧
  ∀ i < m, 1 ≤ kerv (ES n k v (r i)) (ES n (fun j => k j * v j) v (r i)) (4 * r i + lam) (r (i + 1) - r i)
theorem KerChk.ok {n k v lam m r} (h : KerChk n k v lam m r) : KerOk n k v lam := by
  obtain ⟨h0, h1, h2, h3, h4, h5, h6⟩ := h
  --> h0 : 0 < n;  h1 : ∀ j < n, 0 ≤ k j ∧ 0 ≤ v j;  h2 : 0 < lam;  h3 : r 0 ≤ 0;  h4 : v 0 = 0
  --> h5 : 1 ≤ k 0 * (4 * r m + lam)
  --> h6 : ∀ i < m, 1 ≤ kerv (ES n k v (r i)) (ES n (fun j => k j * v j) v (r i)) (4 * r i + lam) (r (i + 1) - r i)
  refine ⟨fun j hj => (h1 j hj).2, h2, fun s hs => ?_⟩
  --> s : ℝ;  hs : 0 ≤ s  ⊢ 1 ≤ (∑ j ∈ range n, k j * Real.exp (-v j * s)) * (4 * s + lam)
  rcases grid_cover r m (h3.trans hs) with l | ⟨i, hi, l, u⟩
  --> l : r m ≤ s
  · have := single_le_sum (f := fun j => k j * Real.exp (-v j * s)) (fun j hj => mul_nonneg (h1 j (mem_range.1 hj)).1 (Real.exp_pos _).le) (mem_range.2 h0)
    --> this : k 0 * Real.exp (-v 0 * s) ≤ ∑ x ∈ range n, k x * Real.exp (-v x * s)
    simp only [h4, neg_zero, zero_mul, Real.exp_zero, mul_one] at this
    --> this : k 0 ≤ ∑ x ∈ range n, k x * Real.exp (-v x * s)
    nlinarith [(h1 0 h0).1]
  --> i : ℕ;  hi : i < m;  l : r i ≤ s;  u : s ≤ r (i + 1)
  have t : ES n k v (r i) - ES n (fun j => k j * v j) v (r i) * (s - r i) ≤ ∑ j ∈ range n, k j * Real.exp (-v j * s) := by
    simp only [ES, sum_mul, ← sum_sub_distrib]
    --> ⊢ ∑ x ∈ range n, (k x * Real.exp (-v x * r i) - k x * v x * Real.exp (-v x * r i) * (s - r i)) ≤ …
    refine sum_le_sum fun j hj => ?_
    --> j : ℕ;  hj : j ∈ range n
    --> ⊢ k j * Real.exp (-v j * r i) - k j * v j * Real.exp (-v j * r i) * (s - r i) ≤ k j * Real.exp (-v j * s)
    have := mul_le_mul_of_nonneg_left (Real.add_one_le_exp (-v j * (s - r i))) (mul_nonneg (h1 j (mem_range.1 hj)).1 (Real.exp_pos (-v j * r i)).le)
    --> this : k j * Real.exp (-v j * r i) * (-v j * (s - r i) + 1) ≤ k j * Real.exp (-v j * r i) * Real.exp (-v j * (s - r i))
    rw [show -v j * s = -v j * r i + -v j * (s - r i) by ring, Real.exp_add]; /-> ⊢ … ≤ k j * (Real.exp (-v j * r i) * Real.exp (-v j * (s - r i))) -/ linarith
  refine (h6 i hi).trans (le_trans ?_ (mul_le_mul_of_nonneg_right t (by positivity)))
  --> ⊢ kerv (ES n k v (r i)) (ES n (fun j => k j * v j) v (r i)) (4 * r i + lam) (r (i + 1) - r i) ≤ (ES n k v (r i) - ES n (fun j => k j * v j) v (r i) * (s - r i)) * (4 * s + lam)
  generalize ES n k v (r i) = A; generalize ES n (fun j => k j * v j) v (r i) = B
  --> A B : ℝ  ⊢ kerv A B (4 * r i + lam) (r (i + 1) - r i) ≤ (A - B * (s - r i)) * (4 * s + lam)
  have e1 : -((r (i + 1) - r i) * |4 * A - B * (4 * r i + lam)|) ≤ (s - r i) * (4 * A - B * (4 * r i + lam)) := by
    generalize 4 * A - B * (4 * r i + lam) = C; /-> C : ℝ  ⊢ -((r (i + 1) - r i) * |C|) ≤ (s - r i) * C -/ nlinarith [abs_nonneg C, neg_abs_le C]
  have e2 : B * (s - r i) ^ 2 ≤ |B| * (r (i + 1) - r i) ^ 2 := mul_le_mul (le_abs_self _) (by gcongr) (sq_nonneg _) (abs_nonneg _)
  unfold kerv; /-> ⊢ A * (4 * r i + lam) - (r (i + 1) - r i) * |4 * A - B * (4 * r i + lam)| - 4 * |B| * (r (i + 1) - r i) * (r (i + 1) - r i) ≤ (A - B * (s - r i)) * (4 * s + lam) -/ linarith

lemma ES_anti {n k v} (h : ∀ j < n, 0 ≤ k j ∧ 0 ≤ v j) {s t : ℝ} (l : s ≤ t) : ES n k v t ≤ ES n k v s :=
  sum_le_sum fun j hj => by
    --> ⊢ k j * Real.exp (-v j * t) ≤ k j * Real.exp (-v j * s)
    obtain ⟨a, b⟩ := h j (mem_range.1 hj)
    --> a : 0 ≤ k j;  b : 0 ≤ v j
    exact mul_le_mul_of_nonneg_left (Real.exp_le_exp.2 (by nlinarith)) a
lemma ES_nonneg {n k v} (h : ∀ j < n, 0 ≤ k j ∧ 0 ≤ v j) (s : ℝ) : 0 ≤ ES n k v s :=
  sum_nonneg fun j hj => mul_nonneg (h j (mem_range.1 hj)).1 (Real.exp_pos _).le
def DOk (n : ℕ) (d c : ℕ → ℝ) : Prop := c 0 ≤ 0 ∧ 0 < ES n d c 0 ∧ ∀ j < n, j = 0 ∨ d j ≤ 0 ∧ c 0 ≤ c j
lemma DOk.mono {n d c} (h : DOk n d c) {s t : ℝ} (hs : 0 ≤ s) (l : s ≤ t) : ES n d c s ≤ ES n d c t := by
  have e : ∀ s, ES n d c s = Real.exp (-c 0 * s) * ES n d (fun j => c j - c 0) s := fun s => by
    --> hs : 0 ≤ s✝;  l : s✝ ≤ t  ⊢ ES n d c s = Real.exp (-c 0 * s) * ES n d (fun j => c j - c 0) s
    simp only [ES, mul_sum]; scong; rw [mul_left_comm, ← Real.exp_add]; congr 2; /-> x✝ : x✝¹ ∈ range n  ⊢ -c x✝¹ * s = -c 0 * s + -(c x✝¹ - c 0) * s -/ ring
  have m : Monotone (ES n d fun j => c j - c 0) := fun s t l => sum_le_sum fun j hj => by
    --> hs : 0 ≤ s✝;  l✝ : s✝ ≤ t✝;  j : ℕ;  hj : j ∈ range n
    --> ⊢ d j * Real.exp (-(fun j => c j - c 0) j * s) ≤ d j * Real.exp (-(fun j => c j - c 0) j * t)
    rcases h.2.2 j (mem_range.1 hj) with rfl | ⟨a, b⟩
    --> hj : 0 ∈ range n
    --> ⊢ d 0 * Real.exp (-(fun j => c j - c 0) 0 * s) ≤ d 0 * Real.exp (-(fun j => c j - c 0) 0 * t)
    · simp
    --> a : d j ≤ 0;  b : c 0 ≤ c j
    · exact mul_le_mul_of_nonpos_left (Real.exp_le_exp.2 (by nlinarith)) a
  have p := h.2.1; rw [e, mul_zero, Real.exp_zero, one_mul] at p
  --> p : 0 < ES n d (fun j => c j - c 0) 0
  rw [e s, e t]
  --> ⊢ Real.exp (-c 0 * s) * ES n d (fun j => c j - c 0) s ≤ Real.exp (-c 0 * t) * ES n d (fun j => c j - c 0) t
  exact mul_le_mul (Real.exp_le_exp.2 (by nlinarith [h.1])) (m l) (p.le.trans (m hs)) (Real.exp_pos _).le
lemma DOk.pos {n d c} (h : DOk n d c) {s : ℝ} (hs : 0 ≤ s) : 0 < ES n d c s := h.2.1.trans_le (h.mono le_rfl hs)

def RadOk (n : ℕ) (k v : ℕ → ℝ) (m : ℕ) (r : ℕ → ℝ) : Prop := (∀ j < n, 0 ≤ k j ∧ 0 ≤ v j) ∧ r 0 ≤ 0 ∧ ∀ i < m + 1, 0 ≤ r i
theorem rad_ee {n k v m r nd d c} {e : ℝ} (h : RadOk n k v m r) (hd : DOk nd d c)
    (h1 : ES n k v (r m ^ 2) + 1 / ES nd d c (r m ^ 2) ≤ e)
    (h2 : ∀ i < m, (ES n k v (r i ^ 2) + 1 / ES nd d c (r i ^ 2) - e) * r (i + 1) ≤ 1) {s : ℝ} (hs : 0 < s) :
    ES n k v (s ^ 2) + 1 / ES nd d c (s ^ 2) ≤ 1 / s + e := by
  have mo : ∀ i < m + 1, r i ≤ s → ES n k v (s ^ 2) + 1 / ES nd d c (s ^ 2) ≤ ES n k v (r i ^ 2) + 1 / ES nd d c (r i ^ 2) := fun i hi l => by
    --> i : ℕ;  hi : i < m + 1;  l : r i ≤ s
    --> ⊢ ES n k v (s ^ 2) + 1 / ES nd d c (s ^ 2) ≤ ES n k v (r i ^ 2) + 1 / ES nd d c (r i ^ 2)
    have l2 := pow_le_pow_left₀ (h.2.2 i hi) l 2
    --> l2 : r i ^ 2 ≤ s ^ 2
    exact add_le_add (ES_anti h.1 l2) (one_div_le_one_div_of_le (hd.pos (sq_nonneg _)) (hd.mono (sq_nonneg _) l2))
  rcases grid_cover r m (h.2.1.trans hs.le) with l | ⟨i, hi, l, u⟩
  --> l : r m ≤ s
  · linarith [mo m (by omega) l, one_div_pos.2 hs]
  --> i : ℕ;  hi : i < m;  l : r i ≤ s;  u : s ≤ r (i + 1)
  · have := (le_div_iff₀ (hs.trans_le u)).2 (h2 i hi)
    --> this : ES n k v (r i ^ 2) + 1 / ES nd d c (r i ^ 2) - e ≤ 1 / r (i + 1)
    linarith [mo i (by omega) l, one_div_le_one_div_of_le hs u]

def reg (d r : ℝ) : ℝ := r * (r ^ 2 + d)⁻¹
def NucOk (n : ℕ) (k v : ℕ → ℝ) (m : ℕ) (r : ℕ → ℝ) (z e K Z : ℝ) (nw : ℕ) (c a : ℕ → ℝ) : Prop :=
  0 ≤ Z ∧ (∀ j < nw, 0 ≤ c j ∧ 0 ≤ a j) ∧
  (Z = 0 ∨ ∀ i < m, Z ≤ (Z * (z * ES n k v (r (i + 1) ^ 2) + e) + ES nw c a (r (i + 1) ^ 2)) * max (r i) (1 / K))
theorem rad_nuc {n k v m r z e K Z nw c a} (h : RadOk n k v m r) (hn : NucOk n k v m r z e K Z nw c a)
    (h0 : 0 ≤ z ∧ 0 < e ∧ 0 < K ∧ 1 ≤ e * r m) {d s : ℝ} (hd : 0 < d) (hs : 0 ≤ s) :
    Z * reg d s ≤ Z * (z * ES n k v (s ^ 2) + e) + ES nw c a (s ^ 2) + Z / (4 * K) * (s ^ 2 + d)⁻¹ := by
  obtain ⟨hz, he, hK, hm⟩ := h0
  --> hz : 0 ≤ z;  he : 0 < e;  hK : 0 < K;  hm : 1 ≤ e * r m
  obtain ⟨hZ, hc, H⟩ := hn
  --> hZ : 0 ≤ Z;  hc : ∀ j < nw, 0 ≤ c j ∧ 0 ≤ a j
  --> H : Z = 0 ∨ ∀ i < m, Z ≤ (Z * (z * ES n k v (r (i + 1) ^ 2) + e) + ES nw c a (r (i + 1) ^ 2)) * max (r i) (1 / K)
  have w0 := ES_nonneg h.1 (s ^ 2); have W0 := ES_nonneg hc (s ^ 2)
  --> w0 : 0 ≤ ES n k v (s ^ 2);  W0 : 0 ≤ ES nw c a (s ^ 2)
  rcases H with rfl | H
  --> hZ : 0 ≤ 0
  --> ⊢ 0 * reg d s ≤ 0 * (z * ES n k v (s ^ 2) + e) + ES nw c a (s ^ 2) + 0 / (4 * K) * (s ^ 2 + d)⁻¹
  · simpa
  --> H : ∀ i < m, Z ≤ (Z * (z * ES n k v (r (i + 1) ^ 2) + e) + ES nw c a (r (i + 1) ^ 2)) * max (r i) (1 / K)
  have main : ∃ t, t ≤ s ∧ Z ≤ (Z * (z * ES n k v (s ^ 2) + e) + ES nw c a (s ^ 2)) * max t (1 / K) := by
    rcases grid_cover r m (h.2.1.trans hs) with l | ⟨i, hi, l, u⟩
    --> l : r m ≤ s
    · refine ⟨r m, l, ?_⟩
      --> ⊢ Z ≤ (Z * (z * ES n k v (s ^ 2) + e) + ES nw c a (s ^ 2)) * max (r m) (1 / K)
      have := h.2.2 m (by omega)
      --> this : 0 ≤ r m
      calc Z ≤ (Z * (0 + e) + 0) * r m := by nlinarith
        _ ≤ _ := by gcongr; /-> ⊢ 0 ≤ z * ES n k v (s ^ 2) -/ exacts [by positivity, le_max_left _ _]
    --> i : ℕ;  hi : i < m;  l : r i ≤ s;  u : s ≤ r (i + 1)
    · have u2 := pow_le_pow_left₀ hs u 2
      --> u2 : s ^ 2 ≤ r (i + 1) ^ 2
      exact ⟨r i, l, (H i hi).trans (by gcongr; /-> ⊢ ES n k v (r (i + 1) ^ 2) ≤ ES n k v (s ^ 2) -/ exacts [ES_anti h.1 u2, ES_anti hc u2])⟩
  obtain ⟨t, l, H⟩ := main
  --> t : ℝ;  l : t ≤ s;  H : Z ≤ (Z * (z * ES n k v (s ^ 2) + e) + ES nw c a (s ^ 2)) * max t (1 / K)
  have F0 : 0 ≤ Z * (z * ES n k v (s ^ 2) + e) + ES nw c a (s ^ 2) := by positivity
  generalize Z * (z * ES n k v (s ^ 2) + e) + ES nw c a (s ^ 2) = F at *
  --> F : ℝ;  H : Z ≤ F * max t (1 / K);  F0 : 0 ≤ F  ⊢ Z * reg d s ≤ F + Z / (4 * K) * (s ^ 2 + d)⁻¹
  unfold reg; field_simp
  --> ⊢ Z * s * 4 * K ≤ (s ^ 2 + d) * F * 4 * K + Z
  rcases max_cases t (1 / K) with ⟨e, -⟩ | ⟨e, -⟩ <;> rw [e] at H
  --> he : 0 < e✝;  hm : 1 ≤ e✝ * r m
  --> H✝ : ∀ i < m, Z ≤ (Z * (z * ES n k v (r (i + 1) ^ 2) + e✝) + ES nw c a (r (i + 1) ^ 2)) * max (r i) (1 / K)
  --> H : Z ≤ F * t;  e : max t (1 / K) = t
  · have : Z * s ≤ F * (s ^ 2 + d) := by nlinarith [mul_le_mul_of_nonneg_left l F0]
    nlinarith
  --> he : 0 < e✝;  hm : 1 ≤ e✝ * r m
  --> H✝ : ∀ i < m, Z ≤ (Z * (z * ES n k v (r (i + 1) ^ 2) + e✝) + ES nw c a (r (i + 1) ^ 2)) * max (r i) (1 / K)
  --> H : Z ≤ F * (1 / K);  e : max t (1 / K) = 1 / K
  · have : Z * K ≤ F := by rwa [mul_one_div, le_div_iff₀ hK] at H
    nlinarith [mul_nonneg hZ (sq_nonneg (2 * K * s - 1)), mul_le_mul_of_nonneg_right this (by positivity : 0 ≤ K * s ^ 2), (by positivity : 0 ≤ F * d * K)]

def blk (n : ℕ) (A B C D : Mat) : Mat := fun i j =>
  if i < n then (if j < n then A i j else B i (j - n)) else (if j < n then C (i - n) j else D (i - n) (j - n))
lemma BF_blk (n m A B C D x y x' y') : BF (n + m) (blk n A B C D) (cat n x y) (cat n x' y') = BF n A x x'
    + ∑ i ∈ range n, ∑ j ∈ range m, x i * B i j * y' j + (∑ i ∈ range m, ∑ j ∈ range n, y i * C i j * x' j + BF m D y y') := by
  rw [BF, sum_range_add]
  --> ⊢ ∑ x_1 ∈ range n, ∑ j ∈ range (n + m), cat n x y x_1 * blk n A B C D x_1 j * cat n x' y' j + ∑ x_1 ∈ range m, ∑ j ∈ range (n + m), cat n x y (n + x_1) * blk n A B C D (n + x_1) j * cat n x' y' j = …
  simp only [BF, sum_range_add, sum_add_distrib]
  --> ⊢ ∑ x_1 ∈ range n, ∑ j ∈ range n, … + ∑ x_1 ∈ range n, ∑ x_2 ∈ range m, cat n x y x_1 * blk n A B C D x_1 (n + x_2) * cat n x' y' (n + x_2) + (∑ x_1 ∈ range m, ∑ j ∈ range n, … + ∑ x_1 ∈ range m, ∑ x_2 ∈ range m, cat n x y (n + x_1) * blk n A B C D (n + x_1) (n + x_2) * cat n x' y' (n + x_2)) = ∑ i ∈ range n, ∑ j ∈ range n, x i * A i j * x' j + … + (… + ∑ i ∈ range m, ∑ j ∈ range m, y i * D i j * y' j)
  congr 2 <;> scong <;> simp_all [blk, cat]

def th (K j : ℕ) : ℝ := Real.pi * (2 * j + 1 : ℕ) / (2 * K : ℕ)
lemma sum_cos {K : ℕ} {m : ℤ} (h : |m| < 2 * K) : ∑ j ∈ range K, Real.cos (th K j * m) = if m = 0 then K else 0 := by
  split_ifs with hm
  --> hm : m = 0  ⊢ ∑ j ∈ range K, Real.cos (th K j * ↑m) = ↑K
  · simp [hm]
  --> hm : ¬m = 0  ⊢ ∑ j ∈ range K, Real.cos (th K j * ↑m) = ↑0
  have hK : (0 : ℝ) < K := by have := abs_nonneg m; /-> this : 0 ≤ |m| -/ exact_mod_cast (by omega : 0 < K)
  have hs : Real.sin (Real.pi * m / (2 * K)) ≠ 0 := by
    rw [Real.sin_ne_zero_iff]; intro n hn
    --> n : ℤ;  hn : ↑n * Real.pi = Real.pi * ↑m / (2 * ↑K)  ⊢ False
    have : (m : ℝ) = 2 * K * n := by field_simp at hn; /-> hn : ↑n * 2 * ↑K = ↑m -/ linarith
    exact hm (Int.eq_zero_of_abs_lt_dvd ⟨n, by exact_mod_cast this⟩ h)
  have t := sum_range_sub (fun j : ℕ => Real.sin (Real.pi * m * j / K)) K
  --> t : ∑ i ∈ range K, (Real.sin (Real.pi * ↑m * ↑(i + 1) / ↑K) - Real.sin (Real.pi * ↑m * ↑i / ↑K)) = Real.sin (Real.pi * ↑m * ↑K / ↑K) - Real.sin (Real.pi * ↑m * ↑0 / ↑K)
  rw [show Real.pi * m * K / K = m * Real.pi by field_simp] at t
  --> t : … = Real.sin (↑m * Real.pi) - Real.sin (Real.pi * ↑m * ↑0 / ↑K)
  simp only [Real.sin_int_mul_pi, Nat.cast_zero, mul_zero, zero_div, Real.sin_zero, sub_zero] at t
  --> t : ∑ i ∈ range K, (Real.sin (Real.pi * ↑m * ↑(i + 1) / ↑K) - Real.sin (Real.pi * ↑m * ↑i / ↑K)) = 0
  refine mul_left_cancel₀ (mul_ne_zero two_ne_zero hs) ?_
  --> ⊢ 2 * Real.sin (Real.pi * ↑m / (2 * ↑K)) * … = 2 * Real.sin (Real.pi * ↑m / (2 * ↑K)) * ↑0
  rw [Nat.cast_zero, mul_zero, ← t, mul_sum]
  --> ⊢ ∑ i ∈ range K, … * Real.cos (th K i * ↑m) = ∑ i ∈ range K, (Real.sin (Real.pi * ↑m * ↑(i + 1) / ↑K) - Real.sin (Real.pi * ↑m * ↑i / ↑K))
  scong; rw [Real.sin_sub_sin, th]; push_cast; congr 2
  --> x✝ : x✝¹ ∈ range K
  --> ⊢ Real.sin (Real.pi * ↑m / (2 * ↑K)) = Real.sin ((Real.pi * ↑m * (↑x✝¹ + 1) / ↑K - Real.pi * ↑m * ↑x✝¹ / ↑K) / 2)
  · congr 1; field_simp; /-> ⊢ 1 = ↑x✝¹ + 1 - ↑x✝¹ -/ ring
  --> x✝ : x✝¹ ∈ range K
  --> ⊢ Real.pi * (2 * ↑x✝¹ + 1) / (2 * ↑K) * ↑m = (Real.pi * ↑m * (↑x✝¹ + 1) / ↑K + Real.pi * ↑m * ↑x✝¹ / ↑K) / 2
  · field_simp; /-> ⊢ 2 * ↑x✝¹ + 1 = ↑x✝¹ + 1 + ↑x✝¹ -/ ring

def TF (K n : ℕ) (T : ℕ → Mat) (x y : Mat) : ℝ := ∑ k ∈ range K, ∑ d ∈ range (K - k), BF n (T d) (x k) (y (k + d))
theorem toeplitz {K n : ℕ} {T : ℕ → Mat} (h : ∀ j < K, Psd (n + n) (blk n
    (fun a b => ∑ d ∈ range K, Real.cos (th K j * d) * T d a b) (fun a b => ∑ d ∈ range K, Real.sin (th K j * d) * T d a b)
    (fun a b => ∑ d ∈ range K, -Real.sin (th K j * d) * T d a b) fun a b => ∑ d ∈ range K, Real.cos (th K j * d) * T d a b)) (x : Mat) :
    0 ≤ TF K n T x x := by
  rcases K.eq_zero_or_pos with rfl | hK
  --> h : ∀ j < 0, Psd (n + n) (blk n (fun a b => ∑ d ∈ range 0, Real.cos (th 0 j * ↑d) * T d a b) (fun a b => ∑ d ∈ range 0, Real.sin (th 0 j * ↑d) * T d a b) (fun a b => ∑ d ∈ range 0, -Real.sin (th 0 j * ↑d) * T d a b) fun a b => ∑ d ∈ range 0, Real.cos (th 0 j * ↑d) * T d a b)
  --> ⊢ 0 ≤ TF 0 n T x x
  · simp [TF]
  --> hK : K > 0
  have bl : ∀ M (c c' : ℕ → ℝ), BF n M (fun a => ∑ k ∈ range K, c k * x k a) (fun a => ∑ k ∈ range K, c' k * x k a) =
      ∑ k ∈ range K, ∑ l ∈ range K, c k * c' l * BF n M (x k) (x l) := fun M c c' => by
    --> M : Mat;  c c' : ℕ → ℝ
    --> ⊢ (BF n M (fun a => ∑ k ∈ range K, c k * x k a) fun a => ∑ k ∈ range K, c' k * x k a) = ∑ k ∈ range K, ∑ l ∈ range K, c k * c' l * BF n M (x k) (x l)
    have : ∀ a b, (∑ k ∈ range K, c k * x k a) * M a b * ∑ k ∈ range K, c' k * x k b = ∑ p ∈ range K ×ˢ range K, c p.1 * c' p.2 * (x p.1 a * M a b * x p.2 b) :=
      fun a b => by rw [sum_mul, sum_mul_sum, sum_product]; scong; /-> a b : ℕ;  x✝² : x✝³ ∈ range K;  x✝ : x✝¹ ∈ range K  ⊢ c x✝³ * x x✝³ a * M a b * (c' x✝¹ * x x✝¹ b) = c (x✝³, x✝¹).1 * c' (x✝³, x✝¹).2 * (x (x✝³, x✝¹).1 a * M a b * x (x✝³, x✝¹).2 b) -/ ring
    simp only [BF, this]; rw [sum_comm_cycle, sum_product]; /-> ⊢ ∑ x_1 ∈ range K, ∑ y ∈ range K, ∑ x_2 ∈ range n, ∑ y_1 ∈ range n, c (x_1, y).1 * c' (x_1, y).2 * (x (x_1, y).1 x_2 * M x_2 y_1 * x (x_1, y).2 y_1) = ∑ k ∈ range K, ∑ l ∈ range K, c k * c' l * ∑ i ∈ range n, ∑ j ∈ range n, x k i * M i j * x l j -/ simp only [mul_sum]
  have p : ∀ j ∈ range K, 0 ≤ ∑ d ∈ range K, ∑ k ∈ range K, ∑ l ∈ range K, Real.cos (th K j * (l - (k + d) : ℤ)) * BF n (T d) (x k) (x l) := fun j hj => by
    --> j : ℕ;  hj : j ∈ range K
    --> ⊢ 0 ≤ ∑ d ∈ range K, ∑ k ∈ range K, ∑ l ∈ range K, Real.cos (th K j * ↑(↑l - (↑k + ↑d))) * BF n (T d) (x k) (x l)
    have := h j (mem_range.1 hj) (cat n (fun a => ∑ k ∈ range K, Real.cos (th K j * k) * x k a) fun a => ∑ k ∈ range K, Real.sin (th K j * k) * x k a)
    rw [BF_blk, ← BF.eq_1 n fun a b => ∑ d ∈ range K, Real.sin (th K j * d) * T d a b,
      ← BF.eq_1 n fun a b => ∑ d ∈ range K, -Real.sin (th K j * d) * T d a b] at this
    simp only [BF_sum, BF_mul] at this
    simp only [bl, mul_sum, ← sum_add_distrib] at this
    refine this.trans (le_of_eq ?_); scong
    --> x✝⁴ : x✝⁵ ∈ range K;  x✝² : x✝³ ∈ range K;  x✝ : x✝¹ ∈ range K  ⊢ (long)
    push_cast; simp only [mul_sub, mul_add, Real.cos_sub, Real.cos_add, Real.sin_add]; ring
  refine nonneg_of_mul_nonneg_right ((sum_nonneg p).trans (le_of_eq ?_)) (Nat.cast_pos.2 hK)
  --> ⊢ ∑ i ∈ range K, ∑ d ∈ range K, ∑ k ∈ range K, ∑ l ∈ range K, Real.cos (th K i * ↑(↑l - (↑k + ↑d))) * BF n (T d) (x k) (x l) = ↑K * TF K n T x x
  rw [sum_comm_cycle, TF, mul_sum]
  --> ⊢ ∑ z ∈ range K, ∑ x_1 ∈ range K, ∑ y ∈ range K, ∑ l ∈ range K, Real.cos (th K x_1 * ↑(↑l - (↑z + ↑y))) * BF n (T y) (x z) (x l) = ∑ i ∈ range K, ↑K * ∑ d ∈ range (K - i), BF n (T d) (x i) (x (i + d))
  refine sum_congr rfl fun k hk => ?_
  --> k : ℕ;  hk : k ∈ range K
  --> ⊢ ∑ x_1 ∈ range K, ∑ y ∈ range K, ∑ l ∈ range K, Real.cos (th K x_1 * ↑(↑l - (↑k + ↑y))) * BF n (T y) (x k) (x l) = ↑K * ∑ d ∈ range (K - k), BF n (T d) (x k) (x (k + d))
  rw [sum_comm, mul_sum, show range (K - k) = (range K).filter (fun d => k + d ∈ range K) by ext; simp; omega, sum_filter]
  --> ⊢ ∑ y ∈ range K, ∑ x_1 ∈ range K, … = ∑ a ∈ range K, if k + a ∈ range K then ↑K * BF n (T a) (x k) (x (k + a)) else 0
  refine sum_congr rfl fun d hd => ?_
  --> d : ℕ;  hd : d ∈ range K
  --> ⊢ ∑ x_1 ∈ range K, ∑ l ∈ range K, Real.cos (th K x_1 * ↑(↑l - (↑k + ↑d))) * BF n (T d) (x k) (x l) = if k + d ∈ range K then ↑K * BF n (T d) (x k) (x (k + d)) else 0
  rw [sum_comm, ← sum_ite_eq' (range K) (k + d) fun l => K * BF n (T d) (x k) (x l)]
  --> ⊢ ∑ y ∈ range K, ∑ x_1 ∈ range K, Real.cos (th K x_1 * ↑(↑y - (↑k + ↑d))) * BF n (T d) (x k) (x y) = ∑ x_1 ∈ range K, if x_1 = k + d then ↑K * BF n (T d) (x k) (x x_1) else 0
  refine sum_congr rfl fun l hl => ?_
  --> l : ℕ;  hl : l ∈ range K
  --> ⊢ ∑ x_1 ∈ range K, Real.cos (th K x_1 * ↑(↑l - (↑k + ↑d))) * BF n (T d) (x k) (x l) = if l = k + d then ↑K * BF n (T d) (x k) (x l) else 0
  simp only [mem_range] at hk hd hl
  --> hk : k < K;  hd : d < K;  hl : l < K
  rw [← sum_mul, sum_cos (by rw [abs_lt]; /-> ⊢ -(2 * ↑K) < ↑l - (↑k + ↑d) ∧ ↑l - (↑k + ↑d) < 2 * ↑K -/ omega)]
  --> ⊢ ↑(if ↑l - (↑k + ↑d) = 0 then K else 0) * BF n (T d) (x k) (x l) = …
  split_ifs <;> first | omega | simp

lemma sum_inv {α : Type} [DecidableEq α] (S : Finset α) (n : ℕ) (key : ℕ → α) (inv : α → ℕ) (F : ℕ → ℝ) (m : α → ℝ)
    (h1 : ∀ z < n, key z ∈ S ∧ inv (key z) = z ∨ F z = 0) (h2 : ∀ i ∈ S, n ≤ inv i ∨ key (inv i) = i) :
    ∑ z ∈ range n, F z * m (key z) = ∑ i ∈ S, (if inv i < n then F (inv i) else 0) * m i := by
  have : ∀ z ∈ range n, F z * m (key z) = ∑ i ∈ S, if inv i = z then F z * m i else 0 := fun z hz => by
    --> z : ℕ;  hz : z ∈ range n  ⊢ F z * m (key z) = ∑ i ∈ S, if inv i = z then F z * m i else 0
    rw [mem_range] at hz
    --> hz : z < n
    rcases h1 z hz with ⟨a, b⟩ | a
    --> a : key z ∈ S;  b : inv (key z) = z
    · rw [sum_eq_single_of_mem _ a fun i hi ne => if_neg (by have := h2 i hi; grind), if_pos b]
    --> a : F z = 0
    · simp [a]
  rw [sum_congr rfl this, sum_comm]; /-> ⊢ (∑ y ∈ S, ∑ x ∈ range n, if inv y = x then F x * m y else 0) = … -/ simp

end

/-! ### Potentials on a slab -/
section

def pot (V : Space → ℝ) (f : Space → ℝ) : ℝ := ∫ x, V x * f x ^ 2
lemma pot_add {V W} (hV : Bd V) (hW : Bd W) (f : Sw) : pot (fun x => V x + W x) f = pot V f + pot W f := by
  simp only [pot, add_mul]; /-> ⊢ ∫ (x : Space), V x * f x ^ 2 + W x * f x ^ 2 = (∫ (x : Space), V x * f x ^ 2) + ∫ (x : Space), W x * f x ^ 2 -/ exact integral_add (hV.int (sq_int f)) (hW.int (sq_int f))
lemma GS_int {n c g} (h : ∀ p < n, Pos (g p)) {F : Space → ℝ} (hF : Integrable F) :
    ∫ x, GS n c g x * F x = ∑ p ∈ range n, c p * ∫ x, Gf (g p) x * F x := by
  simp only [GS, sum_mul, mul_assoc, ← integral_const_mul]
  --> ⊢ ∫ (x : Space), ∑ x_1 ∈ range n, c x_1 * (Gf (g x_1) x * F x) = ∑ x ∈ range n, ∫ (a : Space), c x * (Gf (g x) a * F a)
  exact integral_finsetSum _ fun p hp => ((h p (mem_range.1 hp)).bd.int hF).const_mul _
def GLs (n : ℕ) (c : ℕ → ℝ) (g : Mat) : Sw := lc n c fun p => Gs (g p)
lemma GLs_apply {n c g} (h : ∀ p < n, Pos (g p)) (x) : GLs n c g x = GS n c g x := by
  rw [GLs, lc_apply]; /-> ⊢ ∑ i ∈ range n, c i * (Gs (g i)) x = GS n c g x -/ exact sum_congr rfl fun p hp => by rw [Gs_apply (h p (mem_range.1 hp))]

abbrev Iso := Space ≃ᵃⁱ[ℝ] Space
lemma iso_eq (p : Iso) (x) : p x = p.linearIsometryEquiv x + p 0 := by simpa using p.map_vadd 0 x
lemma iso_tg (p : Iso) : HasTemperateGrowth p := by
  rw [funext (iso_eq p)]; /-> ⊢ HasTemperateGrowth fun x => (AffineIsometryEquiv.linearIsometryEquiv p) x + p 0 -/ exact p.linearIsometryEquiv.toContinuousLinearEquiv.toContinuousLinearMap.hasTemperateGrowth.add (.const _)
def pb (p : Iso) : Sw →ₗ[ℝ] Sw := (SchwartzMap.compCLMOfAntilipschitz ℝ (iso_tg p) p.isometry.antilipschitz).toLinearMap
@[simp] lemma pb_apply (p f x) : pb p f x = f (p x) := rfl
lemma int_iso (p : Iso) (F : Space → ℝ) : ∫ x, F (p x) = ∫ x, F x := by
  rw [← integral_add_right_eq_self F (p 0), ← p.linearIsometryEquiv.measurePreserving.integral_comp p.linearIsometryEquiv.toHomeomorph.measurableEmbedding fun x => F (x + p 0)]
  --> ⊢ ∫ (x : Space), F (p x) = ∫ (x : Space), F ((AffineIsometryEquiv.linearIsometryEquiv p) x + p 0) ∂volume
  simp only [← iso_eq]
lemma ip_pb (p f g) : ip (pb p f) (pb p g) = ip f g := int_iso p fun x => f x * g x
lemma gsq_pb (p f x) : gsq (pb p f) x = gsq f (p x) := by
  have d : HasFDerivAt p (p.linearIsometryEquiv : Space →L[ℝ] Space) x := by
    rw [funext (iso_eq p)]; /-> ⊢ HasFDerivAt (fun x => … x + p 0) (↑↑(AffineIsometryEquiv.linearIsometryEquiv p)) x -/ exact p.linearIsometryEquiv.hasFDerivAt.add_const _
  have e : ∀ k, Dk k (pb p f) x = fderiv ℝ f (p x) (p.linearIsometryEquiv (ek k)) := fun k => by
    --> k : Fin 3
    --> ⊢ ((Dk k) ((pb p) f)) x = (fderiv ℝ (⇑f) (p x)) ((AffineIsometryEquiv.linearIsometryEquiv p) (ek k))
    rw [Dk_apply]; erw [(f.differentiableAt.hasFDerivAt.comp x d).fderiv]; /-> ⊢ (fderiv ℝ (⇑f) (p x) ∘SL ↑↑…) (ek k) = (fderiv ℝ (⇑f) (p x)) ((AffineIsometryEquiv.linearIsometryEquiv p) (ek k)) -/ rfl
  have a := (EuclideanSpace.basisFun (Fin 3) ℝ).norm_dual (fderiv ℝ f (p x))
  --> a : ‖fderiv ℝ (⇑f) (p x)‖ ^ 2 = ∑ i, (fderiv ℝ (⇑f) (p x)) ((EuclideanSpace.basisFun (Fin 3) ℝ) i) ^ 2
  have b := ((EuclideanSpace.basisFun (Fin 3) ℝ).map p.linearIsometryEquiv).norm_dual (fderiv ℝ f (p x))
  --> b : ‖fderiv ℝ (⇑f) (p x)‖ ^ 2 = ∑ i, (fderiv ℝ (⇑f) (p x)) (((EuclideanSpace.basisFun (Fin 3) ℝ).map (AffineIsometryEquiv.linearIsometryEquiv p)) i) ^ 2
  simp only [gsq, e]; /-> ⊢ ∑ x_1, (fderiv ℝ (⇑f) (p x)) ((AffineIsometryEquiv.linearIsometryEquiv p) (ek x_1)) ^ 2 = ∑ k, ((Dk k) f) (p x) ^ 2 -/ simpa [Dk_apply, ek] using b.symm.trans a
lemma kin_pb (p f g) : kin (pb p f) (pb p g) = kin f g := by
  have h : ∀ f, kin (pb p f) (pb p f) = kin f f := fun f => by simp only [kin_self, gsq_pb, int_iso]
  have := h (f + g)
  --> this : (kin ((pb p) (f + g))) ((pb p) (f + g)) = (kin (f + g)) (f + g)
  simp only [map_add, LinearMap.add_apply, h, kin_comm g f, kin_comm (pb p g) (pb p f)] at this; /-> this : (kin f) f + (kin ((pb p) f)) ((pb p) g) + ((kin ((pb p) f)) ((pb p) g) + (kin g) g) = (kin f) f + (kin f) g + ((kin f) g + (kin g) g) -/ linarith

def mkL (f : Space → Space) (h1 : ∀ x y, f (x + y) = f x + f y) (h2 : ∀ (c : ℝ) x, f (c • x) = c • f x) (h3 : ∀ x, ‖f x‖ ^ 2 = ‖x‖ ^ 2) : Space ≃ₗᵢ[ℝ] Space :=
  LinearIsometry.toLinearIsometryEquiv ⟨⟨⟨f, h1⟩, h2⟩, fun x => (sq_eq_sq₀ (norm_nonneg _) (norm_nonneg _)).1 (h3 x)⟩ rfl
def flp (a b c : ℕ) : Space ≃ₗᵢ[ℝ] Space := mkL (fun x => !₂[(-1) ^ a * x 0, (-1) ^ b * x 1, (-1) ^ c * x 2])
  (fun x y => by ext i; fin_cases i <;> simp [mul_add]) (fun c x => by ext i; /-> i : Fin 3  ⊢ !₂[(-1) ^ a * (c • x).ofLp 0, (-1) ^ b * (c • x).ofLp 1, (-1) ^ c✝ * (c • x).ofLp 2].ofLp i = (c • !₂[(-1) ^ a * x.ofLp 0, (-1) ^ b * x.ofLp 1, (-1) ^ c✝ * x.ofLp 2]).ofLp i -/ fin_cases i <;> simp [mul_left_comm])
  (fun x => by simp [nsq, mul_pow, pow_right_comm (-1 : ℝ) _ 2])
def mI : Iso := (flp 0 1 0).toAffineIsometryEquiv
lemma mI_apply (x) : mI x = !₂[x 0, -x 1, x 2] := by
  change !₂[(-1) ^ 0 * x 0, (-1) ^ 1 * x 1, (-1) ^ 0 * x 2] = _; /-> ⊢ !₂[(-1) ^ 0 * x.ofLp 0, (-1) ^ 1 * x.ofLp 1, (-1) ^ 0 * x.ofLp 2] = !₂[x.ofLp 0, -x.ofLp 1, x.ofLp 2] -/ simp
@[simp] lemma mI_mI (x) : mI (mI x) = x := by ext i; /-> i : Fin 3  ⊢ (mI (mI x)).ofLp i = x.ofLp i -/ fin_cases i <;> simp [mI_apply]
def Par (s : ℝ) (f : Sw) : Prop := pb mI f = s • f
def dbl (g : Mat) : Mat := fun b j => if b % 2 = 1 ∧ j = 4 then -g (b / 2) j else g (b / 2) j
lemma dbl_even (g i) : dbl g (2 * i) = g i := by funext j; /-> j : ℕ  ⊢ dbl g (2 * i) j = g i j -/ simp [dbl]
lemma dbl_pos {g : Mat} {b} : Pos (dbl g b) ↔ Pos (g (b / 2)) := by simp [Pos, dbl]
lemma dbl_odd (g i) : Gs (dbl g (2 * i + 1)) = pb mI (Gs (g i)) := by
  have e : (2 * i + 1) / 2 = i := by omega
  by_cases h : Pos (g i)
  --> h : Pos (g i)
  · ext x; rw [pb_apply, Gs_apply h, Gs_apply (by rwa [dbl_pos, e])]; /-> x : Space  ⊢ Gf (dbl g (2 * i + 1)) x = Gf (g i) (mI x) -/ simp [Gf, qf, dbl, e, mI_apply]
  --> h : ¬Pos (g i)
  · simp [Gs, dbl_pos, e, h]
def two (s : ℝ) (f : ℕ → Sw) (i : ℕ) : Sw := f (2 * i) + s • f (2 * i + 1)
def Sy (s : ℝ) (g : Mat) : ℕ → Sw := two s fun b => Gs (g b)
def f3 (s t : ℝ) (A : Mat) : Mat := fun i j =>
  A (2 * i) (2 * j) + t * A (2 * i) (2 * j + 1) + s * (A (2 * i + 1) (2 * j) + t * A (2 * i + 1) (2 * j + 1))
lemma two_two (b : Sw →ₗ[ℝ] Sw →ₗ[ℝ] ℝ) {n m : ℕ} {f g : ℕ → Sw} {A : Mat} (h : ∀ i < 2 * n, ∀ j < 2 * m, b (f i) (g j) = A i j)
    (s t) {i j} (hi : i < n) (hj : j < m) : b (two s f i) (two t g j) = f3 s t A i j := by
  simp (disch := omega) only [two, f3, map_add, map_smul, LinearMap.add_apply, LinearMap.smul_apply, smul_eq_mul, h]; /-> ⊢ A (2 * i) (2 * j) + s * A (2 * i + 1) (2 * j) + t * (A (2 * i) (2 * j + 1) + s * A (2 * i + 1) (2 * j + 1)) = A (2 * i) (2 * j) + t * A (2 * i) (2 * j + 1) + s * (A (2 * i + 1) (2 * j) + t * A (2 * i + 1) (2 * j + 1)) -/ ring
def uf (s : ℝ) (a : ℕ → ℝ) (b : ℕ) : ℝ := (if b % 2 = 0 then 1 else s) * a (b / 2)
@[simp] lemma uf_even (s a i) : uf s a (2 * i) = a i := by simp [uf]
@[simp] lemma uf_odd (s a i) : uf s a (2 * i + 1) = s * a i := by simp [uf, show (2 * i + 1) / 2 = i by omega]
lemma sum_dbl {M : Type} [AddCommMonoid M] (n) (f : ℕ → M) : ∑ b ∈ range (2 * n), f b = ∑ i ∈ range n, (f (2 * i) + f (2 * i + 1)) := by
  induction n with
  --> ⊢ ∑ b ∈ range (2 * 0), f b = ∑ i ∈ range 0, (f (2 * i) + f (2 * i + 1))
  | zero => rfl
  --> ih : ∑ b ∈ range (2 * n), f b = ∑ i ∈ range n, (f (2 * i) + f (2 * i + 1))
  --> ⊢ ∑ b ∈ range (2 * (n + 1)), f b = ∑ i ∈ range (n + 1), (f (2 * i) + f (2 * i + 1))
  | succ n ih => simp only [Nat.mul_succ, sum_range_succ, ih, add_assoc]
lemma lc_two (n s a f) : lc n a (two s f) = lc (2 * n) (uf s a) f := by
  simp only [lc, sum_dbl, two, uf_even, uf_odd, smul_add, smul_smul, mul_comm s]
lemma BF_f3 (n s A a) : BF n (f3 s s A) a a = BF (2 * n) A (uf s a) (uf s a) := by
  simp only [BF, sum_dbl, f3, uf_even, uf_odd, ← sum_add_distrib]; scong; /-> x✝² : x✝³ ∈ range n;  x✝ : x✝¹ ∈ range n  ⊢ a x✝³ * (A (2 * x✝³) (2 * x✝¹) + s * A (2 * x✝³) (2 * x✝¹ + 1) + s * (A (2 * x✝³ + 1) (2 * x✝¹) + s * A (2 * x✝³ + 1) (2 * x✝¹ + 1))) * a x✝¹ = a x✝³ * A (2 * x✝³) (2 * x✝¹) * a x✝¹ + a x✝³ * A (2 * x✝³) (2 * x✝¹ + 1) * (s * a x✝¹) + (s * a x✝³ * A (2 * x✝³ + 1) (2 * x✝¹) * a x✝¹ + s * a x✝³ * A (2 * x✝³ + 1) (2 * x✝¹ + 1) * (s * a x✝¹)) -/ ring
lemma par_prim {s f} (hs : s * s = 1) (h : Par s f) (g b) : ip (Gs (dbl g b)) f = uf s (fun i => ip (Sy s (dbl g) i) f / 2) b := by
  have e : ∀ y, ip (pb mI y) f = s * ip y f := fun y => by
    --> y : Sw  ⊢ (ip ((pb mI) y)) f = s * (ip y) f
    rw [← ip_pb mI, h, map_smul, smul_eq_mul]; congr 3; ext x; /-> x : Space  ⊢ ((pb mI) ((pb mI) y)) x = y x -/ simp
  obtain ⟨i, rfl | rfl⟩ := b.even_or_odd' <;> simp [Sy, two, dbl_even, dbl_odd, e, ← mul_assoc, hs]
lemma par_Sy {s} (hs : s * s = 1) (g i) : Par s (Sy s (dbl g) i) := by
  ext x; simp [Sy, two, dbl_even, dbl_odd, ← mul_assoc, hs]; /-> x : Space  ⊢ (Gs (g i)) (mI x) + s * (Gs (g i)) x = s * (Gs (g i)) x + (Gs (g i)) (mI x) -/ ring
lemma par_lc {s n c f} (h : ∀ i, Par s (f i)) : Par s (lc n c f) := by
  unfold Par at *; /-> h : ∀ (i : ℕ), (pb mI) (f i) = s • f i  ⊢ (pb mI) (lc n c f) = s • lc n c f -/ simp only [lc, map_sum, map_smul, h, smul_sum, smul_comm s]
def Cut (s : ℝ) (n nh : ℕ) (g : Mat) : Prop := n ≤ nh ∧ ∀ i < nh, Pos (g i) ∧ (i < n ∨ s = -1 ∧ g i 4 = 0)
lemma Cut.zero {s n nh g} (h : Cut s n nh g) {i} (h1 : i < nh) (h2 : ¬i < n) : Sy s (dbl g) i = 0 := by
  obtain ⟨p, k'⟩ := h.2 i h1; obtain ⟨rfl, k⟩ := k'.resolve_left h2
  --> p : Pos (g i);  k : g i 4 = 0;  h : Cut (-1) n nh g;  k' : i < n ∨ -1 = -1 ∧ g i 4 = 0
  --> ⊢ Sy (-1) (dbl g) i = 0
  ext x; /-> x : Space  ⊢ (Sy (-1) (dbl g) i) x = 0 x -/ simp [Sy, two, dbl_even, dbl_odd, Gs_apply p, Gf, qf, k, mI_apply]
lemma Cut.pos {s n nh g} (h : Cut s n nh g) {b} (h1 : b < 2 * nh) : Pos (dbl g b) := dbl_pos.2 (h.2 _ (by omega)).1
lemma Cut.pos' {s n nh g} (h : Cut s n nh g) {b} (h1 : b < 2 * n) : Pos (dbl g b) := h.pos (by have := h.1; /-> this : n ≤ nh  ⊢ b < 2 * nh -/ omega)

def Dm (s : ℝ) (eps : Mat) : Mat := fun b j => (if b % 2 = 0 then 1 else s) * eps (b / 2) j / 2
/-- The moments of the remainder `e` are known. -/
def St (s : ℝ) (n nh : ℕ) (g : Mat) (eps : Mat) (a : ℕ → ℝ) (e : Sw) : Prop :=
  Par s e ∧ ∀ b < 2 * nh, ip (Gs (dbl g b)) e = ∑ j ∈ range n, Dm s eps b j * a j

def InvOk (s : ℝ) (n nh : ℕ) (g eps : Mat) : Prop := (∀ i < nh, i < n ∨ ∀ j < n, eps i j = 0) ∧ Psd n fun i j =>
  tri (fun i j => ∑ k ∈ range n, (f3 s s (fun b d => I7 (dbl g b + dbl g d)) k i + eps k i) * (f3 s s (fun b d => I7 (dbl g b + dbl g d)) k j + eps k j)) i j
    - if i = j then 1 / 10 ^ 30 else 0
theorem split {s n nh g eps} (hs : s * s = 1) (hc : Cut s n nh g) (he : InvOk s n nh g eps) {f} (hf : Par s f) :
    ∃ a e, St s n nh g eps a e ∧ f = lc n a (Sy s (dbl g)) + e := by
  set ψ := Sy s (dbl g)
  --> ⊢ ∃ a e, St s n nh g eps a e ∧ f = lc n a ψ + e
  obtain ⟨A, hA⟩ : ∃ A : Mat, ∀ k j, f3 s s (fun b d => I7 (dbl g b + dbl g d)) k j + eps k j = A k j := ⟨_, fun _ _ => rfl⟩
  let T := Matrix.mulVecLin (Matrix.of fun i j : Fin n => A i j)
  let up : (Fin n → ℝ) → ℕ → ℝ := fun a i => if h : i < n then a ⟨i, h⟩ else 0
  have hT : ∀ a i, T a i = ∑ j ∈ range n, A i j * up a j := fun a i => by simp [T, sum_range, up, Matrix.mulVec, dotProduct]
  have inj : Injective T := by
    rw [injective_iff_map_eq_zero]; intro a ha
    --> a : Fin n → ℝ;  ha : T a = 0  ⊢ a = 0
    have p := he.2 (up a)
    --> p : 0 ≤ BF n (fun i j => tri (fun i j => ∑ k ∈ range n, (f3 s s (fun b d => I7 (dbl g b + dbl g d)) k i + eps k i) * (f3 s s (fun b d => I7 (dbl g b + dbl g d)) k j + eps k j)) i j - if i = j then 1 / 10 ^ 30 else 0) (up a) (up a)
    simp only [hA] at p
    --> p : 0 ≤ BF n (fun i j => tri (fun i j => ∑ x ∈ range n, A x i * A x j) i j - if i = j then 1 / 10 ^ 30 else 0) (up a) (up a)
    rw [BF_sub, BF_tri fun i _ j _ => by simp only [mul_comm], BF_sum, BF_diag, sum_eq_zero fun k hk => by
      --> p : 0 ≤ ∑ k ∈ range n, BF n (fun i j => A k i * A k j) (up a) (up a) - ∑ i ∈ range n, up a i * (1 / 10 ^ 30) * up a i
      --> k : ℕ;  hk : k ∈ range n  ⊢ BF n (fun i j => A k i * A k j) (up a) (up a) = 0
      rw [BF_one, ← hT a ⟨k, mem_range.1 hk⟩, ha, Pi.zero_apply, mul_zero]] at p
    --> p : 0 ≤ 0 - ∑ i ∈ range n, up a i * (1 / 10 ^ 30) * up a i
    funext i
    --> i : Fin n  ⊢ a i = 0 i
    have h := single_le_sum (f := fun i => up a i * (1 / 10 ^ 30) * up a i) (fun i _ => by linarith [mul_self_nonneg (up a i)]) (mem_range.2 i.2)
    --> h : up a ↑i * (1 / 10 ^ 30) * up a ↑i ≤ ∑ x ∈ range n, up a x * (1 / 10 ^ 30) * up a x
    rw [show up a i = a i from dif_pos i.2] at h
    --> h : a i * (1 / 10 ^ 30) * a i ≤ ∑ x ∈ range n, up a x * (1 / 10 ^ 30) * up a x
    exact mul_self_eq_zero.1 (le_antisymm (by linarith) (mul_self_nonneg _))
  obtain ⟨a, ha⟩ := LinearMap.injective_iff_surjective.1 inj fun i => ip (ψ i) f
  --> a : Fin n → ℝ;  ha : T a = fun i => (ip (ψ ↑i)) f
  have hp : Par s (f - lc n (up a) ψ) := by rw [Par, map_sub, hf, par_lc (par_Sy hs g), smul_sub]
  refine ⟨up a, _, ⟨hp, fun b hb => ?_⟩, by abel⟩
  --> b : ℕ;  hb : b < 2 * nh
  --> ⊢ (ip (Gs (dbl g b))) (f - lc n (up a) ψ) = ∑ j ∈ range n, Dm s eps b j * up a j
  rw [par_prim hs hp]
  --> ⊢ uf s (fun i => (ip (Sy s (dbl g) i)) (f - lc n (up a) ψ) / 2) b = ∑ j ∈ range n, Dm s eps b j * up a j
  suffices e : ip (ψ (b / 2)) (f - lc n (up a) ψ) = ∑ j ∈ range n, eps (b / 2) j * up a j by
    --> e : (ip (ψ (b / 2))) (f - lc n (up a) ψ) = ∑ j ∈ range n, eps (b / 2) j * up a j
    rw [uf, e, sum_div, mul_sum]; scong; rw [Dm]; /-> x✝ : x✝¹ ∈ range n  ⊢ (if b % 2 = 0 then 1 else s) * (eps (b / 2) x✝¹ * up a x✝¹ / 2) = (if b % 2 = 0 then 1 else s) * eps (b / 2) x✝¹ / 2 * up a x✝¹ -/ ring
  by_cases h : b / 2 < n
  --> h : b / 2 < n
  · rw [map_sub, ← congrFun ha ⟨_, h⟩, hT, lc_right, ← sum_sub_distrib]
    --> ⊢ ∑ x ∈ range n, (A (↑⟨b / 2, h⟩) x * up a x - (ip (ψ (b / 2))) (ψ x) * up a x) = …
    refine sum_congr rfl fun j hj => ?_
    --> j : ℕ;  hj : j ∈ range n
    --> ⊢ A (↑⟨b / 2, h⟩) j * up a j - (ip (ψ (b / 2))) (ψ j) * up a j = eps (b / 2) j * up a j
    rw [← hA, show ip (ψ (b / 2)) (ψ j) = _ from two_two ip (fun b hb d hd => ip_Gs (hc.pos' hb) (hc.pos' hd)) s s h (mem_range.1 hj)]; /-> ⊢ (f3 s s (fun b d => I7 (dbl g b + dbl g d)) (↑⟨b / 2, h⟩) j + eps (↑⟨b / 2, h⟩) j) * up a j - f3 s s (fun b d => I7 (dbl g b + dbl g d)) (b / 2) j * up a j = eps (b / 2) j * up a j -/ ring
  --> h : ¬b / 2 < n
  · rw [sum_eq_zero fun j hj => by rw [(he.1 _ (by omega)).resolve_left h j (mem_range.1 hj), zero_mul]]
    --> ⊢ (ip (ψ (b / 2))) (f - lc n (up a) ψ) = 0
    simp [ψ, hc.zero (by omega) h]

def Smt (s : ℝ) (g : Mat) (eps : Mat) : Mat := fun b j => I7 (dbl g b + dbl g (2 * j)) + s * I7 (dbl g b + dbl g (2 * j + 1)) + Dm s eps b j
lemma St.mom {s n nh g eps a e} (h : St s n nh g eps a e) (hc : Cut s n nh g) {b} (hb : b < 2 * nh) :
    ip (Gs (dbl g b)) (lc n a (Sy s (dbl g)) + e) = ∑ j ∈ range n, Smt s g eps b j * a j := by
  rw [map_add, h.2 b hb, lc_right, ← sum_add_distrib]
  --> ⊢ ∑ x ∈ range n, ((ip (Gs (dbl g b))) (Sy s (dbl g) x) * a x + Dm s eps b x * a x) = …
  refine sum_congr rfl fun j hj => ?_
  --> j : ℕ;  hj : j ∈ range n
  --> ⊢ (ip (Gs (dbl g b))) (Sy s (dbl g) j) * a j + Dm s eps b j * a j = Smt s g eps b j * a j
  rw [mem_range] at hj
  --> hj : j < n
  rw [Sy, two, map_add, map_smul, ip_Gs (hc.pos hb) (hc.pos' (by omega)), ip_Gs (hc.pos hb) (hc.pos' (by omega)), Smt, smul_eq_mul]; /-> ⊢ (I7 (dbl g b + dbl g (2 * j)) + s * I7 (dbl g b + dbl g (2 * j + 1))) * a j + Dm s eps b j * a j = (I7 (dbl g b + dbl g (2 * j)) + s * I7 (dbl g b + dbl g (2 * j + 1)) + Dm s eps b j) * a j -/ ring

lemma sum_mv (n m : ℕ) (c : ℕ → ℝ) (A : Mat) (a : ℕ → ℝ) :
    ∑ j ∈ range n, (∑ k ∈ range m, c k * A k j) * a j = ∑ k ∈ range m, c k * ∑ j ∈ range n, A k j * a j := by
  simp only [sum_mul, mul_sum, mul_assoc]; /-> ⊢ ∑ x ∈ range n, ∑ x_1 ∈ range m, c x_1 * (A x_1 x * a x) = ∑ x ∈ range m, ∑ i ∈ range n, c x * (A x i * a i) -/ exact sum_comm
lemma BF_sand (n m : ℕ) (N S : Mat) (a) : BF n (fun i j => ∑ k ∈ range m, S k i * ∑ l ∈ range m, N k l * S l j) a a =
    BF m N (fun k => ∑ j ∈ range n, S k j * a j) fun k => ∑ j ∈ range n, S k j * a j := by
  simp only [BF_sum, BF_one, sum_mv]; /-> ⊢ ∑ x ∈ range m, (∑ i ∈ range n, S x i * a i) * ∑ k ∈ range m, N x k * ∑ j ∈ range n, S k j * a j = … -/ simp only [BF, mul_sum (range m), mul_assoc]

lemma resid {K ng : ℕ} {Y C : ℕ → Sw} {YC CC : Mat} (h1 : ∀ k < K, ∀ c < ng, ip (Y k) (C c) = YC k c)
    (h2 : ∀ c < ng, ∀ d < ng, ip (C c) (C d) = CC c d) (L : Mat) (z : ℕ → ℝ) (e : Sw) :
    BF K (fun k l => ∑ c ∈ range ng, L k c * (2 * YC l c - ∑ d ∈ range ng, CC c d * L l d)) z z
      + 2 * ∑ c ∈ range ng, (∑ k ∈ range K, L k c * z k) * ip (C c) e ≤ 2 * ip (lc K z Y) e + ip e e + ip (lc K z Y) (lc K z Y) := by
  set w := fun c => ∑ k ∈ range K, L k c * z k with hw
  have p := ip_nonneg (lc K z Y - lc ng w C + e)
  --> p : 0 ≤ (ip (lc K z Y - lc ng w C + e)) (lc K z Y - lc ng w C + e)
  have e1 : BF K (fun k l => ∑ c ∈ range ng, L k c * (2 * YC l c - ∑ d ∈ range ng, CC c d * L l d)) z z = ip (lc ng w C) ((2 : ℝ) • lc K z Y - lc ng w C) := by
    rw [BF_sum, lc_left]
    --> ⊢ ∑ k ∈ range ng, BF K (fun k_1 l => L k_1 k * (2 * YC l k - ∑ d ∈ range ng, CC k d * L l d)) z z = ∑ i ∈ range ng, w i * (ip (C i)) (2 • lc K z Y - lc ng w C)
    refine sum_congr rfl fun c hc => ?_
    --> c : ℕ;  hc : c ∈ range ng
    --> ⊢ BF K (fun k l => L k c * (2 * YC l c - ∑ d ∈ range ng, CC c d * L l d)) z z = w c * (ip (C c)) (2 • lc K z Y - lc ng w C)
    rw [BF_one, map_sub, map_smul, lc_right, lc_right]
    --> ⊢ (∑ i ∈ range K, L i c * z i) * ∑ j ∈ range K, (2 * YC j c - ∑ d ∈ range ng, CC c d * L j d) * z j = w c * (2 • ∑ i ∈ range K, (ip (C c)) (Y i) * z i - ∑ i ∈ range ng, (ip (C c)) (C i) * w i)
    simp only [sub_mul, sum_sub_distrib, sum_mv, smul_eq_mul]; rw [mul_sum _ _ 2]; congr 2
    --> ⊢ ∑ x ∈ range K, 2 * YC x c * z x = ∑ i ∈ range K, 2 * ((ip (C c)) (Y i) * z i)
    · exact sum_congr rfl fun k hk => by rw [ip_comm, h1 k (mem_range.1 hk) c (mem_range.1 hc), mul_assoc]
    --> ⊢ ∑ k ∈ range ng, CC c k * ∑ j ∈ range K, L j k * z j = ∑ i ∈ range ng, (ip (C c)) (C i) * w i
    · exact sum_congr rfl fun k hk => by rw [h2 c (mem_range.1 hc) k (mem_range.1 hk)]
  rw [e1, ← lc_left ip ng w]
  --> ⊢ (ip (lc ng w C)) (2 • lc K z Y - lc ng w C) + 2 * (ip (lc ng w C)) e ≤ …
  generalize lc K z Y = y at *; generalize lc ng w C = b at *
  --> y b : Sw;  p : 0 ≤ (ip (y - b + e)) (y - b + e);  e1 : … = (ip b) (2 • y - b)
  --> ⊢ (ip b) (2 • y - b) + 2 * (ip b) e ≤ 2 * (ip y) e + (ip e) e + (ip y) y
  simp only [map_add, map_sub, map_smul, LinearMap.add_apply, LinearMap.sub_apply, smul_eq_mul, ip_comm e y, ip_comm e b, ip_comm y b] at p ⊢
  --> p : 0 ≤ (ip y) y - (ip b) y + (ip y) e - ((ip b) y - (ip b) b + (ip b) e) + ((ip y) e - (ip b) e + (ip e) e)
  --> ⊢ 2 * (ip b) y - (ip b) b + 2 * (ip b) e ≤ 2 * (ip y) e + (ip e) e + (ip y) y
  linarith

lemma wgt_cancel {g h : Gp} (p1 : Pos (g - h)) (p2 : Pos h) (e : Sw) : ip (Gs (g - h)) (Ml (Gs h) e) = ip (Gs g) e := by
  have p : Pos g := by simpa using p1.add p2
  simp only [ip_def, Ml_sw, Gs_apply p1, Gs_apply p2, Gs_apply p, ← mul_assoc, ← Gf_add, sub_add_cancel]
lemma wgt_sq {h : Gp} (p : Pos h) (e : Sw) : ip (Ml (Gs h) e) (Ml (Gs h) e) = pot (Gf (h + h)) e := by
  simp only [ip_def, Ml_sw, Gs_apply p, pot, Gf_add]; congr 1; funext x; /-> x : Space  ⊢ Gf h x * e x * (Gf h x * e x) = Gf h x * Gf h x * e x ^ 2 -/ ring
def DC (s t : ℝ) (eps : Mat) (cx : ℕ → ℕ) : Mat := fun c j => Dm s eps (cx (2 * c)) j + t * Dm s eps (cx (2 * c + 1)) j
def MulOk (nh : ℕ) (g : Mat) (h : Gp) (ng : ℕ) (cx : ℕ → ℕ) : Prop := Pos h ∧ ∀ c < 2 * ng, cx c < 2 * nh ∧ Pos (dbl g (cx c) - h)
lemma St.mul {s n nh g eps a e} (H : St s n nh g eps a e) {h ng cx} (hm : MulOk nh g h ng cx) (t) {c} (hc : c < ng) :
    ip (Sy t (fun c => dbl g (cx c) - h) c) (Ml (Gs h) e) = ∑ j ∈ range n, DC s t eps cx c j * a j := by
  have a0 := hm.2 (2 * c) (by omega); have a1 := hm.2 (2 * c + 1) (by omega)
  --> a0 : cx (2 * c) < 2 * nh ∧ Pos (dbl g (cx (2 * c)) - h)
  --> a1 : cx (2 * c + 1) < 2 * nh ∧ Pos (dbl g (cx (2 * c + 1)) - h)
  simp only [Sy, two, map_add, map_smul, LinearMap.add_apply, LinearMap.smul_apply, wgt_cancel a0.2 hm.1, wgt_cancel a1.2 hm.1, H.2 _ a0.1, H.2 _ a1.1,
    DC, add_mul, sum_add_distrib, smul_eq_mul, mul_sum, mul_assoc]

/-- A Gaussian on the mirror plane is listed twice; this is the first of the two places. -/
def cn (g : Mat) (b : ℕ) : ℕ := if g (b / 2) 4 = 0 then 2 * (b / 2) else b
/-- A symmetric table of which only the distinct entries are computed. -/
def memo (g : Mat) (F : Gp → Gp → ℝ) : Mat := fun b d =>
  (fun i j => if j ≤ i ∧ cn g i = i ∧ cn g j = j then F (dbl g i) (dbl g j) else 0) (max (cn g b) (cn g d)) (min (cn g b) (cn g d))
lemma memo_eq (g : Mat) {F : Gp → Gp → ℝ} (h : ∀ x y, F x y = F y x) : memo g F = fun b d => F (dbl g b) (dbl g d) := by
  have a : ∀ b, cn g (cn g b) = cn g b := fun b => by by_cases k : g (b / 2) 4 = 0 <;> simp [cn, k]
  have e : ∀ b, dbl g (cn g b) = dbl g b := fun b => by
    --> b : ℕ  ⊢ dbl g (cn g b) = dbl g b
    funext j; /-> j : ℕ  ⊢ dbl g (cn g b) j = dbl g b j -/ by_cases k : g (b / 2) 4 = 0 <;> by_cases l : j = 4 <;> simp [cn, dbl, k, l]
  funext b d; /-> b d : ℕ  ⊢ memo g F b d = F (dbl g b) (dbl g d) -/ rcases le_total (cn g b) (cn g d) with l | l <;> simp [memo, l, a, e, h (dbl g d)]
def fV (m : ℕ) (c : ℕ → ℝ) (v : Mat) (h x : Gp) : ℝ :=
  ∑ p ∈ range m, c p * (I7 (x + v p) - ∑ q ∈ range m, tri (fun p q => c q * I7 (x + (v p - h + (v q - h)))) p q)
def fY (m : ℕ) (c : ℕ → ℝ) (v : Mat) (h x : Gp) : ℝ := ∑ p ∈ range m, c p * I7 (x + (v p - h))
def QV (s : ℝ) (g : Mat) (eps : Mat) (m : ℕ) (c : ℕ → ℝ) (v : Mat) (h : Gp) (ng : ℕ) (cx : ℕ → ℕ) (t : ℝ) (L : Mat) : Mat := fun i j =>
  f3 s s (tri (memo g fun x y => fV m c v h (x + y))) i j + ∑ k ∈ range ng, L i k *
    (2 * f3 s t (fun b d => fY m c v h (dbl g b + (dbl g (cx d) - h))) j k
      - ∑ d ∈ range ng, f3 t t (fun b d => I7 (dbl g (cx b) - h + (dbl g (cx d) - h))) k d * L j d + 2 * DC s t eps cx k j)

theorem group {s n nh g eps a e} (H : St s n nh g eps a e) (hc : Cut s n nh g) {m v h ng cx} (hm : MulOk nh g h ng cx)
    (hv : ∀ p < m, Pos (v p) ∧ ∀ b < 2 * n, Pos (dbl g b + (v p - h))) (c t L) :
    BF n (QV s g eps m c v h ng cx t L) a a + pot (GS m c v) e - pot (Gf (h + h)) e ≤ pot (GS m c v) (lc n a (Sy s (dbl g)) + e : Sw) := by
  let y : ℕ → Sw := fun b => GLs m c fun p => dbl g b + (v p - h)
  have pv : ∀ p < m, Pos (v p) := fun p hp => (hv p hp).1
  have r := resid (K := n) (ng := ng) (Y := two s y) (C := Sy t fun c => dbl g (cx c) - h)
    (fun k hk d hd => two_two ip (A := fun b d => fY m c v h (dbl g b + (dbl g (cx d) - h))) (fun b hb d hd => by
      --> k : ℕ;  hk : k < n;  hd✝ : d✝ < ng;  b : ℕ;  hb : b < 2 * n;  d : ℕ;  hd : d < 2 * ng
      --> ⊢ (ip (y b)) (Gs ((fun c => dbl g (cx c) - h) d)) = fY m c v h (dbl g b + (dbl g (cx d) - h))
      simp only [y, GLs, lc_left, fY]
      --> ⊢ ∑ i ∈ range m, c i * (ip (Gs (dbl g b + (v i - h)))) (Gs (dbl g (cx d) - h)) = ∑ p ∈ range m, c p * I7 (dbl g b + (dbl g (cx d) - h) + (v p - h))
      exact sum_congr rfl fun p hp => by rw [ip_Gs ((hv p (mem_range.1 hp)).2 b hb) (hm.2 d hd).2, add_right_comm]) s t hk hd)
    (fun k hk d hd => two_two ip (fun b hb d hd => ip_Gs (hm.2 b hb).2 (hm.2 d hd).2) t t hk hd) L a (Ml (Gs h) e)
  rw [sum_congr rfl fun c hc => congrArg _ (H.mul hm t (mem_range.1 hc)), wgt_sq hm.1, lc_two, lc_lc] at r
  have hu : ∀ x, lc n a (Sy s (dbl g)) x = GS (2 * n) (uf s a) (dbl g) x := fun x => by
    --> x : Space  ⊢ (lc n a (Sy s (dbl g))) x = GS (2 * n) (uf s a) (dbl g) x
    rw [Sy, lc_two]; /-> ⊢ (lc (2 * n) (uf s a) fun b => Gs (dbl g b)) x = GS (2 * n) (uf s a) (dbl g) x -/ exact GLs_apply (fun _ hb => hc.pos' hb) x
  have e1 : ip (lc (2 * n) (uf s a) y) (Ml (Gs h) e) = ∫ x, GS m c v x * (lc n a (Sy s (dbl g)) x * e x) := by
    rw [ip_def]; congr 1; funext x
    --> x : Space
    --> ⊢ (lc (2 * n) (uf s a) y) x * ((Ml ⇑(Gs h)) e) x = GS m c v x * ((lc n a (Sy s (dbl g))) x * e x)
    rw [hu, lc_apply, Ml_sw, Gs_apply hm.1, GS.eq_1 (2 * n), sum_mul, sum_mul, mul_sum]
    --> ⊢ ∑ i ∈ range (2 * n), uf s a i * (y i) x * (Gf h x * e x) = ∑ i ∈ range (2 * n), GS m c v x * (uf s a i * Gf (dbl g i) x * e x)
    refine sum_congr rfl fun b hb => ?_
    --> b : ℕ;  hb : b ∈ range (2 * n)
    --> ⊢ uf s a b * (y b) x * (Gf h x * e x) = GS m c v x * (uf s a b * Gf (dbl g b) x * e x)
    rw [GLs_apply fun p hp => (hv p hp).2 b (mem_range.1 hb)]
    --> ⊢ uf s a b * GS m c (fun p => dbl g b + (v p - h)) x * (Gf h x * e x) = …
    simp only [GS, mul_sum, sum_mul, Gf_add, Gf_sub]; scong; have := Gf_pos h x; /-> x✝ : x✝¹ ∈ range m;  this : 0 < Gf h x  ⊢ uf s a b * (c x✝¹ * (Gf (dbl g b) x * (Gf (v x✝¹) x / Gf h x))) * (Gf h x * e x) = c x✝¹ * Gf (v x✝¹) x * (uf s a b * Gf (dbl g b) x * e x) -/ field_simp
  have e2 : ∫ x, GS m c v x * lc n a (Sy s (dbl g)) x ^ 2 = BF (2 * n) (fun b d => ∑ p ∈ range m, c p * I7 (dbl g b + dbl g d + v p)) (uf s a) (uf s a) := by
    rw [GS_int pv (sq_int _), BF_sum]
    --> ⊢ ∑ p ∈ range m, c p * ∫ (x : Space), Gf (v p) x * (lc n a (Sy s (dbl g))) x ^ 2 = ∑ k ∈ range m, BF (2 * n) (fun b d => c k * I7 (dbl g b + dbl g d + v k)) (uf s a) (uf s a)
    refine sum_congr rfl fun p hp => ?_
    --> p : ℕ;  hp : p ∈ range m
    --> ⊢ … = BF (2 * n) (fun b d => c p * I7 (dbl g b + dbl g d + v p)) (uf s a) (uf s a)
    have pp : ∀ b < 2 * n, Pos (dbl g b + v p) := fun b hb => (hc.pos' hb).add (pv p (mem_range.1 hp))
    rw [BF_mul, BF_congr (B := fun b d => ip (Gs (dbl g b)) (Gs (dbl g d + v p))) fun b hb d hd => by rw [ip_Gs (hc.pos' hb) (pp d hd), add_assoc], ← lc_lc, ip_def]
    --> ⊢ … = c p * ∫ (x : Space), (lc (2 * n) (uf s a) fun b => Gs (dbl g b)) x * (lc (2 * n) (uf s a) fun d => Gs (dbl g d + v p)) x
    congr 2; funext x
    --> x : Space
    --> ⊢ Gf (v p) x * (lc n a (Sy s (dbl g))) x ^ 2 = (lc (2 * n) (uf s a) fun b => Gs (dbl g b)) x * (lc (2 * n) (uf s a) fun d => Gs (dbl g d + v p)) x
    rw [hu, ← GLs, ← GLs, GLs_apply pp, GLs_apply fun _ hb => hc.pos' hb]
    --> ⊢ Gf (v p) x * GS (2 * n) (uf s a) (dbl g) x ^ 2 = GS (2 * n) (uf s a) (fun x => dbl g x) x * GS (2 * n) (uf s a) (fun p_1 => dbl g p_1 + v p) x
    simp only [GS, Gf_add, ← mul_assoc, ← sum_mul]; /-> ⊢ Gf (v p) x * (∑ p ∈ range (2 * n), uf s a p * Gf (dbl g p) x) ^ 2 = ((∑ p ∈ range (2 * n), uf s a p * Gf (dbl g p) x) * ∑ i ∈ range (2 * n), uf s a i * Gf (dbl g i) x) * Gf (v p) x -/ ring
  have e3 : BF (2 * n) (fun b d => fV m c v h (dbl g b + dbl g d)) (uf s a) (uf s a) =
      (∫ x, GS m c v x * lc n a (Sy s (dbl g)) x ^ 2) - BF (2 * n) (fun i j => ip (y i) (y j)) (uf s a) (uf s a) := by
    rw [e2, ← BF_sub]
    --> ⊢ … = BF (2 * n) (fun i j => ∑ p ∈ range m, c p * I7 (dbl g i + dbl g j + v p) - (ip (y i)) (y j)) (uf s a) (uf s a)
    refine BF_congr (fun b hb d hd => ?_) _ _
    --> b : ℕ;  hb : b < 2 * n;  d : ℕ;  hd : d < 2 * n
    --> ⊢ fV m c v h (dbl g b + dbl g d) = ∑ p ∈ range m, c p * I7 (dbl g b + dbl g d + v p) - (ip (y b)) (y d)
    simp only [fV, mul_sub, sum_sub_distrib, y, GLs, lc_lc]; congr 1
    --> ⊢ ∑ x ∈ range m, c x * ∑ q ∈ range m, tri (fun p q => c q * I7 (dbl g b + dbl g d + (v p - h + (v q - h)))) x q = BF m (fun i j => (ip (Gs (dbl g b + (v i - h)))) (Gs (dbl g d + (v j - h)))) c c
    rw [BF_congr (B := fun p q => I7 (dbl g b + dbl g d + (v p - h + (v q - h)))) fun p hp q hq => by
      --> p : ℕ;  hp : p < m;  q : ℕ;  hq : q < m
      --> ⊢ (ip (Gs (dbl g b + (v p - h)))) (Gs (dbl g d + (v q - h))) = I7 (dbl g b + dbl g d + (v p - h + (v q - h)))
      rw [ip_Gs ((hv p hp).2 b hb) ((hv q hq).2 d hd), add_add_add_comm], ← BF_tri fun p _ q _ => by rw [add_comm (v p - h)]]
    --> ⊢ … = BF m (tri fun p q => I7 (dbl g b + dbl g d + (v p - h + (v q - h)))) c c
    simp only [BF, mul_sum, tri]; scong; /-> x✝² : x✝³ ∈ range m;  x✝ : x✝¹ ∈ range m  ⊢ (c x✝³ * if x✝³ < x✝¹ then 0 else (if x✝³ = x✝¹ then 1 else 2) * (c x✝¹ * I7 (dbl g b + dbl g d + (v x✝³ - h + (v x✝¹ - h))))) = (c x✝³ * if x✝³ < x✝¹ then 0 else (if x✝³ = x✝¹ then 1 else 2) * I7 (dbl g b + dbl g d + (v x✝³ - h + (v x✝¹ - h)))) * c x✝¹ -/ split_ifs <;> ring
  have bV : Bd (GS m c v) := GS_bd pv
  have e4 : ∀ u : Sw, pot (GS m c v) (u + e : Sw) = (∫ x, GS m c v x * u x ^ 2) + 2 * (∫ x, GS m c v x * (u x * e x)) + pot (GS m c v) e := fun u => by
    --> u : Sw
    --> ⊢ pot (GS m c v) ⇑(u + e) = ((∫ (x : Space), GS m c v x * u x ^ 2) + 2 * ∫ (x : Space), GS m c v x * (u x * e x)) + pot (GS m c v) ⇑e
    have i1 := bV.int (sq_int u); have i2 := (bV.int (sw_int u e)).const_mul 2
    --> i1 : Integrable (fun x => GS m c v x * u x ^ 2) volume
    --> i2 : Integrable (fun x => 2 * (GS m c v x * (u x * e x))) volume
    rw [← integral_const_mul, ← integral_add i1 i2, pot, pot, ← integral_add (i1.fun_add i2) (bV.int (sq_int e))]
    --> ⊢ ∫ (x : Space), GS m c v x * (u + e) x ^ 2 = ∫ (a : Space), GS m c v a * u a ^ 2 + 2 * (GS m c v a * (u a * e a)) + GS m c v a * e a ^ 2 ∂volume
    congr 1; funext x; simp; /-> x : Space  ⊢ GS m c v x * (u x + e x) ^ 2 = GS m c v x * u x ^ 2 + 2 * (GS m c v x * (u x * e x)) + GS m c v x * e x ^ 2 -/ ring
  unfold QV
  --> ⊢ BF n (fun i j => f3 s s (tri (memo g fun x y => fV m c v h (x + y))) i j + ∑ k ∈ range ng, L i k * (2 * f3 s t (fun b d => fY m c v h (dbl g b + (dbl g (cx d) - h))) j k - ∑ d ∈ range ng, f3 t t (fun b d => I7 (dbl g (cx b) - h + (dbl g (cx d) - h))) k d * L j d + 2 * DC s t eps cx k j)) a a + pot (GS m c v) ⇑e - pot (Gf (h + h)) ⇑e ≤ …
  rw [memo_eq g fun x y => by rw [add_comm x]]
  --> ⊢ BF n (fun i j => f3 s s (tri fun b d => fV m c v h (dbl g b + dbl g d)) i j + …) a a + pot (GS m c v) ⇑e - pot (Gf (h + h)) ⇑e ≤ …
  simp only [mul_add (L _ _), sum_add_distrib, BF_add, BF_f3]
  --> ⊢ BF (2 * n) … (uf s a) (uf s a) + (BF n (fun i j => ∑ x ∈ range ng, L i x * (2 * f3 s t … j x - ∑ d ∈ range ng, f3 t t … x d * L j d)) a a + BF n (fun i j => ∑ x ∈ range ng, L i x * (2 * DC s t eps cx x j)) a a) + pot (GS m c v) ⇑e - pot (Gf (h + h)) ⇑e ≤ …
  rw [BF_tri fun b _ d _ => by rw [add_comm], e3, e4, BF_sum _ _ fun k i j => L i k * (2 * _)]
  --> ⊢ (∫ (x : Space), GS m c v x * (lc n a (Sy s (dbl g))) x ^ 2) - BF (2 * n) (fun i j => (ip (y i)) (y j)) (uf s a) (uf s a) + (… + ∑ k ∈ range ng, BF n (fun i j => L i k * (2 * DC s t eps cx k j)) a a) + pot (GS m c v) ⇑e - pot (Gf (h + h)) ⇑e ≤ ((∫ (x : Space), GS m c v x * (lc n a (Sy s (dbl g))) x ^ 2) + 2 * ∫ (x : Space), GS m c v x * ((lc n a (Sy s (dbl g))) x * e x)) + pot (GS m c v) ⇑e
  simp only [mul_left_comm _ (2 : ℝ), BF_mul, BF_one, ← mul_sum]
  --> ⊢ … + (… + 2 * ∑ i ∈ range ng, (∑ i_1 ∈ range n, L i_1 i * a i_1) * ∑ j ∈ range n, DC s t eps cx i j * a j) + pot (GS m c v) ⇑e - pot (Gf (h + h)) ⇑e ≤ …
  linarith

def Cum (s : ℝ) (n nh : ℕ) (g : Mat) (eps : Mat) (c : ℕ → ℝ) (v h : Mat) (k G : ℕ) (Q : Mat) : Prop :=
  (∀ p < k, Pos (v p)) ∧ (∀ p < G, Pos (h p + h p)) ∧ ∀ a e, St s n nh g eps a e →
    BF n Q a a + pot (GS k c v) e - pot (GS G (fun _ => 1) fun p => h p + h p) e ≤ pot (GS k c v) (lc n a (Sy s (dbl g)) + e : Sw)
lemma Cum.zero (s n nh g eps c v h) : Cum s n nh g eps c v h 0 0 fun _ _ => 0 := by simp [Cum, BF_zero, pot, GS]
lemma Cum.step {s n nh g eps c v h k G Q} (H : Cum s n nh g eps c v h k G Q) (hc : Cut s n nh g) (m ng cx t L k' G' Q')
    (hm : MulOk nh g (h G) ng cx ∧ ∀ p < m, Pos (v (k + p)) ∧ ∀ b < 2 * n, Pos (dbl g b + (v (k + p) - h G))) (hk : k' = k + m) (hG : G' = G + 1)
    (hQ : Q' = fun i j => Q i j + QV s g eps m (fun p => c (k + p)) (fun p => v (k + p)) (h G) ng cx t L i j) : Cum s n nh g eps c v h k' G' Q' := by
  subst hk hG hQ
  --> ⊢ Cum s n nh g eps c v h (k + m) (G + 1) fun i j => Q i j + QV s g eps m (fun p => c (k + p)) (fun p => v (k + p)) (h G) ng cx t L i j
  refine ⟨fun p hp => ?_, fun p hp => ?_, fun a e st => ?_⟩
  --> p : ℕ;  hp : p < k + m  ⊢ Pos (v p)
  · by_cases l : p < k
    --> l : p < k
    · exact H.1 p l
    --> l : ¬p < k
    · obtain ⟨q, rfl⟩ := Nat.exists_eq_add_of_le (not_lt.1 l); /-> q : ℕ;  hp : k + q < k + m;  l : ¬k + q < k  ⊢ Pos (v (k + q)) -/ exact (hm.2 q (by omega)).1
  --> p : ℕ;  hp : p < G + 1  ⊢ Pos (h p + h p)
  · rcases Nat.lt_succ_iff_lt_or_eq.1 hp with l | rfl
    --> l : p < G
    exacts [H.2.1 p l, hm.1.1.add hm.1.1]
  --> a : ℕ → ℝ;  e : Sw;  st : St s n nh g eps a e
  --> ⊢ BF n (fun i j => …) a a + pot (GS (k + m) c v) ⇑e - pot (GS (G + 1) (fun x => 1) fun p => h p + h p) ⇑e ≤ pot (GS (k + m) c v) ⇑(lc n a (Sy s (dbl g)) + e)
  have a1 := H.2.2 a e st
  --> a1 : BF n Q a a + pot (GS k c v) ⇑e - pot (GS G (fun x => 1) fun p => h p + h p) ⇑e ≤ pot (GS k c v) ⇑(lc n a (Sy s (dbl g)) + e)
  have a2 := group st hc hm.1 hm.2 (fun p => c (k + p)) t L
  --> a2 : BF n (QV s g eps m (fun p => c (k + p)) (fun p => v (k + p)) (h G) ng cx t L) a a + pot (GS m (fun p => c (k + p)) fun p => v (k + p)) ⇑e - pot (Gf (h G + h G)) ⇑e ≤ pot (GS m (fun p => c (k + p)) fun p => v (k + p)) ⇑(lc n a (Sy s (dbl g)) + e)
  have : (GS (G + 1) (fun _ => 1) fun p => h p + h p) = fun x => GS G (fun _ => 1) (fun p => h p + h p) x + Gf (h G + h G) x := by
    funext x; /-> x : Space  ⊢ GS (G + 1) (fun x => 1) (fun p => h p + h p) x = GS G (fun x => 1) (fun p => h p + h p) x + Gf (h G + h G) x -/ simp [GS, sum_range_succ]
  --> this : (GS (G + 1) (fun x => 1) fun p => h p + h p) = fun x => GS G (fun x => 1) (fun p => h p + h p) x + Gf (h G + h G) x
  rw [this, funext (GS_add k m c v), BF_add, pot_add (GS_bd H.2.1) (hm.1.1.add hm.1.1).bd]
  --> ⊢ BF n Q a a + BF n (QV s g eps m (fun p => c (k + p)) (fun p => v (k + p)) (h G) ng cx t L) a a + pot (fun x => GS k c v x + GS m (fun p => c (k + p)) (fun p => v (k + p)) x) ⇑e - (pot (GS G (fun x => 1) fun p => h p + h p) ⇑e + pot (Gf (h G + h G)) ⇑e) ≤ pot (fun x => GS k c v x + GS m (fun p => c (k + p)) (fun p => v (k + p)) x) ⇑(lc n a (Sy s (dbl g)) + e)
  simp only [pot_add (GS_bd H.1) (GS_bd fun p hp => (hm.2 p hp).1)]
  --> ⊢ … + (pot (GS k c v) ⇑e + pot (GS m (fun p => c (k + p)) fun p => v (k + p)) ⇑e) - … ≤ pot (GS k c v) ⇑(lc n a (Sy s (dbl g)) + e) + pot (GS m (fun p => c (k + p)) fun p => v (k + p)) ⇑(lc n a (Sy s (dbl g)) + e)
  linarith

end

/-! ### Kinetic energy on a slab -/
section

lemma Y7_comm (n k v g h) : Y7 n k v g h = Y7 n k v h g := by
  simp only [Y7, H7, mul_comm (I7 g), add_comm (1 / g _) (1 / h _), ← neg_sub (h _ / h _) (g _ / g _), neg_sq]
lemma Sy_eq (s g i) : Sy s (dbl g) i = Gs (g i) + s • pb mI (Gs (g i)) := by simp only [Sy, two, dbl_even, dbl_odd]

lemma compl {s e} (hs : s * s = 1) (he : Par s e) {nb gb} {t : ℕ → ℝ} {k2 c0 : ℝ} {W : Space → ℝ} (hW : Bd W)
    (hb : ∀ j < nb, Pos (gb j) ∧ gb j 1 = gb j 0 ∧ gb j 2 = gb j 0 ∧ 0 ≤ t j)
    (h1 : ∀ x, 0 ≤ k2 + GS (2 * nb) (fun b => -t (b / 2)) (dbl gb) x)
    (h2 : ∀ x, 0 ≤ c0 + (W x + GS (2 * nb) (fun b => 2 * gb (b / 2) 0 * t (b / 2)) (dbl gb) x)) :
    0 ≤ k2 * kin e e + c0 * ip e e + pot W e + ∑ j ∈ range nb, t j * gb j 0 / I7 (gb j) * ip (Sy s (dbl gb) j) e ^ 2 := by
  have p : ∀ b < 2 * nb, Pos (dbl gb b) := fun b l => dbl_pos.2 (hb _ (by omega)).1
  have a1 : 0 ≤ ∫ x, (k2 + GS (2 * nb) (fun b => -t (b / 2)) (dbl gb) x) * gsq e x := integral_nonneg fun x => mul_nonneg (h1 x) (gsq_nonneg _ _)
  have a2 : 0 ≤ pot (fun x => c0 + (W x + GS (2 * nb) (fun b => 2 * gb (b / 2) 0 * t (b / 2)) (dbl gb) x)) e :=
    integral_nonneg fun x => mul_nonneg (h2 x) (sq_nonneg (e x))
  rw [pot_add (.const _) (hW.add (GS_bd p)), pot_add hW (GS_bd p), pot.eq_1 (GS _ _ _), pot, GS_int p (sq_int _), integral_const_mul, ← ip_self] at a2
  --> a2 : 0 ≤ c0 * (ip e) e + (pot W ⇑e + ∑ p ∈ range (2 * nb), 2 * gb (p / 2) 0 * t (p / 2) * ∫ (x : Space), Gf (dbl gb p) x * e x ^ 2)
  simp only [add_mul] at a1
  --> a1 : 0 ≤ ∫ (x : Space), k2 * gsq e x + GS (2 * nb) (fun b => -t (b / 2)) (dbl gb) x * gsq e x
  rw [integral_add ((gsq_int e).const_mul _) ((GS_bd p).int (gsq_int e)), GS_int p (gsq_int e), integral_const_mul, ← kin_self] at a1
  --> a1 : 0 ≤ k2 * (kin e) e + ∑ p ∈ range (2 * nb), -t (p / 2) * ∫ (x : Space), Gf (dbl gb p) x * gsq e x
  have : ∑ b ∈ range (2 * nb), (-t (b / 2) * (∫ x, Gf (dbl gb b) x * gsq e x) + 2 * gb (b / 2) 0 * t (b / 2) * ∫ x, Gf (dbl gb b) x * e x ^ 2) ≤
      ∑ b ∈ range (2 * nb), t (b / 2) * gb (b / 2) 0 / I7 (gb (b / 2)) * ip (Sy s (dbl gb) (b / 2)) e ^ 2 / 2 := sum_le_sum fun b l => by
    --> b : ℕ;  l : b ∈ range (2 * nb)
    --> ⊢ (-t (b / 2) * ∫ (x : Space), Gf (dbl gb b) x * gsq e x) + 2 * gb (b / 2) 0 * t (b / 2) * ∫ (x : Space), Gf (dbl gb b) x * e x ^ 2 ≤ t (b / 2) * gb (b / 2) 0 / I7 (gb (b / 2)) * (ip (Sy s (dbl gb) (b / 2))) e ^ 2 / 2
    rw [mem_range] at l
    --> l : b < 2 * nb
    obtain ⟨q0, q1, q2, q3⟩ := hb (b / 2) (by omega)
    --> q0 : Pos (gb (b / 2));  q1 : gb (b / 2) 1 = gb (b / 2) 0;  q2 : gb (b / 2) 2 = gb (b / 2) 0
    --> q3 : 0 ≤ t (b / 2)
    have := poincare (p b l) (by simpa [dbl]) (by simpa [dbl]) e
    --> this : ∫ (x : Space), Gf (dbl gb b) x * e x ^ 2 ≤ (ip (Gs (dbl gb b))) e ^ 2 / I7 (dbl gb b) + (2 * dbl gb b 0)⁻¹ * ∫ (x : Space), Gf (dbl gb b) x * gsq e x
    have e1 : I7 (dbl gb b) = I7 (gb (b / 2)) := by by_cases h : b % 2 = 1 <;> simp [I7, dbl, h]
    have e2 : ip (Gs (dbl gb b)) e ^ 2 = ip (Sy s (dbl gb) (b / 2)) e ^ 2 / 4 := by
      rw [par_prim hs he, uf, mul_pow]; /-> ⊢ (if b % 2 = 0 then 1 else s) ^ 2 * ((ip (Sy s (dbl gb) (b / 2))) e / 2) ^ 2 = … -/ split_ifs <;> simp only [sq s, hs, one_pow] <;> ring
    rw [e1, e2, show dbl gb b 0 = gb (b / 2) 0 by simp [dbl]] at this
    --> this : … ≤ (ip (Sy s (dbl gb) (b / 2))) e ^ 2 / 4 / I7 (gb (b / 2)) + (2 * gb (b / 2) 0)⁻¹ * …
    have q := q0.1
    --> q : 0 < gb (b / 2) 0
    refine (add_le_add le_rfl (mul_le_mul_of_nonneg_left this (by positivity))).trans (le_of_eq ?_)
    --> ⊢ … + 2 * gb (b / 2) 0 * t (b / 2) * ((ip (Sy s (dbl gb) (b / 2))) e ^ 2 / 4 / I7 (gb (b / 2)) + (2 * gb (b / 2) 0)⁻¹ * ∫ (x : Space), Gf (dbl gb b) x * gsq e x) = …
    field_simp; /-> ⊢ t (b / 2) * 2 * (-((∫ (x : Space), Gf (dbl gb b) x * gsq e x) * 4) + (2 * gb (b / 2) 0 * (ip (Sy s (dbl gb) (b / 2))) e ^ 2 / I7 (gb (b / 2)) + (∫ (x : Space), Gf (dbl gb b) x * gsq e x) * 4)) = t (b / 2) * gb (b / 2) 0 * (ip (Sy s (dbl gb) (b / 2))) e ^ 2 * 4 / I7 (gb (b / 2)) -/ ring
  rw [sum_add_distrib] at this
  --> this : (∑ x ∈ range (2 * nb), -t (x / 2) * ∫ (x_1 : Space), Gf (dbl gb x) x_1 * gsq e x_1) + ∑ x ∈ range (2 * nb), 2 * gb (x / 2) 0 * t (x / 2) * ∫ (x_1 : Space), Gf (dbl gb x) x_1 * e x_1 ^ 2 ≤ …
  replace this := this.trans (sum_dbl _ _).le
  --> this : … ≤ ∑ i ∈ range nb, (t (2 * i / 2) * gb (2 * i / 2) 0 / I7 (gb (2 * i / 2)) * (ip (Sy s (dbl gb) (2 * i / 2))) e ^ 2 / 2 + t ((2 * i + 1) / 2) * gb ((2 * i + 1) / 2) 0 / I7 (gb ((2 * i + 1) / 2)) * (ip (Sy s (dbl gb) ((2 * i + 1) / 2))) e ^ 2 / 2)
  simp only [show ∀ i : ℕ, 2 * i / 2 = i by omega, show ∀ i : ℕ, (2 * i + 1) / 2 = i by omega, add_halves] at this
  --> this : … ≤ ∑ x ∈ range nb, t x * gb x 0 / I7 (gb x) * (ip (Sy s (dbl gb) x)) e ^ 2
  linarith

def QK0 (nb n : ℕ) (k1 c : ℝ) (eps : Mat) (f : ℕ → ℝ) (QA S Y Z : Mat) : Mat := fun i j =>
  (if i < nb ∨ j < nb then 0 else QA (i - nb) (j - nb)) + (if i = j then f i else 0) + f i * (2 * c * S i j - Y i j * f j / k1)
  + ∑ k ∈ range n, Z i k * (2 * c * S (nb + k) j + (if j < nb then 0 else 2 * eps k (j - nb))
    - (2 * (Y (nb + k) j * f j) + ∑ l ∈ range n, Y (nb + k) (nb + l) * Z j l) / k1)

lemma kin_alg {nb n k1 c eps f QA S Y Z} (hk : 0 < k1) (hY : ∀ i j, Y i j = Y j i) (p : Psd (nb + n) (QK0 nb n k1 c eps (cat nb f fun _ => 0) QA S Y Z))
    (a m U : ℕ → ℝ) (R : ℝ) (hm : ∀ k < n, m (nb + k) = ∑ j ∈ range n, eps k j * a j) (hU : ∀ i < nb + n, ∑ j ∈ range (nb + n), S i j * cat nb m a j = U i)
    (du : ∀ b : ℕ → ℝ, 2 * ∑ i ∈ range (nb + n), b i * (k1 * (m i + c * U i)) ≤ k1 * k1 * R + BF (nb + n) Y b b) :
    ∑ j ∈ range nb, f j * m j ^ 2 ≤ k1 * R + BF n QA a a := by
  set w := cat nb m a with hw
  set f' := cat nb f fun _ => 0 with hf
  set z := fun k => ∑ i ∈ range (nb + n), Z i k * w i with hz
  have sp : ∀ F : ℕ → ℝ, ∑ i ∈ range (nb + n), (f' i * w i + cat nb (fun _ => 0) z i) * F i =
      ∑ i ∈ range (nb + n), f' i * w i * F i + ∑ k ∈ range n, z k * F (nb + k) := fun F => by
    --> F : ℕ → ℝ
    --> ⊢ ∑ i ∈ range (nb + n), (f' i * w i + cat nb (fun x => 0) z i) * F i = ∑ i ∈ range (nb + n), f' i * w i * F i + ∑ k ∈ range n, z k * F (nb + k)
    simp only [add_mul, sum_add_distrib]; congr 1
    --> ⊢ ∑ x ∈ range (nb + n), cat nb (fun x => 0) z x * F x = ∑ k ∈ range n, z k * F (nb + k)
    rw [sum_range_add, sum_eq_zero fun i hi => by rw [cat_l (mem_range.1 hi), zero_mul]]; /-> ⊢ 0 + ∑ x ∈ range n, cat nb (fun x => 0) z (nb + x) * F (nb + x) = ∑ k ∈ range n, z k * F (nb + k) -/ simp
  --> sp : ∀ (F : ℕ → ℝ), ∑ i ∈ range (nb + n), (f' i * w i + cat nb (fun x => 0) z i) * F i = ∑ i ∈ range (nb + n), f' i * w i * F i + ∑ k ∈ range n, z k * F (nb + k)
  set A := fun i => ∑ j ∈ range (nb + n), f' j * w j * Y i j with hA
  set C := fun i => ∑ l ∈ range n, z l * Y i (nb + l) with hC
  have d := du fun i => f' i * w i + cat nb (fun _ => 0) z i
  --> d : 2 * ∑ i ∈ range (nb + n), (f' i * w i + cat nb (fun x => 0) z i) * (k1 * (m i + c * U i)) ≤ k1 * k1 * R + BF (nb + n) Y (fun i => f' i * w i + cat nb (fun x => 0) z i) fun i => f' i * w i + cat nb (fun x => 0) z i
  have bf : ∀ b, BF (nb + n) Y b b = ∑ i ∈ range (nb + n), b i * ∑ j ∈ range (nb + n), b j * Y i j := fun b => by
    --> b : ℕ → ℝ  ⊢ BF (nb + n) Y b b = ∑ i ∈ range (nb + n), b i * ∑ j ∈ range (nb + n), b j * Y i j
    simp only [BF, mul_sum]; scong; /-> x✝² : x✝³ ∈ range (nb + n);  x✝ : x✝¹ ∈ range (nb + n)  ⊢ b x✝³ * Y x✝³ x✝¹ * b x✝¹ = b x✝³ * (b x✝¹ * Y x✝³ x✝¹) -/ ring
  rw [bf] at d; simp only [sp] at d
  --> d : 2 * (∑ i ∈ range (nb + n), f' i * w i * (k1 * (m i + c * U i)) + ∑ k ∈ range n, z k * (k1 * (m (nb + k) + c * U (nb + k)))) ≤ k1 * k1 * R + (∑ i ∈ range (nb + n), f' i * w i * (∑ i_1 ∈ range (nb + n), f' i_1 * w i_1 * Y i i_1 + ∑ k ∈ range n, z k * Y i (nb + k)) + ∑ k ∈ range n, z k * (∑ i ∈ range (nb + n), f' i * w i * Y (nb + k) i + ∑ k_1 ∈ range n, z k_1 * Y (nb + k) (nb + k_1)))
  change _ ≤ _ + (∑ i ∈ _, _ * (A i + C i) + ∑ k ∈ _, _ * (A (nb + k) + C (nb + k))) at d
  --> d : … ≤ k1 * k1 * R + (∑ i ∈ range (nb + n), f' i * w i * (A i + C i) + ∑ k ∈ range n, z k * (A (nb + k) + C (nb + k)))
  have sw : ∑ i ∈ range (nb + n), f' i * w i * C i = ∑ k ∈ range n, z k * A (nb + k) := by
    simp only [hA, hC, mul_sum]; rw [sum_comm]; scong; rw [hY]; /-> x✝² : x✝³ ∈ range n;  x✝ : x✝¹ ∈ range (nb + n)  ⊢ f' x✝¹ * w x✝¹ * (z x✝³ * Y (nb + x✝³) x✝¹) = z x✝³ * (f' x✝¹ * w x✝¹ * Y (nb + x✝³) x✝¹) -/ ring
  have e0 : BF (nb + n) (fun i j => if i < nb ∨ j < nb then 0 else QA (i - nb) (j - nb)) w w = BF n QA a a := by
    rw [BF_congr (B := blk nb (fun _ _ => 0) (fun _ _ => 0) (fun _ _ => 0) QA) fun i _ j _ => by unfold blk; grind, BF_blk]; /-> ⊢ BF nb (fun x x_1 => 0) m m + ∑ i ∈ range nb, ∑ j ∈ range n, m i * 0 * a j + (∑ i ∈ range n, ∑ j ∈ range nb, a i * 0 * m j + BF n QA a a) = BF n QA a a -/ simp [BF_zero]
  have e1 : BF (nb + n) (fun i j => f' i * (2 * c * S i j - Y i j * f' j / k1)) w w = ∑ i ∈ range (nb + n), f' i * w i * (2 * c * U i - A i / k1) :=
    sum_congr rfl fun i hi => by
      --> i : ℕ;  hi : i ∈ range (nb + n)
      --> ⊢ ∑ j ∈ range (nb + n), w i * (fun i j => f' i * (2 * c * S i j - Y i j * f' j / k1)) i j * w j = f' i * w i * (2 * c * U i - A i / k1)
      simp only [← hU i (mem_range.1 hi), hA, mul_sum, sum_div, ← sum_sub_distrib]; scong; /-> x✝ : x✝¹ ∈ range (nb + n)  ⊢ w i * (f' i * (2 * c * S i x✝¹ - Y i x✝¹ * f' x✝¹ / k1)) * w x✝¹ = f' i * w i * (2 * c * (S i x✝¹ * w x✝¹) - f' x✝¹ * w x✝¹ * Y i x✝¹ / k1) -/ ring
  have e2 : ∀ k ∈ range n, ∑ j ∈ range (nb + n), (2 * c * S (nb + k) j + (if j < nb then 0 else 2 * eps k (j - nb))
      - (2 * (Y (nb + k) j * f' j) + ∑ l ∈ range n, Y (nb + k) (nb + l) * Z j l) / k1) * w j =
      2 * c * U (nb + k) + 2 * m (nb + k) - (2 * A (nb + k) + C (nb + k)) / k1 := fun k hk => by
    --> k : ℕ;  hk : k ∈ range n
    --> ⊢ ∑ j ∈ range (nb + n), ((2 * c * S (nb + k) j + if j < nb then 0 else 2 * eps k (j - nb)) - (2 * (Y (nb + k) j * f' j) + ∑ l ∈ range n, Y (nb + k) (nb + l) * Z j l) / k1) * w j = 2 * c * U (nb + k) + 2 * m (nb + k) - (2 * A (nb + k) + C (nb + k)) / k1
    rw [mem_range] at hk
    --> hk : k < n
    simp only [sub_mul, add_mul, div_mul_eq_mul_div, sum_add_distrib, sum_sub_distrib, ← sum_div, sum_mv]
    --> ⊢ ∑ x ∈ range (nb + n), 2 * c * S (nb + k) x * w x + ∑ x ∈ range (nb + n), (if x < nb then 0 else 2 * eps k (x - nb)) * w x - (∑ x ∈ range (nb + n), 2 * (Y (nb + k) x * f' x) * w x + ∑ k_1 ∈ range n, Y (nb + k) (nb + k_1) * ∑ j ∈ range (nb + n), Z j k_1 * w j) / k1 = …
    rw [← hU _ (by omega), hm k hk]; congr 2
    --> ⊢ ∑ x ∈ range (nb + n), 2 * c * S (nb + k) x * w x = 2 * c * ∑ j ∈ range (nb + n), S (nb + k) j * w j
    · simp only [mul_sum, mul_assoc]
    --> ⊢ ∑ x ∈ range (nb + n), (if x < nb then 0 else 2 * eps k (x - nb)) * w x = 2 * ∑ j ∈ range n, eps k j * a j
    · rw [sum_range_add, sum_eq_zero fun j hj => by rw [if_pos (mem_range.1 hj), zero_mul]]; /-> ⊢ 0 + ∑ x ∈ range n, (if nb + x < nb then 0 else 2 * eps k (nb + x - nb)) * w (nb + x) = 2 * ∑ j ∈ range n, eps k j * a j -/ simp [hw, mul_assoc, mul_sum]
    --> ⊢ … + … = 2 * A (nb + k) + C (nb + k)
    · simp only [hA, hC]; rw [mul_sum]; /-> ⊢ … = ∑ i ∈ range (nb + n), 2 * (f' i * w i * Y (nb + k) i) + ∑ l ∈ range n, z l * Y (nb + k) (nb + l) -/ congr 1 <;> scong <;> ring
  have e3 : ∀ F : ℕ → ℝ, (∀ i < nb, F i = m i) → ∑ i ∈ range (nb + n), f' i * w i * F i = ∑ j ∈ range nb, f j * m j ^ 2 := fun F h => by
    --> F : ℕ → ℝ;  h : ∀ i < nb, F i = m i
    --> ⊢ ∑ i ∈ range (nb + n), f' i * w i * F i = ∑ j ∈ range nb, f j * m j ^ 2
    rw [sum_range_add]; simp only [hf, hw, cat_r, zero_mul, sum_const_zero, add_zero]
    --> ⊢ ∑ x ∈ range nb, cat nb f (fun x => 0) x * cat nb m a x * F x = ∑ j ∈ range nb, f j * m j ^ 2
    exact sum_congr rfl fun i hi => by rw [mem_range] at hi; rw [cat_l hi, cat_l hi, h i hi]; /-> i : ℕ;  hi : i < nb  ⊢ f i * m i * m i = f i * m i ^ 2 -/ ring
  have q := p w
  --> q : 0 ≤ BF (nb + n) (QK0 nb n k1 c eps f' QA S Y Z) w w
  unfold QK0 at q
  --> q : 0 ≤ BF (nb + n) (fun i j => ((if i < nb ∨ j < nb then 0 else QA (i - nb) (j - nb)) + if i = j then f' i else 0) + f' i * (2 * c * S i j - Y i j * f' j / k1) + ∑ k ∈ range n, Z i k * ((2 * c * S (nb + k) j + if j < nb then 0 else 2 * eps k (j - nb)) - (2 * (Y (nb + k) j * f' j) + ∑ l ∈ range n, Y (nb + k) (nb + l) * Z j l) / k1)) w w
  rw [BF_add, BF_add, BF_add, e0, e1, BF_diag, BF_sum] at q
  --> q : 0 ≤ BF n QA a a + ∑ i ∈ range (nb + n), w i * f' i * w i + ∑ i ∈ range (nb + n), f' i * w i * (2 * c * U i - A i / k1) + ∑ k ∈ range n, BF (nb + n) (fun i j => …) w w
  simp only [BF_one, mul_comm (w _) (f' _)] at q
  --> q : 0 ≤ BF n QA a a + ∑ x ∈ range (nb + n), f' x * w x * w x + … + ∑ x ∈ range n, (∑ i ∈ range (nb + n), Z i x * w i) * ∑ j ∈ range (nb + n), ((2 * c * S (nb + x) j + if j < nb then 0 else 2 * eps x (j - nb)) - (2 * (Y (nb + x) j * f' j) + ∑ l ∈ range n, Y (nb + x) (nb + l) * Z j l) / k1) * w j
  rw [sum_congr rfl fun k hk => congrArg _ (e2 k hk), e3 w fun i hi => cat_l hi _ _] at q
  --> q : 0 ≤ BF n QA a a + ∑ j ∈ range nb, f j * m j ^ 2 + … + ∑ k ∈ range n, (∑ i ∈ range (nb + n), Z i k * w i) * (2 * c * U (nb + k) + 2 * m (nb + k) - (2 * A (nb + k) + C (nb + k)) / k1)
  have e4 := e3 m fun _ _ => rfl
  --> e4 : ∑ i ∈ range (nb + n), f' i * w i * m i = ∑ j ∈ range nb, f j * m j ^ 2
  refine le_of_mul_le_mul_left ?_ hk
  --> ⊢ k1 * ∑ j ∈ range nb, f j * m j ^ 2 ≤ k1 * (k1 * R + BF n QA a a)
  have q := mul_nonneg hk.le q
  --> q : 0 ≤ k1 * (… + …)
  have t1 : k1 * ∑ i ∈ range (nb + n), f' i * w i * (2 * c * U i - A i / k1) + 2 * k1 * ∑ i ∈ range (nb + n), f' i * w i * m i + ∑ i ∈ range (nb + n), f' i * w i * (A i + C i) =
      2 * ∑ i ∈ range (nb + n), f' i * w i * (k1 * (m i + c * U i)) + ∑ i ∈ range (nb + n), f' i * w i * C i := by
    simp only [mul_sum, ← sum_add_distrib]; scong; field_simp; /-> x✝ : x✝¹ ∈ range (nb + n)  ⊢ f' x✝¹ * w x✝¹ * (k1 * 2 * c * U x✝¹ - A x✝¹ + k1 * 2 * m x✝¹ + (A x✝¹ + C x✝¹)) = f' x✝¹ * w x✝¹ * (k1 * 2 * (m x✝¹ + c * U x✝¹) + C x✝¹) -/ ring
  have t2 : k1 * ∑ k ∈ range n, z k * (2 * c * U (nb + k) + 2 * m (nb + k) - (2 * A (nb + k) + C (nb + k)) / k1) + ∑ k ∈ range n, z k * A (nb + k)
      + ∑ k ∈ range n, z k * (A (nb + k) + C (nb + k)) = 2 * ∑ k ∈ range n, z k * (k1 * (m (nb + k) + c * U (nb + k))) := by
    simp only [mul_sum, ← sum_add_distrib]; scong; field_simp; /-> x✝ : x✝¹ ∈ range n  ⊢ z x✝¹ * (k1 * 2 * (c * U (nb + x✝¹) + m (nb + x✝¹)) - (2 * A (nb + x✝¹) + C (nb + x✝¹)) + A (nb + x✝¹) + (A (nb + x✝¹) + C (nb + x✝¹))) = k1 * z x✝¹ * 2 * (m (nb + x✝¹) + c * U (nb + x✝¹)) -/ ring
  rw [e4] at t1
  --> t1 : … + 2 * k1 * ∑ j ∈ range nb, f j * m j ^ 2 + … = …
  linarith

/-- The same as `f3 s s`, for a symmetric function that the mirror preserves. -/
def half (s : ℝ) (g : Mat) (F : Gp → Gp → ℝ) : Mat := fun i j =>
  let A := fun i j => if j ≤ i then F (dbl g (2 * i)) (dbl g (2 * j)) else 0
  let C := fun i j => if j ≤ i then (if g i 4 = 0 ∨ g j 4 = 0 then A i j else F (dbl g (2 * i)) (dbl g (2 * j + 1))) else 0
  2 * (A (max i j) (min i j) + s * C (max i j) (min i j))
lemma half_eq {s} (hs : s * s = 1) (g n k v) : half s g (Y7 n k v) = f3 s s fun b d => Y7 n k v (dbl g b) (dbl g d) := by
  let mi : Gp → Gp := fun g j => if j = 4 then -g j else g j
  have e1 : ∀ i, dbl g (2 * i + 1) = mi (g i) := fun i => by funext j; /-> i j : ℕ  ⊢ dbl g (2 * i + 1) j = mi (g i) j -/ simp [dbl, mi, show (2 * i + 1) / 2 = i by omega]
  have e2 : ∀ x y, Y7 n k v (mi x) y = Y7 n k v x (mi y) := fun x y => by
    --> x y : Gp  ⊢ Y7 n k v (mi x) y = Y7 n k v x (mi y)
    simp [Y7, H7, I7, mi, show (-x 4 / x 1 - y 4 / y 1) ^ 2 = (x 4 / x 1 - -y 4 / y 1) ^ 2 by ring]
  have e3 : ∀ x, mi (mi x) = x := fun x => by funext j; /-> x : Gp;  j : ℕ  ⊢ mi (mi x) j = x j -/ by_cases h : j = 4 <;> simp [mi, h]
  have e4 : ∀ x y : Gp, (if x 4 = 0 ∨ y 4 = 0 then Y7 n k v x y else Y7 n k v x (mi y)) = Y7 n k v x (mi y) := fun x y => by
    --> x y : Gp  ⊢ (if x 4 = 0 ∨ y 4 = 0 then Y7 n k v x y else Y7 n k v x (mi y)) = Y7 n k v x (mi y)
    have z : ∀ x : Gp, x 4 = 0 → mi x = x := fun x h => by funext j; /-> h : x 4 = 0;  j : ℕ  ⊢ mi x j = x j -/ by_cases l : j = 4 <;> simp [mi, h, l]
    rw [ite_eq_right_iff]; rintro (h | h)
    --> h : x 4 = 0  ⊢ Y7 n k v x y = Y7 n k v x (mi y)
    · rw [← e2, z x h]
    --> h : y 4 = 0  ⊢ Y7 n k v x y = Y7 n k v x (mi y)
    · rw [z y h]
  funext i j
  --> i j : ℕ  ⊢ half s g (Y7 n k v) i j = f3 s s (fun b d => Y7 n k v (dbl g b) (dbl g d)) i j
  simp only [half, f3, dbl_even, e1, min_le_max, if_true, e4, e2, e3]
  --> ⊢ 2 * (Y7 n k v (g (max i j)) (g (min i j)) + s * Y7 n k v (g (max i j)) (mi (g (min i j)))) = Y7 n k v (g i) (g j) + s * Y7 n k v (g i) (mi (g j)) + s * (Y7 n k v (g i) (mi (g j)) + s * Y7 n k v (g i) (g j))
  rcases le_total i j with l | l
  --> l : i ≤ j
  · rw [max_eq_right l, min_eq_left l, Y7_comm n k v (g j), Y7_comm n k v (g j), e2]; /-> ⊢ 2 * (Y7 n k v (g i) (g j) + s * Y7 n k v (g i) (mi (g j))) = … -/ linear_combination -Y7 n k v (g i) (g j) * hs
  --> l : j ≤ i
  · rw [max_eq_left l, min_eq_right l]; linear_combination -Y7 n k v (g i) (g j) * hs
def QK (s : ℝ) (n : ℕ) (g : Mat) (eps : Mat) (nb : ℕ) (gb : Mat) (t : ℕ → ℝ) (kp k1 lam : ℝ) (nk : ℕ) (k v : ℕ → ℝ) (Q Z : Mat) : Mat :=
  QK0 nb n k1 (kp / k1) eps (cat nb (fun j => t j * gb j 0 / I7 (gb j)) fun _ => 0)
    (fun i j => Q i j + kp * (1 - kp / k1) * f3 s s (fun b d => K7 (dbl g b) (dbl g d) + lam * I7 (dbl g b + dbl g d)) i j)
    (fun i j => if j < nb then 0 else f3 s s (fun b d => I7 (dbl (cat2 nb gb g) b + dbl (cat2 nb gb g) d)) i j)
    (half s (cat2 nb gb g) (Y7 nk k v)) Z

theorem kinetic_piece {s n nh g eps a e} (hs : s * s = 1) (H : St s n nh g eps a e) (hc : Cut s n nh g) {nb gb t kp k1 lam nk k v Q Z} (hk : 0 < k1)
    (hK : KerOk nk k v lam) (hb : ∀ j < nb, Pos (gb j)) (p : Psd (nb + n) (QK s n g eps nb gb t kp k1 lam nk k v Q Z)) {F} (hF : F = lc n a (Sy s (dbl g)) + e) :
    (kp - k1) * (kin e e + lam * ip e e) + ∑ j ∈ range nb, t j * gb j 0 / I7 (gb j) * ip (Sy s (dbl gb) j) e ^ 2 ≤ kp * (kin F F + lam * ip F F) + BF n Q a a := by
  set u := lc n a (Sy s (dbl g)) with hu
  set ga := cat2 nb gb g with hg
  have pa : ∀ b < 2 * (nb + n), Pos (dbl ga b) := fun b l => by
    --> b : ℕ;  l : b < 2 * (nb + n)  ⊢ Pos (dbl ga b)
    rw [dbl_pos]; unfold Pos ga cat2
    --> ⊢ (0 < if b / 2 < nb then gb (b / 2) 0 else g (b / 2 - nb) 0) ∧ (0 < if b / 2 < nb then gb (b / 2) 1 else g (b / 2 - nb) 1) ∧ 0 < if b / 2 < nb then gb (b / 2) 2 else g (b / 2 - nb) 2
    by_cases h : b / 2 < nb <;> simp only [h, if_true, if_false]
    --> h : b / 2 < nb  ⊢ 0 < gb (b / 2) 0 ∧ 0 < gb (b / 2) 1 ∧ 0 < gb (b / 2) 2
    exacts [hb _ h, (hc.2 _ (by have := hc.1; omega)).1]
  have sr : ∀ k, Sy s (dbl ga) (nb + k) = Sy s (dbl g) k := fun k => by simp [Sy_eq, hg]
  rw [QK, half_eq hs] at p
  --> p : Psd (nb + n) (QK0 nb n k1 (kp / k1) eps (cat nb (fun j => t j * gb j 0 / I7 (gb j)) fun x => 0) (fun i j => Q i j + kp * (1 - kp / k1) * f3 s s (fun b d => K7 (dbl g b) (dbl g d) + lam * I7 (dbl g b + dbl g d)) i j) (fun i j => if j < nb then 0 else f3 s s (fun b d => I7 (dbl (cat2 nb gb g) b + dbl (cat2 nb gb g) d)) i j) (f3 s s fun b d => Y7 nk k v (dbl (cat2 nb gb g) b) (dbl (cat2 nb gb g) d)) Z)
  have := kin_alg hk (fun i j => by simp only [f3, Y7_comm _ _ _ (dbl _ (2 * i)), Y7_comm _ _ _ (dbl _ (2 * i + 1))]; ring) p a
    (fun i => ip (Sy s (dbl ga) i) e) (fun i => ip (Sy s (dbl ga) i) u) ((kin + lam • ip) (e + (kp / k1) • u) (e + (kp / k1) • u))
    (fun k l => by
      --> hK : KerOk nk k✝ v lam
      --> p : Psd (nb + n) (QK0 nb n k1 (kp / k1) eps … … … (f3 s s fun b d => Y7 nk k✝ v (dbl (cat2 nb gb g) b) (dbl (cat2 nb gb g) d)) Z)
      --> k : ℕ;  l : k < n  ⊢ (ip (Sy s (dbl ga) (nb + k))) e = ∑ j ∈ range n, eps k j * a j
      have := hc.1
      --> this : n ≤ nh
      rw [sr, Sy, two, map_add, map_smul, LinearMap.add_apply, LinearMap.smul_apply, H.2 _ (by omega), H.2 _ (by omega)]
      --> ⊢ ∑ j ∈ range n, Dm s eps (2 * k) j * a j + s • ∑ j ∈ range n, Dm s eps (2 * k + 1) j * a j = ∑ j ∈ range n, eps k j * a j
      rw [smul_sum, ← sum_add_distrib]; refine sum_congr rfl fun j _ => ?_
      --> j : ℕ;  x✝ : j ∈ range n
      --> ⊢ Dm s eps (2 * k) j * a j + s • (Dm s eps (2 * k + 1) j * a j) = eps k j * a j
      simp [Dm, show (2 * k + 1) / 2 = k by omega]; /-> ⊢ eps k j / 2 * a j + s * (s * eps k j / 2 * a j) = eps k j * a j -/ linear_combination eps k j * a j / 2 * hs)
    (fun i l => by
      --> i : ℕ;  l : i < nb + n
      --> ⊢ ∑ j ∈ range (nb + n), (if j < nb then 0 else f3 s s (fun b d => I7 (dbl (cat2 nb gb g) b + dbl (cat2 nb gb g) d)) i j) * cat nb (fun i => (ip (Sy s (dbl ga) i)) e) a j = (ip (Sy s (dbl ga) i)) u
      rw [sum_range_add, sum_eq_zero fun j hj => by rw [if_pos (mem_range.1 hj), zero_mul], zero_add, hu, lc_right]
      --> ⊢ ∑ x ∈ range n, (if nb + x < nb then 0 else f3 s s … i (nb + x)) * cat nb (fun i => (ip (Sy s (dbl ga) i)) e) a (nb + x) = ∑ i_1 ∈ range n, (ip (Sy s (dbl ga) i)) (Sy s (dbl g) i_1) * a i_1
      refine sum_congr rfl fun j hj => ?_
      --> j : ℕ;  hj : j ∈ range n
      --> ⊢ (if nb + j < nb then 0 else f3 s s … i (nb + j)) * cat nb (fun i => (ip (Sy s (dbl ga) i)) e) a (nb + j) = (ip (Sy s (dbl ga) i)) (Sy s (dbl g) j) * a j
      rw [cat_r, if_neg (by omega), ← sr, Sy, two_two ip (fun b hb d hd => ip_Gs (pa b hb) (pa d hd)) s s l (by simpa using hj)])
    (fun b => by
      --> b : ℕ → ℝ
      --> ⊢ 2 * ∑ i ∈ range (nb + n), b i * (k1 * ((ip (Sy s (dbl ga) i)) e + kp / k1 * (ip (Sy s (dbl ga) i)) u)) ≤ k1 * k1 * ((kin + lam • ip) (e + (kp / k1) • u)) (e + (kp / k1) • u) + BF (nb + n) (f3 s s fun b d => Y7 nk k v (dbl (cat2 nb gb g) b) (dbl (cat2 nb gb g) d)) b b
      have := dual_ineq hK (range (2 * (nb + n))) (uf s b) (dbl ga) (fun a ha => pa a (mem_range.1 ha)) (k1 • (e + (kp / k1) • u))
      --> this : 2 * ∑ a ∈ range (2 * (nb + n)), uf s b a * (ip (Gs (dbl ga a))) (k1 • (e + (kp / k1) • u)) ≤ (kin (k1 • (e + (kp / k1) • u))) (k1 • (e + (kp / k1) • u)) + lam * (ip (k1 • (e + (kp / k1) • u))) (k1 • (e + (kp / k1) • u)) + ∑ a ∈ range (2 * (nb + n)), ∑ b_1 ∈ range (2 * (nb + n)), uf s b a * Y7 nk k v (dbl ga a) (dbl ga b_1) * uf s b b_1
      rw [← lc_left, ← lc_two, lc_left] at this
      --> this : 2 * ∑ i ∈ range (nb + n), b i * (ip (two s (fun a => Gs (dbl ga a)) i)) (k1 • (e + (kp / k1) • u)) ≤ …
      rw [BF_f3, BF]
      --> ⊢ … ≤ … + ∑ i ∈ range (2 * (nb + n)), ∑ j ∈ range (2 * (nb + n)), uf s b i * Y7 nk k v (dbl (cat2 nb gb g) i) (dbl (cat2 nb gb g) j) * uf s b j
      simp only [map_smul, LinearMap.smul_apply, LinearMap.add_apply, smul_eq_mul, map_add (ip (two _ _ _))] at this ⊢
      --> this : 2 * ∑ x ∈ range (nb + n), b x * (k1 * ((ip (two s (fun a => Gs (dbl ga a)) x)) e + kp / k1 * (ip (two s (fun a => Gs (dbl ga a)) x)) u)) ≤ k1 * (k1 * (kin (e + (kp / k1) • u)) (e + (kp / k1) • u)) + lam * (k1 * (k1 * (ip (e + (kp / k1) • u)) (e + (kp / k1) • u))) + …
      --> ⊢ … ≤ k1 * k1 * ((kin (e + (kp / k1) • u)) (e + (kp / k1) • u) + lam * (ip (e + (kp / k1) • u)) (e + (kp / k1) • u)) + …
      unfold Sy; /-> ⊢ 2 * ∑ i ∈ range (nb + n), b i * (k1 * ((ip (two s (fun b => Gs (dbl ga b)) i)) e + kp / k1 * (ip (two s (fun b => Gs (dbl ga b)) i)) u)) ≤ … -/ linarith)
  --> this : ∑ j ∈ range nb, t j * gb j 0 / I7 (gb j) * (ip (Sy s (dbl ga) j)) e ^ 2 ≤ k1 * ((kin + lam • ip) (e + (kp / k1) • u)) (e + (kp / k1) • u) + BF n (fun i j => Q i j + kp * (1 - kp / k1) * f3 s s (fun b d => K7 (dbl g b) (dbl g d) + lam * I7 (dbl g b + dbl g d)) i j) a a
  rw [BF_add, BF_mul, BF_congr (A := f3 _ _ _) (B := fun i j => (kin + lam • ip) (Sy s (dbl g) i) (Sy s (dbl g) j)) fun i hi j hj =>
    (two_two _ (fun b hb d hd => by simp [kin_Gs (hc.pos' hb) (hc.pos' hd), ip_Gs (hc.pos' hb) (hc.pos' hd)]) s s hi hj).symm, ← lc_lc, ← hu,
    sum_congr rfl fun j hj => by rw [Sy_eq, hg, cat2_l (mem_range.1 hj), ← Sy_eq]] at this
  --> this : ∑ j ∈ range nb, t j * gb j 0 / I7 (gb j) * (ip (Sy s (dbl gb) j)) e ^ 2 ≤ … + (BF n Q a a + kp * (1 - kp / k1) * ((kin + lam • ip) u) u)
  refine (add_le_add le_rfl this).trans (le_of_eq ?_)
  --> ⊢ … + (k1 * ((kin + lam • ip) (e + (kp / k1) • u)) (e + (kp / k1) • u) + (BF n Q a a + kp * (1 - kp / k1) * ((kin + lam • ip) u) u)) = …
  simp only [hF, map_add, map_smul, LinearMap.add_apply, LinearMap.smul_apply, smul_eq_mul]; field_simp; /-> ⊢ k1 * (kp - k1) * ((kin e) e + lam * (ip e) e) + (k1 * (k1 * ((kin e) e + lam * (ip e) e) + kp * ((kin u) e + lam * (ip u) e)) + kp * (k1 * ((kin e) u + lam * (ip e) u) + kp * ((kin u) u + lam * (ip u) u)) + (k1 * BF n Q a a + kp * ((kin u) u + lam * (ip u) u) * (k1 - kp))) = k1 * (kp * ((kin u) u + (kin e) u + ((kin u) e + (kin e) e) + lam * ((ip u) u + (ip e) u + ((ip u) e + (ip e) e))) + BF n Q a a) -/ ring

def QG0 (K ng : ℕ) (ZS YS D YY YC CC L : Mat) : Mat := fun i j => ∑ k ∈ range K, ZS k i * (YS k j + ∑ c ∈ range ng, L k c * D c j
  - (∑ l ∈ range K, (YY k l - ∑ c ∈ range ng, L k c * (2 * YC l c - ∑ d ∈ range ng, CC c d * L l d)) * ZS l j) / 4)
def QG (s : ℝ) (g : Mat) (eps : Mat) (np : ℕ) (gp : Mat) (K : ℕ) (Y ZS : Mat) (h : Gp) (ng : ℕ) (cx : ℕ → ℕ) (L : Mat) : Mat :=
  QG0 K ng ZS (fun k j => ∑ p ∈ range np, Y k p * f3 s s (fun b d => I7 (dbl gp b + dbl g d)) p j) (DC s s eps cx)
    (fun k l => ∑ p ∈ range np, Y k p * ∑ q ∈ range np, f3 s s (fun b d => I7 (dbl gp b - h + (dbl gp d - h))) p q * Y l q)
    (fun k c => ∑ p ∈ range np, Y k p * f3 s s (fun b d => I7 (dbl gp b - h + (dbl g (cx d) - h))) p c)
    (f3 s s fun b d => I7 (dbl g (cx b) - h + (dbl g (cx d) - h))) L

theorem gpiece {s n nh g eps a e} (H : St s n nh g eps a e) (hc : Cut s n nh g) {h ng cx np gp} (hm : MulOk nh g h ng cx)
    (hp : ∀ b < 2 * np, Pos (dbl gp b - h)) (K Y ZS L) : BF n (QG s g eps np gp K Y ZS h ng cx L) a a - pot (Gf (h + h)) e ≤
    ∑ k ∈ range K, (∑ j ∈ range n, ZS k j * a j) * ip (lc np (Y k) (Sy s (dbl gp))) (lc n a (Sy s (dbl g)) + e) := by
  set z := fun k => ∑ j ∈ range n, ZS k j * a j with hz
  have hp' : ∀ b < 2 * np, Pos (dbl gp b) := fun b l => by simpa using (hp b l).add hm.1
  let y := fun k => lc np (Y k) (Sy s fun b => dbl gp b - h)
  have r := resid (K := K) (ng := ng) (Y := y) (C := Sy s fun c => dbl g (cx c) - h)
    (YC := fun k c => ∑ p ∈ range np, Y k p * f3 s s (fun b d => I7 (dbl gp b - h + (dbl g (cx d) - h))) p c)
    (fun k hk c hc => (lc_left _ _ _ _ _).trans (sum_congr rfl fun p l => congrArg _
      (two_two ip (fun b hb d hd => ip_Gs (hp b hb) (hm.2 d hd).2) s s (mem_range.1 l) hc)))
    (fun k hk d hd => two_two ip (fun b hb d hd => ip_Gs (hm.2 b hb).2 (hm.2 d hd).2) s s hk hd) L z ((2 : ℝ) • Ml (Gs h) e)
  simp only [map_smul, LinearMap.smul_apply, smul_eq_mul, mul_left_comm _ (2 : ℝ), ← mul_sum _ _ (2 : ℝ)] at r
  rw [sum_congr rfl fun c hc => congrArg _ (H.mul hm s (mem_range.1 hc)), wgt_sq hm.1, lc_lc, lc_left,
    BF_congr (A := fun i j => ip (y i) (y j)) (B := fun k l => ∑ p ∈ range np, Y k p * ∑ q ∈ range np, f3 s s (fun b d => I7 (dbl gp b - h + (dbl gp d - h))) p q * Y l q)
    fun k _ l _ => (lc_left _ _ _ _ _).trans (sum_congr rfl fun p hp1 => congrArg _ ((lc_right _ _ _ _ _).trans (sum_congr rfl fun q hq => congrArg (· * _)
      (two_two ip (fun b hb d hd => ip_Gs (hp b hb) (hp d hd)) s s (mem_range.1 hp1) (mem_range.1 hq)))))] at r
  have e1 : ∀ k, ip (y k) (Ml (Gs h) e) = ip (lc np (Y k) (Sy s (dbl gp))) e := fun k => by
    --> k : ℕ  ⊢ (ip (y k)) ((Ml ⇑(Gs h)) e) = (ip (lc np (Y k) (Sy s (dbl gp)))) e
    simp only [y, lc_left]
    --> ⊢ ∑ i ∈ range np, Y k i * (ip (Sy s (fun b => dbl gp b - h) i)) ((Ml ⇑(Gs h)) e) = ∑ i ∈ range np, Y k i * (ip (Sy s (dbl gp) i)) e
    refine sum_congr rfl fun p l => ?_
    --> p : ℕ;  l : p ∈ range np
    --> ⊢ Y k p * (ip (Sy s (fun b => dbl gp b - h) p)) ((Ml ⇑(Gs h)) e) = Y k p * (ip (Sy s (dbl gp) p)) e
    rw [mem_range] at l
    --> l : p < np
    simp only [Sy, two, map_add, map_smul, LinearMap.add_apply, LinearMap.smul_apply, wgt_cancel (hp (2 * p) (by omega)) hm.1, wgt_cancel (hp (2 * p + 1) (by omega)) hm.1]
  have e2 : ∀ k, ip (lc np (Y k) (Sy s (dbl gp))) (lc n a (Sy s (dbl g))) =
      ∑ j ∈ range n, (∑ p ∈ range np, Y k p * f3 s s (fun b d => I7 (dbl gp b + dbl g d)) p j) * a j := fun k =>
    (lc_right _ _ _ _ _).trans (sum_congr rfl fun j hj => congrArg (· * _) ((lc_left _ _ _ _ _).trans (sum_congr rfl fun p l => congrArg _
      (two_two ip (fun b hb d hd => ip_Gs (hp' b hb) (hc.pos' hd)) s s (mem_range.1 l) (mem_range.1 hj)))))
  simp only [e1] at r
  simp only [map_add, e2, QG]
  have gen : ∀ YS D YY YC CC, BF n (QG0 K ng ZS YS D YY YC CC L) a a = ∑ k ∈ range K, z k * ∑ j ∈ range n, YS k j * a j
      + ∑ c ∈ range ng, (∑ k ∈ range K, L k c * z k) * ∑ j ∈ range n, D c j * a j
      - (BF K YY z z - BF K (fun k l => ∑ c ∈ range ng, L k c * (2 * YC l c - ∑ d ∈ range ng, CC c d * L l d)) z z) / 4 := fun YS D YY YC CC => by
    --> YS D YY YC CC : Mat
    --> ⊢ BF n (QG0 K ng ZS YS D YY YC CC L) a a = ∑ k ∈ range K, z k * ∑ j ∈ range n, YS k j * a j + ∑ c ∈ range ng, (∑ k ∈ range K, L k c * z k) * ∑ j ∈ range n, D c j * a j - (BF K YY z z - BF K (fun k l => ∑ c ∈ range ng, L k c * (2 * YC l c - ∑ d ∈ range ng, CC c d * L l d)) z z) / 4
    unfold QG0
    --> ⊢ BF n (fun i j => ∑ k ∈ range K, ZS k i * (YS k j + ∑ c ∈ range ng, L k c * D c j - (∑ l ∈ range K, (YY k l - …) * ZS l j) / 4)) a a = ∑ k ∈ range K, z k * ∑ j ∈ range n, YS k j * a j + ∑ c ∈ range ng, (∑ k ∈ range K, L k c * z k) * ∑ j ∈ range n, D c j * a j - (BF K YY z z - BF K (fun k l => ∑ c ∈ range ng, L k c * (2 * YC l c - ∑ d ∈ range ng, CC c d * L l d)) z z) / 4
    rw [← BF_sub, BF_sum]
    --> ⊢ ∑ k ∈ range K, BF n (fun i j => …) a a = … - BF K (fun i j => YY i j - ∑ c ∈ range ng, L i c * (2 * YC j c - ∑ d ∈ range ng, CC c d * L j d)) z z / 4
    simp only [BF_one, mul_comm (L _ _) (z _), sum_mv ng K z]
    --> ⊢ ∑ x ∈ range K, (∑ i ∈ range n, ZS x i * a i) * ∑ j ∈ range n, (YS x j + ∑ c ∈ range ng, L x c * D c j - (∑ l ∈ range K, (YY x l - ∑ c ∈ range ng, L x c * …) * ZS l j) / 4) * a j = … + ∑ k ∈ range K, z k * ∑ j ∈ range ng, L k j * ∑ j_1 ∈ range n, D j j_1 * a j_1 - …
    rw [BF, sum_div, ← sum_add_distrib, ← sum_sub_distrib]
    --> ⊢ … = ∑ x ∈ range K, (z x * ∑ j ∈ range n, YS x j * a j + z x * ∑ j ∈ range ng, L x j * ∑ j_1 ∈ range n, D j j_1 * a j_1 - (∑ j ∈ range K, z x * (YY x j - ∑ c ∈ range ng, L x c * …) * z j) / 4)
    refine sum_congr rfl fun k _ => ?_
    --> k : ℕ;  x✝ : k ∈ range K
    --> ⊢ (∑ i ∈ range n, ZS k i * a i) * ∑ j ∈ range n, (YS k j + ∑ c ∈ range ng, L k c * D c j - (∑ l ∈ range K, (YY k l - ∑ c ∈ range ng, L k c * …) * ZS l j) / 4) * a j = z k * ∑ j ∈ range n, YS k j * a j + z k * ∑ j ∈ range ng, L k j * ∑ j_1 ∈ range n, D j j_1 * a j_1 - (∑ j ∈ range K, z k * (YY k j - ∑ c ∈ range ng, L k c * …) * z j) / 4
    simp only [sub_mul _ (_ / (4 : ℝ)), add_mul, div_mul_eq_mul_div, sum_sub_distrib, sum_add_distrib, ← sum_div, sum_mv, mul_assoc (z k), ← mul_sum]
    simp only [hz]; ring
  rw [gen]; simp only [mul_add, sum_add_distrib]; linarith

def chi (a c : ℝ) : Gp := fun j => if j = 0 then a else if j = 6 then c else 0
lemma chi_eq (a c x) : Gf (chi a c) x = Real.exp (c - a * x 0 ^ 2) := by simp [Gf, qf, chi]; /-> ⊢ -(a * x.ofLp 0 ^ 2) + c = c - a * x.ofLp 0 ^ 2 -/ ring
lemma chi_bd {a} (h : 0 ≤ a) (c) : Bd (Gf (chi a c)) :=
  ⟨Gf_cont _, Real.exp c, by positivity, fun x => by simp [chi_eq]; /-> ⊢ 0 ≤ a * x.ofLp 0 ^ 2 -/ positivity⟩
def cut (a c : ℝ) : Sw →ₗ[ℝ] Sw := Ml (Gf (chi a c))
lemma cut_apply {a} (h : 0 ≤ a) (c f x) : cut a c f x = Gf (chi a c) x * f x := Ml_apply (Gf_tg (chi_bd h c)) f x
lemma Pos.uncut {a c g} (p : Pos (g - chi a c)) (h : 0 ≤ a) : Pos g := by
  simp [Pos, chi] at p ⊢; /-> p : a < g 0 ∧ 0 < g 1 ∧ 0 < g 2  ⊢ 0 < g 0 ∧ 0 < g 1 ∧ 0 < g 2 -/ exact ⟨by linarith [p.1], p.2⟩
lemma ip_cut {a c g} (h : 0 ≤ a) (p : Pos (g - chi a c)) (f) : ip (Gs (g - chi a c)) (cut a c f) = ip (Gs g) f := by
  simp only [ip_def, cut_apply h, Gs_apply p, Gs_apply (p.uncut h), ← mul_assoc, ← Gf_add, sub_add_cancel]
def til (a c : ℝ) (g : Mat) : Mat := fun i => g i - chi a c
lemma dbl_til (a c g b) : dbl (til a c g) b = dbl g b - chi a c := by
  funext j; simp only [dbl, til, Pi.sub_apply]; split_ifs with h; /-> j : ℕ;  h : b % 2 = 1 ∧ j = 4  ⊢ -(g (b / 2) j - chi a c j) = -g (b / 2) j - chi a c j -/ exacts [by simp [h.2, chi], rfl]
lemma par_cut {a s f} (h : 0 ≤ a) (p : Par s f) (c) : Par s (cut a c f) := by
  ext x; have := congrArg (· x) p
  --> x : Space;  this : ((pb mI) f) x = (s • f) x  ⊢ ((pb mI) ((cut a c) f)) x = (s • (cut a c) f) x
  simp only [pb_apply, smul_apply, smul_eq_mul, cut_apply h, chi_eq] at this ⊢
  --> this : f (mI x) = s * f x
  --> ⊢ Real.exp (c - a * (mI x).ofLp 0 ^ 2) * f (mI x) = s * (Real.exp (c - a * x.ofLp 0 ^ 2) * f x)
  rw [this]; simp [mI_apply]; /-> ⊢ Real.exp (c - a * x.ofLp 0 ^ 2) * (s * f x) = s * (Real.exp (c - a * x.ofLp 0 ^ 2) * f x) -/ ring

def QS (m : ℕ) (N S : Mat) : Mat := fun i j => ∑ k ∈ range m, S k i * ∑ l ∈ range m, N k l * S l j
def SM2 (s : ℝ) (g : Mat) (eps : Mat) (px : ℕ → ℕ) : Mat := fun b j => Smt s g eps (2 * px b) j + s * Smt s g eps (2 * px b + 1) j
def pubm (s : ℝ) (g : Mat) (px : ℕ → ℕ) (f : Sw) (b : ℕ) : ℝ := ip (Sy s (dbl g) (px b)) f
/-- What the bumps must satisfy. -/
def Bumps (nv : ℕ) (c : ℕ → ℝ) (v : Mat) (G : ℕ) (h : Mat) (nb : ℕ) (gb : Mat) (t : ℕ → ℝ) (k2 lam : ℝ) : Prop :=
  (∀ j < nb, Pos (gb j) ∧ gb j 1 = gb j 0 ∧ gb j 2 = gb j 0 ∧ 0 ≤ t j) ∧ Pos (h G) ∧ (∀ x, 0 ≤ k2 + GS (2 * nb) (fun b => -t (b / 2)) (dbl gb) x) ∧
  ∀ x, 0 ≤ k2 * lam + GS (nv + (G + 1) + 2 * nb) (cat (nv + (G + 1)) (cat nv c fun _ => -1) fun b => 2 * gb (b / 2) 0 * t (b / 2))
    (cat2 (nv + (G + 1)) (cat2 nv v fun p => h p + h p) (dbl gb)) x
def Extra (s : ℝ) (n nh : ℕ) (g : Mat) (eps : Mat) (ca cc : ℝ) (h : Gp) (X : Sw → ℝ) (Q : Mat) : Prop :=
  ∀ f a e, Par s f → St s n nh (til ca cc g) eps a e → cut ca cc f = lc n a (Sy s (dbl (til ca cc g))) + e →
    (∀ b < 2 * nh, ip (Gs (dbl g b)) f = ∑ j ∈ range n, Smt s (til ca cc g) eps b j * a j) → BF n Q a a - pot (Gf (h + h)) e ≤ X f
lemma Extra.zero (s n nh g eps ca cc h) : Extra s n nh g eps ca cc h (fun _ => 0) fun _ _ => 0 := fun f a e _ _ _ _ => by
  --> ⊢ BF n (fun x x_1 => 0) a a - pot (Gf (h + h)) ⇑e ≤ (fun x => 0) f
  have : 0 ≤ pot (Gf (h + h)) e := integral_nonneg fun x => mul_nonneg (Gf_pos _ _).le (sq_nonneg _)
  simpa [BF_zero]

theorem local_ineq {s n nh g eps ca cc c v h nv G Q nb gb t kp k1 lam nk k vk Z X QX np px M} (hs : s * s = 1)
    (hc : Cut s n nh (til ca cc g)) (h0 : 0 ≤ ca ∧ 0 < k1 ∧ ∀ b < np, px b < nh) (he : InvOk s n nh (til ca cc g) eps) (hK : KerOk nk k vk lam)
    (cum : Cum s n nh (til ca cc g) eps c (til ca cc (til ca cc v)) h nv G Q)
    (bu : Bumps nv c (til ca cc (til ca cc v)) G h nb gb t (kp - k1) lam) (ex : Extra s n nh g eps ca cc (h G) X QX)
    (p : Psd (nb + n) (QK s n (til ca cc g) eps nb gb t kp k1 lam nk k vk (fun i j => Q i j + QX i j - QS np M (SM2 s (til ca cc g) eps px) i j) Z))
    (f : Sw) (hf : Par s f) : BF np M (pubm s g px f) (pubm s g px f) ≤
      kp * (kin (cut ca cc f) (cut ca cc f) + lam * ip (cut ca cc f) (cut ca cc f)) + pot (GS nv c v) f + X f := by
  obtain ⟨ha, hk, hpx⟩ := h0
  --> ha : 0 ≤ ca;  hk : 0 < k1;  hpx : ∀ b < np, px b < nh
  obtain ⟨a, e, st, hF⟩ := split hs hc he (par_cut ha hf cc)
  --> a : ℕ → ℝ;  e : Sw;  st : St s n nh (til ca cc g) eps a e
  --> hF : (cut ca cc) f = lc n a (Sy s (dbl (til ca cc g))) + e
  have mo : ∀ b < 2 * nh, ip (Gs (dbl g b)) f = ∑ j ∈ range n, Smt s (til ca cc g) eps b j * a j := fun b l => by
    --> b : ℕ;  l : b < 2 * nh  ⊢ (ip (Gs (dbl g b))) f = ∑ j ∈ range n, Smt s (til ca cc g) eps b j * a j
    rw [← st.mom hc l, ← hF, dbl_til, ip_cut ha (dbl_til ca cc g b ▸ hc.pos l)]
  have a1 := kinetic_piece hs st hc hk hK (fun j l => (bu.1 j l).1) p hF
  --> a1 : (kp - k1) * ((kin e) e + lam * (ip e) e) + ∑ j ∈ range nb, t j * gb j 0 / I7 (gb j) * (ip (Sy s (dbl gb) j)) e ^ 2 ≤ kp * ((kin ((cut ca cc) f)) ((cut ca cc) f) + lam * (ip ((cut ca cc) f)) ((cut ca cc) f)) + BF n (fun i j => Q i j + QX i j - QS np M (SM2 s (til ca cc g) eps px) i j) a a
  have a2 := cum.2.2 a e st
  --> a2 : BF n Q a a + pot (GS nv c (til ca cc (til ca cc v))) ⇑e - pot (GS G (fun x => 1) fun p => h p + h p) ⇑e ≤ pot (GS nv c (til ca cc (til ca cc v))) ⇑(lc n a (Sy s (dbl (til ca cc g))) + e)
  have a3 := ex f a e hf st hF mo
  --> a3 : BF n QX a a - pot (Gf (h G + h G)) ⇑e ≤ X f
  have b1 : Bd (GS nv c _) := GS_bd cum.1
  --> b1 : Bd (GS nv c (til ca cc (til ca cc v)))
  have b2 : Bd (GS G (fun _ => 1) _) := GS_bd cum.2.1
  --> b2 : Bd (GS G (fun x => 1) fun p => h p + h p)
  have b3 := (bu.2.1.add bu.2.1).bd
  --> b3 : Bd (Gf (h G + h G))
  have b4 := (Bd.const (-1)).mul (b2.add b3)
  --> b4 : Bd fun x => -1 * (GS G (fun x => 1) (fun p => h p + h p) x + Gf (h G + h G) x)
  have a4 := compl (c0 := (kp - k1) * lam) hs st.1 (b1.add b4) bu.1 bu.2.2.1 fun x => by
    --> x : Space
    --> ⊢ 0 ≤ (kp - k1) * lam + (GS nv c (til ca cc (til ca cc v)) x + -1 * (GS G (fun x => 1) (fun p => h p + h p) x + Gf (h G + h G) x) + GS (2 * nb) (fun b => 2 * gb (b / 2) 0 * t (b / 2)) (dbl gb) x)
    have := bu.2.2.2 x
    --> this : 0 ≤ (kp - k1) * lam + GS (nv + (G + 1) + 2 * nb) (cat (nv + (G + 1)) (cat nv c fun x => -1) fun b => 2 * gb (b / 2) 0 * t (b / 2)) (cat2 (nv + (G + 1)) (cat2 nv (til ca cc (til ca cc v)) fun p => h p + h p) (dbl gb)) x
    rw [GS_cat, GS_cat] at this
    --> this : 0 ≤ (kp - k1) * lam + (GS nv c (til ca cc (til ca cc v)) x + GS (G + 1) (fun x => -1) (fun p => h p + h p) x + GS (2 * nb) (fun b => 2 * gb (b / 2) 0 * t (b / 2)) (dbl gb) x)
    simp only [GS, sum_range_succ, neg_mul, sum_neg_distrib] at this ⊢; linarith
  --> a4 : 0 ≤ (kp - k1) * (kin e) e + (kp - k1) * lam * (ip e) e + pot (fun x => GS nv c (til ca cc (til ca cc v)) x + -1 * (GS G (fun x => 1) (fun p => h p + h p) x + Gf (h G + h G) x)) ⇑e + ∑ j ∈ range nb, t j * gb j 0 / I7 (gb j) * (ip (Sy s (dbl gb) j)) e ^ 2
  rw [pot_add b1 b4, show ∀ W : Space → ℝ, pot (fun x => -1 * W x) e = -pot W e from fun W => by simp [pot, integral_neg], pot_add b2 b3] at a4
  --> a4 : 0 ≤ … + (pot (GS nv c (til ca cc (til ca cc v))) ⇑e + -(pot (GS G (fun x => 1) fun p => h p + h p) ⇑e + pot (Gf (h G + h G)) ⇑e)) + …
  have e1 : pot (GS nv c (til ca cc (til ca cc v))) (cut ca cc f) = pot (GS nv c v) f := by
    simp only [pot, GS, til, Gf_sub, cut_apply ha, sum_mul]; congr 1; funext x; scong
    --> x : Space;  x✝ : x✝¹ ∈ range nv
    --> ⊢ c x✝¹ * (Gf (v x✝¹) x / Gf (chi ca cc) x / Gf (chi ca cc) x) * (Gf (chi ca cc) x * f x) ^ 2 = c x✝¹ * Gf (v x✝¹) x * f x ^ 2
    have := Gf_pos (chi ca cc) x; /-> this : 0 < Gf (chi ca cc) x -/ field_simp
  have e2 : BF n (QS np M (SM2 s (til ca cc g) eps px)) a a = BF np M (pubm s g px f) (pubm s g px f) := by
    have : ∀ b ∈ range np, pubm s g px f b = ∑ j ∈ range n, SM2 s (til ca cc g) eps px b j * a j := fun b l => by
      --> b : ℕ;  l : b ∈ range np  ⊢ pubm s g px f b = ∑ j ∈ range n, SM2 s (til ca cc g) eps px b j * a j
      have := hpx b (mem_range.1 l)
      --> this : px b < nh
      simp (disch := omega) only [pubm, Sy, two, map_add, map_smul, LinearMap.add_apply, LinearMap.smul_apply, mo, SM2, add_mul, sum_add_distrib, smul_eq_mul, mul_sum, mul_assoc]
    exact (BF_sand _ _ _ _ _).trans (sum_congr rfl fun i hi => sum_congr rfl fun j hj => by rw [this i hi, this j hj])
  rw [← hF, e1] at a2
  --> a2 : … ≤ pot (GS nv c v) ⇑f
  rw [BF_sub, BF_add, e2] at a1
  --> a1 : … ≤ … + (BF n Q a a + BF n QX a a - BF np M (pubm s g px f) (pubm s g px f))
  linarith

theorem ims {a d : ℝ} (ha : 0 ≤ a) (hd : 0 < d) (c lam : ℝ) (f : Sw) :
    kin (cut a c f) (cut a c f) + lam * ip (cut a c f) (cut a c f) ≤ (∫ x, Gf (chi (2 * a) (2 * c)) x * gsq f x) +
    ((lam + 2 * a - 4 * a * a / d) * pot (Gf (chi (2 * a) (2 * c))) f + 4 * a * a / d * pot (Gf (chi (2 * a + d) (2 * c))) f) := by
  set F := cut a c f with hF
  --> ⊢ (kin F) F + lam * (ip F) F ≤ …
  have dF : ∀ k x, Dk k F x = Gf (chi a c) x * (Dk k f x - (if k = 0 then 2 * a * x 0 else 0) * f x) := fun k x => by
    --> k : Fin 3;  x : Space
    --> ⊢ ((Dk k) F) x = Gf (chi a c) x * (((Dk k) f) x - (if k = 0 then 2 * a * x.ofLp 0 else 0) * f x)
    apply Dk_eq; simp only [hF, cut_apply ha]
    --> ⊢ HasDerivAt (fun t => Gf (chi a c) (x + t • ek k) * f (x + t • ek k)) (Gf (chi a c) x * …) 0
    exact ((Gf_line _ k x).mul (Dk_line k f x 0)).congr_deriv (by fin_cases k <;> simp [chi] <;> ring)
  have dX : ∀ x, Dk 0 (Ml (· 0) F) x = F x + x 0 * Dk 0 F x := fun x => by
    --> x : Space  ⊢ ((Dk 0) ((Ml fun x => x.ofLp 0) F)) x = F x + x.ofLp 0 * ((Dk 0) F) x
    apply Dk_eq
    --> ⊢ HasDerivAt (fun t => ((Ml fun x => x.ofLp 0) F) (x + t • ek 0)) (F x + x.ofLp 0 * ((Dk 0) F) x) 0
    have e : ∀ t : ℝ, (x + t • ek 0) 0 = x 0 + t := fun t => by simp [ek]
    simp only [Ml_apply (coord_tg 0), e]
    --> ⊢ HasDerivAt (fun t => (x.ofLp 0 + t) * F (x + t • ek 0)) (F x + x.ofLp 0 * ((Dk 0) F) x) 0
    exact (((hasDerivAt_id (0 : ℝ)).const_add _).mul (Dk_line 0 F x 0)).congr_deriv (by simp)
  have z := ip_Dk 0 (Ml (· 0) F) F
  --> z : (ip ((Ml fun x => x.ofLp 0) F)) ((Dk 0) F) = -(ip ((Dk 0) ((Ml fun x => x.ofLp 0) F))) F
  have i1 := (gsq_int F).fun_add ((sq_int F).const_mul lam)
  --> i1 : Integrable (fun i => gsq F i + lam * F i ^ 2) volume
  have i2 := (sw_int (Ml (· 0) F) (Dk 0 F)).fun_add (sw_int (Dk 0 (Ml (· 0) F)) F)
  --> i2 : Integrable (fun i => ((Ml fun x => x.ofLp 0) F) i * ((Dk 0) F) i + ((Dk 0) ((Ml fun x => x.ofLp 0) F)) i * F i) volume
  have b1 := chi_bd (a := 2 * a) (by positivity) (2 * c)
  --> b1 : Bd (Gf (chi (2 * a) (2 * c)))
  have j1 := b1.int (gsq_int f); have j2 := (b1.int (sq_int f)).const_mul (lam + 2 * a - 4 * a * a / d)
  --> j1 : Integrable (fun x => Gf (chi (2 * a) (2 * c)) x * gsq f x) volume
  --> j2 : Integrable (fun x => (lam + 2 * a - 4 * a * a / d) * (Gf (chi (2 * a) (2 * c)) x * f x ^ 2)) volume
  have j3 := ((chi_bd (a := 2 * a + d) (by positivity) (2 * c)).int (sq_int f)).const_mul (4 * a * a / d)
  --> j3 : Integrable (fun x => 4 * a * a / d * (Gf (chi (2 * a + d) (2 * c)) x * f x ^ 2)) volume
  have := integral_mono (i1.fun_add (i2.const_mul (2 * a))) (j1.fun_add (j2.fun_add j3)) fun x => by
    --> x : Space
    --> ⊢ gsq F x + lam * F x ^ 2 + 2 * a * (((Ml fun x => x.ofLp 0) F) x * ((Dk 0) F) x + ((Dk 0) ((Ml fun x => x.ofLp 0) F)) x * F x) ≤ … + ((lam + 2 * a - 4 * a * a / d) * (Gf (chi (2 * a) (2 * c)) x * f x ^ 2) + 4 * a * a / d * (Gf (chi (2 * a + d) (2 * c)) x * f x ^ 2))
    have e1 : Gf (chi (2 * a) (2 * c)) x = Gf (chi a c) x ^ 2 := by simp only [chi_eq, ← Real.exp_nat_mul]; congr 1; push_cast; /-> ⊢ 2 * c - 2 * a * x.ofLp 0 ^ 2 = 2 * (c - a * x.ofLp 0 ^ 2) -/ ring
    have e2 : Gf (chi (2 * a + d) (2 * c)) x = Gf (chi a c) x ^ 2 * Real.exp (-d * x 0 ^ 2) := by
      simp only [chi_eq, ← Real.exp_nat_mul, ← Real.exp_add]; congr 1; push_cast; /-> ⊢ 2 * c - (2 * a + d) * x.ofLp 0 ^ 2 = 2 * (c - a * x.ofLp 0 ^ 2) + -d * x.ofLp 0 ^ 2 -/ ring
    have := mul_le_mul_of_nonneg_left (Real.add_one_le_exp (-d * x 0 ^ 2)) (by positivity : 0 ≤ 4 * a * a / d * (Gf (chi a c) x * f x) ^ 2)
    --> this : 4 * a * a / d * (Gf (chi a c) x * f x) ^ 2 * (-d * x.ofLp 0 ^ 2 + 1) ≤ 4 * a * a / d * (Gf (chi a c) x * f x) ^ 2 * Real.exp (-d * x.ofLp 0 ^ 2)
    have k : 4 * a * a / d * d = 4 * a * a := by field_simp
    simp only [dX, gsq, Fin.sum_univ_three, dF, Ml_apply (coord_tg 0), e1, e2]
    simp only [hF, cut_apply ha, if_true, show (1 : Fin 3) ≠ 0 by decide, show (2 : Fin 3) ≠ 0 by decide, if_false]
    linear_combination this + (Gf (chi a c) x * f x * x 0) ^ 2 * k
  --> this : ∫ (x : Space), gsq F x + lam * F x ^ 2 + 2 * a * (((Ml fun x => x.ofLp 0) F) x * ((Dk 0) F) x + ((Dk 0) ((Ml fun x => x.ofLp 0) F)) x * F x) ≤ ∫ (x : Space), Gf (chi (2 * a) (2 * c)) x * gsq f x + ((lam + 2 * a - 4 * a * a / d) * (Gf (chi (2 * a) (2 * c)) x * f x ^ 2) + 4 * a * a / d * (Gf (chi (2 * a + d) (2 * c)) x * f x ^ 2))
  rw [integral_add i1 (i2.const_mul _), integral_add j1 (j2.fun_add j3), integral_add j2 j3, integral_add (gsq_int F) ((sq_int F).const_mul lam)] at this
  simp only [integral_const_mul] at this
  --> this : ((∫ (a : Space), gsq F a) + lam * ∫ (a : Space), F a ^ 2) + 2 * a * ∫ (a : Space), ((Ml fun x => x.ofLp 0) F) a * ((Dk 0) F) a + ((Dk 0) ((Ml fun x => x.ofLp 0) F)) a * F a ≤ ∫ (a_1 : Space), Gf (chi (2 * a) (2 * c)) a_1 * gsq f a_1 ∂volume + (((lam + 2 * a - 4 * a * a / d) * ∫ (a_1 : Space), Gf (chi (2 * a) (2 * c)) a_1 * f a_1 ^ 2) + 4 * a * a / d * ∫ (a_1 : Space), Gf (chi (2 * a + d) (2 * c)) a_1 * f a_1 ^ 2)
  rw [integral_add (sw_int _ _) (sw_int _ _), ← ip_def, ← ip_def, z, ← kin_self, ← ip_self] at this
  --> this : (kin F) F + lam * (ip F) F + 2 * a * (-(ip ((Dk 0) ((Ml fun x => x.ofLp 0) F))) F + (ip ((Dk 0) ((Ml fun x => x.ofLp 0) F))) F) ≤ …
  simpa [pot] using this

end

/-! ### From two-body to one-body forms -/
section

variable {ι : Type} [Fintype ι] [DecidableEq ι]
open Classical in
def sl (F : V ι) (i : ι) (x : ι → Space) : Sw := if h : ∃ s : Sw, ∀ y, s y = F (update x i y) then h.choose else 0
def Slc (F : V ι) : Prop := ∀ i x, ∃ s : Sw, ∀ y, s y = F (update x i y)
lemma Slc.app {F : V ι} (h : Slc F) (i x y) : sl F i x y = F (update x i y) := by rw [sl, dif_pos (h i x)]; /-> ⊢ ⋯.choose y = F (update x i y) -/ exact (h i x).choose_spec y
/-- The one-body quadratic form `q` has expectation `t` in the state `F`. -/
def Has (F : V ι) (q : Sw → ℝ) (t : ℝ) : Prop :=
  (∀ f g, q (f + g) + q (f - g) = 2 * (q f + q g)) ∧ Int (fun x => ∑ i, zz (x i) ^ 2 * q (sl F i x)) t
section has
variable {F : V ι} {q r : Sw → ℝ} {t u : ℝ}
lemma Has.add (h : Has F q t) (k : Has F r u) : Has F (fun f => q f + r f) (t + u) :=
  ⟨fun f g => by linarith [h.1 f g, k.1 f g], (h.2.add k.2).congr (fun x => by simp only [mul_add, sum_add_distrib]) rfl⟩
lemma Has.mul (h : Has F q t) (c : ℝ) : Has F (fun f => c * q f) (c * t) :=
  ⟨fun f g => by linear_combination c * h.1 f g, (h.2.mul c).congr (fun x => by simp only [mul_sum, mul_left_comm c]) rfl⟩
lemma Has.congr (h : Has F q t) (e : ∀ f, q f = r f) (e' : t = u) : Has F r u := e' ▸ funext e ▸ h
lemma Has.sub (h : Has F q t) (k : Has F r u) : Has F (fun f => q f - r f) (t - u) := (h.add (k.mul (-1))).congr (fun f => by ring) (by ring)
lemma Has.sum {α : Type} (s : Finset α) {q : α → Sw → ℝ} {t : α → ℝ} (h : ∀ a ∈ s, Has F (q a) (t a)) : Has F (fun f => ∑ a ∈ s, q a f) (∑ a ∈ s, t a) :=
  ⟨fun f g => by simp only [← sum_add_distrib, mul_sum]; /-> ⊢ ∑ x ∈ s, (q x (f + g) + q x (f - g)) = ∑ i ∈ s, 2 * (q i f + q i g) -/ exact sum_congr rfl fun a ha => (h a ha).1 f g,
    (Int.sum s fun a ha => (h a ha).2).congr (fun x => by simp only [mul_sum]; exact sum_comm) rfl⟩
lemma Has.le (h : Has F q t) (k : Has F r u) (l : ∀ f, q f ≤ r f) : t ≤ u :=
  h.2.le k.2 fun x => sum_le_sum fun i _ => mul_le_mul_of_nonneg_left (l _) (sq_nonneg _)
lemma Slc.rank (h : Slc F) (y y' : Sw) : Has F (fun f => ip y f * ip y' f) (gam F y y') :=
  ⟨fun f g => by simp only [map_add, map_sub]; ring, (Int.sum univ fun i _ => Int.b (K i zz y F) (K i zz y' F)).congr
    (fun x => by simp only [K_apply, ip_def, h.app]; scong; ring) (by simp only [K_gram, gam])⟩
lemma Slc.bf (h : Slc F) (n M) (y y' : ℕ → Sw) : Has F (fun f => BF n M (fun i => ip (y i) f) fun i => ip (y' i) f)
    (∑ i ∈ range n, ∑ j ∈ range n, M i j * gam F (y i) (y' j)) :=
  Has.sum _ fun i _ => Has.sum _ fun j _ => ((h.rank (y i) (y' j)).mul (M i j)).congr (fun f => by ring) rfl
def ex (F : V ι) (W : Space → ℝ) : ℝ := ∑ i, ∫ x, W (x i) * (F x * F x)
lemma int_ex {W} (hW : Bd W) (F : V ι) : Int (fun x => (∑ i, W (x i)) * (F x * F x)) (ex F W) :=
  (Int.sum univ fun i _ => (⟨((hW.comp (continuous_apply i)).ok (F.ok.bd.ok F.ok)).int, rfl⟩ : Int _ _)).congr (fun x => by rw [sum_mul]) rfl
lemma Slc.pot (h : Slc F) {W} (hW : Bd W) : Has F (fun f => pot W f) (ex F W) := by
  refine ⟨fun f g => ?_, (Int.sum univ fun i _ => ((hW.comp (continuous_apply i)).ok (F.ok.bd.ok F.ok)).int_avg i).congr
    (fun x => by simp only [LB.pot, h.app, update_self, sq, mul_assoc]) rfl⟩
  --> f g : Sw
  --> ⊢ (fun f => LB.pot W ⇑f) (f + g) + (fun f => LB.pot W ⇑f) (f - g) = 2 * ((fun f => LB.pot W ⇑f) f + (fun f => LB.pot W ⇑f) g)
  simp only [LB.pot, ← integral_add (hW.int (sq_int _)) (hW.int (sq_int _)), ← integral_const_mul]
  --> ⊢ ∫ (a : Space), W a * (f + g) a ^ 2 + W a * (f - g) a ^ 2 ∂volume = ∫ (a : Space), 2 * (W a * f a ^ 2 + W a * g a ^ 2) ∂volume
  congr 1; funext x; simp; /-> x : Space  ⊢ W x * (f x + g x) ^ 2 + W x * (f x - g x) ^ 2 = 2 * (W x * f x ^ 2 + W x * g x ^ 2) -/ ring
lemma Slc.norm (h : Slc F) : Has F (fun f => ip f f) (Fintype.card ι * B F F) :=
  (h.pot (.const 1)).congr (fun f => by simp [LB.pot, ip_self]) (by simp [ex, B_def])
end has

def pl (a c : ℕ) (o : ℝ) : Iso := (flp a 0 c).toAffineIsometryEquiv.trans (AffineIsometryEquiv.constVAdd ℝ Space (!₂[o, 0, 0] : Space))
lemma pl_apply (a c o x) : pl a c o x = !₂[(-1) ^ a * x 0 + o, x 1, (-1) ^ c * x 2] := by
  change !₂[o, 0, 0] + !₂[(-1) ^ a * x 0, (-1) ^ 0 * x 1, (-1) ^ c * x 2] = _
  --> ⊢ !₂[o, 0, 0] + !₂[(-1) ^ a * x.ofLp 0, (-1) ^ 0 * x.ofLp 1, (-1) ^ c * x.ofLp 2] = …
  ext i; /-> i : Fin 3  ⊢ (!₂[o, 0, 0] + …).ofLp i = ….ofLp i -/ fin_cases i <;> simp [add_comm]
def pf (p : Iso) : Sw →ₗ[ℝ] Sw := pb p.symm
lemma ip_pf (p y f) : ip (pf p y) f = ip y (pb p f) := by rw [← ip_pb p]; congr 2; ext x; /-> x : Space  ⊢ ((pb p) ((pf p) y)) x = y x -/ simp [pf]
def mv (a c : ℕ) (o : ℝ) (g : Gp) : Gp := fun j => if j = 3 then (-1) ^ a * g 3 + g 0 * o else if j = 5 then (-1) ^ c * g 5
  else if j = 6 then g 6 - (g 0 * o + 2 * (-1) ^ a * g 3) * o else g j
lemma mv_pos {a c o g} : Pos (mv a c o g) ↔ Pos g := by simp [Pos, mv]
lemma pf_eq {p : Iso} {g h} (a : Pos g) (b : Pos h) (e : ∀ x, qf g x = qf h (p x)) : pf p (Gs g) = Gs h := by
  ext x; /-> x : Space  ⊢ ((pf p) (Gs g)) x = (Gs h) x -/ simp [pf, Gs_apply a, Gs_apply b, Gf, e]
lemma pf_mv {g} (p : Pos g) (a c o) : pf (pl a c o) (Gs g) = Gs (mv a c o g) := pf_eq p (mv_pos.2 p) fun x => by
  --> ⊢ qf g x = qf (mv a c o g) ((pl a c o) x)
  rcases neg_one_pow_eq_or ℝ a with h | h <;> rcases neg_one_pow_eq_or ℝ c with k | k <;> simp [qf, mv, pl_apply, h, k] <;> ring
def LL : ℝ := 1.67 * √2
def plk (k : ℕ) : Iso := pl 0 k (k * LL)
lemma pf_add (k d y) : pf (plk (k + d)) y = pf (plk k) (pf (plk d) y) := by
  have : plk (k + d) = (plk d).trans (plk k) := by
    ext x i; /-> x : Space;  i : Fin 3  ⊢ ((plk (k + d)) x).ofLp i = ((AffineIsometryEquiv.trans (plk d) (plk k)) x).ofLp i -/ fin_cases i <;> simp [plk, pl_apply] <;> ring
  ext x; simp only [pf, pb_apply, this]; /-> x : Space  ⊢ y ((AffineIsometryEquiv.trans (plk d) (plk k)).symm x) = y ((AffineIsometryEquiv.symm (plk d)) ((AffineIsometryEquiv.symm (plk k)) x)) -/ rfl

def isoG (a x y z : ℝ) : Gp := fun j => if j < 3 then a else if j = 3 then a * x else if j = 4 then a * y else if j = 5 then a * z
  else -a * (x * x + y * y + z * z)
def isoV (a : ℝ) (R : Space) : Gp := isoG a (R 0) (R 1) (R 2)
lemma isoV_pos {a} (h : 0 < a) (R) : Pos (isoV a R) := by simpa [Pos, isoV, isoG]
lemma Gf_iso (a R x) : Gf (isoV a R) x = Real.exp (-a * ‖x - R‖ ^ 2) := by simp [Gf, qf, isoV, isoG, nsq]; /-> ⊢ -(a * x.ofLp 0 ^ 2) + 2 * (a * R.ofLp 0) * x.ofLp 0 + (-(a * x.ofLp 1 ^ 2) + 2 * (a * R.ofLp 1) * x.ofLp 1) + (-(a * x.ofLp 2 ^ 2) + 2 * (a * R.ofLp 2) * x.ofLp 2) + -(a * (R.ofLp 0 * R.ofLp 0 + R.ofLp 1 * R.ofLp 1 + R.ofLp 2 * R.ofLp 2)) = -(a * ((x.ofLp 0 - R.ofLp 0) ^ 2 + (x.ofLp 1 - R.ofLp 1) ^ 2 + (x.ofLp 2 - R.ofLp 2) ^ 2)) -/ ring
def I0 (a : ℝ) : ℝ := √(Real.pi ^ 3 / (a * a * a))
def Sharp (a : ℝ) (G F : Sw) : Prop := ∀ x, ip (Gs (isoV a x)) F = I0 a * G x
lemma Sharp.add {a G F G' F'} (h : Sharp a G F) (k : Sharp a G' F') : Sharp a (G + G') (F + F') := fun x => by simp [h x, k x, mul_add]
lemma Sharp.smul {a G F} (h : Sharp a G F) (c : ℝ) : Sharp a (c • G) (c • F) := fun x => by simp [h x, mul_left_comm]
lemma Sharp.sum {a} {α : Type} (s : Finset α) {G F : α → Sw} (h : ∀ i ∈ s, Sharp a (G i) (F i)) : Sharp a (∑ i ∈ s, G i) (∑ i ∈ s, F i) := fun x => by
  --> ⊢ (ip (Gs (isoV a x))) (∑ i ∈ s, F i) = I0 a * (∑ i ∈ s, G i) x
  simp only [map_sum, _root_.sum_apply, mul_sum]; /-> ⊢ ∑ x_1 ∈ s, (ip (Gs (isoV a x))) (F x_1) = ∑ i ∈ s, I0 a * (G i) x -/ exact sum_congr rfl fun i hi => h i hi x
lemma Sharp.pb {a G F} (ha : 0 < a) (h : Sharp a G F) (p : Iso) : Sharp a (pb p G) (pb p F) := fun x => by
  --> ⊢ (ip (Gs (isoV a x))) ((LB.pb p) F) = I0 a * ((LB.pb p) G) x
  rw [pb_apply, ← h, ← ip_pb p _ F]; congr 2; ext y
  --> y : Space  ⊢ (Gs (isoV a x)) y = ((LB.pb p) (Gs (isoV a (p x)))) y
  simp only [pb_apply, Gs_apply (isoV_pos ha _), Gf_iso, ← dist_eq_norm, p.dist_map]
def dec (a : ℝ) (g : Gp) : Gp := fun j => if j < 6 then g j * a / (a - g (j % 3)) else
  g 6 - (g 3 ^ 2 / (a - g 0) + g 4 ^ 2 / (a - g 1) + g 5 ^ 2 / (a - g 2)) + Real.log (a ^ 3 / ((a - g 0) * (a - g 1) * (a - g 2))) / 2
def Soft (a : ℝ) (g : Gp) : Prop := Pos g ∧ g 0 < a ∧ g 1 < a ∧ g 2 < a
lemma Soft.pos {a g} (h : Soft a g) : Pos (dec a g) := by
  obtain ⟨⟨p0, p1, p2⟩, q0, q1, q2⟩ := h
  --> p0 : 0 < g 0;  p1 : 0 < g 1;  p2 : 0 < g 2;  q0 : g 0 < a;  q1 : g 1 < a;  q2 : g 2 < a
  have := p0.trans q0; rw [← sub_pos] at q0 q1 q2
  --> q0 : 0 < a - g 0;  q1 : 0 < a - g 1;  q2 : 0 < a - g 2;  this : 0 < a
  refine ⟨?_, ?_, ?_⟩ <;> simp only [dec] <;> norm_num only [if_true] <;> positivity
lemma Soft.sharp {a g} (h : Soft a g) : Sharp a (Gs g) (Gs (dec a g)) := fun x => by
  --> ⊢ (ip (Gs (isoV a x))) (Gs (dec a g)) = I0 a * (Gs g) x
  have ha := h.1.1.trans h.2.1
  --> ha : 0 < a
  rw [ip_Gs (isoV_pos ha _) h.pos, Gs_apply h.1]
  --> ⊢ I7 (isoV a x + dec a g) = I0 a * Gf g x
  obtain ⟨-, q0, q1, q2⟩ := h
  --> q0 : g 0 < a;  q1 : g 1 < a;  q2 : g 2 < a
  rw [← sub_pos] at q0 q1 q2
  --> q0 : 0 < a - g 0;  q1 : 0 < a - g 1;  q2 : 0 < a - g 2
  have e : ∀ b, 0 < a - b → a + b * a / (a - b) = a * a / (a - b) := fun b h => by field_simp; /-> b : ℝ;  h : 0 < a - b  ⊢ a - b + b = a -/ ring
  have k : ∀ b c y, 0 < a - b → (a * y + c * a / (a - b)) * (a * y + c * a / (a - b)) / (a * a / (a - b)) = (a - b) * y ^ 2 + 2 * c * y + c ^ 2 / (a - b) :=
    fun b c y h => by field_simp; /-> b c y : ℝ;  h : 0 < a - b  ⊢ (y * (a - b) + c) ^ 2 = y * (a - b) * (y * (a - b) + c * 2) + c ^ 2 -/ ring
  have : I0 a = √(Real.pi ^ 3 / (a * a / (a - g 0) * (a * a / (a - g 1)) * (a * a / (a - g 2)))) * Real.exp (Real.log (a ^ 3 / ((a - g 0) * (a - g 1) * (a - g 2))) / 2) := by
    rw [Real.exp_half, Real.exp_log (by positivity), ← Real.sqrt_mul (by positivity), I0]; congr 1; /-> ⊢ Real.pi ^ 3 / (a * a * a) = Real.pi ^ 3 / … * … -/ field_simp
  rw [this, mul_assoc _ (Real.exp _), Gf, ← Real.exp_add]
  --> ⊢ I7 (isoV a x + dec a g) = √(Real.pi ^ 3 / (a * a / (a - g 0) * (a * a / (a - g 1)) * (a * a / (a - g 2)))) * Real.exp (Real.log (a ^ 3 / ((a - g 0) * (a - g 1) * (a - g 2))) / 2 + qf g x)
  simp only [I7, Pi.add_apply, isoV, isoG, dec]
  norm_num only [if_true, if_false]
  rw [e _ q0, e _ q1, e _ q2, k _ _ _ q0, k _ _ _ q1, k _ _ _ q2, qf]; congr 2; ring
lemma Sharp.gl {a n g} (h : ∀ p < n, Soft a (g p)) (c) : Sharp a (GLs n c g) (GLs n c fun p => dec a (g p)) :=
  Sharp.sum _ fun p hp => (h p (mem_range.1 hp)).sharp.smul _

def kw (nu a : ℝ) (k v : ℕ → ℝ) (j : ℕ) : ℝ := nu * k j / √(Real.pi ^ 3 * (2 / a + v j) ^ 3)
def vw (a : ℝ) (v : ℕ → ℝ) (j : ℕ) : ℝ := 1 / (2 / a + v j)
def Rk (nu lam : ℝ) : Sw →ₗ[ℝ] Sw →ₗ[ℝ] ℝ := nu⁻¹ • (kin + lam • ip)
lemma Rk_apply (nu lam f g) : Rk nu lam f g = (kin f g + lam * ip f g) / nu := by simp [Rk]; /-> ⊢ nu⁻¹ * (kin f) g + nu⁻¹ * (lam * (ip f) g) = ((kin f) g + lam * (ip f) g) / nu -/ ring
theorem rkhs {n k v lam a nu} (hk : KerOk n k v lam) (ha : 0 < a) (hn : 0 < nu) {α : Type} (A : Finset α) (q : α → ℝ) (X : α → Space) (c : ℝ) {G F} (h : Sharp a G F) :
    2 * c * ∑ i ∈ A, q i * G (X i) ≤ Rk nu lam F F + (∑ i ∈ A, ∑ j ∈ A, q i * q j * ES n (kw nu a k v) (vw a v) (‖X i - X j‖ ^ 2)) * (c * c) := by
  have hI : 0 < I0 a := by unfold I0; /-> ⊢ 0 < √(Real.pi ^ 3 / (a * a * a)) -/ positivity
  have d := dual_ineq hk A (fun i => c * nu / I0 a * q i) (fun i => isoV a (X i)) (fun _ _ => isoV_pos ha _) F
  --> d : 2 * ∑ a_1 ∈ A, c * nu / I0 a * q a_1 * (ip (Gs (isoV a (X a_1)))) F ≤ (kin F) F + lam * (ip F) F + ∑ a_1 ∈ A, ∑ b ∈ A, c * nu / I0 a * q a_1 * Y7 n k v (isoV a (X a_1)) (isoV a (X b)) * (c * nu / I0 a * q b)
  have e1 : ∀ x, I7 (isoV a x) = I0 a := fun x => by
    --> x : Space  ⊢ I7 (isoV a x) = I0 a
    simp only [I7, isoV, isoG]; norm_num only [if_true, if_false]
    --> ⊢ √(Real.pi ^ 3 / (a * a * a)) * Real.exp (a * x.ofLp 0 * (a * x.ofLp 0) / a + a * x.ofLp 1 * (a * x.ofLp 1) / a + a * x.ofLp 2 * (a * x.ofLp 2) / a + -a * (x.ofLp 0 * x.ofLp 0 + x.ofLp 1 * x.ofLp 1 + x.ofLp 2 * x.ofLp 2)) = I0 a
    rw [← I0, mul_eq_left₀ hI.ne', Real.exp_eq_one_iff]; field_simp; /-> ⊢ a * (x.ofLp 0 ^ 2 + x.ofLp 1 ^ 2 + x.ofLp 2 ^ 2) * (1 + -1) = 0 -/ ring
  have e2 : ∀ x y, Y7 n k v (isoV a x) (isoV a y) = I0 a * I0 a * (ES n (kw nu a k v) (vw a v) (‖x - y‖ ^ 2) / nu) := fun x y => by
    --> x y : Space
    --> ⊢ Y7 n k v (isoV a x) (isoV a y) = I0 a * I0 a * (ES n (kw nu a k v) (vw a v) (‖x - y‖ ^ 2) / nu)
    rw [Y7, e1, e1, ES, sum_div]; congr 1
    --> ⊢ ∑ j ∈ range n, k j * H7 (v j) (isoV a x) (isoV a y) = ∑ i ∈ range n, kw nu a k v i * Real.exp (-vw a v i * ‖x - y‖ ^ 2) / nu
    refine sum_congr rfl fun j _ => ?_
    --> j : ℕ;  x✝ : j ∈ range n
    --> ⊢ k j * H7 (v j) (isoV a x) (isoV a y) = kw nu a k v j * Real.exp (-vw a v j * ‖x - y‖ ^ 2) / nu
    simp only [H7, ht, isoV, isoG, kw, vw, nsq, PiLp.sub_apply]; norm_num only [if_true, if_false]
    simp only [mul_div_cancel_left₀ _ ha.ne', show 1 / a + 1 / a = 2 / a by ring, ← pow_three', ← add_div]
    --> ⊢ k j * (Real.exp (-(((x.ofLp 0 - y.ofLp 0) ^ 2 + (x.ofLp 1 - y.ofLp 1) ^ 2 + (x.ofLp 2 - y.ofLp 2) ^ 2) / (2 / a + v j))) / √(Real.pi ^ 3 * (2 / a + v j) ^ 3)) = nu * k j / √(Real.pi ^ 3 * (2 / a + v j) ^ 3) * Real.exp (-(1 / (2 / a + v j)) * ((x.ofLp 0 - y.ofLp 0) ^ 2 + (x.ofLp 1 - y.ofLp 1) ^ 2 + (x.ofLp 2 - y.ofLp 2) ^ 2)) / nu
    rw [neg_mul, one_div_mul_eq_div]; generalize Real.exp _ = E; generalize √_ = S; /-> E S : ℝ  ⊢ k j * (E / S) = nu * k j / S * E / nu -/ field_simp
  simp only [e2, h _] at d
  --> d : 2 * ∑ x ∈ A, c * nu / I0 a * q x * (I0 a * G (X x)) ≤ (kin F) F + lam * (ip F) F + ∑ x ∈ A, ∑ x_1 ∈ A, c * nu / I0 a * q x * (I0 a * I0 a * (ES n (kw nu a k v) (vw a v) (‖X x - X x_1‖ ^ 2) / nu)) * (c * nu / I0 a * q x_1)
  rw [Rk_apply]
  --> ⊢ 2 * c * ∑ i ∈ A, q i * G (X i) ≤ ((kin F) F + lam * (ip F) F) / nu + …
  refine le_of_mul_le_mul_left (le_trans (le_of_eq ?_) (d.trans (le_of_eq ?_))) hn
  --> ⊢ nu * (2 * c * ∑ i ∈ A, q i * G (X i)) = 2 * ∑ x ∈ A, c * nu / I0 a * q x * (I0 a * G (X x))
  · simp only [mul_sum]; scong; /-> x✝¹ : α;  x✝ : x✝¹ ∈ A  ⊢ nu * (2 * c * (q x✝¹ * G (X x✝¹))) = 2 * (c * nu / I0 a * q x✝¹ * (I0 a * G (X x✝¹))) -/ field_simp
  --> ⊢ (kin F) F + lam * (ip F) F + ∑ x ∈ A, ∑ x_1 ∈ A, c * nu / I0 a * q x * (I0 a * I0 a * (ES n (kw nu a k v) (vw a v) (‖X x - X x_1‖ ^ 2) / nu)) * (c * nu / I0 a * q x_1) = nu * (((kin F) F + lam * (ip F) F) / nu + …)
  · rw [mul_add nu, mul_div_cancel₀ _ hn.ne']; congr 1; simp only [sum_mul, mul_sum]; scong; /-> x✝³ : α;  x✝² : x✝³ ∈ A;  x✝¹ : α;  x✝ : x✝¹ ∈ A  ⊢ c * nu / I0 a * q x✝³ * (I0 a * I0 a * (ES n (kw nu a k v) (vw a v) (‖X x✝³ - X x✝¹‖ ^ 2) / nu)) * (c * nu / I0 a * q x✝¹) = nu * (q x✝³ * q x✝¹ * ES n (kw nu a k v) (vw a v) (‖X x✝³ - X x✝¹‖ ^ 2) * (c * c)) -/ field_simp

lemma mode_le {s : ι → ℕ} (hs : ∀ i, s i < 2) {F : V ι} (h : Anti s F) (l r : Sw) {M E : ℝ} (hm : M * M < E * (1 - E)) :
    B (Ea l r F) (Ea l r F) + 2 * M * B (Ea l r F) (Ea r l F) ≤ (2 - E) * ip l l * gam F r r + E * ip r r * gam F l l + 4 * M * ip l r * gam F r l := by
  have a1 : ∀ σ, B (En s σ l r F) (En s σ l r F) ≤ ip l l * B F (En s σ r r F) := fun σ => by
    --> σ : ℕ  ⊢ (B (En s σ l r F)) (En s σ l r F) ≤ (ip l) l * (B F) (En s σ r r F)
    simp only [En, map_sum, LinearMap.sum_apply, K_adj, mul_sum]
    --> ⊢ ∑ x ∈ cls s σ, ∑ x_1 ∈ cls s σ, (B F) ((K x_1 r l) ((K x l r) F)) ≤ ∑ i ∈ cls s σ, (ip l) l * (B F) ((K i r r) F)
    refine sum_le_sum fun j hj => ?_
    --> j : ι;  hj : j ∈ cls s σ
    --> ⊢ ∑ x ∈ cls s σ, (B F) ((K x r l) ((K j l r) F)) ≤ (ip l) l * (B F) ((K j r r) F)
    rw [← add_sum_erase _ _ hj, K_K, map_smul, smul_eq_mul, add_le_iff_nonpos_right]
    --> ⊢ ∑ x ∈ (cls s σ).erase j, (B F) ((K x r l) ((K j l r) F)) ≤ 0
    refine sum_nonpos fun i hi => ?_
    --> i : ι;  hi : i ∈ (cls s σ).erase j  ⊢ (B F) ((K i r l) ((K j l r) F)) ≤ 0
    simp only [mem_erase, mem_cls] at hi hj
    --> hi : i ≠ j ∧ s i = σ;  hj : s j = σ
    rw [K_exch h hi.1 (hi.2.trans hj.symm), map_neg, neg_nonpos, ← KK_gram hi.1]; exact B_nonneg _
  have a2 : ∀ σ, B (En s σ l r F) (En s σ r l F) = ip l r * B F (En s σ r l F) := fun σ => by
    --> σ : ℕ  ⊢ (B (En s σ l r F)) (En s σ r l F) = (ip l) r * (B F) (En s σ r l F)
    simp only [En, map_sum, LinearMap.sum_apply, K_adj, mul_sum]
    --> ⊢ ∑ x ∈ cls s σ, ∑ x_1 ∈ cls s σ, (B F) ((K x_1 r l) ((K x r l) F)) = ∑ i ∈ cls s σ, (ip l) r * (B F) ((K i r l) F)
    refine sum_congr rfl fun j hj => ?_
    --> j : ι;  hj : j ∈ cls s σ
    --> ⊢ ∑ x ∈ cls s σ, (B F) ((K x r l) ((K j r l) F)) = (ip l) r * (B F) ((K j r l) F)
    rw [sum_eq_single_of_mem j hj fun i hi ne => ?_, K_K, map_smul, smul_eq_mul]
    --> i : ι;  hi : i ∈ cls s σ;  ne : i ≠ j  ⊢ (B F) ((K i r l) ((K j r l) F)) = 0
    have := congrArg (B F) (K_exch h ne ((mem_cls.1 hi).trans (mem_cls.1 hj).symm) r l r l)
    --> this : (B F) ((K i r l) ((K j r l) F)) = (B F) (-(K i r l) ((K j r l) F))
    rw [map_neg] at this; /-> this : (B F) ((K i r l) ((K j r l) F)) = -(B F) ((K i r l) ((K j r l) F)) -/ linarith
  have a3 : ∀ σ, B (En s σ l r F) (En s σ l r F) - B (En s σ r l F) (En s σ r l F) = ip l l * B F (En s σ r r F) - ip r r * B F (En s σ l l F) := fun σ => by
    --> σ : ℕ
    --> ⊢ (B (En s σ l r F)) (En s σ l r F) - (B (En s σ r l F)) (En s σ r l F) = (ip l) l * (B F) (En s σ r r F) - (ip r) r * (B F) (En s σ l l F)
    simp only [En, map_sum, LinearMap.sum_apply, K_adj, mul_sum]
    --> ⊢ ∑ x ∈ cls s σ, ∑ x_1 ∈ cls s σ, (B F) ((K x_1 r l) ((K x l r) F)) - ∑ x ∈ cls s σ, ∑ x_1 ∈ cls s σ, (B F) ((K x_1 l r) ((K x r l) F)) = ∑ i ∈ cls s σ, (ip l) l * (B F) ((K i r r) F) - ∑ i ∈ cls s σ, (ip r) r * (B F) ((K i l l) F)
    rw [sum_comm]
    --> ⊢ ∑ y ∈ cls s σ, ∑ x ∈ cls s σ, (B F) ((K y r l) ((K x l r) F)) - … = …
    simp only [← sum_sub_distrib]
    --> ⊢ ∑ x ∈ cls s σ, ∑ x_1 ∈ cls s σ, ((B F) ((K x r l) ((K x_1 l r) F)) - (B F) ((K x_1 l r) ((K x r l) F))) = ∑ x ∈ cls s σ, ((ip l) l * (B F) ((K x r r) F) - (ip r) r * (B F) ((K x l l) F))
    refine sum_congr rfl fun i hi => ?_
    --> i : ι;  hi : i ∈ cls s σ
    --> ⊢ ∑ x ∈ cls s σ, ((B F) ((K i r l) ((K x l r) F)) - (B F) ((K x l r) ((K i r l) F))) = (ip l) l * (B F) ((K i r r) F) - (ip r) r * (B F) ((K i l l) F)
    rw [sum_eq_single_of_mem i hi (fun j _ hj => by rw [K_comm hj, sub_self])]
    --> ⊢ (B F) ((K i r l) ((K i l r) F)) - (B F) ((K i l r) ((K i r l) F)) = …
    simp [K_K]
  have hE : 0 < E := by nlinarith [mul_self_nonneg M]
  have tp : ∀ x y : V ι, 0 ≤ (1 - E) * B x x + 2 * M * B x y + E * B y y := fun x y => by
    --> x y : V ι  ⊢ 0 ≤ (1 - E) * (B x) x + 2 * M * (B x) y + E * (B y) y
    have := B_nonneg (M • x + E • y)
    --> this : 0 ≤ (B (M • x + E • y)) (M • x + E • y)
    simp only [map_add, map_smul, LinearMap.add_apply, LinearMap.smul_apply, smul_eq_mul, B_comm y x] at this
    --> this : 0 ≤ M * (M * (B x) x + E * (B x) y) + E * (M * (B x) y + E * (B y) y)
    exact nonneg_of_mul_nonneg_right (by nlinarith [B_nonneg x]) hE
  have p := tp (En s 0 l r F - En s 1 l r F) (En s 0 r l F - En s 1 r l F)
  --> p : 0 ≤ (1 - E) * (B (En s 0 l r F - En s 1 l r F)) (En s 0 l r F - En s 1 l r F) + 2 * M * (B (En s 0 l r F - En s 1 l r F)) (En s 0 r l F - En s 1 r l F) + E * (B (En s 0 r l F - En s 1 r l F)) (En s 0 r l F - En s 1 r l F)
  have c := Ea_comm l r l r F
  --> c : (B (Ea l r F)) (Ea l r F) - (B (Ea r l F)) (Ea r l F) = (ip l) l * gam F r r - (ip r) r * gam F l l
  simp only [gam_two hs, show ∀ l r, Ea l r F = En s 0 l r F + En s 1 l r F from fun l r => sum_two hs _] at c ⊢
  --> c : (B (En s 0 l r F + En s 1 l r F)) (En s 0 l r F + En s 1 l r F) - (B (En s 0 r l F + En s 1 r l F)) (En s 0 r l F + En s 1 r l F) = (ip l) l * ((B F) (En s 0 r r F) + (B F) (En s 1 r r F)) - (ip r) r * ((B F) (En s 0 l l F) + (B F) (En s 1 l l F))
  --> ⊢ (B (En s 0 l r F + En s 1 l r F)) (En s 0 l r F + En s 1 l r F) + 2 * M * (B (En s 0 l r F + En s 1 l r F)) (En s 0 r l F + En s 1 r l F) ≤ (2 - E) * (ip l) l * ((B F) (En s 0 r r F) + (B F) (En s 1 r r F)) + E * (ip r) r * ((B F) (En s 0 l l F) + (B F) (En s 1 l l F)) + 4 * M * (ip l) r * ((B F) (En s 0 r l F) + (B F) (En s 1 r l F))
  simp only [map_add, map_sub, LinearMap.add_apply, LinearMap.sub_apply] at p c ⊢
  --> c : (B (En s 0 l r F)) (En s 0 l r F) + (B (En s 1 l r F)) (En s 0 l r F) + ((B (En s 0 l r F)) (En s 1 l r F) + (B (En s 1 l r F)) (En s 1 l r F)) - ((B (En s 0 r l F)) (En s 0 r l F) + (B (En s 1 r l F)) (En s 0 r l F) + ((B (En s 0 r l F)) (En s 1 r l F) + (B (En s 1 r l F)) (En s 1 r l F))) = …
  --> ⊢ (B (En s 0 l r F)) (En s 0 l r F) + (B (En s 1 l r F)) (En s 0 l r F) + ((B (En s 0 l r F)) (En s 1 l r F) + (B (En s 1 l r F)) (En s 1 l r F)) + 2 * M * ((B (En s 0 l r F)) (En s 0 r l F) + (B (En s 1 l r F)) (En s 0 r l F) + ((B (En s 0 l r F)) (En s 1 r l F) + (B (En s 1 l r F)) (En s 1 r l F))) ≤ …
  linear_combination p + 2 * a1 0 + 2 * a1 1 + 4 * M * (a2 0 + a2 1) - 2 * E * (a3 0 + a3 1) + E * c

lemma sum_tri (K : ℕ) (f : Mat) (h : ∀ k l, f k l = f l k) :
    ∑ k ∈ range K, ∑ l ∈ range K, f k l = ∑ k ∈ range K, ∑ d ∈ range (K - k), (if d = 0 then 1 else 2) * f k (k + d) := by
  have := BF_tri (n := K) (fun i _ j _ => h i j) fun _ => 1
  --> this : (BF K (tri f) (fun x => 1) fun x => 1) = BF K f (fun x => 1) fun x => 1
  simp only [BF, one_mul, mul_one] at this
  --> this : ∑ x ∈ range K, ∑ x_1 ∈ range K, tri f x x_1 = ∑ x ∈ range K, ∑ x_1 ∈ range K, f x x_1
  rw [← this, sum_comm]
  --> ⊢ ∑ y ∈ range K, ∑ x ∈ range K, tri f x y = …
  refine sum_congr rfl fun k hk => ?_
  --> k : ℕ;  hk : k ∈ range K
  --> ⊢ ∑ x ∈ range K, tri f x k = ∑ d ∈ range (K - k), (if d = 0 then 1 else 2) * f k (k + d)
  obtain ⟨m, rfl⟩ := Nat.exists_eq_add_of_le (mem_range.1 hk).le
  --> m : ℕ
  --> this : ∑ x ∈ range (k + m), ∑ x_1 ∈ range (k + m), tri f x x_1 = ∑ x ∈ range (k + m), ∑ x_1 ∈ range (k + m), f x x_1
  --> hk : k ∈ range (k + m)
  --> ⊢ ∑ x ∈ range (k + m), tri f x k = ∑ d ∈ range (k + m - k), (if d = 0 then 1 else 2) * f k (k + d)
  rw [sum_range_add, sum_eq_zero fun i hi => by simp [tri, mem_range.1 hi]]; /-> ⊢ 0 + ∑ x ∈ range m, tri f (k + x) k = ∑ d ∈ range (k + m - k), (if d = 0 then 1 else 2) * f k (k + d) -/ simp [tri, h k]

def dg (d : ℕ) (c : ℕ → ℝ) : Mat := fun t u => if d = 0 ∧ t = u then c t else 0
def TB (nt : ℕ) (E Gm : ℕ → Mat) (M : ℕ → ℝ) (d : ℕ) : Mat := blk nt (fun t u => E d t u - (if d = 0 then 1 else 2) * Gm d t u)
  (fun t u => E d t u + dg d (fun t => 2 * M t) t u) (E d) (dg d fun t => 1 + 2 * M t)
def AE (nt : ℕ) (E S : ℕ → Mat) (M ET : ℕ → ℝ) (d : ℕ) : Mat := blk nt (fun t u => -(E d t u + dg d ET t u) * S d (nt + t) (nt + u) / 2) (fun _ _ => 0)
  (dg d fun t => -2 * M t * S 0 t (nt + t)) fun t u => (E d t u + dg d (fun t => ET t - 2) t u) * S d t u / 2
lemma sum_dg {K k : ℕ} (hk : k ∈ range K) (n c) (f : ℕ → Mat) :
    ∑ d ∈ range (K - k), ∑ t ∈ range n, ∑ u ∈ range n, dg d c t u * f d t u = ∑ t ∈ range n, c t * f 0 t t := by
  rw [sum_eq_single_of_mem 0 (by simpa using hk) fun d _ h => by simp [dg, h]]
  --> ⊢ ∑ t ∈ range n, ∑ u ∈ range n, dg 0 c t u * f 0 t u = ∑ t ∈ range n, c t * f 0 t t
  exact sum_congr rfl fun t ht => by simp [dg, ht]

theorem gtype {s : ι → ℕ} (hs : ∀ i, s i < 2) {Ψ : V ι} (h : Anti s Ψ) {a nu lam T : ℝ} {cN : Sw →ₗ[ℝ] ℝ} {Φ : (ι → Space) → ℝ}
    (hΦ : ∀ x c G F, Sharp a G F → 2 * c * (∑ i, G (x i) - cN G) ≤ Rk nu lam F F + Φ x * (c * c)) (hT : Int (fun x => Φ x * (Ψ x * Ψ x)) T)
    {U U' : Sw} (hU : Sharp a U U') {K nt : ℕ} {G F C : ℕ → ℕ → Sw} (hG : ∀ k t, Sharp a (G k t) (F k t)) {E Gm S : ℕ → Mat} {M ET : ℕ → ℝ}
    (h1 : ∀ k d t u, Rk nu lam (F k t) (F (k + d) u) = Gm d t u) (h2 : ∀ k d t u, ip (C k t) (C (k + d) u) = S d t u)
    (hM : ∀ t < nt, M t * M t < ET t * (1 - ET t)) (hp : ∀ x, 0 ≤ TF K (nt + nt) (TB nt E Gm M) x x) :
    ex Ψ U - (cN U + Rk nu lam U' U' / 2) * B Ψ Ψ
      + ∑ k ∈ range K, ∑ t ∈ range nt, (gam Ψ (C k t) (Ml (G k t) (C k (nt + t))) - gam Ψ (C k (nt + t)) (Ml (G k t) (C k t)))
      + ∑ k ∈ range K, ∑ d ∈ range (K - k), ∑ i ∈ range (nt + nt), ∑ j ∈ range (nt + nt), AE nt E S M ET d i j * gam Ψ (C k i) (C (k + d) j) ≤ T / 2 := by
  let D := fun k t => Ea (C k t) (C k (nt + t)) Ψ
  let D' := fun k t => Ea (C k (nt + t)) (C k t) Ψ
  have rc : ∀ f g, Rk nu lam f g = Rk nu lam g f := fun f g => by simp only [Rk_apply, kin_comm f, ip_comm f]
  have i1 := (int_ex (sw_Bd U) Ψ).sub ((Int.b Ψ Ψ).mul (cN U + Rk nu lam U' U' / 2))
  --> i1 : Int (fun x => (∑ i, U (x i)) * (Ψ x * Ψ x) - (cN U + ((Rk nu lam) U') U' / 2) * (Ψ x * Ψ x)) (ex Ψ ⇑U - (cN U + ((Rk nu lam) U') U' / 2) * (B Ψ) Ψ)
  have i2 := Int.sum (range K) fun k _ => Int.sum (range nt) fun t _ => ((X_comm (G k t) (C k t) (C k (nt + t)) Ψ).sub
    ((Int.b Ψ (D' k t - D k t)).mul (cN (G k t) + Rk nu lam U' (F k t)))).congr (fun _ => rfl)
      (show _ = gam Ψ (C k t) (Ml (G k t) (C k (nt + t))) - gam Ψ (C k (nt + t)) (Ml (G k t) (C k t)) by simp [D, D', B_Ea, gam_comm Ψ (C k t) (C k _)])
  --> i2 : Int (fun x => ∑ a ∈ range K, ∑ a_1 ∈ range nt, ((∑ i, (G a a_1) (x i)) * Ψ x * ((Ea (C a (nt + a_1)) (C a a_1) Ψ) x - (Ea (C a a_1) (C a (nt + a_1)) Ψ) x) - (cN (G a a_1) + ((Rk nu lam) U') (F a a_1)) * (Ψ x * (D' a a_1 - D a a_1) x))) (∑ a ∈ range K, ∑ a_1 ∈ range nt, (gam Ψ (C a a_1) ((Ml ⇑(G a a_1)) (C a (nt + a_1))) - gam Ψ (C a (nt + a_1)) ((Ml ⇑(G a a_1)) (C a a_1))))
  have i3 := Int.sum (range K) fun k _ => (Int.sum (range (K - k)) fun d _ => (Int.bf nt (E d) (D' k) (D' (k + d))).sub (Int.bf nt (E d) (D k) (D (k + d)))).add
    (Int.sum (range nt) fun t _ => (Int.b (D k t) (D k t)).add ((Int.b (D k t) (D' k t)).mul (2 * M t)))
  have main := ((i1.add i2).mul 2).le (hT.add i3) fun x => by
    --> x : ι → Space  ⊢ (long)
    let sx : Mat := fun k t => D' k t x - D k t x
    have p := hΦ x (Ψ x) _ _ ((hU.smul (Ψ x)).add (Sharp.sum (range K) (G := fun k => lc nt (sx k) (G k)) (F := fun k => lc nt (sx k) (F k))
      fun k _ => Sharp.sum _ fun t _ => (hG k t).smul _))
    --> p : 2 * Ψ x * (∑ i, (Ψ x • U + ∑ i ∈ range K, lc nt (sx i) (G i)) (x i) - cN (Ψ x • U + ∑ i ∈ range K, lc nt (sx i) (G i))) ≤ ((Rk nu lam) (Ψ x • U' + ∑ i ∈ range K, lc nt (sx i) (F i))) (Ψ x • U' + ∑ i ∈ range K, lc nt (sx i) (F i)) + Φ x * (Ψ x * Ψ x)
    --> ⊢ (long)
    have q := hp fun k => cat nt (sx k) (D k · x)
    --> q : 0 ≤ TF K (nt + nt) (TB nt E Gm M) (fun k => cat nt (sx k) fun x_1 => (D k x_1) x) fun k => cat nt (sx k) fun x_1 => (D k x_1) x
    --> ⊢ (long)
    have e1 : Rk nu lam (∑ k ∈ range K, lc nt (sx k) (F k)) (∑ k ∈ range K, lc nt (sx k) (F k)) + TF K (nt + nt) (TB nt E Gm M)
        (fun k => cat nt (sx k) (D k · x)) (fun k => cat nt (sx k) (D k · x)) = ∑ k ∈ range K, (∑ d ∈ range (K - k),
          (BF nt (E d) (D' k · x) (D' (k + d) · x) - BF nt (E d) (D k · x) (D (k + d) · x)) + ∑ t ∈ range nt, (D k t x * D k t x + 2 * M t * (D k t x * D' k t x))) := by
      rw [map_sum (Rk nu lam), LinearMap.sum_apply]
      --> ⊢ (∑ d ∈ range K, ((Rk nu lam) (lc nt (sx d) (F d))) (∑ k ∈ range K, lc nt (sx k) (F k)) + …) = …
      simp only [map_sum]
      --> ⊢ (∑ x ∈ range K, ∑ x_1 ∈ range K, ((Rk nu lam) (lc nt (sx x) (F x))) (lc nt (sx x_1) (F x_1)) + …) = …
      rw [sum_tri K (fun k l => Rk nu lam (lc nt (sx k) (F k)) (lc nt (sx l) (F l))) fun _ _ => rc _ _, TF, ← sum_add_distrib]
      --> ⊢ ∑ x_1 ∈ range K, (∑ d ∈ range (K - x_1), (if d = 0 then 1 else 2) * ((Rk nu lam) (lc nt (sx x_1) (F x_1))) (lc nt (sx (x_1 + d)) (F (x_1 + d))) + ∑ d ∈ range (K - x_1), BF (nt + nt) (TB nt E Gm M d) (cat nt (sx x_1) fun x_2 => (D x_1 x_2) x) (cat nt (sx (x_1 + d)) fun x_2 => (D (x_1 + d) x_2) x)) = …
      refine sum_congr rfl fun k hk => ?_
      --> k : ℕ;  hk : k ∈ range K
      --> ⊢ ∑ d ∈ range (K - k), (if d = 0 then 1 else 2) * ((Rk nu lam) (lc nt (sx k) (F k))) (lc nt (sx (k + d)) (F (k + d))) + ∑ d ∈ range (K - k), BF (nt + nt) (TB nt E Gm M d) (cat nt (sx k) fun x_1 => (D k x_1) x) (cat nt (sx (k + d)) fun x_1 => (D (k + d) x_1) x) = … + …
      have : ∑ t ∈ range nt, (D k t x * D k t x + 2 * M t * (D k t x * D' k t x)) = ∑ d ∈ range (K - k), ∑ t ∈ range nt, ∑ u ∈ range nt,
          (dg d (fun t => 2 * M t) t u * (sx k t * D (k + d) u x) + dg d (fun t => 1 + 2 * M t) t u * (D k t x * D (k + d) u x)) := by
        conv_rhs => simp only [sum_add_distrib, sum_dg hk]
        --> ⊢ … = ∑ t ∈ range nt, 2 * M t * (sx k t * (D (k + 0) t) x) + ∑ t ∈ range nt, (1 + 2 * M t) * ((D k t) x * (D (k + 0) t) x)
        rw [← sum_add_distrib]; scong; simp only [sx, add_zero]; /-> x✝ : x✝¹ ∈ range nt  ⊢ (D k x✝¹) x * (D k x✝¹) x + 2 * M x✝¹ * ((D k x✝¹) x * (D' k x✝¹) x) = 2 * M x✝¹ * (((D' k x✝¹) x - (D k x✝¹) x) * (D k x✝¹) x) + (1 + 2 * M x✝¹) * ((D k x✝¹) x * (D k x✝¹) x) -/ ring
      rw [this, ← sum_add_distrib, ← sum_add_distrib]
      refine sum_congr rfl fun d _ => ?_
      --> d : ℕ;  x✝ : d ∈ range (K - k)
      --> ⊢ … + … = … + ∑ t ∈ range nt, ∑ u ∈ range nt, (dg d (fun t => 2 * M t) t u * (sx k t * (D (k + d) u) x) + dg d (fun t => 1 + 2 * M t) t u * ((D k t) x * (D (k + d) u) x))
      rw [TB, BF_blk, lc_lc]
      simp only [h1, BF, mul_sum, ← sum_add_distrib, ← sum_sub_distrib]; scong; simp only [sx]; /-> x✝² : x✝³ ∈ range nt;  x✝ : x✝¹ ∈ range nt  ⊢ (long) -/ ring
    have e2 : ∑ k ∈ range K, ∑ t ∈ range nt, ((∑ i, G k t (x i)) * Ψ x * (D' k t x - D k t x) - (cN (G k t) + Rk nu lam U' (F k t)) * (Ψ x * (D' k t - D k t) x)) =
        Ψ x * (∑ i, (∑ k ∈ range K, lc nt (sx k) (G k)) (x i) - cN (∑ k ∈ range K, lc nt (sx k) (G k)) - Rk nu lam U' (∑ k ∈ range K, lc nt (sx k) (F k))) := by
      simp only [lc, map_sum, map_smul, _root_.sum_apply, smul_apply, smul_eq_mul]
      --> ⊢ … = Ψ x * (∑ i, ∑ x_1 ∈ range K, ∑ x_2 ∈ range nt, sx x_1 x_2 * (G x_1 x_2) (x i) - ∑ x ∈ range K, ∑ x_1 ∈ range nt, sx x x_1 * cN (G x x_1) - ∑ x ∈ range K, ∑ x_1 ∈ range nt, sx x x_1 * ((Rk nu lam) U') (F x x_1))
      rw [sum_comm_cycle, sum_comm_cycle]
      --> ⊢ … = Ψ x * (∑ z ∈ range K, ∑ x_1 ∈ range nt, ∑ y, sx z x_1 * (G z x_1) (x y) - … - …)
      simp only [← mul_sum univ, ← sum_sub_distrib, mul_sum (range _), V.sub_apply]; scong; simp only [sx]; /-> x✝² : x✝³ ∈ range K;  x✝ : x✝¹ ∈ range nt  ⊢ (∑ i, (G x✝³ x✝¹) (x i)) * Ψ x * ((D' x✝³ x✝¹) x - (D x✝³ x✝¹) x) - (cN (G x✝³ x✝¹) + ((Rk nu lam) U') (F x✝³ x✝¹)) * (Ψ x * ((D' x✝³ x✝¹) x - (D x✝³ x✝¹) x)) = Ψ x * (((D' x✝³ x✝¹) x - (D x✝³ x✝¹) x) * ∑ i, (G x✝³ x✝¹) (x i) - ((D' x✝³ x✝¹) x - (D x✝³ x✝¹) x) * cN (G x✝³ x✝¹) - ((D' x✝³ x✝¹) x - (D x✝³ x✝¹) x) * ((Rk nu lam) U') (F x✝³ x✝¹)) -/ ring
    rw [← e1, e2]
    generalize ∑ k ∈ range K, lc nt (sx k) (F k) = F' at *; generalize ∑ k ∈ range K, lc nt (sx k) (G k) = G' at *
    --> F' : Sw;  e1 : (((Rk nu lam) F') F' + …) = …;  G' : Sw
    --> p : 2 * Ψ x * (∑ i, (Ψ x • U + G') (x i) - cN (Ψ x • U + G')) ≤ ((Rk nu lam) (Ψ x • U' + F')) (Ψ x • U' + F') + Φ x * (Ψ x * Ψ x)
    --> e2 : … = Ψ x * (∑ i, G' (x i) - cN G' - ((Rk nu lam) U') F')
    --> ⊢ 2 * ((∑ i, U (x i)) * (Ψ x * Ψ x) - (cN U + ((Rk nu lam) U') U' / 2) * (Ψ x * Ψ x) + Ψ x * (∑ i, G' (x i) - cN G' - ((Rk nu lam) U') F')) ≤ Φ x * (Ψ x * Ψ x) + (((Rk nu lam) F') F' + TF K (nt + nt) (TB nt E Gm M) (fun k => cat nt (sx k) fun x_1 => (D k x_1) x) fun k => cat nt (sx k) fun x_1 => (D k x_1) x)
    simp only [map_add, map_smul, LinearMap.add_apply, LinearMap.smul_apply, add_apply, smul_apply, smul_eq_mul, sum_add_distrib, ← mul_sum, rc F' U'] at p
    --> p : 2 * Ψ x * (Ψ x * ∑ i, U (x i) + ∑ x_1, G' (x x_1) - (Ψ x * cN U + cN G')) ≤ Ψ x * (Ψ x * ((Rk nu lam) U') U' + ((Rk nu lam) U') F') + (Ψ x * ((Rk nu lam) U') F' + ((Rk nu lam) F') F') + Φ x * (Ψ x * Ψ x)
    linarith
  have fin : ∑ k ∈ range K, (∑ d ∈ range (K - k), (∑ i ∈ range nt, ∑ j ∈ range nt, E d i j * B (D' k i) (D' (k + d) j) - ∑ i ∈ range nt, ∑ j ∈ range nt, E d i j * B (D k i) (D (k + d) j))
      + ∑ t ∈ range nt, (B (D k t) (D k t) + 2 * M t * B (D k t) (D' k t))) ≤
      -2 * ∑ k ∈ range K, ∑ d ∈ range (K - k), ∑ i ∈ range (nt + nt), ∑ j ∈ range (nt + nt), AE nt E S M ET d i j * gam Ψ (C k i) (C (k + d) j) := by
    rw [mul_sum]
    --> ⊢ … ≤ ∑ i ∈ range K, -2 * ∑ d ∈ range (K - i), ∑ i_1 ∈ range (nt + nt), ∑ j ∈ range (nt + nt), AE nt E S M ET d i_1 j * gam Ψ (C i i_1) (C (i + d) j)
    refine sum_le_sum fun k hk => (add_le_add le_rfl (sum_le_sum fun t ht => mode_le hs h _ _ (hM t (mem_range.1 ht)))).trans (le_of_eq ?_)
    --> k : ℕ;  hk : k ∈ range K
    --> ⊢ … + ∑ i ∈ range nt, ((2 - ET i) * (ip (C k i)) (C k i) * gam Ψ (C k (nt + i)) (C k (nt + i)) + ET i * (ip (C k (nt + i))) (C k (nt + i)) * gam Ψ (C k i) (C k i) + 4 * M i * (ip (C k i)) (C k (nt + i)) * gam Ψ (C k (nt + i)) (C k i)) = -2 * ∑ d ∈ range (K - k), ∑ i ∈ range (nt + nt), ∑ j ∈ range (nt + nt), AE nt E S M ET d i j * gam Ψ (C k i) (C (k + d) j)
    have : ∑ t ∈ range nt, ((2 - ET t) * ip (C k t) (C k t) * gam Ψ (C k (nt + t)) (C k (nt + t)) + ET t * ip (C k (nt + t)) (C k (nt + t)) * gam Ψ (C k t) (C k t)
        + 4 * M t * ip (C k t) (C k (nt + t)) * gam Ψ (C k (nt + t)) (C k t)) = ∑ d ∈ range (K - k), ∑ t ∈ range nt, ∑ u ∈ range nt,
        (dg d (fun t => ET t - 2) t u * (-S d t u * gam Ψ (C k (nt + t)) (C (k + d) (nt + u))) + dg d ET t u * (S d (nt + t) (nt + u) * gam Ψ (C k t) (C (k + d) u))
          + dg d (fun t => -2 * M t * S 0 t (nt + t)) t u * (-2 * gam Ψ (C k (nt + t)) (C (k + d) u))) := by
      conv_rhs => simp only [sum_add_distrib, sum_dg hk]
      --> ⊢ … = ∑ t ∈ range nt, (ET t - 2) * (-S 0 t t * gam Ψ (C k (nt + t)) (C (k + 0) (nt + t))) + ∑ t ∈ range nt, ET t * (S 0 (nt + t) (nt + t) * gam Ψ (C k t) (C (k + 0) t)) + ∑ t ∈ range nt, -2 * M t * S 0 t (nt + t) * (-2 * gam Ψ (C k (nt + t)) (C (k + 0) t))
      simp only [← sum_add_distrib, ← h2 k 0, add_zero]; scong; /-> x✝ : x✝¹ ∈ range nt  ⊢ (long) -/ ring
    rw [this, ← sum_add_distrib, mul_sum]
    refine sum_congr rfl fun d _ => ?_
    --> d : ℕ;  x✝ : d ∈ range (K - k)
    --> ⊢ … - … + ∑ t ∈ range nt, ∑ u ∈ range nt, (dg d (fun t => ET t - 2) t u * (-S d t u * gam Ψ (C k (nt + t)) (C (k + d) (nt + u))) + dg d ET t u * (S d (nt + t) (nt + u) * gam Ψ (C k t) (C (k + d) u)) + dg d (fun t => -2 * M t * S 0 t (nt + t)) t u * (-2 * gam Ψ (C k (nt + t)) (C (k + d) u))) = -2 * …
    simp only [sum_range_add, mul_sum, ← sum_add_distrib, ← sum_sub_distrib]
    refine sum_congr rfl fun t ht => sum_congr rfl fun u hu => ?_
    --> t : ℕ;  ht : t ∈ range nt;  u : ℕ;  hu : u ∈ range nt
    --> ⊢ E d t u * (B (D' k t)) (D' (k + d) u) - E d t u * (B (D k t)) (D (k + d) u) + … = -2 * (AE nt E S M ET d t u * gam Ψ (C k t) (C (k + d) u) + AE nt E S M ET d t (nt + u) * gam Ψ (C k t) (C (k + d) (nt + u)) + (AE nt E S M ET d (nt + t) u * gam Ψ (C k (nt + t)) (C (k + d) u) + AE nt E S M ET d (nt + t) (nt + u) * gam Ψ (C k (nt + t)) (C (k + d) (nt + u))))
    have c := Ea_comm (C k t) (C k (nt + t)) (C (k + d) u) (C (k + d) (nt + u)) Ψ
    --> c : (B (Ea (C k t) (C k (nt + t)) Ψ)) (Ea (C (k + d) u) (C (k + d) (nt + u)) Ψ) - (B (Ea (C k (nt + t)) (C k t) Ψ)) (Ea (C (k + d) (nt + u)) (C (k + d) u) Ψ) = (ip (C k t)) (C (k + d) u) * gam Ψ (C k (nt + t)) (C (k + d) (nt + u)) - (ip (C k (nt + t))) (C (k + d) (nt + u)) * gam Ψ (C k t) (C (k + d) u)
    simp only [h2] at c
    --> c : … = S d t u * … - S d (nt + t) (nt + u) * gam Ψ (C k t) (C (k + d) u)
    simp only [AE, blk, mem_range.1 ht, mem_range.1 hu, if_true, show ∀ t, ¬nt + t < nt by omega, if_false, Nat.add_sub_cancel_left, D, D']
    linear_combination -E d t u * c
  linarith

def Ia (a0 a1 a2 b0 b1 b2 c : ℝ) : ℝ := √(Real.pi ^ 3 / (a0 * a1 * a2)) * Real.exp (b0 * b0 / a0 + b1 * b1 / a1 + b2 * b2 / a2 + c)
def Ja (c r0 r1 r2 : ℝ) (g h : Gp) : ℝ := Ia (h 0 + c) (h 1 + c) (h 2 + c) (h 3) (h 4) (h 5) (h 6) *
  Ia (g 0 + r0 * h 0) (g 1 + r1 * h 1) (g 2 + r2 * h 2) (g 3 + r0 * h 3) (g 4 + r1 * h 4) (g 5 + r2 * h 5) (g 6)
def J7 (c : ℝ) (g h : Gp) : ℝ := Ja c (c / (h 0 + c)) (c / (h 1 + c)) (c / (h 2 + c)) g h
def Tight (c : ℝ) (g : Gp) : Prop := 0 < g 0 + c ∧ 0 < g 1 + c ∧ 0 < g 2 + c
def Int2 (F : Space × Space → ℝ) (t : ℝ) : Prop := Integrable F ∧ ∫ x, F x = t
lemma Int2.sum (n : ℕ) (c : ℕ → ℝ) {F : ℕ → Space × Space → ℝ} {t : ℕ → ℝ} (h : ∀ a < n, Int2 (F a) (t a)) :
    Int2 (fun x => ∑ a ∈ range n, c a * F a x) (∑ a ∈ range n, c a * t a) := by
  have i := fun a (ha : a ∈ range n) => (h a (mem_range.1 ha)).1.const_mul (c a)
  --> i : ∀ a ∈ range n, Integrable (fun x => c a * F a x) volume
  exact ⟨integrable_finsetSum _ i, by rw [integral_finsetSum _ i]; /-> ⊢ ∑ i ∈ range n, ∫ (a : Space × Space), c i * F i a = ∑ a ∈ range n, c a * t a -/ exact sum_congr rfl fun a ha => by rw [integral_const_mul, (h a (mem_range.1 ha)).2]⟩
lemma int_J {c g h} (pg : Pos g) (ph : Pos h) (tg : Tight (2 * c) g) (th : Tight (2 * c) h) :
    Int2 (fun p => Real.exp (-c * ‖p.1 - p.2‖ ^ 2) * (Gf g p.1 * Gf h p.2)) (J7 c g h) := by
  have k : ∀ a b : ℝ, 0 < a → 0 < b → 0 < a + 2 * c → 0 < b + 2 * c → 0 < b + c ∧ 0 < a + c / (b + c) * b := fun a b h1 h2 h3 h4 => by
    --> a b : ℝ;  h1 : 0 < a;  h2 : 0 < b;  h3 : 0 < a + 2 * c;  h4 : 0 < b + 2 * c
    --> ⊢ 0 < b + c ∧ 0 < a + c / (b + c) * b
    have p : 0 < b + c := by linarith
    exact ⟨p, by rw [show a + c / (b + c) * b = (a * (b + 2 * c) + b * (a + 2 * c)) / (2 * (b + c)) by field_simp; ring]; /-> ⊢ 0 < (a * (b + 2 * c) + b * (a + 2 * c)) / (2 * (b + c)) -/ positivity⟩
  obtain ⟨a0, b0⟩ := k _ _ pg.1 ph.1 tg.1 th.1
  --> a0 : 0 < h 0 + c;  b0 : 0 < g 0 + c / (h 0 + c) * h 0
  obtain ⟨a1, b1⟩ := k _ _ pg.2.1 ph.2.1 tg.2.1 th.2.1
  --> a1 : 0 < h 1 + c;  b1 : 0 < g 1 + c / (h 1 + c) * h 1
  obtain ⟨a2, b2⟩ := k _ _ pg.2.2 ph.2.2 tg.2.2 th.2.2
  --> a2 : 0 < h 2 + c;  b2 : 0 < g 2 + c / (h 2 + c) * h 2
  let hx : Space → Gp := fun x j => [h 0 + c, h 1 + c, h 2 + c, h 3 + c * x 0, h 4 + c * x 1, h 5 + c * x 2, h 6 + qf g x - c * ‖x‖ ^ 2].getD j 0
  let g' : Gp := fun j => if j < 6 then g j + c / (h (j % 3) + c) * h j else g 6
  have p1 : ∀ x, Pos (hx x) := fun x => ⟨a0, a1, a2⟩
  have p2 : Pos g' := ⟨b0, b1, b2⟩
  have e1 : ∀ x y, Real.exp (-c * ‖x - y‖ ^ 2) * (Gf g x * Gf h y) = Gf (hx x) y := fun x y => by
    --> x y : Space  ⊢ Real.exp (-c * ‖x - y‖ ^ 2) * (Gf g x * Gf h y) = Gf (hx x) y
    simp only [Gf, ← Real.exp_add]; congr 1; simp [qf, hx, nsq]; ring
  have e2 : ∀ x, ∫ y, Gf (hx x) y = Ia (h 0 + c) (h 1 + c) (h 2 + c) (h 3) (h 4) (h 5) (h 6) * Gf g' x := fun x => by
    --> x : Space
    --> ⊢ ∫ (y : Space), Gf (hx x) y = Ia (h 0 + c) (h 1 + c) (h 2 + c) (h 3) (h 4) (h 5) (h 6) * Gf g' x
    rw [int_Gf (p1 x), Ia, mul_assoc _ (Real.exp _), Gf, ← Real.exp_add, I7]; congr 2
    --> ⊢ hx x 3 * hx x 3 / hx x 0 + hx x 4 * hx x 4 / hx x 1 + hx x 5 * hx x 5 / hx x 2 + hx x 6 = h 3 * h 3 / (h 0 + c) + h 4 * h 4 / (h 1 + c) + h 5 * h 5 / (h 2 + c) + h 6 + qf g' x
    simp [qf, hx, nsq, g']; field_simp; ring
  have i : Integrable (fun p : Space × Space => Real.exp (-c * ‖p.1 - p.2‖ ^ 2) * (Gf g p.1 * Gf h p.2)) (volume.prod volume) := by
    rw [integrable_prod_iff (by fun_prop)]
    --> ⊢ (∀ᵐ (x : Space), Integrable (fun y => Real.exp (-c * ‖(x, y).1 - (x, y).2‖ ^ 2) * (Gf g (x, y).1 * Gf h (x, y).2)) volume) ∧ Integrable (fun x => ∫ (y : Space), ‖Real.exp (-c * ‖(x, y).1 - (x, y).2‖ ^ 2) * (Gf g (x, y).1 * Gf h (x, y).2)‖) volume
    simp only [e1, Real.norm_of_nonneg (Gf_pos _ _).le, e2]
    --> ⊢ (∀ᵐ (x : Space), Integrable (fun y => Gf (hx x) y) volume) ∧ Integrable (fun x => Ia (h 0 + c) (h 1 + c) (h 2 + c) (h 3) (h 4) (h 5) (h 6) * Gf g' x) volume
    exact ⟨.of_forall fun x => (p1 x).int, p2.int.const_mul _⟩
  refine ⟨i, (integral_prod _ i).trans ?_⟩
  --> ⊢ ∫ (x : Space) (y : Space), Real.exp (-c * ‖(x, y).1 - (x, y).2‖ ^ 2) * (Gf g (x, y).1 * Gf h (x, y).2) = J7 c g h
  simp only [e1, e2]; rw [integral_const_mul, int_Gf p2]; /-> ⊢ Ia (h 0 + c) (h 1 + c) (h 2 + c) (h 3) (h 4) (h 5) (h 6) * I7 g' = J7 c g h -/ rfl

def tilt (l : ℝ) (k : ℕ) : Gp := fun j => if j = 3 then (k - 1) * l / 4 else 0
def tk (A : ℝ) (k : ℕ) : ℝ := (if k = 1 then 1 + A * A else A) / (1 - A * A)
def tA (l : ℝ) : ℝ := Real.exp (-l * LL / 2)
def Tf (l : ℝ) (p : Space × Space) : ℝ := ∑ k ∈ range 3, tk (tA l) k * (Gf (tilt l k) p.1 * Gf (tilt l k) p.2)
lemma Tf_eq {l : ℝ} (hl : 0 < l) (p) : 0 < Tf l p ∧
    1 / Tf l p = 1 / (1 + Real.exp (l * ((p.1 0 + p.2 0) / 2 - LL / 2))) - 1 / (1 + Real.exp (l * ((p.1 0 + p.2 0) / 2 + LL / 2))) := by
  have hL : 0 < LL := by unfold LL; /-> ⊢ 0 < 1.67 * √2 -/ positivity
  have A0 : 0 < tA l := Real.exp_pos _
  have A1 : 0 < 1 - tA l * tA l := by have : tA l < 1 := Real.exp_lt_one_iff.2 (by nlinarith); nlinarith
  obtain ⟨E, hE⟩ : ∃ E, E = Real.exp (l * ((p.1 0 + p.2 0) / 2)) := ⟨_, rfl⟩
  have E0 : 0 < E := hE ▸ Real.exp_pos _
  have t : ∀ k : ℕ, Gf (tilt l k) p.1 * Gf (tilt l k) p.2 = E ^ k / E := fun k => by
    --> k : ℕ  ⊢ Gf (tilt l k) p.1 * Gf (tilt l k) p.2 = E ^ k / E
    simp only [hE, Gf, ← Real.exp_add, ← Real.exp_nat_mul, ← Real.exp_sub]; congr 1; simp [qf, tilt]; /-> ⊢ 2 * ((↑k - 1) * l / 4) * p.1.ofLp 0 + 2 * ((↑k - 1) * l / 4) * p.2.ofLp 0 = ↑k * (l * ((p.1.ofLp 0 + p.2.ofLp 0) / 2)) - l * ((p.1.ofLp 0 + p.2.ofLp 0) / 2) -/ ring
  have e : Tf l p = (1 + tA l * E) * (tA l + E) / (E * (1 - tA l * tA l)) := by
    simp [Tf, t, sum_range_succ, tk]; generalize 1 - tA l * tA l = D at *; field_simp; /-> D : ℝ;  A1 : 0 < D  ⊢ tA l + E * (1 + tA l ^ 2) + tA l * E ^ 2 = (1 + tA l * E) * (tA l + E) -/ ring
  have e1 : Real.exp (l * ((p.1 0 + p.2 0) / 2 - LL / 2)) = tA l * E := by rw [hE, tA, ← Real.exp_add]; congr 1; /-> ⊢ l * ((p.1.ofLp 0 + p.2.ofLp 0) / 2 - LL / 2) = -l * LL / 2 + l * ((p.1.ofLp 0 + p.2.ofLp 0) / 2) -/ ring
  have e2 : Real.exp (l * ((p.1 0 + p.2 0) / 2 + LL / 2)) = E / tA l := by rw [hE, tA, ← Real.exp_sub]; congr 1; /-> ⊢ l * ((p.1.ofLp 0 + p.2.ofLp 0) / 2 + LL / 2) = l * ((p.1.ofLp 0 + p.2.ofLp 0) / 2) - -l * LL / 2 -/ ring
  rw [e, e1, e2, one_div_div]
  --> ⊢ 0 < (1 + tA l * E) * (tA l + E) / (E * (1 - tA l * tA l)) ∧ E * (1 - tA l * tA l) / ((1 + tA l * E) * (tA l + E)) = 1 / (1 + tA l * E) - 1 / (1 + E / tA l)
  exact ⟨by positivity, by field_simp; /-> ⊢ E * (1 - tA l ^ 2) = tA l + E - tA l * (1 + E * tA l) -/ ring⟩
def w0 (nd : ℕ) (d c : ℕ → ℝ) (l : ℝ) (p : Space × Space) : ℝ := 1 / ES nd d c (‖p.1 - p.2‖ ^ 2) * (1 / Tf l p)
lemma DOk.bd {nd d c} (h : DOk nd d c) : Bd fun p : Space × Space => 1 / ES nd d c (‖p.1 - p.2‖ ^ 2) :=
  ⟨continuous_const.div (by unfold ES; fun_prop) fun p => (h.pos (sq_nonneg _)).ne', 1 / ES nd d c 0, (one_div_pos.2 h.2.1).le, fun p => by
    --> ⊢ |(fun p => 1 / ES nd d c (‖p.1 - p.2‖ ^ 2)) p| ≤ 1 / ES nd d c 0
    rw [abs_of_pos (one_div_pos.2 (h.pos (sq_nonneg _)))]; /-> ⊢ 1 / ES nd d c (‖p.1 - p.2‖ ^ 2) ≤ 1 / ES nd d c 0 -/ exact one_div_le_one_div_of_le h.2.1 (h.mono le_rfl (sq_nonneg _))⟩
lemma logi (a b : ℝ) : 1 / (1 + Real.exp a) - 1 / (1 + Real.exp b) ≤ 1 :=
  (sub_le_self _ (by positivity)).trans (div_le_one_of_le₀ (by linarith [Real.exp_pos a]) (by positivity))
lemma w0_bd {nd d c l} (h : DOk nd d c) (hl : 0 < l) : Bd (w0 nd d c l) := h.bd.mul
  ⟨continuous_const.div (by unfold Tf; fun_prop) fun p => (Tf_eq hl p).1.ne', 1, zero_le_one, fun p => by
    --> ⊢ |(fun x => 1 / Tf l x) p| ≤ 1
    rw [abs_of_pos (one_div_pos.2 (Tf_eq hl p).1), (Tf_eq hl p).2]; /-> ⊢ 1 / (1 + Real.exp (l * ((p.1.ofLp 0 + p.2.ofLp 0) / 2 - LL / 2))) - 1 / (1 + Real.exp (l * ((p.1.ofLp 0 + p.2.ofLp 0) / 2 + LL / 2))) ≤ 1 -/ exact logi _ _⟩
lemma pl_symm (a c o x) : (pl a c o).symm x 0 = (-1) ^ a * (x 0 - o) := by
  obtain ⟨y, rfl⟩ := (pl a c o).surjective x
  --> y : Space
  --> ⊢ ((AffineIsometryEquiv.symm (pl a c o)) ((pl a c o) y)).ofLp 0 = (-1) ^ a * (((pl a c o) y).ofLp 0 - o)
  rw [AffineIsometryEquiv.symm_apply_apply]; /-> ⊢ y.ofLp 0 = (-1) ^ a * (((pl a c o) y).ofLp 0 - o) -/ rcases neg_one_pow_eq_or ℝ a with h | h <;> simp [pl_apply, h]
lemma w0_sum {nd d c l} (h : DOk nd d c) (hl : 0 < l) (K : ℕ) (x y : Space) :
    ∑ k ∈ range K, w0 nd d c l ((plk k).symm x, (plk k).symm y) ≤ 1 / ES nd d c (‖x - y‖ ^ 2) := by
  simp only [w0, ← dist_eq_norm, AffineIsometryEquiv.dist_map, ← mul_sum]
  --> ⊢ 1 / ES nd d c (dist x y ^ 2) * ∑ i ∈ range K, 1 / Tf l ((AffineIsometryEquiv.symm (plk i)) x, (AffineIsometryEquiv.symm (plk i)) y) ≤ 1 / ES nd d c (dist x y ^ 2)
  refine mul_le_of_le_one_right (one_div_pos.2 (h.pos (sq_nonneg _))).le ?_
  --> ⊢ ∑ i ∈ range K, 1 / Tf l ((AffineIsometryEquiv.symm (plk i)) x, (AffineIsometryEquiv.symm (plk i)) y) ≤ 1
  refine le_trans (le_of_eq ?_) ((sum_range_sub (fun k : ℕ => 1 / (1 + Real.exp (l * ((x 0 + y 0) / 2 - k * LL + LL / 2)))) K).le.trans (logi _ _))
  --> ⊢ … = ∑ i ∈ range K, (1 / (1 + Real.exp (l * ((x.ofLp 0 + y.ofLp 0) / 2 - ↑(i + 1) * LL + LL / 2))) - 1 / (1 + Real.exp (l * ((x.ofLp 0 + y.ofLp 0) / 2 - ↑i * LL + LL / 2))))
  scong; rw [(Tf_eq hl _).2]; simp only [plk, pl_symm]; push_cast; /-> x✝ : x✝¹ ∈ range K  ⊢ 1 / (1 + Real.exp (l * (((-1) ^ 0 * (x.ofLp 0 - ↑x✝¹ * LL) + (-1) ^ 0 * (y.ofLp 0 - ↑x✝¹ * LL)) / 2 - LL / 2))) - 1 / (1 + Real.exp (l * (((-1) ^ 0 * (x.ofLp 0 - ↑x✝¹ * LL) + (-1) ^ 0 * (y.ofLp 0 - ↑x✝¹ * LL)) / 2 + LL / 2))) = 1 / (1 + Real.exp (l * ((x.ofLp 0 + y.ofLp 0) / 2 - (↑x✝¹ + 1) * LL + LL / 2))) - 1 / (1 + Real.exp (l * ((x.ofLp 0 + y.ofLp 0) / 2 - ↑x✝¹ * LL + LL / 2))) -/ congr 4 <;> ring

def G2 (nd : ℕ) (d c : ℕ → ℝ) (l : ℝ) (g h : Gp) : ℝ :=
  ∑ k ∈ range 3, tk (tA l) k * ∑ j ∈ range nd, d j * J7 (c j) (g + tilt l k) (h + tilt l k)
theorem bazley {nd d c l} (h : DOk nd d c) (hl : 0 < l) {Z : ℕ} {e f : Mat}
    (he : ∀ z < Z, (Pos (e z) ∧ Tight (c 0) (e z)) ∧ Pos (f z) ∧ Tight (c 0) (f z)) {b R} (H : PairLe (w0 nd d c l) b R) (x : ℕ → ℝ) :
    2 * ∑ z ∈ range Z, x z * b (Gs (e z)) (Gs (f z)) ≤ R + BF Z (tri fun z y => G2 nd d c l (e z + e y) (f z + f y)) x x := by
  obtain ⟨T, bT, iT, hb, rfl⟩ := H
  --> T : Space × Space → ℝ;  bT : Bd T;  iT : Integrable T volume
  --> hb : ∀ (f g : Sw), (b f) g = ∫ (p : Space × Space), f p.1 * g p.2 * T p
  --> ⊢ … ≤ (∫ (p : Space × Space), w0 nd d c l p * (T p * T p)) + …
  have pt : ∀ g g' k, ∀ j < nd, Pos g ∧ Tight (c 0) g → Pos g' ∧ Tight (c 0) g' → Pos (g + g' + tilt l k) ∧ Tight (2 * c j) (g + g' + tilt l k) := by
    intro g g' k j hj p q
    --> g g' : Gp;  k j : ℕ;  hj : j < nd;  p : Pos g ∧ Tight (c 0) g;  q : Pos g' ∧ Tight (c 0) g'
    have : c 0 ≤ c j := by rcases h.2.2 j hj with rfl | a; /-> hj : 0 < nd  ⊢ c 0 ≤ c 0 -/ exacts [le_rfl, a.2]
    obtain ⟨⟨_, _, _⟩, _, _, _⟩ := p; obtain ⟨⟨_, _, _⟩, _, _, _⟩ := q
    --> left✝⁷ : 0 < g 0;  left✝⁶ : 0 < g 1;  right✝³ : 0 < g 2;  left✝⁵ : 0 < g 0 + c 0
    --> left✝⁴ : 0 < g 1 + c 0;  right✝² : 0 < g 2 + c 0;  left✝³ : 0 < g' 0;  left✝² : 0 < g' 1
    --> right✝¹ : 0 < g' 2;  left✝¹ : 0 < g' 0 + c 0;  left✝ : 0 < g' 1 + c 0;  right✝ : 0 < g' 2 + c 0
    refine ⟨⟨?_, ?_, ?_⟩, ?_, ?_, ?_⟩ <;> simp [tilt] <;> linarith
  have i1 := Int2.sum Z x fun z hz => Int2.sum Z x fun y hy => Int2.sum 3 (tk (tA l)) fun k _ => Int2.sum nd d fun j hj =>
    have p := pt _ _ k j hj (he z hz).1 (he y hy).1; have q := pt _ _ k j hj (he z hz).2 (he y hy).2
    int_J p.1 q.1 p.2 q.2
  --> i1 : Int2 (fun x_1 => ∑ a ∈ range Z, x a * ∑ a_1 ∈ range Z, x a_1 * ∑ a_2 ∈ range 3, tk (tA l) a_2 * ∑ a_3 ∈ range nd, d a_3 * (Real.exp (-c a_3 * ‖x_1.1 - x_1.2‖ ^ 2) * (Gf (e a + e a_1 + tilt l a_2) x_1.1 * Gf (f a + f a_1 + tilt l a_2) x_1.2))) (∑ a ∈ range Z, x a * ∑ a_1 ∈ range Z, x a_1 * ∑ a_2 ∈ range 3, tk (tA l) a_2 * ∑ a_3 ∈ range nd, d a_3 * J7 (c a_3) (e a + e a_1 + tilt l a_2) (f a + f a_1 + tilt l a_2))
  have i2 := Int2.sum Z x (F := fun z p => Gs (e z) p.1 * Gs (f z) p.2 * T p) fun z _ =>
    ⟨(((sw_Bd _).comp continuous_fst).mul ((sw_Bd _).comp continuous_snd)).int iT, (hb (Gs (e z)) (Gs (f z))).symm⟩
  --> i2 : Int2 (fun x_1 => ∑ a ∈ range Z, x a * ((Gs (e a)) x_1.1 * (Gs (f a)) x_1.2 * T x_1)) (∑ a ∈ range Z, x a * (b (Gs (e a))) (Gs (f a)))
  have i3 := (w0_bd h hl).int (bT.int iT)
  --> i3 : Integrable (fun x => w0 nd d c l x * (T x * T x)) volume
  have := integral_mono (i2.1.const_mul 2) (i3.fun_add i1.1) fun p => by
    --> p : Space × Space
    --> ⊢ 2 * ∑ a ∈ range Z, x a * ((Gs (e a)) p.1 * (Gs (f a)) p.2 * T p) ≤ w0 nd d c l p * (T p * T p) + ∑ a ∈ range Z, x a * ∑ a_1 ∈ range Z, x a_1 * ∑ a_2 ∈ range 3, tk (tA l) a_2 * ∑ a_3 ∈ range nd, d a_3 * (Real.exp (-c a_3 * ‖p.1 - p.2‖ ^ 2) * (Gf (e a + e a_1 + tilt l a_2) p.1 * Gf (f a + f a_1 + tilt l a_2) p.2))
    have p1 := h.pos (sq_nonneg ‖p.1 - p.2‖); have p2 := (Tf_eq hl p).1
    --> p1 : 0 < ES nd d c (‖p.1 - p.2‖ ^ 2);  p2 : 0 < Tf l p
    set t := ∑ z ∈ range Z, x z * (Gf (e z) p.1 * Gf (f z) p.2) with ht
    refine le_trans (le_of_eq (show _ = 2 * (t * T p) from ?_)) (le_trans ?_ (add_le_add le_rfl (le_of_eq (show t * (t * (Tf l p * ES nd d c (‖p.1 - p.2‖ ^ 2))) = _ from ?_))))
    --> ⊢ 2 * ∑ a ∈ range Z, x a * ((Gs (e a)) p.1 * (Gs (f a)) p.2 * T p) = 2 * (t * T p)
    · rw [ht, sum_mul]; /-> ⊢ … = 2 * ∑ i ∈ range Z, x i * (Gf (e i) p.1 * Gf (f i) p.2) * T p -/ exact congrArg _ (sum_congr rfl fun z hz => by rw [Gs_apply (he z (mem_range.1 hz)).1.1, Gs_apply (he z (mem_range.1 hz)).2.1]; /-> z : ℕ;  hz : z ∈ range Z  ⊢ x z * (Gf (e z) p.1 * Gf (f z) p.2 * T p) = x z * (Gf (e z) p.1 * Gf (f z) p.2) * T p -/ ring)
    --> ⊢ 2 * (t * T p) ≤ w0 nd d c l p * (T p * T p) + t * (t * (Tf l p * ES nd d c (‖p.1 - p.2‖ ^ 2)))
    · rw [w0]; generalize ES nd d c _ = D at *; generalize Tf l p = D' at *; field_simp; /-> D : ℝ;  p1 : 0 < D;  D' : ℝ;  p2 : 0 < D'  ⊢ 2 * t * T p * D * D' ≤ T p ^ 2 + t ^ 2 * D ^ 2 * D' ^ 2 -/ nlinarith [sq_nonneg (T p - t * D * D')]
    --> ⊢ t * (t * (Tf l p * ES nd d c (‖p.1 - p.2‖ ^ 2))) = …
    · rw [ht, sum_mul]; refine sum_congr rfl fun z _ => ?_
      --> z : ℕ;  x✝ : z ∈ range Z
      --> ⊢ x z * (Gf (e z) p.1 * Gf (f z) p.2) * ((∑ z ∈ range Z, x z * (Gf (e z) p.1 * Gf (f z) p.2)) * …) = x z * ∑ a ∈ range Z, x a * ∑ a_1 ∈ range 3, tk (tA l) a_1 * ∑ a_2 ∈ range nd, d a_2 * (Real.exp (-c a_2 * ‖p.1 - p.2‖ ^ 2) * (Gf (e z + e a + tilt l a_1) p.1 * Gf (f z + f a + tilt l a_1) p.2))
      rw [sum_mul, mul_sum, mul_sum]; refine sum_congr rfl fun y _ => ?_
      --> y : ℕ;  x✝ : y ∈ range Z
      --> ⊢ x z * (Gf (e z) p.1 * Gf (f z) p.2) * (x y * (Gf (e y) p.1 * Gf (f y) p.2) * …) = x z * (x y * ∑ a ∈ range 3, tk (tA l) a * ∑ a_1 ∈ range nd, d a_1 * (Real.exp (-c a_1 * ‖p.1 - p.2‖ ^ 2) * (Gf (e z + e y + tilt l a) p.1 * Gf (f z + f y + tilt l a) p.2)))
      rw [Tf, sum_mul, ES]; simp only [mul_sum, Gf_add]; scong; ring
  --> this : ∫ (x_1 : Space × Space), 2 * ∑ a ∈ range Z, x a * ((Gs (e a)) x_1.1 * (Gs (f a)) x_1.2 * T x_1) ≤ ∫ (x_1 : Space × Space), w0 nd d c l x_1 * (T x_1 * T x_1) + ∑ a ∈ range Z, x a * ∑ a_1 ∈ range Z, x a_1 * ∑ a_2 ∈ range 3, tk (tA l) a_2 * ∑ a_3 ∈ range nd, d a_3 * (Real.exp (-c a_3 * ‖x_1.1 - x_1.2‖ ^ 2) * (Gf (e a + e a_1 + tilt l a_2) x_1.1 * Gf (f a + f a_1 + tilt l a_2) x_1.2))
  rw [integral_const_mul, integral_add i3 i1.1, i1.2, i2.2] at this
  --> this : 2 * ∑ a ∈ range Z, x a * (b (Gs (e a))) (Gs (f a)) ≤ ∫ (a : Space × Space), w0 nd d c l a * (T a * T a) ∂volume + ∑ a ∈ range Z, x a * ∑ a_1 ∈ range Z, x a_1 * ∑ a_2 ∈ range 3, tk (tA l) a_2 * ∑ a_3 ∈ range nd, d a_3 * J7 (c a_3) (e a + e a_1 + tilt l a_2) (f a + f a_1 + tilt l a_2)
  refine this.trans (le_of_eq (congrArg _ ?_))
  --> ⊢ ∑ a ∈ range Z, x a * ∑ a_1 ∈ range Z, x a_1 * ∑ a_2 ∈ range 3, tk (tA l) a_2 * ∑ a_3 ∈ range nd, d a_3 * J7 (c a_3) (e a + e a_1 + tilt l a_2) (f a + f a_1 + tilt l a_2) = …
  rw [BF_tri fun z _ y _ => by rw [add_comm (e z), add_comm (f z)]]
  --> ⊢ … = BF Z (fun z y => G2 nd d c l (e z + e y) (f z + f y)) x x
  exact sum_congr rfl fun z _ => by rw [mul_sum]; /-> z : ℕ;  x✝ : z ∈ range Z  ⊢ ∑ i ∈ range Z, x z * (x i * ∑ a ∈ range 3, tk (tA l) a * ∑ a_1 ∈ range nd, d a_1 * J7 (c a_1) (e z + e i + tilt l a) (f z + f i + tilt l a)) = ∑ j ∈ range Z, x z * … z j * x j -/ exact sum_congr rfl fun y _ => by simp only [G2]; /-> y : ℕ;  x✝ : y ∈ range Z  ⊢ x z * (x y * ∑ a ∈ range 3, tk (tA l) a * ∑ a_1 ∈ range nd, d a_1 * J7 (c a_1) (e z + e y + tilt l a) (f z + f y + tilt l a)) = (x z * ∑ k ∈ range 3, tk (tA l) k * ∑ j ∈ range nd, d j * J7 (c j) (e z + e y + tilt l k) (f z + f y + tilt l k)) * x y -/ ring

lemma PairLe.move {w : Space × Space → ℝ} (p : Iso) {b R} (H : PairLe (fun z => w (p.symm z.1, p.symm z.2)) b R) : PairLe w (b.compl₁₂ (pf p) (pf p)) R := by
  obtain ⟨T, bT, iT, hb, rfl⟩ := H
  --> T : Space × Space → ℝ;  bT : Bd T;  iT : Integrable T volume
  --> hb : ∀ (f g : Sw), (b f) g = ∫ (p : Space × Space), f p.1 * g p.2 * T p
  --> ⊢ PairLe w (b.compl₁₂ (pf p) (pf p)) (∫ (p_1 : Space × Space), (fun z => w ((AffineIsometryEquiv.symm p) z.1, (AffineIsometryEquiv.symm p) z.2)) p_1 * (T p_1 * T p_1))
  have m : MeasurePreserving p := by
    rw [funext (iso_eq p)]; /-> ⊢ MeasurePreserving (fun x => (AffineIsometryEquiv.linearIsometryEquiv p) x + p 0) volume volume -/ exact (measurePreserving_add_right volume _).comp p.linearIsometryEquiv.measurePreserving
  have m2 : MeasurePreserving (p.toHomeomorph.toMeasurableEquiv.prodCongr p.toHomeomorph.toMeasurableEquiv) := m.prod m
  refine ⟨fun z => T (p z.1, p z.2), bT.comp (p.continuous.prodMap p.continuous), m2.integrable_comp_of_integrable iT, fun f g => ?_, ?_⟩
  --> f g : Sw
  --> ⊢ ((b.compl₁₂ (pf p) (pf p)) f) g = ∫ (p_1 : Space × Space), f p_1.1 * g p_1.2 * (fun z => T (p z.1, p z.2)) p_1
  · rw [LinearMap.compl₁₂_apply, hb, ← m2.integral_comp']; simp [pf, MeasurableEquiv.prodCongr, Prod.map]
  --> ⊢ ∫ (p_1 : Space × Space), … = ∫ (p_1 : Space × Space), w p_1 * ((fun z => T (p z.1, p z.2)) p_1 * (fun z => T (p z.1, p z.2)) p_1)
  · rw [← m2.integral_comp']; simp [MeasurableEquiv.prodCongr, Prod.map]

def gamL (F : V ι) : Sw →ₗ[ℝ] Sw →ₗ[ℝ] ℝ :=
  have a : ∀ f f' g, gam F (f + f') g = gam F f g + gam F f' g := fun f f' g => by
    --> ⊢ gam F (f + f') g = gam F f g + gam F f' g
    simp only [gam, ← sum_add_distrib, ← map_add]; scong; congr 1; ext x; /-> x✝¹ : ι;  x✝ : x✝¹ ∈ univ;  x : ι → Space  ⊢ ((K x✝¹ (f + f') g) F) x = ((K x✝¹ f g) F + (K x✝¹ f' g) F) x -/ simp [K_apply, add_mul]
  have m : ∀ (c : ℝ) f g, gam F (c • f) g = c • gam F f g := fun c f g => by
    --> ⊢ gam F (c • f) g = c • gam F f g
    simp only [gam, smul_sum, ← map_smul (B F)]; scong; congr 1; ext x; /-> x✝¹ : ι;  x✝ : x✝¹ ∈ univ;  x : ι → Space  ⊢ ((K x✝¹ (c • f) g) F) x = (c • (K x✝¹ f g) F) x -/ simp [K_apply, mul_assoc]
  LinearMap.mk₂ ℝ (gam F) a m (fun f g g' => by simp only [gam_comm F f, a]) fun c f g => by simp only [gam_comm F f, m]

def NQ (n : ℕ) (d : ℝ) (S o : Mat) : Mat := fun a b =>
  ∑ j ∈ range n, ((∑ i ∈ range n, o a i * S i j) * (o b j - 2 * d * o j b) + o j a * ∑ i ∈ range n, S j i * o i b)
lemma Qlo_sum (γ : Sw →ₗ[ℝ] Sw →ₗ[ℝ] ℝ) (hγ : ∀ f g, γ f g = γ g f) (n d) (φ : ℕ → Sw) (o : Mat) :
    ∑ k ∈ range n, ∑ l ∈ range n, Qlo (fun f g => γ f g) d (φ k) (lc n (o k) φ) (φ l) (lc n (o l) φ) =
    ∑ a ∈ range n, ∑ b ∈ range n, NQ n d (fun i j => ip (φ i) (φ j)) o a b * γ (φ a) (φ b) := by
  have e3 : ∑ k ∈ range n, ∑ l ∈ range n, d * (ip (φ k) (lc n (o l) φ) * γ (lc n (o k) φ) (φ l)) =
      ∑ k ∈ range n, ∑ l ∈ range n, d * (ip (lc n (o k) φ) (φ l) * γ (φ k) (lc n (o l) φ)) := by rw [sum_comm]; scong; /-> x✝² : x✝³ ∈ range n;  x✝ : x✝¹ ∈ range n  ⊢ d * ((ip (φ x✝¹)) (lc n (o x✝³) φ) * (γ (lc n (o x✝¹) φ)) (φ x✝³)) = d * ((ip (lc n (o x✝³) φ)) (φ x✝¹) * (γ (φ x✝³)) (lc n (o x✝¹) φ)) -/ rw [ip_comm, hγ]
  have e4 : ∀ k, ∑ l ∈ range n, d * (ip (lc n (o k) φ) (φ l) * γ (φ k) (lc n (o l) φ)) =
      ∑ b ∈ range n, ∑ j ∈ range n, d * (ip (lc n (o k) φ) (φ j) * (γ (φ k) (φ b) * o j b)) := fun k => by
    --> k : ℕ
    --> ⊢ ∑ l ∈ range n, d * ((ip (lc n (o k) φ)) (φ l) * (γ (φ k)) (lc n (o l) φ)) = ∑ b ∈ range n, ∑ j ∈ range n, d * ((ip (lc n (o k) φ)) (φ j) * ((γ (φ k)) (φ b) * o j b))
    simp only [lc_right, mul_sum]; /-> ⊢ ∑ x ∈ range n, ∑ i ∈ range n, d * ((ip (lc n (o k) φ)) (φ x) * ((γ (φ k)) (φ i) * o x i)) = … -/ exact sum_comm
  have e2 : ∑ k ∈ range n, ∑ l ∈ range n, ip (φ k) (φ l) * γ (lc n (o k) φ) (lc n (o l) φ) =
      ∑ a ∈ range n, ∑ b ∈ range n, ∑ j ∈ range n, o j a * (∑ i ∈ range n, ip (φ j) (φ i) * o i b) * γ (φ a) (φ b) := by
    conv_rhs => rw [sum_comm_cycle]
    --> ⊢ … = ∑ z ∈ range n, ∑ x ∈ range n, ∑ y ∈ range n, (o z x * ∑ i ∈ range n, (ip (φ z)) (φ i) * o i y) * (γ (φ x)) (φ y)
    refine sum_congr rfl fun k _ => ?_
    --> k : ℕ;  x✝ : k ∈ range n
    --> ⊢ … = ∑ x ∈ range n, ∑ y ∈ range n, (o k x * ∑ i ∈ range n, (ip (φ k)) (φ i) * o i y) * (γ (φ x)) (φ y)
    simp only [lc_lc, BF, mul_sum, sum_mul]
    --> ⊢ ∑ x ∈ range n, ∑ x_1 ∈ range n, ∑ i ∈ range n, (ip (φ k)) (φ x) * (o k x_1 * (γ (φ x_1)) (φ i) * o x i) = ∑ x ∈ range n, ∑ x_1 ∈ range n, ∑ i ∈ range n, o k x * ((ip (φ k)) (φ i) * o i x_1) * (γ (φ x)) (φ x_1)
    conv_rhs => rw [sum_comm_cycle]
    --> ⊢ … = ∑ z ∈ range n, ∑ x ∈ range n, ∑ y ∈ range n, o k x * ((ip (φ k)) (φ z) * o z y) * (γ (φ x)) (φ y)
    scong; /-> x✝⁴ : x✝⁵ ∈ range n;  x✝² : x✝³ ∈ range n;  x✝ : x✝¹ ∈ range n  ⊢ (ip (φ k)) (φ x✝⁵) * (o k x✝³ * (γ (φ x✝³)) (φ x✝¹) * o x✝⁵ x✝¹) = o k x✝³ * ((ip (φ k)) (φ x✝⁵) * o x✝⁵ x✝¹) * (γ (φ x✝³)) (φ x✝¹) -/ ring
  simp only [Qlo, mul_add, sum_add_distrib, sum_sub_distrib, e3, e2]
  --> ⊢ ∑ x ∈ range n, ∑ x_1 ∈ range n, (ip (lc n (o x) φ)) (lc n (o x_1) φ) * (γ (φ x)) (φ x_1) + ∑ a ∈ range n, ∑ b ∈ range n, ∑ j ∈ range n, (o j a * ∑ i ∈ range n, (ip (φ j)) (φ i) * o i b) * (γ (φ a)) (φ b) - (∑ k ∈ range n, ∑ l ∈ range n, d * ((ip (lc n (o k) φ)) (φ l) * (γ (φ k)) (lc n (o l) φ)) + ∑ x ∈ range n, ∑ x_1 ∈ range n, d * ((ip (lc n (o x) φ)) (φ x_1) * (γ (φ x)) (lc n (o x_1) φ))) = …
  simp only [e4, lc_right ip]
  --> ⊢ ∑ x ∈ range n, ∑ x_1 ∈ range n, (∑ i ∈ range n, (ip (lc n (o x) φ)) (φ i) * o x_1 i) * (γ (φ x)) (φ x_1) + … - (∑ x ∈ range n, ∑ b ∈ range n, ∑ j ∈ range n, d * ((ip (lc n (o x) φ)) (φ j) * ((γ (φ x)) (φ b) * o j b)) + ∑ x ∈ range n, ∑ b ∈ range n, ∑ j ∈ range n, d * ((ip (lc n (o x) φ)) (φ j) * ((γ (φ x)) (φ b) * o j b))) = …
  simp only [NQ, lc_left]
  have : ∀ a j, ∃ x, ∑ i ∈ range n, o a i * ip (φ i) (φ j) = x := fun _ _ => ⟨_, rfl⟩
  choose X hX using this
  --> X : ℕ → ℕ → ℝ;  hX : ∀ (a j : ℕ), ∑ i ∈ range n, o a i * (ip (φ i)) (φ j) = X a j  ⊢ (long)
  have : ∀ j b, ∃ x, ∑ i ∈ range n, ip (φ j) (φ i) * o i b = x := fun _ _ => ⟨_, rfl⟩
  choose Y hY using this
  --> Y : ℕ → ℕ → ℝ;  hY : ∀ (j b : ℕ), ∑ i ∈ range n, (ip (φ j)) (φ i) * o i b = Y j b  ⊢ (long)
  simp only [hX, hY]; simp only [sum_mul, ← sum_add_distrib, ← sum_sub_distrib]; scong; /-> x✝⁴ : x✝⁵ ∈ range n;  x✝² : x✝³ ∈ range n;  x✝ : x✝¹ ∈ range n  ⊢ X x✝⁵ x✝¹ * o x✝³ x✝¹ * (γ (φ x✝⁵)) (φ x✝³) + o x✝¹ x✝⁵ * Y x✝¹ x✝³ * (γ (φ x✝⁵)) (φ x✝³) - (d * (X x✝⁵ x✝¹ * ((γ (φ x✝⁵)) (φ x✝³) * o x✝¹ x✝³)) + d * (X x✝⁵ x✝¹ * ((γ (φ x✝⁵)) (φ x✝³) * o x✝¹ x✝³))) = (X x✝⁵ x✝¹ * (o x✝³ x✝¹ - 2 * d * o x✝¹ x✝³) + o x✝¹ x✝⁵ * Y x✝¹ x✝³) * (γ (φ x✝⁵)) (φ x✝³) -/ ring

def sw (q m : Mat) : Mat := fun t a => if t % 2 = 0 then q t a else m t a
def oM (Z nt : ℕ) (inv : ℕ → ℕ → ℕ) (u W q m : Mat) (β : ℕ) : Mat := fun a b =>
  (if inv a b < Z then u β (inv a b) else 0) - ∑ t ∈ range nt, W β t * q t a * m t b
def NA (n : ℕ) (d : ℝ) (S : Mat) (nb : ℕ) (o : ℕ → Mat) : Mat := fun a b => ∑ β ∈ range nb, NQ n d S (o β) a b
def B2 (n : ℕ) (S : Mat) (x y : ℕ → ℝ) : ℝ := ∑ i ∈ range n, x i * ∑ j ∈ range n, S i j * y j
lemma B2_eq (n S x y) : B2 n S x y = BF n S x y := by simp only [B2, BF, mul_sum, mul_assoc]
def NB (n : ℕ) (S : Mat) (nt : ℕ) (q m : Mat) : Mat := fun a b => ∑ t ∈ range nt, B2 n S (m t) (m t) * q t a * q t b
def PairsOk (n Z : ℕ) (p1 p2 : ℕ → ℕ) (inv : ℕ → ℕ → ℕ) : Prop :=
  (∀ z < Z, p1 z < n ∧ p2 z < n ∧ inv (p1 z) (p2 z) = z) ∧ ∀ a < n, ∀ b < n, Z ≤ inv a b ∨ p1 (inv a b) = a ∧ p2 (inv a b) = b
def ChanOk (Z : ℕ) (Γ : Mat) (nb nt : ℕ) (u W : Mat) : Prop :=
  Psd nb fun i j => (if i = j then 1 else 0) - B2 Z Γ (u i) (u j) - ∑ t ∈ range nt, W i t * W j t

theorem channel {s : ι → ℕ} (hs : ∀ i, s i < 2) {Ψ : V ι} (h : Anti s Ψ) {w} (hw : Bd w) {n Z p1 p2 inv Γ nb nt u W S} {φ : ℕ → Sw}
    (hp : PairsOk n Z p1 p2 inv) (hc : ChanOk Z Γ nb nt u W) (hS : ∀ i j, ip (φ i) (φ j) = S i j)
    (H : ∀ b R, PairLe w b R → ∀ x, 2 * ∑ z ∈ range Z, x z * b (φ (p1 z)) (φ (p2 z)) ≤ R + BF Z Γ x x) (q' m' : Mat) {q m} (hq : q = sw q' m') (hm : m = sw m' q') (c : ℕ) (hc2 : c < 2) :
    ∑ a ∈ range n, ∑ b ∈ range n, (NA n c S nb (oM Z nt inv u W q m) a b - NB n S nt q' m' a b) * gam Ψ (φ a) (φ b)
      - (∑ a ∈ range n, ∑ b ∈ range n, NA n c S nb (oM Z nt inv u W q m) a b * S a b) * B Ψ Ψ ≤ Wch s Ψ w 0 (1 - c) + Wch s Ψ w 1 c := by
  have := ptype hs h hw (range nb) (range nt) n (fun _ => φ) (fun β a => lc n (oM Z nt inv u W q m β a) φ) (fun t => lc n (q t) φ) (fun t => lc n (m t) φ)
    (fun b R hb => by
      --> b : Sw →ₗ[ℝ] Sw →ₗ[ℝ] ℝ;  R : ℝ;  hb : PairLe w b R
      --> ⊢ ∑ a ∈ range nb, (∑ k ∈ range n, (b (φ k)) (lc n (oM Z nt inv u W q m a k) φ)) ^ 2 ≤ R + ∑ t ∈ range nt, (b (lc n (q t) φ)) (lc n (m t) φ) ^ 2
      have e : ∀ β, ∑ k ∈ range n, b (φ k) (lc n (oM Z nt inv u W q m β k) φ) =
          ∑ z ∈ range Z, u β z * b (φ (p1 z)) (φ (p2 z)) - ∑ t ∈ range nt, W β t * b (lc n (q t) φ) (lc n (m t) φ) := fun β => by
        --> β : ℕ
        --> ⊢ ∑ k ∈ range n, (b (φ k)) (lc n (oM Z nt inv u W q m β k) φ) = ∑ z ∈ range Z, u β z * (b (φ (p1 z))) (φ (p2 z)) - ∑ t ∈ range nt, W β t * (b (lc n (q t) φ)) (lc n (m t) φ)
        rw [sum_inv (range n ×ˢ range n) Z (fun z => (p1 z, p2 z)) (fun i => inv i.1 i.2) (u β) (fun i => b (φ i.1) (φ i.2))
          (fun z hz => .inl (by simpa [and_assoc] using hp.1 z hz)) (fun i hi => by simp at hi; simpa [Prod.ext_iff] using hp.2 _ hi.1 _ hi.2), sum_product]
        --> ⊢ … = ∑ x ∈ range n, ∑ y ∈ range n, (if inv (x, y).1 (x, y).2 < Z then u β (inv (x, y).1 (x, y).2) else 0) * (b (φ (x, y).1)) (φ (x, y).2) - …
        simp only [lc_lc]
        --> ⊢ … = ∑ x ∈ range n, ∑ x_1 ∈ range n, (if inv x x_1 < Z then u β (inv x x_1) else 0) * (b (φ x)) (φ x_1) - ∑ x ∈ range nt, W β x * BF n (fun i j => (b (φ i)) (φ j)) (q x) (m x)
        simp only [lc_right, BF, oM, mul_sub, sum_sub_distrib, mul_sum]; congr 1
        --> ⊢ (∑ x ∈ range n, ∑ x_1 ∈ range n, (b (φ x)) (φ x_1) * if inv x x_1 < Z then u β (inv x x_1) else 0) = …
        · scong; /-> x✝² : x✝³ ∈ range n;  x✝ : x✝¹ ∈ range n  ⊢ ((b (φ x✝³)) (φ x✝¹) * if inv x✝³ x✝¹ < Z then u β (inv x✝³ x✝¹) else 0) = (if inv x✝³ x✝¹ < Z then u β (inv x✝³ x✝¹) else 0) * (b (φ x✝³)) (φ x✝¹) -/ ring
        --> ⊢ ∑ x ∈ range n, ∑ x_1 ∈ range n, ∑ i ∈ range nt, (b (φ x)) (φ x_1) * (W β i * q i x * m i x_1) = ∑ x ∈ range nt, ∑ x_1 ∈ range n, ∑ i ∈ range n, W β x * (q x x_1 * (b (φ x_1)) (φ i) * m x i)
        · rw [sum_comm_cycle]; scong; /-> x✝⁴ : x✝⁵ ∈ range nt;  x✝² : x✝³ ∈ range n;  x✝ : x✝¹ ∈ range n  ⊢ (b (φ x✝³)) (φ x✝¹) * (W β x✝⁵ * q x✝⁵ x✝³ * m x✝⁵ x✝¹) = W β x✝⁵ * (q x✝⁵ x✝³ * (b (φ x✝³)) (φ x✝¹) * m x✝⁵ x✝¹) -/ ring
      generalize hO : (fun β => ∑ k ∈ range n, b (φ k) (lc n (oM Z nt inv u W q m β k) φ)) = O
      --> O : ℕ → ℝ;  hO : (fun β => ∑ k ∈ range n, (b (φ k)) (lc n (oM Z nt inv u W q m β k) φ)) = O
      have hO' := fun β => congrFun hO β
      --> hO' : ∀ (β : ℕ), ∑ k ∈ range n, (b (φ k)) (lc n (oM Z nt inv u W q m β k) φ) = O β
      simp only [hO'] at e ⊢
      --> e : ∀ (β : ℕ), O β = …
      --> ⊢ ∑ x ∈ range nb, O x ^ 2 ≤ R + ∑ t ∈ range nt, (b (lc n (q t) φ)) (lc n (m t) φ) ^ 2
      have a1 := H b R hb fun z => ∑ β ∈ range nb, u β z * O β
      --> a1 : 2 * ∑ z ∈ range Z, (∑ β ∈ range nb, u β z * O β) * (b (φ (p1 z))) (φ (p2 z)) ≤ R + BF Z Γ (fun z => ∑ β ∈ range nb, u β z * O β) fun z => ∑ β ∈ range nb, u β z * O β
      have a2 := hc O
      --> a2 : 0 ≤ BF nb (fun i j => (if i = j then 1 else 0) - B2 Z Γ (u i) (u j) - ∑ t ∈ range nt, W i t * W j t) O O
      rw [BF_sub, BF_sub, BF_diag, BF_sum] at a2
      --> a2 : 0 ≤ ∑ i ∈ range nb, O i * 1 * O i - BF nb (fun i j => B2 Z Γ (u i) (u j)) O O - ∑ k ∈ range nt, BF nb (fun i j => W i k * W j k) O O
      simp only [BF_one, B2, mul_one] at a2
      --> a2 : 0 ≤ ∑ x ∈ range nb, O x * O x - BF nb (fun i j => ∑ i_1 ∈ range Z, u i i_1 * ∑ j_1 ∈ range Z, Γ i_1 j_1 * u j j_1) O O - ∑ x ∈ range nt, (∑ i ∈ range nb, W i x * O i) * ∑ i ∈ range nb, W i x * O i
      rw [BF_sand nb Z Γ fun z β => u β z] at a2
      --> a2 : 0 ≤ (∑ x ∈ range nb, O x * O x - BF Z Γ (fun k => ∑ j ∈ range nb, u j k * O j) fun k => ∑ j ∈ range nb, u j k * O j) - …
      have a3 : ∑ β ∈ range nb, O β * O β = ∑ z ∈ range Z, (∑ β ∈ range nb, u β z * O β) * b (φ (p1 z)) (φ (p2 z))
          - ∑ t ∈ range nt, (∑ β ∈ range nb, W β t * O β) * b (lc n (q t) φ) (lc n (m t) φ) := by
        simp only [mul_comm (u _ _) (O _), mul_comm (W _ _) (O _), sum_mv, ← sum_sub_distrib, ← mul_sub, ← e]
      have a4 := sum_nonneg (s := range nt) fun t _ => sq_nonneg ((∑ β ∈ range nb, W β t * O β) + b (lc n (q t) φ) (lc n (m t) φ))
      --> a4 : 0 ≤ ∑ i ∈ range nt, (∑ β ∈ range nb, W β i * O β + (b (lc n (q i) φ)) (lc n (m i) φ)) ^ 2
      simp only [add_sq, sum_add_distrib, mul_assoc (2 : ℝ), ← mul_sum _ _ (2 : ℝ)] at a4
      --> a4 : 0 ≤ ∑ x ∈ range nt, (∑ β ∈ range nb, W β x * O β) ^ 2 + 2 * ∑ i ∈ range nt, (∑ β ∈ range nb, W β i * O β) * (b (lc n (q i) φ)) (lc n (m i) φ) + ∑ x ∈ range nt, (b (lc n (q x) φ)) (lc n (m x) φ) ^ 2
      simp only [sq] at a4 ⊢; linarith) c hc2 (fun t => lc n (q' t) φ) (fun t => lc n (m' t) φ) fun t => by
    --> t : ℕ
    --> ⊢ lc n (q t) φ = lc n (q' t) φ ∧ lc n (m t) φ = lc n (m' t) φ ∨ lc n (q t) φ = lc n (m' t) φ ∧ lc n (m t) φ = lc n (q' t) φ
    subst hq hm; unfold sw; /-> ⊢ lc n (fun a => if t % 2 = 0 then q' t a else m' t a) φ = lc n (q' t) φ ∧ lc n (fun a => if t % 2 = 0 then m' t a else q' t a) φ = lc n (m' t) φ ∨ lc n (fun a => if t % 2 = 0 then q' t a else m' t a) φ = lc n (m' t) φ ∧ lc n (fun a => if t % 2 = 0 then m' t a else q' t a) φ = lc n (q' t) φ -/ by_cases h : t % 2 = 0 <;> simp only [h, if_true, if_false, and_self, true_or, or_true]
  --> this : ∑ a ∈ range nb, ∑ k ∈ range n, ∑ l ∈ range n, Qlo (fun f g => gam Ψ f g - (ip f) g * (B Ψ) Ψ) (↑c) (φ k) (lc n (oM Z nt inv u W q m a k) φ) (φ l) (lc n (oM Z nt inv u W q m a l) φ) ≤ Wch s Ψ w 0 (1 - c) + Wch s Ψ w 1 c + ∑ t ∈ range nt, (ip (lc n (m' t) φ)) (lc n (m' t) φ) * gam Ψ (lc n (q' t) φ) (lc n (q' t) φ)
  have e := fun β => Qlo_sum (gamL Ψ - B Ψ Ψ • ip) (fun f g => by change gam _ _ _ - _ * ip f g = gam _ _ _ - _ * ip g f; rw [gam_comm, ip_comm]) n c φ (oM Z nt inv u W q m β)
  --> e : ∀ (β : ℕ), ∑ k ∈ range n, ∑ l ∈ range n, Qlo (fun f g => ((gamL Ψ - (B Ψ) Ψ • ip) f) g) (↑c) (φ k) (lc n (oM Z nt inv u W q m β k) φ) (φ l) (lc n (oM Z nt inv u W q m β l) φ) = ∑ a ∈ range n, ∑ b ∈ range n, NQ n (↑c) (fun i j => (ip (φ i)) (φ j)) (oM Z nt inv u W q m β) a b * ((gamL Ψ - (B Ψ) Ψ • ip) (φ a)) (φ b)
  have e' : ∀ f g, (gamL Ψ - B Ψ Ψ • ip) f g = gam Ψ f g - ip f g * B Ψ Ψ := fun f g => by rw [mul_comm]; /-> f g : Sw  ⊢ ((gamL Ψ - (B Ψ) Ψ • ip) f) g = gam Ψ f g - (B Ψ) Ψ * (ip f) g -/ rfl
  simp only [e'] at e
  --> e : ∀ (β : ℕ), ∑ x ∈ range n, ∑ x_1 ∈ range n, Qlo (fun f g => gam Ψ f g - (ip f) g * (B Ψ) Ψ) (↑c) (φ x) (lc n (oM Z nt inv u W q m β x) φ) (φ x_1) (lc n (oM Z nt inv u W q m β x_1) φ) = ∑ x ∈ range n, ∑ x_1 ∈ range n, NQ n (↑c) (fun i j => (ip (φ i)) (φ j)) (oM Z nt inv u W q m β) x x_1 * (gam Ψ (φ x) (φ x_1) - (ip (φ x)) (φ x_1) * (B Ψ) Ψ)
  simp only [e, lc_lc, hS] at this
  --> this : ∑ x ∈ range nb, ∑ x_1 ∈ range n, ∑ x_2 ∈ range n, NQ n (↑c) (fun i j => S i j) (oM Z nt inv u W q m x) x_1 x_2 * (gam Ψ (φ x_1) (φ x_2) - S x_1 x_2 * (B Ψ) Ψ) ≤ Wch s Ψ w 0 (1 - c) + Wch s Ψ w 1 c + ∑ x ∈ range nt, BF n (fun i j => S i j) (m' x) (m' x) * gam Ψ (lc n (q' x) φ) (lc n (q' x) φ)
  have e1 : ∑ β ∈ range nb, ∑ a ∈ range n, ∑ b ∈ range n, NQ n c S (oM Z nt inv u W q m β) a b * (gam Ψ (φ a) (φ b) - S a b * B Ψ Ψ) =
      ∑ a ∈ range n, ∑ b ∈ range n, NA n c S nb (oM Z nt inv u W q m) a b * (gam Ψ (φ a) (φ b) - S a b * B Ψ Ψ) := by
    simp only [NA, sum_mul]; /-> ⊢ … = ∑ x ∈ range n, ∑ b ∈ range n, ∑ i ∈ range nb, NQ n (↑c) S (oM Z nt inv u W q m i) x b * (gam Ψ (φ x) (φ b) - S x b * (B Ψ) Ψ) -/ exact sum_comm_cycle.symm
  have e2 : ∑ t ∈ range nt, BF n S (m' t) (m' t) * gam Ψ (lc n (q' t) φ) (lc n (q' t) φ) = ∑ a ∈ range n, ∑ b ∈ range n, NB n S nt q' m' a b * gam Ψ (φ a) (φ b) := by
    simp only [NB, sum_mul, B2_eq]; rw [sum_comm_cycle]
    --> ⊢ … = ∑ z ∈ range nt, ∑ x ∈ range n, ∑ y ∈ range n, BF n S (m' z) (m' z) * q' z x * q' z y * gam Ψ (φ x) (φ y)
    refine sum_congr rfl fun t _ => ?_
    --> t : ℕ;  x✝ : t ∈ range nt
    --> ⊢ … = ∑ x ∈ range n, ∑ y ∈ range n, BF n S (m' t) (m' t) * q' t x * q' t y * gam Ψ (φ x) (φ y)
    change _ * gamL Ψ _ _ = ∑ a ∈ range n, ∑ b ∈ range n, _ * gamL Ψ _ _
    --> ⊢ BF n S (m' t) (m' t) * ((gamL Ψ) (lc n (q' t) φ)) (lc n (q' t) φ) = ∑ a ∈ range n, ∑ b ∈ range n, BF n S (m' t) (m' t) * q' t a * q' t b * ((gamL Ψ) (φ a)) (φ b)
    rw [lc_lc, BF.eq_1 _ _ (q' t)]; simp only [mul_sum]; scong; /-> x✝² : x✝³ ∈ range n;  x✝ : x✝¹ ∈ range n  ⊢ BF n S (m' t) (m' t) * (q' t x✝³ * ((gamL Ψ) (φ x✝³)) (φ x✝¹) * q' t x✝¹) = BF n S (m' t) (m' t) * q' t x✝³ * q' t x✝¹ * ((gamL Ψ) (φ x✝³)) (φ x✝¹) -/ ring
  rw [e1, e2] at this
  --> this : ∑ a ∈ range n, ∑ b ∈ range n, NA n (↑c) S nb (oM Z nt inv u W q m) a b * (gam Ψ (φ a) (φ b) - S a b * (B Ψ) Ψ) ≤ Wch s Ψ w 0 (1 - c) + Wch s Ψ w 1 c + ∑ a ∈ range n, ∑ b ∈ range n, NB n S nt q' m' a b * gam Ψ (φ a) (φ b)
  simp only [sub_mul, mul_sub, sum_sub_distrib, ← mul_assoc, ← sum_mul _ _ (B Ψ Ψ)] at this ⊢
  --> this : ∑ x ∈ range n, ∑ x_1 ∈ range n, NA n (↑c) S nb (oM Z nt inv u W q m) x x_1 * gam Ψ (φ x) (φ x_1) - (∑ i ∈ range n, ∑ i_1 ∈ range n, NA n (↑c) S nb (oM Z nt inv u W q m) i i_1 * S i i_1) * (B Ψ) Ψ ≤ …
  --> ⊢ ∑ x ∈ range n, ∑ x_1 ∈ range n, NA n (↑c) S nb (oM Z nt inv u W q m) x x_1 * gam Ψ (φ x) (φ x_1) - ∑ x ∈ range n, ∑ x_1 ∈ range n, NB n S nt q' m' x x_1 * gam Ψ (φ x) (φ x_1) - … ≤ Wch s Ψ w 0 (1 - c) + Wch s Ψ w 1 c
  linarith

end

/-! ### The molecule -/
section

def sc (r : Gp) : Gp := fun j => if j = 3 then r j * LL else if j < 6 then r j else 0
def nr (d : Gp) : Gp := fun j => if j < 3 then d j else d (j - 3) * d j
def cgs (d : Gp) : Gp := fun j => if j < 6 then sc (nr d) j else d 6 - (d 0 * (d 3 * LL) ^ 2 + d 1 * d 4 ^ 2 + d 2 * d 5 ^ 2)
def fam (d : Mat) : Mat := fun i => cgs (d i)
lemma cgs_congr {d e : Gp} (h : ∀ j < 7, d j = e j) : cgs d = cgs e := by
  funext j; by_cases l : j < 6
  --> j : ℕ;  l : j < 6  ⊢ cgs d j = cgs e j
  · simp only [cgs, if_pos l, sc, nr, h j (by omega), h (j - 3) (by omega)]
  --> j : ℕ;  l : ¬j < 6  ⊢ cgs d j = cgs e j
  · simp (disch := omega) only [cgs, if_neg l, h]
lemma qf_cgs (d x) : qf (cgs d) x = d 6 - d 0 * (x 0 - d 3 * LL) ^ 2 - d 1 * (x 1 - d 4) ^ 2 - d 2 * (x 2 - d 5) ^ 2 := by
  simp [qf, cgs, sc, nr]; /-> ⊢ -(d 0 * x.ofLp 0 ^ 2) + 2 * (d 0 * d 3 * LL) * x.ofLp 0 + (-(d 1 * x.ofLp 1 ^ 2) + 2 * (d 1 * d 4) * x.ofLp 1) + (-(d 2 * x.ofLp 2 ^ 2) + 2 * (d 2 * d 5) * x.ofLp 2) + (d 6 - (d 0 * (d 3 * LL) ^ 2 + d 1 * d 4 ^ 2 + d 2 * d 5 ^ 2)) = … -/ ring
lemma cgs_pos {d} : Pos (cgs d) ↔ Pos d := by simp [Pos, cgs, sc, nr]

def Yd (na nb : ℕ) (gA gB : Mat) (bk : ℕ → ℕ → ℕ) (A C : ℕ → ℝ) (p : ℕ) : ℝ :=
  ∑ s ∈ range na, if bk s p < nb then A s * C (bk s p) * Real.exp (gA s 6 + gB (bk s p) 6) else 0
def ProdOk (d rp : Mat) (na nb np K : ℕ) (ax bx : ℕ → ℕ) (pr bk : ℕ → ℕ → ℕ) (A C : Mat) : Prop := ∀ s < na,
  (∀ p < 2 * np, nb ≤ bk s p ∨ pr s (bk s p) = p) ∧ ∀ b < nb,
    (pr s b < 2 * np ∧ bk s (pr s b) = b ∧ ∀ j < 6, nr (dbl d (ax s)) j + nr (dbl d (bx b)) j = dbl rp (pr s b) j) ∨ ∀ k < K, A k s = 0 ∨ C k b = 0
lemma prod_eq {d rp na nb np K ax bx pr bk A C} (h : ProdOk d rp na nb np K ax bx pr bk A C) (pa : ∀ s < na, Pos (dbl (fam d) (ax s)))
    (pb : ∀ b < nb, Pos (dbl (fam d) (bx b))) {k} (hk : k < K) (f : Sw) :
    ip (Ml (GLs na (A k) fun s => dbl (fam d) (ax s)) (GLs nb (C k) fun b => dbl (fam d) (bx b))) f =
    ∑ p ∈ range (2 * np), Yd na nb (fun s => dbl (fam d) (ax s)) (fun b => dbl (fam d) (bx b)) bk (A k) (C k) p * ip (Gs (dbl (fun p => sc (rp p)) p)) f := by
  simp only [Yd, sum_mul]
  --> ⊢ … = ∑ x ∈ range (2 * np), ∑ i ∈ range na, (if bk i x < nb then A k i * C k (bk i x) * Real.exp (dbl (fam d) (ax i) 6 + dbl (fam d) (bx (bk i x)) 6) else 0) * (ip (Gs (dbl (fun p => sc (rp p)) x))) f
  rw [sum_comm, ip_def]
  --> ⊢ ∫ (x : Space), … x * f x = ∑ y ∈ range na, ∑ x ∈ range (2 * np), (if bk y x < nb then A k y * C k (bk y x) * Real.exp (dbl (fam d) (ax y) 6 + dbl (fam d) (bx (bk y x)) 6) else 0) * …
  simp only [Ml_sw, GLs_apply pa, mul_assoc (GS _ _ _ _)]
  --> ⊢ ∫ (x : Space), GS na (A k) (fun s => dbl (fam d) (ax s)) x * (… x * f x) = …
  rw [GS_int pa (sw_int _ _)]
  --> ⊢ ∑ p ∈ range na, A k p * ∫ (x : Space), Gf (dbl (fam d) (ax p)) x * … = …
  refine sum_congr rfl fun s hs => ?_
  --> s : ℕ;  hs : s ∈ range na
  --> ⊢ A k s * ∫ (x : Space), Gf (dbl (fam d) (ax s)) x * … = ∑ x ∈ range (2 * np), (if bk s x < nb then A k s * C k (bk s x) * Real.exp (dbl (fam d) (ax s) 6 + dbl (fam d) (bx (bk s x)) 6) else 0) * …
  rw [mem_range] at hs
  --> hs : s < na
  obtain ⟨h1, h2⟩ := h s hs
  --> h1 : ∀ p < 2 * np, nb ≤ bk s p ∨ pr s (bk s p) = p
  --> h2 : ∀ b < nb, (pr s b < 2 * np ∧ bk s (pr s b) = b ∧ ∀ j < 6, nr (dbl d (ax s)) j + nr (dbl d (bx b)) j = dbl rp (pr s b) j) ∨ ∀ k < K, A k s = 0 ∨ C k b = 0
  rw [← sum_inv (range (2 * np)) nb (pr s) (bk s) (fun b => A k s * C k b * Real.exp (dbl (fam d) (ax s) 6 + dbl (fam d) (bx b) 6)) _
    (fun b hb => (h2 b hb).imp (fun h => ⟨mem_range.2 h.1, h.2.1⟩) fun h => by rcases h k hk with h | h <;> simp [h]) fun p hp => h1 p (mem_range.1 hp)]
  --> ⊢ … = ∑ z ∈ range nb, A k s * C k z * Real.exp (dbl (fam d) (ax s) 6 + dbl (fam d) (bx z) 6) * (ip (Gs (dbl (fun p => sc (rp p)) (pr s z)))) f
  simp only [GLs_apply pb, mul_left_comm _ (GS _ _ _ _)]
  --> ⊢ A k s * ∫ (x : Space), GS nb (C k) (fun b => dbl (fam d) (bx b)) x * (Gf (dbl (fam d) (ax s)) x * f x) = …
  rw [GS_int pb ((pa s hs).bd.int f.integrable), mul_sum]
  --> ⊢ ∑ i ∈ range nb, A k s * (C k i * ∫ (x : Space), Gf (dbl (fam d) (bx i)) x * (Gf (dbl (fam d) (ax s)) x * f x)) = …
  refine sum_congr rfl fun b hb => ?_
  --> b : ℕ;  hb : b ∈ range nb
  --> ⊢ A k s * (C k b * ∫ (x : Space), Gf (dbl (fam d) (bx b)) x * (Gf (dbl (fam d) (ax s)) x * f x)) = A k s * C k b * Real.exp (dbl (fam d) (ax s) 6 + dbl (fam d) (bx b) 6) * (ip (Gs (dbl (fun p => sc (rp p)) (pr s b)))) f
  rw [mem_range] at hb
  --> hb : b < nb
  rcases h2 b hb with ⟨-, -, e⟩ | h
  swap
  --> h : ∀ k < K, A k s = 0 ∨ C k b = 0
  · rcases h k hk with h | h <;> simp [h]
  --> e : ∀ j < 6, nr (dbl d (ax s)) j + nr (dbl d (bx b)) j = dbl rp (pr s b) j
  have e' : ∀ j < 6, dbl (fun p => sc (rp p)) (pr s b) j = dbl (fam d) (ax s) j + dbl (fam d) (bx b) j := fun j hj => by
    --> j : ℕ;  hj : j < 6
    --> ⊢ dbl (fun p => sc (rp p)) (pr s b) j = dbl (fam d) (ax s) j + dbl (fam d) (bx b) j
    have a : ∀ i, dbl (fam d) i j = sc (nr (dbl d i)) j := fun i => by interval_cases j <;> simp [dbl, fam, cgs, sc, nr]
    have c : ∀ i, dbl (fun p => sc (rp p)) i j = sc (dbl rp i) j := fun i => by interval_cases j <;> simp [dbl, sc]
    rw [a, a, c]; simp only [sc, ← e j hj]; /-> ⊢ (if j = 3 then (nr (dbl d (ax s)) j + nr (dbl d (bx b)) j) * LL else if j < 6 then nr (dbl d (ax s)) j + nr (dbl d (bx b)) j else 0) = (if j = 3 then nr (dbl d (ax s)) j * LL else if j < 6 then nr (dbl d (ax s)) j else 0) + if j = 3 then nr (dbl d (bx b)) j * LL else if j < 6 then nr (dbl d (bx b)) j else 0 -/ split_ifs <;> ring
  have p : Pos (dbl (fun p => sc (rp p)) (pr s b)) := by simp (disch := omega) only [Pos, e']; /-> ⊢ 0 < dbl (fam d) (ax s) 0 + dbl (fam d) (bx b) 0 ∧ 0 < dbl (fam d) (ax s) 1 + dbl (fam d) (bx b) 1 ∧ 0 < dbl (fam d) (ax s) 2 + dbl (fam d) (bx b) 2 -/ exact (pa s hs).add (pb b hb)
  simp only [ip_def, Gs_apply p, mul_assoc]; congr 2
  --> ⊢ … = … * ∫ (x : Space), Gf (dbl (fun p => sc (rp p)) (pr s b)) x * f x
  rw [← integral_const_mul]; congr 1; funext x
  --> x : Space
  --> ⊢ Gf (dbl (fam d) (bx b)) x * (Gf (dbl (fam d) (ax s)) x * f x) = Real.exp (dbl (fam d) (ax s) 6 + dbl (fam d) (bx b) 6) * (Gf (dbl (fun p => sc (rp p)) (pr s b)) x * f x)
  have z : dbl (fun p => sc (rp p)) (pr s b) 6 = 0 := by simp [dbl, sc]
  simp (disch := omega) only [← mul_assoc, Gf, ← Real.exp_add, qf, e', z]; congr 2; ring

def Yf (s : ℝ) (Y : Mat) : Mat := fun k p => (Y k (2 * p) + s * Y k (2 * p + 1)) / 2
def MV (m : ℕ) (C S : Mat) : Mat := fun k j => ∑ b ∈ range m, C k b * S b j
def qY (K : ℕ) (Z G C : ℕ → Sw) (f : Sw) : ℝ := ∑ k ∈ range K, ip (Z k) f * ip (Ml (G k) (C k)) f
def qP (n : ℕ) (N : Mat) (φ : ℕ → Sw) (f : Sw) : ℝ := BF n N (fun a => ip (φ a) f) fun a => ip (φ a) f
def vec (n : ℕ) (C : Mat) (g : Mat) (ix : ℕ → ℕ) (k : ℕ) : Sw := GLs n (C k) fun b => dbl g (ix b)

theorem extra_ok {s n nh g eps ca cc h d rp na nb np K ax bx pr bk A C npub ng cx nF} {px fx : ℕ → ℕ} (hs : s * s = 1) (ha : 0 ≤ ca) (hc : Cut s n nh (til ca cc g))
    (hp : ProdOk d rp na nb np K ax bx pr bk A C) (hpx : ∀ b < npub, px b < nh ∧ g (px b) = fam d b)
    (hax : ∀ s < na, ax s < 2 * npub) (hbx : ∀ b < nb, bx b < 2 * npub) (hfx : ∀ b < nF, fx b < 2 * nh)
    (hm : MulOk nh (til ca cc g) h ng cx ∧ ∀ b < 2 * np, Pos (dbl (til ca cc fun p => sc (rp p)) b - h)) (Z L nI N Bc) :
    Extra s n nh g eps ca cc h (fun f => qP nI N (vec nF Bc g fx) f + qY K (vec nb Z (fam d) bx) (vec na A (fam d) ax) (vec nb C (fam d) bx) f)
    fun i j => QS nI N (MV nF Bc fun b => Smt s (til ca cc g) eps (fx b)) i j + QG s (til ca cc g) eps np (til ca cc fun p => sc (rp p)) K
      (Yf s fun k => Yd na nb (fun s => dbl (fam d) (ax s)) (fun b => dbl (fam d) (bx b)) bk (A k) (C k))
      (MV nb Z fun b => Smt s (til ca cc g) eps (2 * px (bx b / 2) + bx b % 2)) h ng cx L i j := by
  intro f a e hf st hF mo
  --> f : Sw;  a : ℕ → ℝ;  e : Sw;  hf : Par s f;  st : St s n nh (til ca cc g) eps a e
  --> hF : (cut ca cc) f = lc n a (Sy s (dbl (til ca cc g))) + e
  --> mo : ∀ b < 2 * nh, (ip (Gs (dbl g b))) f = ∑ j ∈ range n, Smt s (til ca cc g) eps b j * a j
  --> ⊢ BF n (fun i j => …) a a - pot (Gf (h + h)) ⇑e ≤ (fun f => qP nI N (vec nF Bc g fx) f + qY K (vec nb Z (fam d) bx) (vec na A (fam d) ax) (vec nb C (fam d) bx) f) f
  have dd : ∀ i < 2 * npub, 2 * px (i / 2) + i % 2 < 2 * nh ∧ dbl g (2 * px (i / 2) + i % 2) = dbl (fam d) i := fun i hi => by
    --> i : ℕ;  hi : i < 2 * npub
    --> ⊢ 2 * px (i / 2) + i % 2 < 2 * nh ∧ dbl g (2 * px (i / 2) + i % 2) = dbl (fam d) i
    obtain ⟨l, e⟩ := hpx (i / 2) (by omega)
    --> st : St s n nh (til ca cc g) eps a e✝;  hF : (cut ca cc) f = lc n a (Sy s (dbl (til ca cc g))) + e✝
    --> l : px (i / 2) < nh;  e : g (px (i / 2)) = fam d (i / 2)
    exact ⟨by omega, by funext j; /-> j : ℕ  ⊢ dbl g (2 * px (i / 2) + i % 2) j = dbl (fam d) i j -/ simp only [dbl, show (2 * px (i / 2) + i % 2) / 2 = px (i / 2) by omega, show (2 * px (i / 2) + i % 2) % 2 = i % 2 by omega, e]⟩
  have pp : ∀ i < 2 * npub, Pos (dbl (fam d) i) := fun i hi => (dd i hi).2 ▸ (dbl_til ca cc g _ ▸ hc.pos (dd i hi).1 : Pos (_ - _)).uncut ha
  rw [BF_add, add_sub_assoc]
  --> ⊢ BF n (QS nI N …) a a + (BF n (QG s (til ca cc g) eps np (til ca cc fun p => sc (rp p)) K … … h ng cx L) a a - pot (Gf (h + h)) ⇑e) ≤ …
  refine add_le_add (le_of_eq ((BF_sand _ _ _ _ _).trans ?_)) ((gpiece st hc hm.1 hm.2 _ _ _ _).trans (le_of_eq (sum_congr rfl fun k hk => ?_)))
  --> ⊢ (BF nI N (fun k => ∑ j ∈ range n, MV nF Bc (fun b => Smt s (til ca cc g) eps (fx b)) k j * a j) fun k => ∑ j ∈ range n, MV nF Bc (fun b => Smt s (til ca cc g) eps (fx b)) k j * a j) = qP nI N (vec nF Bc g fx) f
  · have : ∀ k, ∑ j ∈ range n, MV nF Bc (fun b => Smt s (til ca cc g) eps (fx b)) k j * a j = ip (vec nF Bc g fx k) f := fun k => by
      --> k : ℕ
      --> ⊢ ∑ j ∈ range n, MV nF Bc (fun b => Smt s (til ca cc g) eps (fx b)) k j * a j = (ip (vec nF Bc g fx k)) f
      simp only [MV, sum_mv, vec, GLs, lc_left]; /-> ⊢ ∑ k_1 ∈ range nF, Bc k k_1 * ∑ j ∈ range n, Smt s (til ca cc g) eps (fx k_1) j * a j = ∑ i ∈ range nF, Bc k i * (ip (Gs (dbl g (fx i)))) f -/ exact sum_congr rfl fun b hb => by rw [mo _ (hfx b (mem_range.1 hb))]
    simp only [this, qP]
  --> k : ℕ;  hk : k ∈ range K
  --> ⊢ (∑ j ∈ range n, MV nb Z (fun b => …) k j * a j) * (ip (lc np (Yf s (fun k => Yd na nb (fun s => dbl (fam d) (ax s)) (fun b => dbl (fam d) (bx b)) bk (A k) (C k)) k) (Sy s (dbl (til ca cc fun p => sc (rp p)))))) (lc n a (Sy s (dbl (til ca cc g))) + e) = (ip (vec nb Z (fam d) bx k)) f * (ip ((Ml ⇑(vec na A (fam d) ax k)) (vec nb C (fam d) bx k))) f
  congr 1
  --> ⊢ ∑ j ∈ range n, … = (ip (vec nb Z (fam d) bx k)) f
  · simp only [MV, sum_mv, vec, GLs, lc_left]
    --> ⊢ ∑ k_1 ∈ range nb, Z k k_1 * ∑ j ∈ range n, Smt s (til ca cc g) eps (2 * px (bx k_1 / 2) + bx k_1 % 2) j * a j = ∑ i ∈ range nb, Z k i * (ip (Gs (dbl (fam d) (bx i)))) f
    exact sum_congr rfl fun b hb => by obtain ⟨l, e⟩ := dd _ (hbx b (mem_range.1 hb)); /-> st : St s n nh (til ca cc g) eps a e✝;  hF : (cut ca cc) f = lc n a (Sy s (dbl (til ca cc g))) + e✝;  b : ℕ;  hb : b ∈ range nb;  l : 2 * px (bx b / 2) + bx b % 2 < 2 * nh;  e : dbl g (2 * px (bx b / 2) + bx b % 2) = dbl (fam d) (bx b)  ⊢ Z k b * ∑ j ∈ range n, Smt s (til ca cc g) eps (2 * px (bx b / 2) + bx b % 2) j * a j = Z k b * (ip (Gs (dbl (fam d) (bx b)))) f -/ rw [← mo _ l, e]
  --> ⊢ (ip (lc np (Yf s (fun k => Yd na nb (fun s => dbl (fam d) (ax s)) (fun b => dbl (fam d) (bx b)) bk (A k) (C k)) k) (Sy s (dbl (til ca cc fun p => sc (rp p)))))) (lc n a (Sy s (dbl (til ca cc g))) + e) = (ip ((Ml ⇑(vec na A (fam d) ax k)) (vec nb C (fam d) bx k))) f
  rw [vec, vec, prod_eq hp (fun s l => pp _ (hax s l)) (fun s l => pp _ (hbx s l)) (mem_range.1 hk), ← hF, lc_left, sum_dbl]
  --> ⊢ ∑ i ∈ range np, Yf s … k i * (ip (Sy s … i)) ((cut ca cc) f) = ∑ i ∈ range np, (Yd na nb (fun s => dbl (fam d) (ax s)) (fun b => dbl (fam d) (bx b)) bk (A k) (C k) (2 * i) * (ip (Gs (dbl (fun p => sc (rp p)) (2 * i)))) f + Yd na nb (fun s => dbl (fam d) (ax s)) (fun b => dbl (fam d) (bx b)) bk (A k) (C k) (2 * i + 1) * (ip (Gs (dbl (fun p => sc (rp p)) (2 * i + 1)))) f)
  refine sum_congr rfl fun p l => ?_
  --> p : ℕ;  l : p ∈ range np
  --> ⊢ Yf s … k p * (ip (Sy s … p)) ((cut ca cc) f) = Yd na nb (fun s => dbl (fam d) (ax s)) (fun b => dbl (fam d) (bx b)) bk (A k) (C k) (2 * p) * (ip (Gs (dbl (fun p => sc (rp p)) (2 * p)))) f + Yd na nb (fun s => dbl (fam d) (ax s)) (fun b => dbl (fam d) (bx b)) bk (A k) (C k) (2 * p + 1) * (ip (Gs (dbl (fun p => sc (rp p)) (2 * p + 1)))) f
  rw [mem_range] at l
  --> l : p < np
  have : ∀ b < 2 * np, ip (Gs (dbl (fun p => sc (rp p)) b)) f = ip (Gs (dbl (til ca cc fun p => sc (rp p)) b)) (cut ca cc f) := fun b l => by
    --> b : ℕ;  l : b < 2 * np
    --> ⊢ (ip (Gs (dbl (fun p => sc (rp p)) b))) f = (ip (Gs (dbl (til ca cc fun p => sc (rp p)) b))) ((cut ca cc) f)
    have := (hm.2 b l).add hm.1.1
    --> this : Pos (dbl (til ca cc fun p => sc (rp p)) b - h + h)
    rw [sub_add_cancel, dbl_til] at this
    --> this : Pos (dbl (fun p => sc (rp p)) b - chi ca cc)
    rw [dbl_til, ip_cut ha this]
  rw [this _ (by omega), this _ (by omega)]
  --> ⊢ … = … * (ip (Gs (dbl (til ca cc fun p => sc (rp p)) (2 * p)))) ((cut ca cc) f) + … * (ip (Gs (dbl (til ca cc fun p => sc (rp p)) (2 * p + 1)))) ((cut ca cc) f)
  simp only [par_prim hs (par_cut ha hf cc), uf_even, uf_odd, Yf]; ring

def Place (np : ℕ) (pa pc : ℕ → ℕ) (po : ℕ → ℝ) (npub : ℕ) (d : Mat) (N : ℕ) (D : Mat) (gx inv : ℕ → ℕ → ℕ) : Prop := ∀ k < np,
  (∀ i < N, npub ≤ inv k i ∨ gx k (inv k i) = i) ∧ ∀ b < npub, gx k b < N ∧ inv k (gx k b) = b ∧
    ∀ j < 7, D (gx k b) j = if j = 3 then (-1) ^ pa k * d b j + po k else if j = 5 then (-1) ^ pc k * d b j else d b j
def mo (s : ℝ) (d : Mat) (f : Sw) (b : ℕ) : ℝ := ip (Sy s (dbl (fam d)) b) f
def emb (n : ℕ) (u v : ℕ → ℕ) (M : Mat) : Mat := fun i j => if u i < n ∧ v j < n then M (u i) (v j) else 0
lemma Place.bf {np pa pc po npub d N D gx inv} (h : Place np pa pc po npub d N D gx inv) (hp : ∀ b < npub, Pos (fam d b)) {k l} (hk : k < np) (hl : l < np) (s M f) :
    BF npub M (mo s d (pb (pl (pa k) (pc k) (po k * LL)) f)) (mo s d (pb (pl (pa l) (pc l) (po l * LL)) f)) = BF N (emb npub (inv k) (inv l) M) (mo s D f) (mo s D f) := by
  have key : ∀ k < np, ∀ F : ℕ → ℝ, ∑ b ∈ range npub, F b * mo s d (pb (pl (pa k) (pc k) (po k * LL)) f) b = ∑ i ∈ range N, (if inv k i < npub then F (inv k i) else 0) * mo s D f i := by
    intro k hk F
    --> hk✝ : k✝ < np;  F : ℕ → ℝ
    obtain ⟨h1, h2⟩ := h k hk
    --> h1 : ∀ i < N, npub ≤ inv k i ∨ gx k (inv k i) = i
    --> h2 : ∀ b < npub, gx k b < N ∧ inv k (gx k b) = b ∧ ∀ j < 7, D (gx k b) j = if j = 3 then (-1) ^ pa k * d b j + po k else if j = 5 then (-1) ^ pc k * d b j else d b j
    rw [← sum_inv (range N) npub (gx k) (inv k) F _ (fun b hb => .inl ⟨mem_range.2 (h2 b hb).1, (h2 b hb).2.1⟩) fun i hi => h1 i (mem_range.1 hi)]
    --> ⊢ … = ∑ z ∈ range npub, F z * mo s D f (gx k z)
    refine sum_congr rfl fun b hb => congrArg _ ?_
    --> b : ℕ;  hb : b ∈ range npub  ⊢ mo s d ((pb (pl (pa k) (pc k) (po k * LL))) f) b = mo s D f (gx k b)
    rw [mem_range] at hb
    --> hb : b < npub
    have e := (h2 b hb).2.2
    --> e : ∀ j < 7, D (gx k b) j = if j = 3 then (-1) ^ pa k * d b j + po k else if j = 5 then (-1) ^ pc k * d b j else d b j
    have e1 : pf (pl (pa k) (pc k) (po k * LL)) (Gs (fam d b)) = Gs (fam D (gx k b)) := pf_eq (hp b hb)
      (cgs_pos.2 (by simpa (disch := omega) [Pos, e] using cgs_pos.1 (hp b hb))) fun x => by
        --> x : Space  ⊢ qf (fam d b) x = qf (fam D (gx k b)) ((pl (pa k) (pc k) (po k * LL)) x)
        simp (disch := omega) only [fam, qf_cgs, e]
        rcases neg_one_pow_eq_or ℝ (pa k) with h | h <;> rcases neg_one_pow_eq_or ℝ (pc k) with k | k <;> simp only [pl_apply, h, k] <;> norm_num [-mul_eq_mul_left_iff] <;> first | ring1 | (simp [-mul_eq_mul_left_iff] <;> ring)
    rw [mo, mo, Sy_eq, Sy_eq, ← e1, ← ip_pb (pl (pa k) (pc k) (po k * LL)) _ f]; congr 2; ext x
    --> x : Space
    --> ⊢ (Gs (fam d b) + s • (pb mI) (Gs (fam d b))) x = ((pb (pl (pa k) (pc k) (po k * LL))) ((pf (pl (pa k) (pc k) (po k * LL))) (Gs (fam d b)) + s • (pb mI) ((pf (pl (pa k) (pc k) (po k * LL))) (Gs (fam d b))))) x
    have : mI (pl (pa k) (pc k) (po k * LL) x) = pl (pa k) (pc k) (po k * LL) (mI x) := by simp [mI_apply, pl_apply]
    simp [pf, this]
  rw [← B2_eq, B2]
  --> ⊢ ∑ i ∈ range npub, mo s d … i * ∑ j ∈ range npub, M i j * mo s d … j = …
  simp only [key l hl]
  --> ⊢ ∑ x ∈ range npub, mo s d … x * ∑ i ∈ range N, (if inv l i < npub then M x (inv l i) else 0) * mo s D f i = …
  simp only [mul_comm (mo s d _ _)]
  --> ⊢ ∑ x ∈ range npub, (∑ i ∈ range N, …) * mo s d ((pb (pl (pa k) (pc k) (po k * LL))) f) x = …
  rw [key k hk, BF]
  --> ⊢ ∑ i ∈ range N, (if inv k i < npub then ∑ i_1 ∈ range N, (if inv l i_1 < npub then M (inv k i) (inv l i_1) else 0) * mo s D f i_1 else 0) * mo s D f i = ∑ i ∈ range N, ∑ j ∈ range N, mo s D f i * emb npub (inv k) (inv l) M i j * mo s D f j
  refine sum_congr rfl fun i _ => ?_
  --> i : ℕ;  x✝ : i ∈ range N
  --> ⊢ (if inv k i < npub then ∑ i_1 ∈ range N, (if inv l i_1 < npub then M (inv k i) (inv l i_1) else 0) * mo s D f i_1 else 0) * mo s D f i = ∑ j ∈ range N, mo s D f i * emb npub (inv k) (inv l) M i j * mo s D f j
  split_ifs with hi
  --> hi : inv k i < npub  ⊢ (∑ i_1 ∈ range N, …) * mo s D f i = …
  · rw [sum_mul]; scong; simp only [emb, hi, true_and]; /-> x✝ : x✝¹ ∈ range N  ⊢ (if inv l x✝¹ < npub then M (inv k i) (inv l x✝¹) else 0) * mo s D f x✝¹ * mo s D f i = (mo s D f i * if inv l x✝¹ < npub then M (inv k i) (inv l x✝¹) else 0) * mo s D f x✝¹ -/ ring
  --> hi : ¬inv k i < npub
  --> ⊢ 0 * mo s D f i = ∑ j ∈ range N, mo s D f i * emb npub (inv k) (inv l) M i j * mo s D f j
  · simp [emb, hi]

def flat (g : Gp) : Gp := fun j => if j = 1 ∨ j = 2 then 1 / 100 else g j
lemma Gf_flat (g u) : Gf (flat g) !₂[u, 0, 0] = Gf g !₂[u, 0, 0] := by simp [Gf, qf, flat]
def PartOk (np : ℕ) (po : ℕ → ℝ) (a c d kp mu : ℝ) (lam : ℕ → ℝ) : Prop :=
  (∀ x, 0 ≤ 1 + GS np (fun _ => -Real.exp (2 * c)) (fun k => isoG (2 * a) (po k * LL) 0 0) x) ∧
  ∀ x, 0 ≤ -mu + GS (np + np) (cat np (fun k => -kp * Real.exp (2 * c) * (lam k + 2 * a - 4 * a * a / d)) fun _ => -kp * Real.exp (2 * c) * (4 * a * a / d))
    (cat2 np (fun k => flat (isoG (2 * a) (po k * LL) 0 0)) fun k => isoG (2 * a + d) (po k * LL) 0 0) x
theorem partition {np po a c d kp mu lam} (h : PartOk np po a c d kp mu lam) (ha : 0 ≤ a) (hd : 0 < d) (hk : 0 ≤ kp) (pa pc : ℕ → ℕ) (f : Sw) :
    ∑ k ∈ range np, kp * (kin (cut a c (pb (pl (pa k) (pc k) (po k * LL)) f)) (cut a c (pb (pl (pa k) (pc k) (po k * LL)) f))
      + lam k * ip (cut a c (pb (pl (pa k) (pc k) (po k * LL)) f)) (cut a c (pb (pl (pa k) (pc k) (po k * LL)) f))) ≤ kp * kin f f - mu * ip f f := by
  let τ : ℝ → ℕ → Space → ℝ := fun b k x => Real.exp (2 * c) * Gf (isoG b (po k * LL) 0 0) !₂[x 0, 0, 0]
  have e : ∀ b k x, τ b k (pl (pa k) (pc k) (po k * LL) x) = Gf (chi b (2 * c)) x := fun b k x => by
    --> b : ℝ;  k : ℕ;  x : Space  ⊢ τ b k ((pl (pa k) (pc k) (po k * LL)) x) = Gf (chi b (2 * c)) x
    rw [chi_eq]; simp only [τ, Gf, ← Real.exp_add]; congr 1
    --> ⊢ 2 * c + qf (isoG b (po k * LL) 0 0) !₂[((pl (pa k) (pc k) (po k * LL)) x).ofLp 0, 0, 0] = 2 * c - b * x.ofLp 0 ^ 2
    rcases neg_one_pow_eq_or ℝ (pa k) with h | h <;> simp [qf, isoG, pl_apply, h] <;> ring
  have bd : ∀ b k, 0 ≤ b → Bd (τ b k) := fun b k hb => by
    --> b : ℝ;  k : ℕ;  hb : 0 ≤ b  ⊢ Bd (τ b k)
    simpa only [← e b k, AffineIsometryEquiv.apply_symm_apply] using (chi_bd hb (2 * c)).comp (pl (pa k) (pc k) (po k * LL)).symm.continuous
  let F : ℕ → Space → ℝ := fun k x => kp * (τ (2 * a) k x * gsq f x + ((lam k + 2 * a - 4 * a * a / d) * (τ (2 * a) k x * f x ^ 2) + 4 * a * a / d * (τ (2 * a + d) k x * f x ^ 2)))
  have j1 := fun k => (bd (2 * a) k (by positivity)).int (gsq_int f)
  --> j1 : ∀ (k : ℕ), Integrable (fun x => τ (2 * a) k x * gsq f x) volume
  have j2 := fun k => ((bd (2 * a) k (by positivity)).int (sq_int f)).const_mul (lam k + 2 * a - 4 * a * a / d)
  --> j2 : ∀ (k : ℕ), Integrable (fun x => (lam k + 2 * a - 4 * a * a / d) * (τ (2 * a) k x * f x ^ 2)) volume
  have j3 := fun k => ((bd (2 * a + d) k (by positivity)).int (sq_int f)).const_mul (4 * a * a / d)
  --> j3 : ∀ (k : ℕ), Integrable (fun x => 4 * a * a / d * (τ (2 * a + d) k x * f x ^ 2)) volume
  have iF : ∀ k, Integrable (F k) := fun k => ((j1 k).add ((j2 k).add (j3 k))).const_mul kp
  refine le_trans (b := ∑ k ∈ range np, ∫ x, F k x) (sum_le_sum fun k _ => (mul_le_mul_of_nonneg_left (ims ha hd _ _ _) hk).trans (le_of_eq ?_)) ?_
  --> k : ℕ;  x✝ : k ∈ range np
  --> ⊢ kp * ((∫ (x : Space), Gf (chi (2 * a) (2 * c)) x * gsq … x) + ((lam k + 2 * a - 4 * a * a / d) * pot (Gf (chi (2 * a) (2 * c))) ⇑… + 4 * a * a / d * pot (Gf (chi (2 * a + d) (2 * c))) ⇑…)) = ∫ (x : Space), F k x
  · rw [integral_const_mul kp, integral_add (j1 k) ((j2 k).fun_add (j3 k)), integral_add (j2 k) (j3 k)]
    --> ⊢ … = kp * ((∫ (a_1 : Space), τ (2 * a) k a_1 * gsq f a_1) + ((∫ (a_1 : Space), (lam k + 2 * a - 4 * a * a / d) * (τ (2 * a) k a_1 * f a_1 ^ 2)) + ∫ (a_1 : Space), 4 * a * a / d * (τ (2 * a + d) k a_1 * f a_1 ^ 2)))
    simp only [integral_const_mul, ← int_iso (pl (pa k) (pc k) (po k * LL)) fun x => τ _ k x * _, e, gsq_pb, pot, pb_apply]
  --> ⊢ ∑ k ∈ range np, ∫ (x : Space), F k x ≤ kp * (kin f) f - mu * (ip f) f
  rw [← integral_finsetSum _ fun k _ => iF k, kin_self, ip_self, ← integral_const_mul, ← integral_const_mul, ← integral_sub ((gsq_int f).const_mul _) ((sq_int f).const_mul _)]
  --> ⊢ ∫ (a : Space), ∑ i ∈ range np, F i a ∂volume ≤ ∫ (a : Space), kp * gsq f a - mu * f a ^ 2
  refine integral_mono (integrable_finsetSum _ fun k _ => iF k) (((gsq_int f).const_mul _).sub ((sq_int f).const_mul _)) fun x => ?_
  --> x : Space  ⊢ ∑ i ∈ range np, F i x ≤ kp * gsq f x - mu * f x ^ 2
  have a1 := mul_nonneg (mul_nonneg hk (gsq_nonneg f x)) (h.1 !₂[x 0, 0, 0])
  --> a1 : 0 ≤ kp * gsq f x * (1 + GS np (fun x => -Real.exp (2 * c)) (fun k => isoG (2 * a) (po k * LL) 0 0) !₂[x.ofLp 0, 0, 0])
  have a2 := mul_nonneg (sq_nonneg (f x)) (h.2 !₂[x 0, 0, 0])
  --> a2 : 0 ≤ f x ^ 2 * (-mu + GS (np + np) (cat np (fun k => -kp * Real.exp (2 * c) * (lam k + 2 * a - 4 * a * a / d)) fun x => -kp * Real.exp (2 * c) * (4 * a * a / d)) (cat2 np (fun k => flat (isoG (2 * a) (po k * LL) 0 0)) fun k => isoG (2 * a + d) (po k * LL) 0 0) !₂[x.ofLp 0, 0, 0])
  rw [GS_cat] at a2
  --> a2 : 0 ≤ f x ^ 2 * (-mu + (GS np … … !₂[x.ofLp 0, 0, 0] + GS np (fun x => -kp * Real.exp (2 * c) * (4 * a * a / d)) (fun k => isoG (2 * a + d) (po k * LL) 0 0) !₂[x.ofLp 0, 0, 0]))
  rw [mul_add] at a1 a2
  --> a1 : 0 ≤ kp * gsq f x * 1 + kp * gsq f x * …;  a2 : 0 ≤ f x ^ 2 * -mu + f x ^ 2 * …
  suffices ∀ p q : ℝ, 0 ≤ kp * gsq f x * 1 + p → 0 ≤ f x ^ 2 * -mu + q → ∑ k ∈ range np, F k x + p + q = 0 → ∑ k ∈ range np, F k x ≤ kp * gsq f x - mu * f x ^ 2 by
    --> this : ∀ (p q : ℝ), 0 ≤ kp * gsq f x * 1 + p → 0 ≤ f x ^ 2 * -mu + q → ∑ k ∈ range np, F k x + p + q = 0 → ∑ k ∈ range np, F k x ≤ kp * gsq f x - mu * f x ^ 2
    refine this _ _ a1 a2 ?_
    --> ⊢ ∑ k ∈ range np, F k x + kp * gsq f x * GS np (fun x => -Real.exp (2 * c)) (fun k => isoG (2 * a) (po k * LL) 0 0) !₂[x.ofLp 0, 0, 0] + f x ^ 2 * (GS np (fun k => -kp * Real.exp (2 * c) * (lam k + 2 * a - 4 * a * a / d)) (fun k => flat (isoG (2 * a) (po k * LL) 0 0)) !₂[x.ofLp 0, 0, 0] + GS np (fun x => -kp * Real.exp (2 * c) * (4 * a * a / d)) (fun k => isoG (2 * a + d) (po k * LL) 0 0) !₂[x.ofLp 0, 0, 0]) = 0
    simp only [GS, ← sum_add_distrib, mul_sum]; /-> ⊢ ∑ x_1 ∈ range np, (F x_1 x + kp * gsq f x * (-Real.exp (2 * c) * Gf (isoG (2 * a) (po x_1 * LL) 0 0) !₂[x.ofLp 0, 0, 0]) + f x ^ 2 * (-kp * Real.exp (2 * c) * (lam x_1 + 2 * a - 4 * a * a / d) * Gf (flat (isoG (2 * a) (po x_1 * LL) 0 0)) !₂[x.ofLp 0, 0, 0] + … * Gf (isoG (2 * a + d) (po x_1 * LL) 0 0) !₂[x.ofLp 0, 0, 0])) = 0 -/ exact sum_eq_zero fun k _ => by simp only [F, τ, Gf_flat]; /-> k : ℕ;  x✝ : k ∈ range np  ⊢ (long) -/ ring
  intro p q _ _ _; /-> p q : ℝ;  a✝² : 0 ≤ kp * gsq f x * 1 + p;  a✝¹ : 0 ≤ f x ^ 2 * -mu + q;  a✝ : ∑ k ∈ range np, F k x + p + q = 0 -/ linarith

def nucf (l : List (ℝ × Space)) (F : Space → ℝ) : ℝ := (l.map fun n => n.1 * F n.2).sum
lemma reg_bd {d : ℝ} (hd : 0 < d) (R : Space) : Bd fun y => reg d ‖y - R‖ :=
  ⟨Continuous.mul (by fun_prop) (Continuous.inv₀ (by fun_prop) fun x => by positivity), 1 + 1 / d, by positivity, fun y => by
    --> ⊢ |(fun y => reg d ‖y - R‖) y| ≤ 1 + 1 / d
    dsimp only; unfold reg; rw [abs_of_nonneg (by positivity)]; field_simp; /-> ⊢ ‖y - R‖ * d ≤ (‖y - R‖ ^ 2 + d) * (d + 1) -/ nlinarith [sq_nonneg (‖y - R‖ - 1), norm_nonneg (y - R), mul_nonneg hd.le (sq_nonneg (‖y - R‖ - 1))]⟩
def spin {N : ℕ} (up : ℕ) (i : Fin N) : ℕ := if i.val < up then 0 else 1
lemma spin_lt {N} (up) (i : Fin N) : spin up i < 2 := by unfold spin; /-> ⊢ (if ↑i < up then 0 else 1) < 2 -/ split_ifs <;> omega
def Wd {N : ℕ} (w : ℝ → ℝ) (v : Space → ℝ) (x : Fin N → Space) : ℝ := (∑ i, ∑ j ∈ univ.erase i, w (‖x i - x j‖ ^ 2)) / 2 - ∑ i, v (x i)

theorem reduce {N up : ℕ} {l : List (ℝ × Space)} {E : ℝ} {w : ℝ → ℝ} (hE : E ≤ 0) (hl : ∀ n ∈ l, 0 ≤ n.1)
    (bw : Bd fun p : Space × Space => w (‖p.1 - p.2‖ ^ 2)) (hw : ∀ s, 0 < s → w (s ^ 2) ≤ 1 / s)
    (H : ∀ d, 0 < d → ∀ Ψ : V (Fin N), Slc Ψ → Anti (spin up) Ψ → ∀ t T, Has Ψ (fun f => kin f f) t →
      Int (fun x => Wd w (fun y => nucf l fun R => reg d ‖y - R‖) x * (Ψ x * Ψ x)) T → E * B Ψ Ψ ≤ t / 2 + T) : EnergyAtLeast N up l E := by
  intro ψ sm cs an
  --> ψ : (Fin N → Space) → ℝ;  sm : ContDiff ℝ (↑⊤) ψ;  cs : HasCompactSupport ψ
  --> an : ∀ (i j : Fin N), i ≠ j → (↑i < up ↔ ↑j < up) → ∀ (x : Fin N → Space), ψ (x ∘ ⇑(Equiv.swap i j)) = -ψ x
  --> ⊢ E * ∫ (x : Fin N → Space), ψ x ^ 2 ≤ ∫ (x : Fin N → Space), kinetic ψ x + potential l x * ψ x ^ 2
  by_cases it : Integrable fun x => kinetic ψ x + potential l x * ψ x ^ 2
  swap
  --> it : ¬Integrable (fun x => kinetic ψ x + potential l x * ψ x ^ 2) volume
  · rw [integral_undef it]; /-> ⊢ E * ∫ (x : Fin N → Space), ψ x ^ 2 ≤ 0 -/ exact mul_nonpos_of_nonpos_of_nonneg hE (integral_nonneg fun x => sq_nonneg _)
  --> it : Integrable (fun x => kinetic ψ x + potential l x * ψ x ^ 2) volume
  have ok : ∀ F : (Fin N → Space) → ℝ, Continuous F → HasCompactSupport F → Ok F := fun F c s => by
    --> F : (Fin N → Space) → ℝ;  c : Continuous F;  s : HasCompactSupport F  ⊢ Ok F
    obtain ⟨C, hC⟩ := (s.mul_right (f' := fun x => ∏ i, (1 + ‖x i‖) ^ 4)).exists_bound_of_continuous (c.mul (by fun_prop))
    --> C : ℝ;  hC : ∀ (x : Fin N → Space), ‖(F * fun x => ∏ i, (1 + ‖x i‖) ^ 4) x‖ ≤ C
    refine ⟨c, C, (norm_nonneg _).trans (hC 0), fun x => ?_⟩
    --> x : Fin N → Space  ⊢ |F x| ≤ C * ∏ i, wt (x i)
    simp only [wt, prod_inv_distrib]
    --> ⊢ |F x| ≤ C * (∏ x_1, (1 + ‖x x_1‖) ^ 4)⁻¹
    rw [le_mul_inv_iff₀ (by positivity), ← abs_of_nonneg (a := ∏ _, _) (by positivity), ← abs_mul]; /-> ⊢ |F x * ∏ x_1, (1 + ‖x x_1‖) ^ 4| ≤ C -/ exact hC x
  let Ψ := V.mk ψ (ok ψ sm.continuous cs)
  have slc : Slc Ψ := fun i x => ⟨(cs.comp_isClosedEmbedding (isClosedEmbedding_update x i)).toSchwartzMap (sm.comp (contDiff_update _ x i)), fun _ => rfl⟩
  have ant : Anti (spin up) Ψ := fun i j ne e => V.ext (an i j ne (by unfold spin at e; /-> i j : Fin N;  ne : i ≠ j;  e : (if ↑i < up then 0 else 1) = if ↑j < up then 0 else 1  ⊢ ↑i < up ↔ ↑j < up -/ grind))
  have o2 : ∀ i k, Ok fun x => fderiv ℝ ψ x (Pi.single i (ek k)) ^ 2 := fun i k => by
    --> i : Fin N;  k : Fin 3  ⊢ Ok fun x => (fderiv ℝ ψ x) (Pi.single i (ek k)) ^ 2
    have := ok (fun x => fderiv ℝ ψ x (Pi.single i (ek k))) ((sm.continuous_fderiv (by simp)).clm_apply continuous_const) (cs.fderiv_apply ℝ _)
    --> this : Ok fun x => (fderiv ℝ ψ x) (Pi.single i (ek k))
    simpa only [sq] using this.bd.ok this
  have dd : ∀ i x k y, Dk k (sl Ψ i x) y = fderiv ℝ ψ (update x i y) (Pi.single i (ek k)) := fun i x k y => by
    --> i : Fin N;  x : Fin N → Space;  k : Fin 3;  y : Space
    --> ⊢ ((Dk k) (sl Ψ i x)) y = (fderiv ℝ ψ (update x i y)) (Pi.single i (ek k))
    rw [Dk_apply, funext (slc.app i x)]
    --> ⊢ (fderiv ℝ (fun x_1 => Ψ (update x i x_1)) y) (ek k) = (fderiv ℝ ψ (update x i y)) (Pi.single i (ek k))
    erw [((sm.differentiable (by simp) _).hasFDerivAt.comp y (hasFDerivAt_update x y)).fderiv]
    --> ⊢ (fderiv ℝ ψ (update x i y) ∘SL ContinuousLinearMap.pi (Pi.single i (ContinuousLinearMap.id ℝ Space))) (ek k) = …
    rw [ContinuousLinearMap.comp_apply]; congr 1; funext j
    --> j : Fin N
    --> ⊢ (ContinuousLinearMap.pi (Pi.single i (ContinuousLinearMap.id ℝ Space))) (ek k) j = Pi.single i (ek k) j
    by_cases h : j = i <;> simp [h]
  have hk : Has Ψ (fun f => kin f f) (∑ i, ∑ k, ∫ x, fderiv ℝ ψ x (Pi.single i (ek k)) ^ 2) :=
    ⟨fun f g => by simp only [map_add, map_sub, LinearMap.add_apply, LinearMap.sub_apply]; /-> f g : Sw  ⊢ (kin f) f + (kin g) f + ((kin f) g + (kin g) g) + ((kin f) f - (kin g) f - ((kin f) g - (kin g) g)) = 2 * ((kin f) f + (kin g) g) -/ ring,
      (Int.sum univ fun i _ => Int.sum univ fun k _ => (o2 i k).int_avg i).congr (fun x => by simp only [kin_def, ip_def, dd, sq, mul_sum, mul_assoc]) rfl⟩
  have ik : Int (kinetic ψ) ((∑ i, ∑ k, ∫ x, fderiv ℝ ψ x (Pi.single i (ek k)) ^ 2) / 2) :=
    ((Int.sum univ fun i _ => Int.sum univ fun k _ => (⟨(o2 i k).int, rfl⟩ : Int _ _)).mul 2⁻¹).congr (fun x => by simp only [kinetic, ← sum_div, ek]; ring) (by ring)
  have iw := (Wch_sum (spin_lt up) Ψ bw).mul 2⁻¹
  --> iw : Int (fun x => 2⁻¹ * ((∑ i, ∑ j ∈ univ.erase i, w (‖(x i, x j).1 - (x i, x j).2‖ ^ 2)) * (Ψ x * Ψ x))) (2⁻¹ * (Wch (spin up) Ψ (fun p => w (‖p.1 - p.2‖ ^ 2)) 0 1 + Wch (spin up) Ψ (fun p => w (‖p.1 - p.2‖ ^ 2)) 1 0 + (Wch (spin up) Ψ (fun p => w (‖p.1 - p.2‖ ^ 2)) 0 0 + Wch (spin up) Ψ (fun p => w (‖p.1 - p.2‖ ^ 2)) 1 1)))
  obtain ⟨tw, iw⟩ := Exists.intro (p := Int _) _ iw
  --> tw : ℝ
  --> iw : Int (fun x => 2⁻¹ * ((∑ i, ∑ j ∈ univ.erase i, w (‖(x i, x j).1 - (x i, x j).2‖ ^ 2)) * (Ψ x * Ψ x))) tw
  generalize ∑ i, ∑ k, ∫ x, fderiv ℝ ψ x (Pi.single i (ek k)) ^ 2 = t at hk ik
  --> t : ℝ;  hk : Has Ψ (fun f => (kin f) f) t;  ik : Int (kinetic ψ) (t / 2)
  let v : ℕ → Space → ℝ := fun n y => nucf l fun R => reg (1 / (n + 1)) ‖y - R‖
  have pv : (∀ n, Bd (v n) ∧ ∀ y, 0 ≤ v n y) ∧ ∀ y, Filter.Tendsto (v · y) .atTop (nhds (l.map fun n => n.1 / ‖y - n.2‖).sum) := by
    clear * - hl; simp only [v]; clear v
    --> ⊢ (∀ (n : ℕ), (Bd fun y => nucf l fun R => reg (1 / (↑n + 1)) ‖y - R‖) ∧ ∀ (y : Space), 0 ≤ nucf l fun R => reg (1 / (↑n + 1)) ‖y - R‖) ∧ ∀ (y : Space), Filter.Tendsto (fun x => nucf l fun R => reg (1 / (↑x + 1)) ‖y - R‖) Filter.atTop …
    induction l with
    --> hl : ∀ n ∈ [], 0 ≤ n.1
    --> ⊢ (∀ (n : ℕ), (Bd fun y => nucf [] fun R => reg (1 / (↑n + 1)) ‖y - R‖) ∧ ∀ (y : Space), 0 ≤ nucf [] fun R => reg (1 / (↑n + 1)) ‖y - R‖) ∧ ∀ (y : Space), Filter.Tendsto (fun x => nucf [] fun R => reg (1 / (↑x + 1)) ‖y - R‖) Filter.atTop (nhds (List.map (fun n => n.1 / ‖y - n.2‖) []).sum)
    | nil => simp [nucf, Bd.const]
    | cons a l ih =>
      --> a : ℝ × Space
      --> ih : (∀ n ∈ l, 0 ≤ n.1) → (∀ (n : ℕ), (Bd fun y => nucf l fun R => reg (1 / (↑n + 1)) ‖y - R‖) ∧ ∀ (y : Space), 0 ≤ nucf l fun R => reg (1 / (↑n + 1)) ‖y - R‖) ∧ ∀ (y : Space), Filter.Tendsto (fun x => nucf l fun R => reg (1 / (↑x + 1)) ‖y - R‖) Filter.atTop (nhds (List.map (fun n => n.1 / ‖y - n.2‖) l).sum)
      --> hl : ∀ n ∈ a :: l, 0 ≤ n.1
      --> ⊢ (∀ (n : ℕ), (Bd fun y => nucf (a :: l) fun R => reg (1 / (↑n + 1)) ‖y - R‖) ∧ ∀ (y : Space), 0 ≤ nucf (a :: l) fun R => reg (1 / (↑n + 1)) ‖y - R‖) ∧ ∀ (y : Space), Filter.Tendsto (fun x => nucf (a :: l) fun R => reg (1 / (↑x + 1)) ‖y - R‖) Filter.atTop (nhds (List.map (fun n => n.1 / ‖y - n.2‖) (a :: l)).sum)
      obtain ⟨h1, h2⟩ := ih fun n h => hl n (by simp [h])
      --> h1 : ∀ (n : ℕ), (Bd fun y => nucf l fun R => reg (1 / (↑n + 1)) ‖y - R‖) ∧ ∀ (y : Space), 0 ≤ nucf l fun R => reg (1 / (↑n + 1)) ‖y - R‖
      --> h2 : ∀ (y : Space), Filter.Tendsto (fun x => nucf l fun R => reg (1 / (↑x + 1)) ‖y - R‖) Filter.atTop (nhds (List.map (fun n => n.1 / ‖y - n.2‖) l).sum)
      simp only [nucf, List.map_cons, List.sum_cons] at h1 h2 ⊢
      --> h1 : ∀ (n : ℕ), (Bd fun y => (List.map (fun n_1 => n_1.1 * reg (1 / (↑n + 1)) ‖y - n_1.2‖) l).sum) ∧ ∀ (y : Space), 0 ≤ (List.map (fun n_1 => n_1.1 * reg (1 / (↑n + 1)) ‖y - n_1.2‖) l).sum
      --> h2 : ∀ (y : Space), Filter.Tendsto (fun x => (List.map (fun n => n.1 * reg (1 / (↑x + 1)) ‖y - n.2‖) l).sum) Filter.atTop …
      --> ⊢ (long)
      refine ⟨fun n => ⟨((Bd.const _).mul (reg_bd (by positivity) _)).add (h1 n).1, fun y => add_nonneg (mul_nonneg (hl a (by simp)) (by unfold reg; positivity)) ((h1 n).2 y)⟩,
        fun y => .add ?_ (h2 y)⟩
      --> y : Space
      --> ⊢ Filter.Tendsto (fun x => a.1 * reg (1 / (↑x + 1)) ‖y - a.2‖) Filter.atTop (nhds (a.1 / ‖y - a.2‖))
      generalize ‖y - a.2‖ = r
      --> r : ℝ  ⊢ Filter.Tendsto (fun x => a.1 * reg (1 / (↑x + 1)) r) Filter.atTop (nhds (a.1 / r))
      by_cases h : r = 0
      --> h : r = 0
      · simp [h, reg]
      --> h : ¬r = 0
      rw [show a.1 / r = a.1 * (r * (r ^ 2 + 0)⁻¹) by rw [add_zero]; /-> ⊢ a.1 / r = a.1 * (r * (r ^ 2)⁻¹) -/ field_simp]
      --> ⊢ Filter.Tendsto (fun x => a.1 * reg (1 / (↑x + 1)) r) Filter.atTop (nhds (a.1 * (r * (r ^ 2 + 0)⁻¹)))
      exact (((tendsto_one_div_add_atTop_nhds_zero_nat.const_add _).inv₀ (by simpa)).const_mul _).const_mul _
  let A : (Fin N → Space) → ℝ := fun x => (∑ i, (l.map fun n => n.1 / ‖x i - n.2‖).sum) * (Ψ x * Ψ x)
  have tA : ∀ x, Filter.Tendsto (fun n => (∑ i, v n (x i)) * (Ψ x * Ψ x)) .atTop (nhds (A x)) := fun x => (tendsto_finsetSum _ fun i _ => pv.2 _).mul_const _
  have iA := fun n => int_ex (pv.1 n).1 Ψ
  --> iA : ∀ (n : ℕ), Int (fun x => (∑ i, v n (x i)) * (Ψ x * Ψ x)) (ex Ψ (v n))
  have pA : ∀ n x, 0 ≤ (∑ i, v n (x i)) * (Ψ x * Ψ x) := fun n x => mul_nonneg (sum_nonneg fun i _ => (pv.1 n).2 _) (mul_self_nonneg _)
  have bA : ∀ n, ex Ψ (v n) ≤ t / 2 + tw - E * B Ψ Ψ := fun n => by
    --> n : ℕ  ⊢ ex Ψ (v n) ≤ t / 2 + tw - E * (B Ψ) Ψ
    linarith [H (1 / (n + 1)) (by positivity) Ψ slc ant t _ hk ((iw.sub (iA n)).congr (fun x => by simp only [Wd, v]; ring) rfl)]
  have A0 : ∀ x, 0 ≤ A x := fun x => ge_of_tendsto' (tA x) (pA · x)
  have mA : AEStronglyMeasurable A volume := aestronglyMeasurable_of_tendsto_ae _ (fun n => (iA n).1.1) (.of_forall tA)
  have fat : ∫⁻ x, ENNReal.ofReal (A x) ≤ ENNReal.ofReal (t / 2 + tw - E * B Ψ Ψ) := by
    simp only [← fun x => (ENNReal.tendsto_ofReal (tA x)).liminf_eq]
    --> ⊢ ∫⁻ (x : Fin N → Space), Filter.liminf (fun a => ENNReal.ofReal ((∑ i, v a (x i)) * (Ψ x * Ψ x))) Filter.atTop ≤ …
    refine (lintegral_liminf_le' fun n => (iA n).1.aemeasurable.ennreal_ofReal).trans (Filter.liminf_le_of_frequently_le' (.of_forall fun n => ?_))
    --> n : ℕ  ⊢ ∫⁻ (a : Fin N → Space), ENNReal.ofReal ((∑ i, v n (a i)) * (Ψ a * Ψ a)) ≤ …
    rw [← ofReal_integral_eq_lintegral_ofReal (iA n).1 (.of_forall (pA n)), (iA n).2]; /-> ⊢ ENNReal.ofReal (ex Ψ (v n)) ≤ ENNReal.ofReal (t / 2 + tw - E * (B Ψ) Ψ) -/ exact ENNReal.ofReal_le_ofReal (bA n)
  have jA : Integrable A := ⟨mA, (hasFiniteIntegral_iff_ofReal (.of_forall A0)).2 (fat.trans_lt ENNReal.ofReal_lt_top)⟩
  rw [← ofReal_integral_eq_lintegral_ofReal jA (.of_forall A0), ENNReal.ofReal_le_ofReal_iff (le_trans ((iA 0).2 ▸ integral_nonneg (pA 0)) (bA 0))] at fat
  --> fat : ∫ (x : Fin N → Space), A x ≤ t / 2 + tw - E * (B Ψ) Ψ
  have tot := (ik.add iw).sub (⟨jA, rfl⟩ : Int A _)
  --> tot : Int (fun x => kinetic ψ x + 2⁻¹ * ((∑ i, ∑ j ∈ univ.erase i, w (‖(x i, x j).1 - (x i, x j).2‖ ^ 2)) * (Ψ x * Ψ x)) - A x) (t / 2 + tw - ∫ (x : Fin N → Space), A x)
  refine le_trans ?_ (tot.2.ge.trans (integral_mono_ae tot.1 it ?_))
  --> ⊢ E * ∫ (x : Fin N → Space), ψ x ^ 2 ≤ t / 2 + tw - ∫ (x : Fin N → Space), A x
  · simp only [sq]; change E * B Ψ Ψ ≤ _; /-> ⊢ E * (B Ψ) Ψ ≤ t / 2 + tw - ∫ (x : Fin N → Space), A x -/ linarith
  --> ⊢ (fun x => kinetic ψ x + 2⁻¹ * ((∑ i, ∑ j ∈ univ.erase i, w (‖(x i, x j).1 - (x i, x j).2‖ ^ 2)) * (Ψ x * Ψ x)) - A x) ≤ᵐ[volume] fun x => …
  have ae : ∀ᵐ x : Fin N → Space, ∀ i j, i ≠ j → x i ≠ x j := by
    simp only [ae_all_iff]; intro i j h
    --> i j : Fin N;  h : i ≠ j  ⊢ ∀ᵐ (a : Fin N → Space), a i ≠ a j
    refine measure_mono_null (fun x hx => ?_) (Measure.addHaar_submodule volume (LinearMap.ker (LinearMap.proj (R := ℝ) (φ := fun _ : Fin N => Space) i - LinearMap.proj j)) fun e => ?_)
    --> x : Fin N → Space;  hx : x ∈ {x | (fun a => a i ≠ a j) x}ᶜ
    --> ⊢ x ∈ ↑(LinearMap.proj i - LinearMap.proj j).ker
    · simpa [sub_eq_zero] using hx
    --> e : (LinearMap.proj i - LinearMap.proj j).ker = ⊤  ⊢ False
    · simpa [h.symm, ek] using LinearMap.congr_fun (LinearMap.ker_eq_top.1 e) (Pi.single i (ek 0) : Fin N → Space)
  filter_upwards [ae] with x hx
  --> x : Fin N → Space;  hx : ∀ (i j : Fin N), i ≠ j → x i ≠ x j
  --> ⊢ kinetic ψ x + 2⁻¹ * ((∑ i, ∑ j ∈ univ.erase i, w (‖x i - x j‖ ^ 2)) * (Ψ x * Ψ x)) - A x ≤ …
  have e : ∑ i, ∑ j ∈ univ.erase i, w (‖x i - x j‖ ^ 2) = 2 * ∑ i, ∑ j ∈ Iio i, w (‖x i - x j‖ ^ 2) := by
    simp only [← filter_gt_eq_Iio, ← filter_ne', sum_filter, two_mul]
    --> ⊢ (∑ x_1, ∑ a, if a ≠ x_1 then w (‖x x_1 - x a‖ ^ 2) else 0) = (∑ x_1, ∑ a, if a < x_1 then w (‖x x_1 - x a‖ ^ 2) else 0) + ∑ x_1, ∑ a, if a < x_1 then w (‖x x_1 - x a‖ ^ 2) else 0
    nth_rw 3 [sum_comm]
    --> ⊢ … = … + ∑ y, ∑ x_1, if y < x_1 then w (‖x x_1 - x y‖ ^ 2) else 0
    simp only [← sum_add_distrib]; refine sum_congr rfl fun i _ => sum_congr rfl fun j _ => ?_
    --> i : Fin N;  x✝¹ : i ∈ univ;  j : Fin N;  x✝ : j ∈ univ
    --> ⊢ (if j ≠ i then w (‖x i - x j‖ ^ 2) else 0) = (if j < i then w (‖x i - x j‖ ^ 2) else 0) + if i < j then w (‖x j - x i‖ ^ 2) else 0
    rw [norm_sub_rev (x j)]; /-> ⊢ … = … + if i < j then w (‖x i - x j‖ ^ 2) else 0 -/ grind
  have le : ∑ i, ∑ j ∈ Iio i, w (‖x i - x j‖ ^ 2) ≤ ∑ i, ∑ j ∈ Iio i, 1 / ‖x i - x j‖ :=
    sum_le_sum fun i _ => sum_le_sum fun j hj => hw _ (norm_sub_pos_iff.2 (hx i j (mem_Iio.1 hj).ne'))
  simp only [e, potential, sum_sub_distrib, A, Ψ, V.mk_apply]
  --> ⊢ kinetic ψ x + 2⁻¹ * ((2 * ∑ i, ∑ j < i, w (‖x i - x j‖ ^ 2)) * (ψ x * ψ x)) - (∑ i, (List.map (fun n => n.1 / ‖x i - n.2‖) l).sum) * (ψ x * ψ x) ≤ kinetic ψ x + (∑ x_1, ∑ j < x_1, 1 / ‖x x_1 - x j‖ - ∑ x_1, (List.map (fun n => n.1 / ‖x x_1 - n.2‖) l).sum) * ψ x ^ 2
  nlinarith [mul_le_mul_of_nonneg_right le (sq_nonneg (ψ x))]

def rot (b : ℕ) : Space ≃ₗᵢ[ℝ] Space := mkL (fun x => !₂[(x 0 + (-1) ^ b * x 1) / √2, (x 0 - (-1) ^ b * x 1) / √2, x 2])
  (fun x y => by ext i; fin_cases i <;> simp <;> ring) (fun c x => by ext i; /-> i : Fin 3  ⊢ !₂[((c • x).ofLp 0 + (-1) ^ b * (c • x).ofLp 1) / √2, ((c • x).ofLp 0 - (-1) ^ b * (c • x).ofLp 1) / √2, (c • x).ofLp 2].ofLp i = (c • !₂[(x.ofLp 0 + (-1) ^ b * x.ofLp 1) / √2, (x.ofLp 0 - (-1) ^ b * x.ofLp 1) / √2, x.ofLp 2]).ofLp i -/ fin_cases i <;> simp <;> ring)
  (fun x => by rcases neg_one_pow_eq_or ℝ b with h | h <;> simp [nsq, div_pow, h] <;> ring)
lemma rot_apply (b x) : rot b x = !₂[(x 0 + (-1) ^ b * x 1) / √2, (x 0 - (-1) ^ b * x 1) / √2, x 2] := rfl

lemma rotV {N} (R : Space ≃ₗᵢ[ℝ] Space) {Ψ : V (Fin N)} {s} (h1 : Slc Ψ) (h2 : Anti s Ψ) : ∃ Φ : V (Fin N), Slc Φ ∧ Anti s Φ ∧ B Φ Φ = B Ψ Ψ ∧
    (∀ w v T, Int (fun x => Wd w v x * (Ψ x * Ψ x)) T → Int (fun x => Wd w (fun y => v (R y)) x * (Φ x * Φ x)) T) ∧
    ∀ q t, Has Φ q t → Has Ψ (fun f => q (pb R.toAffineIsometryEquiv f)) t := by
  let e : (Fin N → Space) ≃ᵐ (Fin N → Space) := MeasurableEquiv.piCongrRight fun _ => R.toMeasurableEquiv
  have m : MeasurePreserving e := volume_preserving_pi fun _ => R.measurePreserving
  have tr : ∀ (F : (Fin N → Space) → ℝ) t, Int (fun x => F fun i => R (x i)) t ↔ Int F t := fun F t =>
    and_congr (m.integrable_comp_emb e.measurableEmbedding) (by rw [← m.integral_comp' F]; /-> F : (Fin N → Space) → ℝ;  t : ℝ  ⊢ ∫ (x : Fin N → Space), (fun x => F fun i => R (x i)) x = t ↔ ∫ (x : Fin N → Space), F (e x) ∂volume = t -/ rfl)
  obtain ⟨c, C, hC, b⟩ := Ψ.ok
  --> c : Continuous ⇑Ψ;  C : ℝ;  hC : 0 ≤ C;  b : ∀ (x : Fin N → Space), |Ψ x| ≤ C * ∏ i, wt (x i)
  let Φ := V.mk (fun x => Ψ fun i => R (x i)) ⟨c.comp (by fun_prop), C, hC, fun x => (b _).trans (by simp [wt])⟩
  have up : ∀ i x y, pb R.toAffineIsometryEquiv (sl Ψ i fun i => R (x i)) y = Φ (update x i y) := fun i x y => by
    --> i : Fin N;  x : Fin N → Space;  y : Space
    --> ⊢ ((pb R.toAffineIsometryEquiv) (sl Ψ i fun i => R (x i))) y = Φ (update x i y)
    rw [pb_apply, h1.app]; /-> ⊢ Ψ (update (fun i => R (x i)) i (R.toAffineIsometryEquiv y)) = Φ (update x i y) -/ exact congrArg Ψ (comp_update R x i y).symm
  have slc : Slc Φ := fun i x => ⟨_, up i x⟩
  refine ⟨Φ, slc, fun i j ne e => V.ext fun x => h2.app ne e fun i => R (x i), ((tr _ _).2 (Int.b Ψ Ψ)).2, fun w v T h => ((tr _ _).2 h).congr (fun x => ?_) rfl,
    fun q t h => ⟨fun f g => by simpa only [map_add, map_sub] using h.1 _ _, (tr _ _).1 (h.2.congr (fun x => sum_congr rfl fun i _ => ?_) rfl)⟩⟩
  --> w : ℝ → ℝ;  v : Space → ℝ;  T : ℝ;  h : Int (fun x => Wd w v x * (Ψ x * Ψ x)) T;  x : Fin N → Space
  --> ⊢ (Wd w v fun i => R (x i)) * ((Ψ fun i => R (x i)) * Ψ fun i => R (x i)) = …
  · simp only [Wd, ← map_sub, R.norm_map]; /-> ⊢ ((∑ x_1, ∑ x_2 ∈ univ.erase x_1, w (‖x x_1 - x x_2‖ ^ 2)) / 2 - ∑ x_1, v (R (x x_1))) * … = ((∑ i, ∑ j ∈ univ.erase i, w (‖x i - x j‖ ^ 2)) / 2 - ∑ x_1, v (R (x x_1))) * (Φ x * Φ x) -/ rfl
  --> q : Sw → ℝ;  t : ℝ;  h : Has Φ q t;  x : Fin N → Space;  i : Fin N;  x✝ : i ∈ univ
  --> ⊢ zz (x i) ^ 2 * q (sl Φ i x) = zz ((fun i => R (x i)) i) ^ 2 * … (sl Ψ i fun i => R (x i))
  · rw [zz_norm (R.norm_map (x i))]; congr 2; ext y; /-> y : Space  ⊢ (sl Φ i x) y = ((pb R.toAffineIsometryEquiv) (sl Ψ i fun i => R (x i))) y -/ rw [slc.app, up]

theorem combine {N up : ℕ} {w : ℝ → ℝ} {v v' : Space → ℝ} {q : Sw → ℝ} {C mu : ℝ} (hv : ∀ b y, v (rot b y) = v' y)
    (H : ∀ Ψ : V (Fin N), Slc Ψ → Anti (spin up) Ψ → ∀ T, Int (fun x => Wd w v' x * (Ψ x * Ψ x)) T → ∃ t, Has Ψ q t ∧ t + C * B Ψ Ψ ≤ T)
    {n m : ℕ} {u u' : ℕ → Sw} (h1 : (∀ k, Par 1 (u k)) ∧ ∀ f, Par 1 f → mu * ip f f ≤ kin f f / 2 + q f + ∑ k ∈ range n, ip (u k) f * ip (u k) f)
    (h2 : (∀ k, Par (-1) (u' k)) ∧ ∀ f, Par (-1) f → mu * ip f f ≤ kin f f / 2 + q f + ∑ k ∈ range m, ip (u' k) f * ip (u' k) f)
    (Ψ : V (Fin N)) (slc : Slc Ψ) (an : Anti (spin up) Ψ) (t T : ℝ) (hk : Has Ψ (fun f => kin f f) t) (hT : Int (fun x => Wd w v x * (Ψ x * Ψ x)) T) :
    (C + mu * N - 2 * (∑ k ∈ range n, ip (u k) (u k) + ∑ k ∈ range m, ip (u' k) (u' k))) * B Ψ Ψ ≤ t / 2 + T := by
  have : ∀ b, ∃ t, Has Ψ (fun f => q (pb (rot b).toAffineIsometryEquiv f)) t ∧ t + C * B Ψ Ψ ≤ T ∧ ∀ f g, q (f + g) + q (f - g) = 2 * (q f + q g) := fun b => by
    --> b : ℕ
    --> ⊢ ∃ t, Has Ψ (fun f => q ((pb (rot b).toAffineIsometryEquiv) f)) t ∧ t + C * (B Ψ) Ψ ≤ T ∧ ∀ (f g : Sw), q (f + g) + q (f - g) = 2 * (q f + q g)
    obtain ⟨Φ, a1, a2, a3, a4, a5⟩ := rotV (rot b) slc an
    --> Φ : V (Fin N);  a1 : Slc Φ;  a2 : Anti (spin up) Φ;  a3 : (B Φ) Φ = (B Ψ) Ψ
    --> a4 : ∀ (w : ℝ → ℝ) (v : Space → ℝ) (T : ℝ), Int (fun x => Wd w v x * (Ψ x * Ψ x)) T → Int (fun x => Wd w (fun y => v ((rot b) y)) x * (Φ x * Φ x)) T
    --> a5 : ∀ (q : Sw → ℝ) (t : ℝ), Has Φ q t → Has Ψ (fun f => q ((pb (rot b).toAffineIsometryEquiv) f)) t
    obtain ⟨t, b1, b2⟩ := H Φ a1 a2 T (by simpa only [hv] using a4 _ _ _ hT)
    --> hk : Has Ψ (fun f => (kin f) f) t✝;  b1 : Has Φ q t;  b2 : t + C * (B Φ) Φ ≤ T
    exact ⟨t, a5 _ _ b1, a3 ▸ b2, b1.1⟩
  obtain ⟨t0, a0, b0, par⟩ := this 0; obtain ⟨t1, a1, b1, -⟩ := this 1
  --> t0 : ℝ;  a0 : Has Ψ (fun f => q ((pb (rot 0).toAffineIsometryEquiv) f)) t0;  b0 : t0 + C * (B Ψ) Ψ ≤ T
  --> par : ∀ (f g : Sw), q (f + g) + q (f - g) = 2 * (q f + q g);  t1 : ℝ
  --> a1 : Has Ψ (fun f => q ((pb (rot 1).toAffineIsometryEquiv) f)) t1;  b1 : t1 + C * (B Ψ) Ψ ≤ T
  set R := (rot 0).toAffineIsometryEquiv with hR
  have main := (slc.norm.mul mu).le ((((hk.add a0).add a1).mul 2⁻¹).add
      ((Has.sum (range n) fun k _ => slc.rank (pf R (u k)) (pf R (u k))).add (Has.sum (range m) fun k _ => slc.rank (pf R (u' k)) (pf R (u' k))))) fun f => by
    --> f : Sw
    --> ⊢ mu * (ip f) f ≤ 2⁻¹ * ((kin f) f + q ((pb R) f) + q ((pb (rot 1).toAffineIsometryEquiv) f)) + (∑ a ∈ range n, (ip ((pf R) (u a))) f * (ip ((pf R) (u a))) f + ∑ a ∈ range m, (ip ((pf R) (u' a))) f * (ip ((pf R) (u' a))) f)
    have e : pb (rot 1).toAffineIsometryEquiv f = pb mI (pb R f) := by ext x; /-> x : Space  ⊢ ((pb (rot 1).toAffineIsometryEquiv) f) x = ((pb mI) ((pb R) f)) x -/ simp [hR, rot_apply, mI_apply]
    simp only [ip_pf, e]
    --> ⊢ mu * (ip f) f ≤ 2⁻¹ * ((kin f) f + q ((pb R) f) + q ((pb mI) ((pb R) f))) + (∑ x ∈ range n, (ip (u x)) ((pb R) f) * (ip (u x)) ((pb R) f) + ∑ x ∈ range m, (ip (u' x)) ((pb R) f) * (ip (u' x)) ((pb R) f))
    rw [← ip_pb R f f, ← kin_pb R f f]
    --> ⊢ mu * (ip ((pb R) f)) ((pb R) f) ≤ 2⁻¹ * ((kin ((pb R) f)) ((pb R) f) + q ((pb R) f) + q ((pb mI) ((pb R) f))) + …
    generalize pb R f = g
    --> g : Sw
    --> ⊢ mu * (ip g) g ≤ 2⁻¹ * ((kin g) g + q g + q ((pb mI) g)) + (∑ x ∈ range n, (ip (u x)) g * (ip (u x)) g + ∑ x ∈ range m, (ip (u' x)) g * (ip (u' x)) g)
    obtain ⟨a, b, pa, pb', rfl⟩ : ∃ a b, Par 1 a ∧ Par (-1) b ∧ g = a + b := ⟨(2⁻¹ : ℝ) • (g + pb mI g), (2⁻¹ : ℝ) • (g - pb mI g),
      by ext x; simp; ring, by ext x; simp; ring, by ext x; simp; /-> x : Space  ⊢ g x = 2⁻¹ * g x + 2⁻¹ * g (mI x) + 2⁻¹ * (g x - g (mI x)) -/ ring⟩
    --> ⊢ mu * (ip (a + b)) (a + b) ≤ 2⁻¹ * ((kin (a + b)) (a + b) + q (a + b) + q ((pb mI) (a + b))) + (∑ x ∈ range n, (ip (u x)) (a + b) * (ip (u x)) (a + b) + ∑ x ∈ range m, (ip (u' x)) (a + b) * (ip (u' x)) (a + b))
    have o : ∀ (b : Sw →ₗ[ℝ] Sw →ₗ[ℝ] ℝ), (∀ f g, b (pb mI f) (pb mI g) = b f g) → ∀ f g, Par 1 f → Par (-1) g → b f g = 0 ∧ b g f = 0 := fun b h f g p q => by
      --> H : ∀ (Ψ : V (Fin N)), Slc Ψ → Anti (spin up) Ψ → ∀ (T : ℝ), … → ∃ t, Has Ψ q✝ t ∧ t + C * (B Ψ) Ψ ≤ T
      --> h1 : (∀ (k : ℕ), Par 1 (u k)) ∧ ∀ (f : Sw), Par 1 f → mu * (ip f) f ≤ (kin f) f / 2 + q✝ f + …
      --> h2 : (∀ (k : ℕ), Par (-1) (u' k)) ∧ ∀ (f : Sw), Par (-1) f → mu * (ip f) f ≤ (kin f) f / 2 + q✝ f + …
      --> this : ∀ (b : ℕ), ∃ t, Has Ψ (fun f => q✝ …) t ∧ t + C * (B Ψ) Ψ ≤ T ∧ ∀ (f g : Sw), q✝ (f + g) + q✝ (f - g) = 2 * (q✝ f + q✝ g)
      --> par : ∀ (f g : Sw), q✝ (f + g) + q✝ (f - g) = 2 * (q✝ f + q✝ g)
      --> a1 : Has Ψ (fun f => q✝ ((pb (rot 1).toAffineIsometryEquiv) f)) t1
      --> a0 : Has Ψ (fun f => q✝ ((pb R) f)) t0
      --> e : (pb (rot 1).toAffineIsometryEquiv) f✝ = (pb mI) ((pb R) f✝);  pb' : Par (-1) b✝
      --> b : Sw →ₗ[ℝ] Sw →ₗ[ℝ] ℝ;  h : ∀ (f g : Sw), (b ((pb mI) f)) ((pb mI) g) = (b f) g;  p : Par 1 f
      --> q : Par (-1) g  ⊢ (b f) g = 0 ∧ (b g) f = 0
      have h1 := h f g; have h2 := h g f
      --> h1 : (b ((pb mI) f)) ((pb mI) g) = (b f) g;  h2 : (b ((pb mI) g)) ((pb mI) f) = (b g) f
      rw [p, q] at h1 h2; simp at h1 h2; /-> h1 : -(b f) g = (b f) g;  h2 : -(b g) f = (b g) f -/ constructor <;> linarith
    rw [map_add (pb mI), pa, pb', one_smul, neg_one_smul, ← sub_eq_add_neg]
    --> ⊢ mu * (ip (a + b)) (a + b) ≤ 2⁻¹ * ((kin (a + b)) (a + b) + q (a + b) + q (a - b)) + …
    simp only [map_add, LinearMap.add_apply, o ip (ip_pb mI) _ _ pa pb', o kin (kin_pb mI) _ _ pa pb', fun k => o ip (ip_pb mI) _ _ (h1.1 k) pb',
      fun k => o ip (ip_pb mI) _ _ pa (h2.1 k), add_zero, zero_add]
    --> ⊢ mu * ((ip a) a + (ip b) b) ≤ 2⁻¹ * ((kin a) a + (kin b) b + q (a + b) + q (a - b)) + (∑ x ∈ range n, (ip (u x)) a * (ip (u x)) a + ∑ x ∈ range m, (ip (u' x)) b * (ip (u' x)) b)
    linarith [h1.2 a pa, h2.2 b pb', par a b]
  --> main : mu * (↑(Fintype.card (Fin N)) * (B Ψ) Ψ) ≤ 2⁻¹ * (t + t0 + t1) + (∑ a ∈ range n, gam Ψ ((pf R) (u a)) ((pf R) (u a)) + ∑ a ∈ range m, gam Ψ ((pf R) (u' a)) ((pf R) (u' a)))
  have p : ∀ n (u : ℕ → Sw), ∑ k ∈ range n, gam Ψ (pf R (u k)) (pf R (u k)) ≤ 2 * (∑ k ∈ range n, ip (u k) (u k)) * B Ψ Ψ := fun n u => by
    --> h1 : (∀ (k : ℕ), Par 1 (u✝ k)) ∧ ∀ (f : Sw), Par 1 f → mu * (ip f) f ≤ (kin f) f / 2 + q f + ∑ k ∈ range n✝, (ip (u✝ k)) f * (ip (u✝ k)) f
    --> main : … ≤ 2⁻¹ * (t + t0 + t1) + (∑ a ∈ range n✝, gam Ψ ((pf R) (u✝ a)) ((pf R) (u✝ a)) + …)
    --> ⊢ ∑ k ∈ range n, gam Ψ ((pf R) (u k)) ((pf R) (u k)) ≤ (2 * ∑ k ∈ range n, (ip (u k)) (u k)) * (B Ψ) Ψ
    rw [mul_sum, sum_mul]; /-> ⊢ ∑ k ∈ range n, gam Ψ ((pf R) (u k)) ((pf R) (u k)) ≤ ∑ i ∈ range n, 2 * (ip (u i)) (u i) * (B Ψ) Ψ -/ exact sum_le_sum fun k _ => (gam_le (spin_lt up) an _).trans (by rw [pf, ip_pb])
  rw [Fintype.card_fin] at main
  --> main : mu * (↑N * (B Ψ) Ψ) ≤ …
  linarith [p n u, p m u']

def ty (k : ℕ) : ℕ := if k < 30 then 0 else if k < 32 then 1 else 2
def pa (k : ℕ) : ℕ := if k < 30 then 0 else k % 2
def pc (k : ℕ) : ℕ := if k < 30 then k else k / 2 + k
def po (k : ℕ) : ℝ := if k < 30 then k else if k % 2 = 0 then 14 - (k / 2 : ℕ) else (k / 2 + 15 : ℕ)
def PL (k : ℕ) : Iso := pl (pa k) (pc k) (po k * LL)
lemma PL_eq {k} (h : k < 30) : PL k = plk k := by simp [PL, plk, pa, pc, po, h]
def Zn (t j : ℕ) : ℝ := if t = 0 then (if j = 0 then 6 else 1) else if t = 1 ∧ j = 0 then 1 else 0
def Rn (t j i : ℕ) : ℝ := if t = 1 ∧ j = 0 then (if i = 0 then 0.4852 * √2 else if i = 1 then 0 else -0.3498) else
  if i = 0 then 0 else if i = 1 then (if j = 0 then 0 else if j = 1 then 1.1848 * √2 else -1.1848 * √2) else if j = 0 then -0.835 else -2.0198
def NX (k j i : ℕ) : ℝ := if i = 0 then (-1) ^ pa k * Rn (ty k) j 0 + po k * LL else if i = 1 then Rn (ty k) j 1 else (-1) ^ pc k * Rn (ty k) j 2
def NV (k j : ℕ) : Space := !₂[NX k j 0, NX k j 1, NX k j 2]
def nsum (F : Space → ℝ) : ℝ := ∑ k ∈ range 34, ∑ j ∈ range 3, Zn (ty k) j * F (NV k j)
lemma nucf_eq (b : ℕ) (F : Space → ℝ) : nucf (alkane 30) F = nsum fun x => F (rot b x) := by
  have l : ∀ n, nucf ((List.range n).flatMap fun k : ℕ => [(6, carbon k), hydrogen k !₂[1, -1, -(-1) ^ k], hydrogen k !₂[-1, 1, -(-1) ^ k]]) F =
      ∑ k ∈ range n, (6 * F (carbon k) + (F (hydrogen k !₂[1, -1, -(-1) ^ k]).2 + F (hydrogen k !₂[-1, 1, -(-1) ^ k]).2)) := fun n => by
    --> n : ℕ
    --> ⊢ nucf (List.flatMap (fun k => [(6, carbon k), hydrogen k !₂[1, -1, -(-1) ^ k], hydrogen k !₂[-1, 1, -(-1) ^ k]]) (List.range n)) F = ∑ k ∈ range n, (6 * F (carbon k) + (F (hydrogen k !₂[1, -1, -(-1) ^ k]).2 + F (hydrogen k !₂[-1, 1, -(-1) ^ k]).2))
    induction n with
    --> ⊢ nucf (List.flatMap … (List.range 0)) F = ∑ k ∈ range 0, …
    | zero => rfl
    --> ih : nucf (List.flatMap (fun k => [(6, carbon k), hydrogen k !₂[1, -1, -(-1) ^ k], hydrogen k !₂[-1, 1, -(-1) ^ k]]) (List.range n)) F = ∑ k ∈ range n, (6 * F (carbon k) + (F (hydrogen k !₂[1, -1, -(-1) ^ k]).2 + F (hydrogen k !₂[-1, 1, -(-1) ^ k]).2))
    --> ⊢ nucf (List.flatMap … (List.range (n + 1))) F = ∑ k ∈ range (n + 1), …
    | succ n ih => rw [sum_range_succ, ← ih]; /-> ⊢ … = nucf (List.flatMap (fun k => [(6, carbon k), hydrogen k !₂[1, -1, -(-1) ^ k], hydrogen k !₂[-1, 1, -(-1) ^ k]]) (List.range n)) F + (6 * F (carbon n) + (F (hydrogen n !₂[1, -1, -(-1) ^ n]).2 + F (hydrogen n !₂[-1, 1, -(-1) ^ n]).2)) -/ simp [nucf, List.range_succ, hydrogen]
  have s2 : √2 ≠ 0 := by positivity
  rw [alkane, nucf, List.map_append, List.sum_append, ← nucf, ← nucf, l, nsum, show 34 = 30 + 4 from rfl, sum_range_add _ 30 4, add_comm]
  --> ⊢ ∑ k ∈ range 30, (6 * F (carbon k) + (F (hydrogen k !₂[1, -1, -(-1) ^ k]).2 + F (hydrogen k !₂[-1, 1, -(-1) ^ k]).2)) + nucf [hydrogen 0 !₂[-1, -1, 1], hydrogen (30 - 1) !₂[1, 1, (-1) ^ (30 - 1)]] F = ∑ x ∈ range 30, ∑ j ∈ range 3, Zn (ty x) j * F ((rot b) (NV x j)) + ∑ x ∈ range 4, ∑ j ∈ range 3, Zn (ty (30 + x)) j * F ((rot b) (NV (30 + x) j))
  congr 1
  --> ⊢ ∑ k ∈ range 30, (6 * F (carbon k) + (F (hydrogen k !₂[1, -1, -(-1) ^ k]).2 + F (hydrogen k !₂[-1, 1, -(-1) ^ k]).2)) = ∑ x ∈ range 30, ∑ j ∈ range 3, Zn (ty x) j * F ((rot b) (NV x j))
  · refine sum_congr rfl fun k hk => ?_
    --> k : ℕ;  hk : k ∈ range 30  ⊢ 6 * F (carbon k) + … = ∑ j ∈ range 3, Zn (ty k) j * F ((rot b) (NV k j))
    rw [mem_range] at hk
    --> hk : k < 30
    have e0 : rot b (NV k 0) = carbon k := by
      ext i; /-> i : Fin 3  ⊢ ((rot b) (NV k 0)).ofLp i = (carbon k).ofLp i -/ fin_cases i <;> simp [rot_apply, NV, NX, ty, pa, pc, po, hk, Rn, carbon, LL] <;> field_simp
    have e1 : rot b (NV k 1) = (hydrogen k !₂[(-1) ^ b, -(-1) ^ b, -(-1) ^ k]).2 := by
      ext i; /-> i : Fin 3  ⊢ ((rot b) (NV k 1)).ofLp i = (hydrogen k !₂[(-1) ^ b, -(-1) ^ b, -(-1) ^ k]).2.ofLp i -/ fin_cases i <;> simp [rot_apply, NV, NX, ty, pa, pc, po, hk, Rn, carbon, hydrogen, LL] <;> field_simp <;> ring
    have e2 : rot b (NV k 2) = (hydrogen k !₂[-(-1) ^ b, (-1) ^ b, -(-1) ^ k]).2 := by
      ext i; /-> i : Fin 3  ⊢ ((rot b) (NV k 2)).ofLp i = (hydrogen k !₂[-(-1) ^ b, (-1) ^ b, -(-1) ^ k]).2.ofLp i -/ fin_cases i <;> simp [rot_apply, NV, NX, ty, pa, pc, po, hk, Rn, carbon, hydrogen, LL] <;> field_simp <;> ring
    rcases neg_one_pow_eq_or ℝ b with h | h <;> simp [sum_range_succ, e0, e1, e2, Zn, ty, hk, h] <;> ring
  --> ⊢ nucf [hydrogen 0 !₂[-1, -1, 1], hydrogen (30 - 1) !₂[1, 1, (-1) ^ (30 - 1)]] F = ∑ x ∈ range 4, ∑ j ∈ range 3, Zn (ty (30 + x)) j * F ((rot b) (NV (30 + x) j))
  have e0 : rot b (NV 30 0) = (hydrogen 0 !₂[-1, -1, 1]).2 := by
    ext i; /-> i : Fin 3  ⊢ ((rot b) (NV 30 0)).ofLp i = (hydrogen 0 !₂[-1, -1, 1]).2.ofLp i -/ fin_cases i <;> simp [rot_apply, NV, NX, ty, pa, pc, po, Rn, carbon, hydrogen, LL] <;> field_simp <;> norm_num
  have e1 : rot b (NV 31 0) = (hydrogen 29 !₂[1, 1, (-1) ^ 29]).2 := by
    ext i; /-> i : Fin 3  ⊢ ((rot b) (NV 31 0)).ofLp i = (hydrogen 29 !₂[1, 1, (-1) ^ 29]).2.ofLp i -/ fin_cases i <;> simp [rot_apply, NV, NX, ty, pa, pc, po, Rn, carbon, hydrogen, LL] <;> field_simp <;> norm_num
  simp [sum_range_succ, Zn, ty, e0, e1, nucf, hydrogen]
lemma repulsion_eq (l : List (ℝ × Space)) : nuclearRepulsion l = (nucf l fun x => nucf l fun y => 1 / ‖x - y‖) / 2 := by
  induction l with
  --> ⊢ nuclearRepulsion [] = (nucf [] fun x => nucf [] fun y => 1 / ‖x - y‖) / 2
  | nil => simp [nuclearRepulsion, nucf]
  | cons a l ih =>
    --> a : ℝ × Space;  ih : nuclearRepulsion l = (nucf l fun x => nucf l fun y => 1 / ‖x - y‖) / 2
    --> ⊢ nuclearRepulsion (a :: l) = (nucf (a :: l) fun x => nucf (a :: l) fun y => 1 / ‖x - y‖) / 2
    simp only [nuclearRepulsion, ih, nucf, List.map_cons, List.sum_cons, mul_add, List.sum_map_add, sub_self, norm_zero, div_zero, mul_zero, zero_add]
    --> ⊢ (List.map (fun m => a.1 * m.1 / ‖a.2 - m.2‖) l).sum + (List.map (fun n => n.1 * (List.map (fun n_1 => n_1.1 * (1 / ‖n.2 - n_1.2‖)) l).sum) l).sum / 2 = (a.1 * (List.map (fun n => n.1 * (1 / ‖a.2 - n.2‖)) l).sum + ((List.map (fun i => i.1 * (a.1 * (1 / ‖i.2 - a.2‖))) l).sum + (List.map (fun n => n.1 * (List.map (fun n_1 => n_1.1 * (1 / ‖n.2 - n_1.2‖)) l).sum) l).sum)) / 2
    rw [← List.sum_map_mul_left l _ a.1]
    --> ⊢ … = ((List.map (fun b => a.1 * (b.1 * (1 / ‖a.2 - b.2‖))) l).sum + …) / 2
    simp only [norm_sub_rev _ a.2, mul_left_comm _ a.1]; simp only [div_eq_mul_inv, one_mul, mul_assoc]; /-> ⊢ (List.map (fun m => a.1 * (m.1 * ‖a.2 - m.2‖⁻¹)) l).sum + (List.map (fun n => n.1 * (List.map (fun n_1 => n_1.1 * ‖n.2 - n_1.2‖⁻¹) l).sum) l).sum * 2⁻¹ = ((List.map (fun b => a.1 * (b.1 * ‖a.2 - b.2‖⁻¹)) l).sum + ((List.map (fun i => a.1 * (i.1 * ‖a.2 - i.2‖⁻¹)) l).sum + (List.map (fun n => n.1 * (List.map (fun n_1 => n_1.1 * ‖n.2 - n_1.2‖⁻¹) l).sum) l).sum)) * 2⁻¹ -/ ring
def d2 (k j l i : ℕ) : ℝ := (NX k j 0 - NX l i 0) ^ 2 + (NX k j 1 - NX l i 1) ^ 2 + (NX k j 2 - NX l i 2) ^ 2
lemma d2_eq (k j l i) : ‖NV k j - NV l i‖ ^ 2 = d2 k j l i := by simp [nsq, NV, d2]
def NN : ℝ := (∑ k ∈ range 34, ∑ j ∈ range 3, Zn (ty k) j * ∑ l ∈ range 34, ∑ i ∈ range 3, Zn (ty l) i * if k = l ∧ j = i then 0 else 1 / √(d2 k j l i)) / 2
lemma NN_eq : nuclearRepulsion (alkane 30) = NN := by
  simp only [repulsion_eq, nucf_eq 0, nsum, NN]; congr 1
  --> ⊢ ∑ x ∈ range 34, ∑ x_1 ∈ range 3, Zn (ty x) x_1 * ∑ x_2 ∈ range 34, ∑ x_3 ∈ range 3, Zn (ty x_2) x_3 * (1 / ‖(rot 0) (NV x x_1) - (rot 0) (NV x_2 x_3)‖) = ∑ k ∈ range 34, ∑ j ∈ range 3, Zn (ty k) j * ∑ l ∈ range 34, ∑ i ∈ range 3, Zn (ty l) i * if k = l ∧ j = i then 0 else 1 / √(d2 k j l i)
  refine sum_congr rfl fun k _ => sum_congr rfl fun j _ => congrArg _ (sum_congr rfl fun l _ => sum_congr rfl fun i _ => congrArg _ ?_)
  --> k : ℕ;  x✝³ : k ∈ range 34;  j : ℕ;  x✝² : j ∈ range 3;  l : ℕ;  x✝¹ : l ∈ range 34;  i : ℕ
  --> x✝ : i ∈ range 3
  --> ⊢ 1 / ‖(rot 0) (NV k j) - (rot 0) (NV l i)‖ = if k = l ∧ j = i then 0 else 1 / √(d2 k j l i)
  rw [← d2_eq, Real.sqrt_sq (norm_nonneg _), ← map_sub, LinearIsometryEquiv.norm_map]
  --> ⊢ 1 / ‖NV k j - NV l i‖ = if k = l ∧ j = i then 0 else 1 / ‖NV k j - NV l i‖
  split_ifs with h; /-> h : k = l ∧ j = i  ⊢ 1 / ‖NV k j - NV l i‖ = 0 -/ exacts [by simp [h], rfl]
lemma alkane_pos : ∀ n ∈ alkane 30, 0 ≤ n.1 := by
  simp only [alkane, List.mem_append, List.mem_flatMap, List.mem_cons, List.not_mem_nil, or_false]
  --> ⊢ ∀ (n : ℝ × Space), ((n = hydrogen 0 !₂[-1, -1, 1] ∨ n = hydrogen (30 - 1) !₂[1, 1, (-1) ^ (30 - 1)]) ∨ ∃ a ∈ List.range 30, n = (6, carbon a) ∨ n = hydrogen a !₂[1, -1, -(-1) ^ a] ∨ n = hydrogen a !₂[-1, 1, -(-1) ^ a]) → 0 ≤ n.1
  rintro n ((rfl | rfl) | ⟨k, -, rfl | rfl | rfl⟩) <;> simp [hydrogen]

end

/-! ### The general theorem -/
section

lemma BF_sand2 (n m : ℕ) (N S : Mat) (a b) : BF n (QS m N S) a b = BF m N (fun k => ∑ j ∈ range n, S k j * a j) fun k => ∑ j ∈ range n, S k j * b j := by
  unfold QS; simp only [BF_sum, BF_one, sum_mv]; /-> ⊢ ∑ x ∈ range m, (∑ i ∈ range n, S x i * a i) * ∑ k ∈ range m, N x k * ∑ j ∈ range n, S k j * b j = … -/ simp only [BF, mul_sum (range m), mul_assoc]
def R7 (nu lam : ℝ) (g h : Gp) : ℝ := (K7 g h + lam * I7 (g + h)) / nu
lemma Rk_Gs {g h} (a : Pos g) (b : Pos h) (nu lam) : Rk nu lam (Gs g) (Gs h) = R7 nu lam g h := by rw [Rk_apply, kin_Gs a b, ip_Gs a b, R7]
lemma pf_gl {n g} (h : ∀ p < n, Pos (g p)) (a b o c) : pf (pl a b o) (GLs n c g) = GLs n c fun p => mv a b o (g p) := by
  simp only [GLs, lc, map_sum, map_smul]; /-> ⊢ ∑ x ∈ range n, c x • (pf (pl a b o)) (Gs (g x)) = ∑ x ∈ range n, c x • Gs (mv a b o (g x)) -/ exact sum_congr rfl fun p hp => by rw [pf_mv (h p (mem_range.1 hp))]
def GramD (F : Gp → Gp → ℝ) (n : ℕ) (g C : Mat) (d : ℕ) : Mat := fun t u => B2 n (fun i j => F (g i) (mv 0 d (d * LL) (g j))) (C t) (C u)
lemma gramD (b : Sw →ₗ[ℝ] Sw →ₗ[ℝ] ℝ) {F} (h1 : ∀ g h, Pos g → Pos h → b (Gs g) (Gs h) = F g h) (h2 : ∀ p f g, b (pb p f) (pb p g) = b f g)
    {n g} (h : ∀ p < n, Pos (g p)) (C : Mat) (k d t u) : b (pf (plk k) (GLs n (C t) g)) (pf (plk (k + d)) (GLs n (C u) g)) = GramD F n g C d t u := by
  rw [pf_add, pf, h2, plk, pf_gl h, GLs, GLs, lc_lc, GramD, B2_eq]
  --> ⊢ BF n (fun i j => (b (Gs (g i))) (Gs (mv 0 d (↑d * LL) (g j)))) (C t) (C u) = BF n (fun i j => F (g i) (mv 0 d (↑d * LL) (g j))) (C t) (C u)
  exact BF_congr (fun i hi j hj => h1 _ _ (h i hi) (mv_pos.2 (h j hj))) _ _

def MirIx (d : Mat) (n : ℕ) (ix p : ℕ → ℕ) : Prop := ∀ b < n, p b < n ∧ p (p b) = b ∧ ix (p b) / 2 = ix b / 2 ∧ (ix (p b) ≠ ix b ∨ d (ix b / 2) 4 = 0)
lemma MirIx.vec {d n ix p} (h : MirIx d n ix p) (hp : ∀ b < n, Pos (dbl (fam d) (ix b))) {C : Mat} {k l} (e : ∀ b < n, C l b = C k (p b)) :
    vec n C (fam d) ix l = pb mI (vec n C (fam d) ix k) := by
  simp only [LB.vec, GLs, lc, map_sum, map_smul]
  --> ⊢ ∑ x ∈ range n, C l x • Gs (dbl (fam d) (ix x)) = ∑ x ∈ range n, C k x • (pb mI) (Gs (dbl (fam d) (ix x)))
  refine sum_nbij' p p (by simpa using fun b l => (h b l).1) (by simpa using fun b l => (h b l).1) (by simpa using fun b l => (h b l).2.1)
    (by simpa using fun b l => (h b l).2.1) fun b l => ?_
  --> e : ∀ b < n, C l✝ b = C k (p b);  b : ℕ;  l : b ∈ range n
  --> ⊢ C l✝ b • Gs (dbl (fam d) (ix b)) = C k (p b) • (pb mI) (Gs (dbl (fam d) (ix (p b))))
  rw [mem_range] at l
  --> l : b < n
  obtain ⟨h1, -, h2, h3⟩ := h b l
  --> h1 : p b < n;  h2 : ix (p b) / 2 = ix b / 2;  h3 : ix (p b) ≠ ix b ∨ d (ix b / 2) 4 = 0
  rw [e b l]; congr 1; ext x
  --> x : Space  ⊢ (Gs (dbl (fam d) (ix b))) x = ((pb mI) (Gs (dbl (fam d) (ix (p b))))) x
  rw [pb_apply, Gs_apply (hp b l), Gs_apply (hp _ h1), Gf, Gf]; congr 1
  --> ⊢ qf (dbl (fam d) (ix b)) x = qf (dbl (fam d) (ix (p b))) (mI x)
  have : dbl (fam d) (ix (p b)) 4 = -dbl (fam d) (ix b) 4 := by
    rcases h3 with h3 | h3
    --> h3 : ix (p b) ≠ ix b
    · simp only [dbl, h2, and_true]; /-> ⊢ (if ix (p b) % 2 = 1 then -fam d (ix b / 2) 4 else fam d (ix b / 2) 4) = -if ix b % 2 = 1 then -fam d (ix b / 2) 4 else fam d (ix b / 2) 4 -/ split_ifs <;> first | omega | ring
    --> h3 : d (ix b / 2) 4 = 0
    · simp [dbl, h2, fam, cgs, sc, nr, h3]
  simp only [qf, this]; simp [dbl, h2, mI_apply]
/-- Modes come in mirror pairs, which contribute alike on functions of one parity. -/
lemma qY_half {d na nb K ax bx pa pb} {i1 i2 iv : ℕ → ℕ} {Z A C : Mat} {s f K2} (hs : s * s = 1) (hf : Par s f) (p1 : ∀ b < na, Pos (dbl (fam d) (ax b)))
    (p2 : ∀ b < nb, Pos (dbl (fam d) (bx b))) (h : MirIx d na ax pa ∧ MirIx d nb bx pb ∧
    (∀ k < K2, iv k < 2 * K ∧ (if iv k % 2 = 0 then i1 (iv k / 2) else i2 (iv k / 2)) = k) ∧ ∀ k < K, (i1 k < K2 ∧ i2 k < K2 ∧ iv (i1 k) = 2 * k ∧ iv (i2 k) = 2 * k + 1) ∧
      (∀ b < na, A (i2 k) b = A (i1 k) (pa b)) ∧ ∀ b < nb, Z (i2 k) b = Z (i1 k) (pb b) ∧ C (i2 k) b = C (i1 k) (pb b)) :
    qY K (vec nb (fun k b => 2 * Z (i1 k) b) (fam d) bx) (vec na (fun k => A (i1 k)) (fam d) ax) (vec nb (fun k => C (i1 k)) (fam d) bx) f =
    qY K2 (vec nb Z (fam d) bx) (vec na A (fam d) ax) (vec nb C (fam d) bx) f := by
  obtain ⟨ma, mb, h1, h2⟩ := h
  --> ma : MirIx d na ax pa;  mb : MirIx d nb bx pb
  --> h1 : ∀ k < K2, iv k < 2 * K ∧ (if iv k % 2 = 0 then i1 (iv k / 2) else i2 (iv k / 2)) = k
  --> h2 : ∀ k < K, (i1 k < K2 ∧ i2 k < K2 ∧ iv (i1 k) = 2 * k ∧ iv (i2 k) = 2 * k + 1) ∧ (∀ b < na, A (i2 k) b = A (i1 k) (pa b)) ∧ ∀ b < nb, Z (i2 k) b = Z (i1 k) (pb b) ∧ C (i2 k) b = C (i1 k) (pb b)
  have e : ∀ y, ip (LB.pb mI y) f = s * ip y f := fun y => by
    --> y : Sw  ⊢ (ip ((LB.pb mI) y)) f = s * (ip y) f
    rw [← ip_pb mI, hf, map_smul, smul_eq_mul]; congr 3; ext x; /-> x : Space  ⊢ ((LB.pb mI) ((LB.pb mI) y)) x = y x -/ simp
  have re : ∀ F : ℕ → ℝ, ∑ k ∈ range K2, F k = ∑ j ∈ range (2 * K), F (if j % 2 = 0 then i1 (j / 2) else i2 (j / 2)) := fun F =>
    sum_nbij' iv (fun j => if j % 2 = 0 then i1 (j / 2) else i2 (j / 2)) (fun k l => mem_range.2 (h1 k (mem_range.1 l)).1)
      (fun j l => by rw [mem_range] at l ⊢; have := (h2 (j / 2) (by omega)).1; split_ifs <;> omega) (fun k l => (h1 k (mem_range.1 l)).2)
      (fun j l => by rw [mem_range] at l; have := (h2 (j / 2) (by omega)).1; split_ifs <;> omega) fun k l => by rw [(h1 k (mem_range.1 l)).2]
  rw [qY, qY, re, sum_dbl]
  refine sum_congr rfl fun k l => ?_
  --> k : ℕ;  l : k ∈ range K  ⊢ (long)
  obtain ⟨-, a, b⟩ := h2 k (mem_range.1 l)
  --> a : ∀ b < na, A (i2 k) b = A (i1 k) (pa b)
  --> b : ∀ b < nb, Z (i2 k) b = Z (i1 k) (pb b) ∧ C (i2 k) b = C (i1 k) (pb b)  ⊢ (long)
  have ml : ∀ f g : Sw, Ml (LB.pb mI f) (LB.pb mI g) = LB.pb mI (Ml f g) := fun f g => by ext x; rw [Ml_sw]; /-> hf : Par s f✝;  e : ∀ (y : Sw), (ip ((LB.pb mI) y)) f✝ = s * (ip y) f✝;  g : Sw;  x : Space  ⊢ ((LB.pb mI) f) x * ((LB.pb mI) g) x = ((LB.pb mI) ((Ml ⇑f) g)) x -/ simp [Ml_sw]
  rw [if_pos (by omega), if_neg (by omega), show (2 * k + 1) / 2 = k by omega, show 2 * k / 2 = k by omega, ma.vec p1 a,
    mb.vec p2 fun j l => (b j l).1, mb.vec p2 fun j l => (b j l).2, ml, e, e, mul_mul_mul_comm, hs, one_mul, ← two_mul, ← mul_assoc]
  --> ⊢ (ip (vec nb (fun k b => 2 * Z (i1 k) b) (fam d) bx k)) f * (ip ((Ml ⇑(vec na (fun k => A (i1 k)) (fam d) ax k)) (vec nb (fun k => C (i1 k)) (fam d) bx k))) f = 2 * (ip (vec nb Z (fam d) bx (i1 k))) f * (ip ((Ml ⇑(vec na A (fam d) ax (i1 k))) (vec nb C (fam d) bx (i1 k)))) f
  congr 1; /-> ⊢ (ip (vec nb (fun k b => 2 * Z (i1 k) b) (fam d) bx k)) f = 2 * (ip (vec nb Z (fam d) bx (i1 k))) f -/ simp only [vec, GLs, lc_left, mul_sum, mul_assoc]
lemma Extra.congr {s n nh g eps ca cc h X Y Q} (H : Extra s n nh g eps ca cc h X Q) (e : ∀ f, Par s f → X f = Y f) : Extra s n nh g eps ca cc h Y Q :=
  fun f a r hf => e f hf ▸ H f a r hf

/-- The part of the certificate that replaces the Coulomb energy by a one-body form. -/
structure Cert where
  (nk : ℕ) (kk vk : ℕ → ℝ) (lam sa nu : ℝ) (nd : ℕ) (dd dc : ℕ → ℝ) (tl e1 e2 z K : ℝ) (nr : ℕ) (r : ℕ → ℝ)
  (nU : ℕ → ℕ) (cU : Mat) (gU : ℕ → Mat) (nW : ℕ → ℕ) (cW aW : Mat) (ow : ℕ → ℕ → ℕ)
  (d : Mat) (na nb nt ne : ℕ) (ax bx : ℕ → ℕ) (G CP : Mat) (E0 : ℕ → Mat) (M ET : ℕ → ℝ)
  (g : Mat) (nE nF nI Z : ℕ) (fx p1 p2 : ℕ → ℕ) (pinv : ℕ → ℕ → ℕ) (B0 : Mat) (nB nS : ℕ → ℕ) (u W0 q0 m0 : ℕ → Mat) (sg : Mat)
namespace Cert
variable (c : Cert)
def w : ℝ → ℝ := ES c.nk (kw c.nu c.sa c.kk c.vk) (vw c.sa c.vk)
def wee (s : ℝ) : ℝ := c.w s + 1 / ES c.nd c.dd c.dc s - c.e1
def cV (t : ℕ) : ℕ → ℝ := cat (c.nU t) (c.cU t) fun p => -c.cW t p
def gV (t : ℕ) : Mat := cat2 (c.nU t) (c.gU t) fun p => isoG (c.aW t p) (Rn t (c.ow t p) 0) (Rn t (c.ow t p) 1) (Rn t (c.ow t p) 2)
def Vt (t : ℕ) : Space → ℝ := GS (c.nU t + c.nW t) (c.cV t) (c.gV t)
def E (d : ℕ) : Mat := fun t u => if d < c.ne then c.E0 d t u else 0
def Gm : ℕ → Mat := GramD (R7 c.nu c.lam) c.na (fun s => dec c.sa (dbl (fam c.d) (c.ax s))) c.G
def SS : ℕ → Mat := GramD (fun g h => I7 (g + h)) c.nb (fun s => dbl (fam c.d) (c.bx s)) c.CP
def GA : Mat := cat2 c.nt c.G c.G
def CB : Mat := cat2 c.nt (fun t => c.CP (c.nt + t)) fun t b => -c.CP t b
def Bc : Mat := fun a s => if a < c.nE then (if a = s then 1 else 0) else c.B0 a s
def SI : Mat := fun a b => B2 c.nF (fun i j => I7 (dbl c.g (c.fx i) + dbl c.g (c.fx j))) (c.Bc a) (c.Bc b)
def Gam : Mat := tri fun z y => G2 c.nd c.dd c.dc c.tl (dbl c.g (c.fx (c.p1 z)) + dbl c.g (c.fx (c.p1 y))) (dbl c.g (c.fx (c.p2 z)) + dbl c.g (c.fx (c.p2 y)))
def nT (k : ℕ) : ℕ := 2 * c.nS k
def W (k : ℕ) : Mat := fun y => uf (c.sg k y) (c.W0 k y)
def q (k : ℕ) : Mat := fun t => c.q0 k (t / 2)
def m (k : ℕ) : Mat := fun t => c.m0 k (t / 2)
def uM (k y : ℕ) : Mat := fun a b => if c.pinv a b < c.Z then c.u k y (c.pinv a b) else 0
def dM (k y : ℕ) : Mat := fun a b => ∑ t ∈ range (c.nS k), c.W0 k y t * c.q0 k t a * c.m0 k t b
def o (k y : ℕ) : Mat := fun a b => c.uM k y a b - (c.dM k y a b + c.sg k y * c.dM k y b a)
def A' (k : ℕ) : Mat := tri fun a b => ∑ y ∈ range (c.nB k), (2 - 2 * k * c.sg k y) *
  ∑ i ∈ range c.nI, c.o k y a i * if y < c.nB k then ∑ j ∈ range c.nI, c.SI i j * c.o k y b j else 0
lemma A'_eq (k : ℕ) : c.A' k = tri fun a b => ∑ y ∈ range (c.nB k), (2 - 2 * k * c.sg k y) * B2 c.nI c.SI (c.o k y a) (c.o k y b) :=
  congrArg tri (funext₂ fun a b => sum_congr rfl fun y h => by simp only [mem_range.1 h, if_true, B2])
def A (k : ℕ) : Mat := NA c.nI k c.SI (c.nB k) (oM c.Z (c.nT k) c.pinv (c.u k) (c.W k) (sw (c.q k) (c.m k)) (sw (c.m k) (c.q k)))
def NP : Mat := fun a b => (∑ k ∈ range 2, (c.A' k a b - 2 * NB c.nI c.SI (c.nS k) (c.q0 k) (c.m0 k) a b)) / 2
def cP : ℝ := (∑ k ∈ range 2, ∑ a ∈ range c.nI, ∑ b ∈ range c.nI, c.A' k a b * c.SI a b) / 2
def X (f : Sw) : ℝ := qP c.nI c.NP (vec c.nF c.Bc c.g c.fx) f +
  qY (c.nt + c.nt) (vec c.nb c.CP (fam c.d) c.bx) (vec c.na c.GA (fam c.d) c.ax) (vec c.nb c.CB (fam c.d) c.bx) f
def qE (f : Sw) : ℝ := TF 30 (c.nt + c.nt) (AE c.nt c.E c.SS c.M c.ET)
  (fun k i => ip (vec c.nb c.CP (fam c.d) c.bx i) (pb (plk k) f)) fun k i => ip (vec c.nb c.CP (fam c.d) c.bx i) (pb (plk k) f)
def Q (d : ℝ) (f : Sw) : ℝ := ∑ k ∈ range 34, pot (c.Vt (ty k)) (pb (PL k) f)
  - (4 * c.K)⁻¹ * nsum (fun R => pot (fun x => (‖x - R‖ ^ 2 + d)⁻¹) f) + (∑ k ∈ range 30, c.X (pb (plk k) f) + c.qE f)
def UN : ℝ := nsum fun x => ∑ l ∈ range 34, GS (c.nU (ty l)) (c.cU (ty l)) (fun p => mv (pa l) (pc l) (po l * LL) (c.gU (ty l) p)) x
def UU : ℝ := ∑ k ∈ range 34, ∑ p ∈ range (c.nU (ty k)), c.cU (ty k) p * ∑ l ∈ range 34, ∑ q ∈ range (c.nU (ty l)),
  R7 c.nu c.lam (mv (pa k) (pc k) (po k * LL) (dec c.sa (c.gU (ty k) p))) (mv (pa l) (pc l) (po l * LL) (dec c.sa (c.gU (ty l) q))) * c.cU (ty l) q
def WN : ℝ := ∑ k ∈ range 34, ∑ j ∈ range 3, Zn (ty k) j * ∑ l ∈ range 34, ∑ i ∈ range 3, Zn (ty l) i * c.w (d2 k j l i)
def C : ℝ := -(c.z * c.UN + c.UU / 2 + c.z * c.z * c.WN / 2 + 121 * c.w 0 + 29161 * c.e1 + 58564 * c.e2 + 30 * c.cP)
def cWj (t j p : ℕ) : ℝ := if c.ow t p = j then c.cW t p else 0
def Ok1 : Prop := (0 < c.sa ∧ 0 < c.nu ∧ 0 < c.tl) ∧ (0 ≤ c.z ∧ 0 < c.e2 ∧ 0 < c.K ∧ 1 ≤ c.e2 * c.r c.nr) ∧
  RadOk c.nk (kw c.nu c.sa c.kk c.vk) (vw c.sa c.vk) c.nr c.r ∧ DOk c.nd c.dd c.dc ∧
  c.w (c.r c.nr ^ 2) + 1 / ES c.nd c.dd c.dc (c.r c.nr ^ 2) ≤ c.e1 ∧ (∀ i < c.nr, c.wee (c.r i ^ 2) * c.r (i + 1) ≤ 1) ∧
  ∀ t < 3, (∀ p < c.nU t, Soft c.sa (c.gU t p)) ∧ (∀ p < c.nW t, c.ow t p < 3 ∧ 0 < c.aW t p) ∧
    ∀ j < 3, NucOk c.nk (kw c.nu c.sa c.kk c.vk) (vw c.sa c.vk) c.nr c.r c.z c.e2 c.K (Zn t j) (c.nW t) (c.cWj t j) (c.aW t)
def gabs (i : ℕ) : ℝ := ∑ t ∈ range c.nt, |c.G t i|
def RG (d : ℕ) : Mat := fun i j => R7 c.nu c.lam (dec c.sa (dbl (fam c.d) (c.ax i))) (mv 0 d (d * LL) (dec c.sa (dbl (fam c.d) (c.ax j))))
def tail (d : ℕ) : ℝ := if d < 7 then 0 else B2 c.na (fun i j => |c.RG d i j|) c.gabs c.gabs
/-- The Gram matrix of the modes, with the far blocks moved to the diagonal. -/
def Gt (d : ℕ) : Mat := fun t u => (if d < 7 then c.Gm d t u else 0) + dg d (fun _ => 60 * ∑ e ∈ range 30, c.tail e) t u
def TC (f : ℝ → ℝ) (j : ℕ) : Mat := fun a b => ∑ d ∈ range 30, f (th 30 j * d) * TB c.nt c.E c.Gt c.M d a b
def Ok2 : Prop := (∀ s < c.na, Soft c.sa (dbl (fam c.d) (c.ax s))) ∧ (∀ s < c.nb, Pos (dbl (fam c.d) (c.bx s))) ∧
  (∀ t < c.nt, c.M t * c.M t < c.ET t * (1 - c.ET t)) ∧
  ∀ j < 30, Psd (c.nt + c.nt + (c.nt + c.nt)) (blk (c.nt + c.nt) (c.TC Real.cos j) (c.TC Real.sin j) (c.TC (fun x => -Real.sin x) j) (c.TC Real.cos j))
def Ok3 : Prop := c.nE ≤ c.nF ∧ (∀ s < c.nF, Pos (dbl c.g (c.fx s))) ∧ (∀ s < c.nE, Tight (c.dc 0) (dbl c.g (c.fx s))) ∧
  (∀ z < c.Z, c.p1 z < c.nE ∧ c.p2 z < c.nE) ∧ PairsOk c.nI c.Z c.p1 c.p2 c.pinv ∧ (∀ k < 2, ChanOk c.Z c.Gam (c.nB k) (c.nT k) (c.u k) (c.W k)) ∧
  ∀ k < 2, ∀ y < c.nB k, c.sg k y * c.sg k y = 1 ∧ ∀ a < c.nI, ∀ b < c.nI, c.uM k y a b = c.sg k y * c.uM k y b a

variable {c}
lemma ty_lt (k) : ty k < 3 := by unfold ty; /-> ⊢ (if k < 30 then 0 else if k < 32 then 1 else 2) < 3 -/ split_ifs <;> omega
lemma nsum_const (x : ℝ) : nsum (fun _ => x) = 242 * x := by
  simp only [nsum, ← sum_mul]; congr 1; simp [sum_range_succ, Zn, ty]; norm_num
lemma Zn_nonneg (t j) : 0 ≤ Zn t j := by unfold Zn; /-> ⊢ 0 ≤ if t = 0 then if j = 0 then 6 else 1 else if t = 1 ∧ j = 0 then 1 else 0 -/ split_ifs <;> norm_num

lemma A_eq (h3 : c.Ok3) {k} (hk : k < 2) (hS : ∀ i j, c.SI i j = c.SI j i) (F : Mat) (hF : ∀ i j, F i j = F j i) :
    ∑ a ∈ range c.nI, ∑ b ∈ range c.nI, c.A' k a b * F a b = ∑ a ∈ range c.nI, ∑ b ∈ range c.nI, c.A k a b * F a b := by
  have bs : ∀ x y, B2 c.nI c.SI x y = B2 c.nI c.SI y x := fun x y => by rw [B2_eq, B2_eq, ← BF_tr]; /-> x y : ℕ → ℝ  ⊢ BF c.nI (fun i j => c.SI j i) y x = BF c.nI c.SI y x -/ exact BF_congr (fun i _ j _ => hS _ _) _ _
  have := BF_tri (n := c.nI) (A := fun a b => (∑ y ∈ range (c.nB k), (2 - 2 * k * c.sg k y) * B2 c.nI c.SI (c.o k y a) (c.o k y b)) * F a b)
    (fun a _ b _ => by simp only [hF a, bs (c.o _ _ a)]) fun _ => 1
  --> this : (BF c.nI (tri fun a b => (∑ y ∈ range (c.nB k), (2 - 2 * ↑k * c.sg k y) * B2 c.nI c.SI (c.o k y a) (c.o k y b)) * F a b) (fun x => 1) fun x => 1) = BF c.nI (fun a b => (∑ y ∈ range (c.nB k), (2 - 2 * ↑k * c.sg k y) * B2 c.nI c.SI (c.o k y a) (c.o k y b)) * F a b) (fun x => 1) fun x => 1
  simp only [BF, one_mul, mul_one] at this
  --> this : ∑ x ∈ range c.nI, ∑ x_1 ∈ range c.nI, tri … x x_1 = ∑ x ∈ range c.nI, ∑ x_1 ∈ range c.nI, (∑ y ∈ range (c.nB k), (2 - 2 * ↑k * c.sg k y) * B2 c.nI c.SI (c.o k y x) (c.o k y x_1)) * F x x_1
  refine Eq.trans (by scong; simp only [A'_eq, tri]; split_ifs <;> ring) (this.trans (sum_congr rfl fun a ha => sum_congr rfl fun b hb => congrArg (· * _) (sum_congr rfl fun y hy => ?_)))
  --> a : ℕ;  ha : a ∈ range c.nI;  b : ℕ;  hb : b ∈ range c.nI;  y : ℕ;  hy : y ∈ range (c.nB k)
  --> ⊢ (2 - 2 * ↑k * c.sg k y) * B2 c.nI c.SI (c.o k y a) (c.o k y b) = NQ c.nI (↑k) c.SI (oM c.Z (c.nT k) c.pinv (c.u k) (c.W k) (sw (c.q k) (c.m k)) (sw (c.m k) (c.q k)) y) a b
  obtain ⟨s1, s2⟩ := h3.2.2.2.2.2.2 k hk y (mem_range.1 hy)
  --> s1 : c.sg k y * c.sg k y = 1;  s2 : ∀ a < c.nI, ∀ b < c.nI, c.uM k y a b = c.sg k y * c.uM k y b a
  have e : oM c.Z (c.nT k) c.pinv (c.u k) (c.W k) (sw (c.q k) (c.m k)) (sw (c.m k) (c.q k)) y = c.o k y := by
    funext a b; refine congrArg (c.uM k y a b - ·) ?_
    --> ha : a✝ ∈ range c.nI;  hb : b✝ ∈ range c.nI
    --> ⊢ ∑ t ∈ range (c.nT k), c.W k y t * sw (c.q k) (c.m k) t a * sw (c.m k) (c.q k) t b = c.dM k y a b + c.sg k y * c.dM k y b a
    rw [nT, sum_dbl, dM, dM, mul_sum, ← sum_add_distrib]
    --> ⊢ ∑ i ∈ range (c.nS k), (c.W k y (2 * i) * sw (c.q k) (c.m k) (2 * i) a * sw (c.m k) (c.q k) (2 * i) b + c.W k y (2 * i + 1) * sw (c.q k) (c.m k) (2 * i + 1) a * sw (c.m k) (c.q k) (2 * i + 1) b) = ∑ x ∈ range (c.nS k), (c.W0 k y x * c.q0 k x a * c.m0 k x b + c.sg k y * (c.W0 k y x * c.q0 k x b * c.m0 k x a))
    refine sum_congr rfl fun t _ => ?_
    --> t : ℕ;  x✝ : t ∈ range (c.nS k)
    --> ⊢ c.W k y (2 * t) * sw (c.q k) (c.m k) (2 * t) a * sw (c.m k) (c.q k) (2 * t) b + c.W k y (2 * t + 1) * sw (c.q k) (c.m k) (2 * t + 1) a * sw (c.m k) (c.q k) (2 * t + 1) b = c.W0 k y t * c.q0 k t a * c.m0 k t b + c.sg k y * (c.W0 k y t * c.q0 k t b * c.m0 k t a)
    simp [W, sw, q, m, show (2 * t + 1) / 2 = t by omega]; /-> ⊢ c.sg k y * c.W0 k y t * c.m0 k t a * c.q0 k t b = c.sg k y * (c.W0 k y t * c.q0 k t b * c.m0 k t a) -/ ring
  have sy : ∀ a ∈ range c.nI, ∀ b ∈ range c.nI, c.o k y a b = c.sg k y * c.o k y b a := fun a ha b hb => by
    --> ha✝ : a✝ ∈ range c.nI;  hb✝ : b✝ ∈ range c.nI  ⊢ c.o k y a b = c.sg k y * c.o k y b a
    simp only [o, s2 a (mem_range.1 ha) b (mem_range.1 hb)]; /-> ⊢ c.sg k y * c.uM k y b a - (c.dM k y a b + c.sg k y * c.dM k y b a) = c.sg k y * (c.uM k y b a - (c.dM k y b a + c.sg k y * c.dM k y a b)) -/ linear_combination c.dM k y a b * s1
  rw [e, show (2 - 2 * k * c.sg k y) * B2 c.nI c.SI (c.o k y a) (c.o k y b) = (1 - 2 * k * c.sg k y) * B2 c.nI c.SI (c.o k y b) (c.o k y a)
    + c.sg k y * c.sg k y * B2 c.nI c.SI (c.o k y a) (c.o k y b) by rw [s1, bs]; /-> ⊢ (2 - 2 * ↑k * c.sg k y) * … = (1 - 2 * ↑k * c.sg k y) * B2 c.nI c.SI (c.o k y b) (c.o k y a) + 1 * B2 c.nI c.SI (c.o k y b) (c.o k y a) -/ ring]
  --> ⊢ (1 - 2 * ↑k * c.sg k y) * B2 c.nI c.SI (c.o k y b) (c.o k y a) + c.sg k y * c.sg k y * … = NQ c.nI (↑k) c.SI (c.o k y) a b
  simp only [B2, NQ, mul_sum, sum_mul, ← sum_add_distrib]
  --> ⊢ ∑ x ∈ range c.nI, ∑ x_1 ∈ range c.nI, ((1 - 2 * ↑k * c.sg k y) * (c.o k y b x * (c.SI x x_1 * c.o k y a x_1)) + c.sg k y * c.sg k y * (c.o k y a x * (c.SI x x_1 * c.o k y b x_1))) = ∑ x ∈ range c.nI, ∑ x_1 ∈ range c.nI, (c.o k y a x_1 * c.SI x_1 x * (c.o k y b x - 2 * ↑k * c.o k y x b) + c.o k y x a * (c.SI x x_1 * c.o k y x_1 b))
  exact sum_congr rfl fun j hj => sum_congr rfl fun i hi => by rw [sy j hj b hb, sy j hj a ha, sy i hi b hb, hS i j]; /-> j : ℕ;  hj : j ∈ range c.nI;  i : ℕ;  hi : i ∈ range c.nI  ⊢ (1 - 2 * ↑k * c.sg k y) * (c.o k y b j * (c.SI j i * c.o k y a i)) + c.sg k y * c.sg k y * (c.o k y a j * (c.SI j i * c.o k y b i)) = c.o k y a i * c.SI j i * (c.o k y b j - 2 * ↑k * (c.sg k y * c.o k y b j)) + c.sg k y * c.o k y a j * (c.SI j i * (c.sg k y * c.o k y b i)) -/ ring

theorem ppart (h1 : c.Ok1) (h3 : c.Ok3) {N} {Ψ : V (Fin N)} (slc : Slc Ψ) (an : Anti (spin 121) Ψ) (p : Iso) : ∃ t T,
    Has Ψ (fun f => qP c.nI c.NP (vec c.nF c.Bc c.g c.fx) (pb p f)) t ∧
    Int (fun x => (∑ i, ∑ j ∈ univ.erase i, w0 c.nd c.dd c.dc c.tl (p.symm (x i), p.symm (x j))) * (Ψ x * Ψ x)) T ∧ t - c.cP * B Ψ Ψ ≤ T / 2 := by
  obtain ⟨⟨-, -, hl⟩, -, -, hD, -⟩ := h1
  --> hl : 0 < c.tl;  hD : DOk c.nd c.dd c.dc
  have ⟨hE, hF, hT, hp, hP, hC, _⟩ := h3
  --> hE : c.nE ≤ c.nF;  hF : ∀ s < c.nF, Pos (dbl c.g (c.fx s))
  --> hT : ∀ s < c.nE, Tight (c.dc 0) (dbl c.g (c.fx s));  hp : ∀ z < c.Z, c.p1 z < c.nE ∧ c.p2 z < c.nE
  --> hP : PairsOk c.nI c.Z c.p1 c.p2 c.pinv
  --> hC : ∀ k < 2, ChanOk c.Z c.Gam (c.nB k) (c.nT k) (c.u k) (c.W k)
  --> right✝ : ∀ k < 2, ∀ y < c.nB k, c.sg k y * c.sg k y = 1 ∧ ∀ a < c.nI, ∀ b < c.nI, c.uM k y a b = c.sg k y * c.uM k y b a
  have bw : Bd fun z : Space × Space => w0 c.nd c.dd c.dc c.tl (p.symm z.1, p.symm z.2) :=
    (w0_bd hD hl).comp (p := fun z : Space × Space => (p.symm z.1, p.symm z.2)) ((p.symm.continuous.comp continuous_fst).prodMk (p.symm.continuous.comp continuous_snd))
  let φ := fun a => pf p (vec c.nF c.Bc c.g c.fx a)
  have iw := Wch_sum (spin_lt 121) Ψ bw
  refine ⟨_, _, (slc.bf c.nI c.NP φ φ).congr (fun f => by simp only [φ, ip_pf, qP]) rfl, iw, ?_⟩
  have e : ∀ a < c.nE, vec c.nF c.Bc c.g c.fx a = Gs (dbl c.g (c.fx a)) := fun a h => by simp [vec, GLs, lc, Bc, h, h.trans_le hE]
  have hS : ∀ i j, ip (φ i) (φ j) = c.SI i j := fun i j => by
    --> i j : ℕ  ⊢ (ip (φ i)) (φ j) = c.SI i j
    simp only [φ, pf, ip_pb]
    --> ⊢ (ip (vec c.nF c.Bc c.g c.fx i)) (vec c.nF c.Bc c.g c.fx j) = c.SI i j
    simp only [vec, GLs, lc_lc, SI, B2_eq]; /-> ⊢ BF c.nF (fun i j => (ip (Gs (dbl c.g (c.fx i)))) (Gs (dbl c.g (c.fx j)))) (c.Bc i) (c.Bc j) = BF c.nF (fun i j => I7 (dbl c.g (c.fx i) + dbl c.g (c.fx j))) (c.Bc i) (c.Bc j) -/ exact BF_congr (fun i hi j hj => ip_Gs (hF i hi) (hF j hj)) _ _
  have H : ∀ b R, PairLe (fun z : Space × Space => w0 c.nd c.dd c.dc c.tl (p.symm z.1, p.symm z.2)) b R →
      ∀ x : ℕ → ℝ, 2 * ∑ z ∈ range c.Z, x z * b (φ (c.p1 z)) (φ (c.p2 z)) ≤ R + BF c.Z c.Gam x x := fun b R hb x => by
    --> b : Sw →ₗ[ℝ] Sw →ₗ[ℝ] ℝ;  R : ℝ
    --> hb : PairLe (fun z => w0 c.nd c.dd c.dc c.tl ((AffineIsometryEquiv.symm p) z.1, (AffineIsometryEquiv.symm p) z.2)) b R
    --> x : ℕ → ℝ  ⊢ 2 * ∑ z ∈ range c.Z, x z * (b (φ (c.p1 z))) (φ (c.p2 z)) ≤ R + BF c.Z c.Gam x x
    have := bazley (e := fun z => dbl c.g (c.fx (c.p1 z))) (f := fun z => dbl c.g (c.fx (c.p2 z))) hD hl
      (fun z hz => ⟨⟨hF _ ((hp z hz).1.trans_le hE), hT _ (hp z hz).1⟩, hF _ ((hp z hz).2.trans_le hE), hT _ (hp z hz).2⟩)
      (PairLe.move (w := w0 c.nd c.dd c.dc c.tl) p hb) x
    --> this : 2 * ∑ z ∈ range c.Z, x z * ((b.compl₁₂ (pf p) (pf p)) (Gs (dbl c.g (c.fx (c.p1 z))))) (Gs (dbl c.g (c.fx (c.p2 z)))) ≤ R + BF c.Z (tri fun z y => G2 c.nd c.dd c.dc c.tl (dbl c.g (c.fx (c.p1 z)) + dbl c.g (c.fx (c.p1 y))) (dbl c.g (c.fx (c.p2 z)) + dbl c.g (c.fx (c.p2 y)))) x x
    refine le_trans (le_of_eq (congrArg _ (sum_congr rfl fun z hz => ?_))) this
    --> z : ℕ;  hz : z ∈ range c.Z
    --> ⊢ x z * (b (φ (c.p1 z))) (φ (c.p2 z)) = x z * ((b.compl₁₂ (pf p) (pf p)) (Gs (dbl c.g (c.fx (c.p1 z))))) (Gs (dbl c.g (c.fx (c.p2 z))))
    simp only [φ, e _ (hp z (mem_range.1 hz)).1, e _ (hp z (mem_range.1 hz)).2, LinearMap.compl₁₂_apply]
  have ss : ∀ i j, c.SI i j = c.SI j i := fun i j => by rw [← hS, ← hS, ip_comm]
  have nb : ∀ k a b, 2 * NB c.nI c.SI (c.nS k) (c.q0 k) (c.m0 k) a b = NB c.nI c.SI (c.nT k) (c.q k) (c.m k) a b := fun k a b => by
    --> k a b : ℕ
    --> ⊢ 2 * NB c.nI c.SI (c.nS k) (c.q0 k) (c.m0 k) a b = NB c.nI c.SI (c.nT k) (c.q k) (c.m k) a b
    rw [NB, NB, nT, sum_dbl, mul_sum]
    --> ⊢ ∑ i ∈ range (c.nS k), 2 * (B2 c.nI c.SI (c.m0 k i) (c.m0 k i) * c.q0 k i a * c.q0 k i b) = ∑ i ∈ range (c.nS k), (B2 c.nI c.SI (c.m k (2 * i)) (c.m k (2 * i)) * c.q k (2 * i) a * c.q k (2 * i) b + B2 c.nI c.SI (c.m k (2 * i + 1)) (c.m k (2 * i + 1)) * c.q k (2 * i + 1) a * c.q k (2 * i + 1) b)
    exact sum_congr rfl fun t _ => by simp only [q, m, show (2 * t + 1) / 2 = t by omega, show 2 * t / 2 = t by omega]; /-> t : ℕ;  x✝ : t ∈ range (c.nS k)  ⊢ 2 * (B2 c.nI c.SI (c.m0 k t) (c.m0 k t) * c.q0 k t a * c.q0 k t b) = B2 c.nI c.SI (c.m0 k t) (c.m0 k t) * c.q0 k t a * c.q0 k t b + B2 c.nI c.SI (c.m0 k t) (c.m0 k t) * c.q0 k t a * c.q0 k t b -/ ring
  have ch := fun k hk => channel (spin_lt 121) an bw hP (hC k hk) hS H (c.q k) (c.m k) rfl rfl k hk
  have c0 := ch 0 (by omega); have c1 := ch 1 (by omega)
  simp only [Nat.sub_zero, Nat.sub_self, sub_mul, sum_sub_distrib] at c0 c1
  simp only [NP, cP, nb, sum_range_succ _ 1, sum_range_one, div_mul_eq_mul_div, ← sum_div, add_mul, sum_add_distrib, sub_mul, sum_sub_distrib]
  rw [A_eq h3 zero_lt_two ss _ ss, A_eq h3 one_lt_two ss _ ss, A_eq h3 zero_lt_two ss (fun a b => gam Ψ (φ a) (φ b)) fun _ _ => gam_comm _ _ _,
    A_eq h3 one_lt_two ss (fun a b => gam Ψ (φ a) (φ b)) fun _ _ => gam_comm _ _ _]
  exact (fun (a b c d e f : ℝ) (h : a - c ≤ e) (k : b - d ≤ f) => (by linarith : (a + b) / 2 - (c + d) / 2 ≤ (e + f) / 2)) _ _ _ _ _ _ c0 c1

lemma banded (x : Mat) : TF 30 (c.nt + c.nt) (TB c.nt c.E c.Gt c.M) x x ≤ TF 30 (c.nt + c.nt) (TB c.nt c.E c.Gm c.M) x x := by
  obtain ⟨X, hX⟩ : ∃ X, X = ∑ k ∈ range 30, ∑ t ∈ range c.nt, x k t * x k t := ⟨_, rfl⟩
  have X0 : 0 ≤ X := hX ▸ sum_nonneg fun _ _ => sum_nonneg fun _ _ => mul_self_nonneg _
  have one : ∀ k ∈ range 30, ∀ t ∈ range c.nt, x k t * x k t ≤ X := fun k hk t ht => hX ▸
    (single_le_sum (f := fun t => x k t * x k t) (fun _ _ => mul_self_nonneg _) ht).trans
      (single_le_sum (f := fun k => ∑ t ∈ range c.nt, x k t * x k t) (fun _ _ => sum_nonneg fun _ _ => mul_self_nonneg _) hk)
  have ab : ∀ d, ∑ t ∈ range c.nt, ∑ u ∈ range c.nt, |if d < 7 then 0 else c.Gm d t u| ≤ c.tail d := fun d => by
    --> d : ℕ  ⊢ ∑ t ∈ range c.nt, ∑ u ∈ range c.nt, |if d < 7 then 0 else c.Gm d t u| ≤ c.tail d
    by_cases h : d < 7 <;> simp only [tail, h, if_true, if_false, abs_zero, sum_const_zero, le_refl]
    --> h : ¬d < 7
    --> ⊢ ∑ x ∈ range c.nt, ∑ x_1 ∈ range c.nt, |c.Gm d x x_1| ≤ B2 c.na (fun i j => |c.RG d i j|) c.gabs c.gabs
    refine (sum_le_sum fun t _ => sum_le_sum fun u _ => (show |c.Gm d t u| ≤ BF c.na (fun i j => |c.G t i| * (|c.RG d i j| * |c.G u j|)) (fun _ => 1) fun _ => 1 from ?_)).trans (le_of_eq ?_)
    --> t : ℕ;  x✝¹ : t ∈ range c.nt;  u : ℕ;  x✝ : u ∈ range c.nt
    --> ⊢ |c.Gm d t u| ≤ BF c.na (fun i j => |c.G t i| * (|c.RG d i j| * |c.G u j|)) (fun x => 1) fun x => 1
    · rw [show c.Gm d t u = B2 c.na (c.RG d) (c.G t) (c.G u) from rfl, B2_eq]
      --> ⊢ |BF c.na (c.RG d) (c.G t) (c.G u)| ≤ …
      exact (abs_sum_le_sum_abs _ _).trans (sum_le_sum fun i _ => (abs_sum_le_sum_abs _ _).trans (by simp only [abs_mul, one_mul, mul_one, mul_assoc, le_refl]))
    --> ⊢ (∑ i ∈ range c.nt, ∑ i_1 ∈ range c.nt, BF c.na (fun i_2 j => |c.G i i_2| * (|c.RG d i_2 j| * |c.G i_1 j|)) (fun x => 1) fun x => 1) = …
    · simp only [← BF_sum, ← mul_sum, ← sum_mul, B2_eq]; /-> ⊢ (BF c.na (fun i j => (∑ i_1 ∈ range c.nt, |c.G i_1 i|) * (|c.RG d i j| * ∑ i ∈ range c.nt, |c.G i j|)) (fun x => 1) fun x => 1) = BF c.na (fun i j => |c.RG d i j|) c.gabs c.gabs -/ simp only [BF, gabs, one_mul, mul_one, mul_assoc]
  have key : ∀ k ∈ range 30, ∑ d ∈ range (30 - k), BF (c.nt + c.nt) (TB c.nt c.E c.Gt c.M d) (x k) (x (k + d))
      + (60 * ∑ e ∈ range 30, c.tail e) * ∑ t ∈ range c.nt, x k t * x k t ≤
      ∑ d ∈ range (30 - k), BF (c.nt + c.nt) (TB c.nt c.E c.Gm c.M d) (x k) (x (k + d)) + ∑ d ∈ range 30, 2 * X * c.tail d := fun k hk => by
    --> k : ℕ;  hk : k ∈ range 30
    --> ⊢ ∑ d ∈ range (30 - k), BF (c.nt + c.nt) (TB c.nt c.E c.Gt c.M d) (x k) (x (k + d)) + (60 * ∑ e ∈ range 30, c.tail e) * ∑ t ∈ range c.nt, x k t * x k t ≤ ∑ d ∈ range (30 - k), BF (c.nt + c.nt) (TB c.nt c.E c.Gm c.M d) (x k) (x (k + d)) + ∑ d ∈ range 30, 2 * X * c.tail d
    refine le_trans ?_ (add_le_add le_rfl (sum_le_sum_of_subset_of_nonneg (range_mono (Nat.sub_le 30 k)) fun d _ _ =>
      mul_nonneg (by positivity) (le_trans (by positivity) (ab d))))
    --> ⊢ … ≤ … + ∑ i ∈ range (30 - k), 2 * X * c.tail i
    have := sum_dg hk c.nt (fun _ => 60 * ∑ e ∈ range 30, c.tail e) fun d t u => x k t * x (k + d) u
    --> this : ∑ d ∈ range (30 - k), ∑ t ∈ range c.nt, ∑ u ∈ range c.nt, dg d (fun x => 60 * ∑ e ∈ range 30, c.tail e) t u * (x k t * x (k + d) u) = ∑ t ∈ range c.nt, (60 * ∑ e ∈ range 30, c.tail e) * (x k t * x (k + 0) t)
    rw [add_zero, ← mul_sum] at this
    --> this : … = (60 * ∑ e ∈ range 30, c.tail e) * ∑ i ∈ range c.nt, x k i * x k i
    rw [← this, ← sum_add_distrib, ← sum_add_distrib]
    --> ⊢ ∑ x_1 ∈ range (30 - k), (BF (c.nt + c.nt) (TB c.nt c.E c.Gt c.M x_1) (x k) (x (k + x_1)) + ∑ t ∈ range c.nt, ∑ u ∈ range c.nt, dg x_1 (fun x => 60 * ∑ e ∈ range 30, c.tail e) t u * (x k t * x (k + x_1) u)) ≤ ∑ x_1 ∈ range (30 - k), (BF (c.nt + c.nt) (TB c.nt c.E c.Gm c.M x_1) (x k) (x (k + x_1)) + 2 * X * c.tail x_1)
    refine sum_le_sum fun d hd => le_trans ?_ (add_le_add le_rfl (mul_le_mul_of_nonneg_left (ab d) (by positivity)))
    --> d : ℕ;  hd : d ∈ range (30 - k)
    --> ⊢ BF (c.nt + c.nt) (TB c.nt c.E c.Gt c.M d) (x k) (x (k + d)) + ∑ t ∈ range c.nt, ∑ u ∈ range c.nt, dg d … t u * (x k t * x (k + d) u) ≤ BF (c.nt + c.nt) (TB c.nt c.E c.Gm c.M d) (x k) (x (k + d)) + 2 * X * ∑ t ∈ range c.nt, ∑ u ∈ range c.nt, |if d < 7 then 0 else c.Gm d t u|
    simp only [BF, sum_range_add, mul_sum (range c.nt), ← sum_add_distrib]
    refine sum_le_sum fun t ht => sum_le_sum fun u hu => ?_
    --> t : ℕ;  ht : t ∈ range c.nt;  u : ℕ;  hu : u ∈ range c.nt  ⊢ (long)
    have o1 := one k hk t ht; have o2 := one (k + d) (by simp only [mem_range] at hd ⊢; omega) u hu
    --> o1 : x k t * x k t ≤ X;  o2 : x (k + d) u * x (k + d) u ≤ X  ⊢ (long)
    simp only [TB, blk, mem_range.1 ht, mem_range.1 hu, if_true, show ∀ t, ¬c.nt + t < c.nt by omega, if_false, Gt]
    generalize 60 * ∑ e ∈ range 30, c.tail e = η
    --> η : ℝ  ⊢ (long)
    rcases eq_or_ne d 0 with rfl | h0
    --> hd : 0 ∈ range (30 - k);  o2 : x (k + 0) u * x (k + 0) u ≤ X  ⊢ (long)
    · simp only [if_true, show 0 < 7 by omega, abs_zero]; linarith
    --> h0 : d ≠ 0  ⊢ (long)
    by_cases h : d < 7 <;> simp only [h, h0, if_true, if_false, abs_zero, dg, false_and]
    --> h : d < 7  ⊢ (long)
    · linarith
    --> h : ¬d < 7  ⊢ (long)
    have : |x k t * x (k + d) u| ≤ X := by rw [abs_le]; /-> ⊢ -X ≤ x k t * x (k + d) u ∧ x k t * x (k + d) u ≤ X -/ constructor <;> nlinarith [sq_nonneg (x k t - x (k + d) u), sq_nonneg (x k t + x (k + d) u)]
    have := ((le_abs_self _).trans (abs_mul _ _).le).trans (mul_le_mul_of_nonneg_right this (abs_nonneg (c.Gm d t u)))
    --> this : x k t * x (k + d) u * c.Gm d t u ≤ X * |c.Gm d t u|  ⊢ (long)
    linarith
  have := sum_le_sum key
  --> this : ∑ i ∈ range 30, (∑ d ∈ range (30 - i), BF (c.nt + c.nt) (TB c.nt c.E c.Gt c.M d) (x i) (x (i + d)) + (60 * ∑ e ∈ range 30, c.tail e) * ∑ t ∈ range c.nt, x i t * x i t) ≤ ∑ i ∈ range 30, (∑ d ∈ range (30 - i), BF (c.nt + c.nt) (TB c.nt c.E c.Gm c.M d) (x i) (x (i + d)) + ∑ d ∈ range 30, 2 * X * c.tail d)
  rw [sum_add_distrib, sum_add_distrib, ← mul_sum, ← hX, sum_const, card_range, ← mul_sum, nsmul_eq_mul] at this
  --> this : ∑ x_1 ∈ range 30, ∑ d ∈ range (30 - x_1), BF (c.nt + c.nt) (TB c.nt c.E c.Gt c.M d) (x x_1) (x (x_1 + d)) + (60 * ∑ e ∈ range 30, c.tail e) * X ≤ ∑ x_1 ∈ range 30, ∑ d ∈ range (30 - x_1), BF (c.nt + c.nt) (TB c.nt c.E c.Gm c.M d) (x x_1) (x (x_1 + d)) + ↑30 * (2 * X * ∑ i ∈ range 30, c.tail i)
  push_cast at this; unfold TF; /-> this : … ≤ … + 30 * (2 * X * ∑ e ∈ range 30, c.tail e)  ⊢ ∑ k ∈ range 30, ∑ d ∈ range (30 - k), BF (c.nt + c.nt) (TB c.nt c.E c.Gt c.M d) (x k) (x (k + d)) ≤ ∑ k ∈ range 30, ∑ d ∈ range (30 - k), BF (c.nt + c.nt) (TB c.nt c.E c.Gm c.M d) (x k) (x (k + d)) -/ linarith

theorem gpart (hK : KerOk c.nk c.kk c.vk c.lam) (h1 : c.Ok1) (h2 : c.Ok2) {Ψ : V (Fin 242)} (slc : Slc Ψ) (an : Anti (spin 121) Ψ) : ∃ t T,
    Has Ψ (fun f => ∑ k ∈ range 30, qY (c.nt + c.nt) (vec c.nb c.CP (fam c.d) c.bx) (vec c.na c.GA (fam c.d) c.ax) (vec c.nb c.CB (fam c.d) c.bx) (pb (plk k) f) + c.qE f) t ∧
    Int (fun x => ((∑ i, ∑ j, c.w (‖x i - x j‖ ^ 2) + c.z * c.z * c.WN) / 2 - ∑ i, (c.z * nsum (fun R => c.w (‖x i - R‖ ^ 2))
      + ∑ k ∈ range 34, GS (c.nU (ty k)) (c.cU (ty k)) (c.gU (ty k)) ((PL k).symm (x i)))) * (Ψ x * Ψ x)) T ∧ t - (c.z * c.UN + c.UU / 2) * B Ψ Ψ ≤ T := by
  obtain ⟨⟨ha, hn, -⟩, -, hR, -, -, -, hU⟩ := h1
  --> ha : 0 < c.sa;  hn : 0 < c.nu;  hR : RadOk c.nk (kw c.nu c.sa c.kk c.vk) (vw c.sa c.vk) c.nr c.r
  --> hU : ∀ t < 3, (∀ p < c.nU t, Soft c.sa (c.gU t p)) ∧ (∀ p < c.nW t, c.ow t p < 3 ∧ 0 < c.aW t p) ∧ ∀ j < 3, NucOk c.nk (kw c.nu c.sa c.kk c.vk) (vw c.sa c.vk) c.nr c.r c.z c.e2 c.K (Zn t j) (c.nW t) (c.cWj t j) (c.aW t)
  obtain ⟨hA, hB, hM, hP⟩ := h2
  --> hA : ∀ s < c.na, Soft c.sa (dbl (fam c.d) (c.ax s));  hB : ∀ s < c.nb, Pos (dbl (fam c.d) (c.bx s))
  --> hM : ∀ t < c.nt, c.M t * c.M t < c.ET t * (1 - c.ET t)
  --> hP : ∀ j < 30, Psd (c.nt + c.nt + (c.nt + c.nt)) (blk (c.nt + c.nt) (c.TC Real.cos j) (c.TC Real.sin j) (c.TC (fun x => -Real.sin x) j) (c.TC Real.cos j))
  replace hU := fun k => (hU _ (ty_lt k)).1
  --> hU : ∀ (k p : ℕ), p < c.nU (ty k) → Soft c.sa (c.gU (ty k) p)
  let cN : Sw →ₗ[ℝ] ℝ := ⟨⟨fun G => c.z * nsum G, fun f g => by simp only [nsum, add_apply, mul_add, sum_add_distrib]⟩,
    fun a f => by simp only [nsum, smul_apply, smul_eq_mul, RingHom.id_apply, mul_sum, mul_left_comm a]⟩
  let Φ : (Fin 242 → Space) → ℝ := fun x => ∑ i, ∑ j, c.w (‖x i - x j‖ ^ 2) + c.z * c.z * c.WN - 2 * ∑ i, c.z * nsum fun R => c.w (‖x i - R‖ ^ 2)
  have bw : Bd fun y : Space => c.w (‖y‖ ^ 2) := ⟨by unfold w ES; fun_prop, c.w 0, ES_nonneg hR.1 _, fun y => by
    --> y : Space  ⊢ |(fun y => c.w (‖y‖ ^ 2)) y| ≤ c.w 0
    exact (abs_of_nonneg (ES_nonneg hR.1 _)).le.trans (ES_anti hR.1 (sq_nonneg _))⟩
  have bΦ : Bd Φ := ((Bd.sum _ fun i _ => Bd.sum _ fun j _ => bw.comp (by fun_prop)).add (.const _)).sub ((Bd.const _).mul
    (Bd.sum _ fun i _ => (Bd.const _).mul (Bd.sum _ fun k _ => Bd.sum _ fun j _ => (Bd.const _).mul (bw.comp (by fun_prop)))))
  have iΦ : Int (fun x => Φ x * (Ψ x * Ψ x)) _ := ⟨(bΦ.ok (Ψ.ok.bd.ok Ψ.ok)).int, rfl⟩
  --> iΦ : Int (fun x => Φ x * (Ψ x * Ψ x)) (∫ (x : Fin 242 → Space), (fun x => Φ x * (Ψ x * Ψ x)) x)
  generalize ∫ x, Φ x * (Ψ x * Ψ x) = T at iΦ
  --> T : ℝ;  iΦ : Int (fun x => Φ x * (Ψ x * Ψ x)) T
  obtain ⟨U, eU⟩ : ∃ U, U = ∑ k ∈ range 34, pf (PL k) (GLs (c.nU (ty k)) (c.cU (ty k)) (c.gU (ty k))) := ⟨_, rfl⟩
  obtain ⟨U', eU'⟩ : ∃ U, U = ∑ k ∈ range 34, pf (PL k) (GLs (c.nU (ty k)) (c.cU (ty k)) fun p => dec c.sa (c.gU (ty k) p)) := ⟨_, rfl⟩
  let Gk := fun k t => pf (plk k) (vec c.na c.G (fam c.d) c.ax t)
  let Ck := fun k t => pf (plk k) (vec c.nb c.CP (fam c.d) c.bx t)
  have main := gtype (a := c.sa) (nu := c.nu) (lam := c.lam) (cN := cN) (U := U) (U' := U') (G := Gk) (C := Ck) (Gm := c.Gm) (S := c.SS) (spin_lt 121) an (fun x a G F h => by
      --> x : Fin 242 → Space;  a : ℝ;  G F : Sw;  h : Sharp c.sa G F
      --> ⊢ 2 * a * (∑ i, G (x i) - cN G) ≤ ((Rk c.nu c.lam) F) F + Φ x * (a * a)
      have := rkhs hK ha hn ((univ : Finset (Fin 242)).disjSum (range 34 ×ˢ range 3)) (Sum.elim (fun _ => 1) fun p => -(c.z * Zn (ty p.1) p.2))
        (Sum.elim x fun p => NV p.1 p.2) a h
      have e : ∀ F : Space → ℝ, ∑ i ∈ (univ : Finset (Fin 242)).disjSum (range 34 ×ˢ range 3), Sum.elim (fun _ => 1) (fun p => -(c.z * Zn (ty p.1) p.2)) i *
          F (Sum.elim x (fun p => NV p.1 p.2) i) = ∑ i, F (x i) - c.z * nsum F := fun F => by
        --> h : Sharp c.sa G F✝;  F : Space → ℝ
        --> ⊢ ∑ i ∈ univ.disjSum (range 34 ×ˢ range 3), Sum.elim (fun x => 1) (fun p => -(c.z * Zn (ty p.1) p.2)) i * F (Sum.elim x (fun p => NV p.1 p.2) i) = ∑ i, F (x i) - c.z * nsum F
        simp only [sum_disjSum, Sum.elim_inl, Sum.elim_inr, sum_product, nsum, one_mul, neg_mul, sum_neg_distrib, mul_sum, mul_assoc, sub_eq_add_neg]
      --> e : ∀ (F : Space → ℝ), ∑ i ∈ univ.disjSum (range 34 ×ˢ range 3), Sum.elim (fun x => 1) (fun p => -(c.z * Zn (ty p.1) p.2)) i * F (Sum.elim x (fun p => NV p.1 p.2) i) = ∑ i, F (x i) - c.z * nsum F
      simp only [mul_assoc (Sum.elim _ _ _), ← mul_sum, ← w.eq_1] at this
      simp only [fun y => e fun R => c.w (‖y - R‖ ^ 2)] at this
      rw [e G, e fun y => ∑ j, c.w (‖y - x j‖ ^ 2) - c.z * nsum fun R => c.w (‖y - R‖ ^ 2)] at this
      --> this : 2 * a * (∑ i, G (x i) - c.z * nsum ⇑G) ≤ ((Rk c.nu c.lam) F) F + (∑ i, (∑ j, c.w (‖x i - x j‖ ^ 2) - c.z * nsum fun R => c.w (‖x i - R‖ ^ 2)) - c.z * nsum fun y => ∑ j, c.w (‖y - x j‖ ^ 2) - c.z * nsum fun R => c.w (‖y - R‖ ^ 2)) * (a * a)
      have e2 : (nsum fun y => ∑ j, c.w (‖y - x j‖ ^ 2) - c.z * nsum fun R => c.w (‖y - R‖ ^ 2)) = (∑ i, nsum fun R => c.w (‖x i - R‖ ^ 2)) - c.z * c.WN := by
        simp only [nsum, WN, d2_eq, mul_sub, sum_sub_distrib, mul_left_comm _ c.z, ← mul_sum _ _ c.z]; congr 1
        --> ⊢ ∑ x_1 ∈ range 34, ∑ x_2 ∈ range 3, Zn (ty x_1) x_2 * ∑ j, c.w (‖NV x_1 x_2 - x j‖ ^ 2) = ∑ i, ∑ x_1 ∈ range 34, ∑ x_2 ∈ range 3, Zn (ty x_1) x_2 * c.w (‖x i - NV x_1 x_2‖ ^ 2)
        simp only [mul_sum, norm_sub_rev (NV _ _)]; /-> ⊢ ∑ x_1 ∈ range 34, ∑ x_2 ∈ range 3, ∑ i, … = ∑ i, ∑ x_1 ∈ range 34, ∑ x_2 ∈ range 3, Zn (ty x_1) x_2 * c.w (‖x i - NV x_1 x_2‖ ^ 2) -/ exact sum_comm_cycle
      refine this.trans (le_of_eq ?_)
      --> ⊢ ((Rk c.nu c.lam) F) F + (∑ i, (∑ j, c.w (‖x i - x j‖ ^ 2) - c.z * nsum fun R => c.w (‖x i - R‖ ^ 2)) - c.z * nsum fun y => ∑ j, c.w (‖y - x j‖ ^ 2) - c.z * nsum fun R => c.w (‖y - R‖ ^ 2)) * (a * a) = …
      simp only [e2, Φ, sum_sub_distrib, ← mul_sum]; ring) iΦ
    (eU ▸ eU' ▸ Sharp.sum _ fun k _ => (Sharp.gl (hU k) _).pb ha _) (fun k t => (Sharp.gl hA (c.G t)).pb ha (plk k).symm)
    (gramD _ (fun g h a b => Rk_Gs a b _ _) (fun p f g => by simp only [Rk_apply, kin_pb, ip_pb]) (fun p l => (hA p l).pos) _)
    (gramD _ (fun g h => ip_Gs) ip_pb hB _) hM fun x => (toeplitz hP x).trans (banded x)
  --> main : ex Ψ ⇑U - (cN U + ((Rk c.nu c.lam) U') U' / 2) * (B Ψ) Ψ + ∑ k ∈ range 30, ∑ t ∈ range c.nt, (gam Ψ (Ck k t) ((Ml ⇑(Gk k t)) (Ck k (c.nt + t))) - gam Ψ (Ck k (c.nt + t)) ((Ml ⇑(Gk k t)) (Ck k t))) + ∑ k ∈ range 30, ∑ d ∈ range (30 - k), ∑ i ∈ range (c.nt + c.nt), ∑ j ∈ range (c.nt + c.nt), AE c.nt c.E c.SS c.M c.ET d i j * gam Ψ (Ck k i) (Ck (k + d) j) ≤ T / 2
  have e1 : cN U = c.z * c.UN := congrArg (c.z * nsum ·) (funext fun x => by
    --> x : Space
    --> ⊢ U x = ∑ l ∈ range 34, GS (c.nU (ty l)) (c.cU (ty l)) (fun p => mv (pa l) (pc l) (po l * LL) (c.gU (ty l) p)) x
    simp only [eU, _root_.sum_apply, PL, fun k => pf_gl fun p l => (hU k p l).1]
    --> ⊢ ∑ i ∈ range 34, (GLs (c.nU (ty i)) (c.cU (ty i)) fun p => mv (pa i) (pc i) (po i * LL) (c.gU (ty i) p)) x = …
    exact sum_congr rfl fun k _ => GLs_apply (fun p l => mv_pos.2 (hU k p l).1) x)
  have e2 : Rk c.nu c.lam U' U' = c.UU := by
    simp only [PL, fun k => pf_gl fun p l => (hU k p l).pos] at eU'
    --> eU' : U' = ∑ k ∈ range 34, GLs (c.nU (ty k)) (c.cU (ty k)) fun p => mv (pa k) (pc k) (po k * LL) (dec c.sa (c.gU (ty k) p))
    nth_rw 1 [eU']; rw [map_sum, LinearMap.sum_apply]
    --> ⊢ ∑ d ∈ range 34, ((Rk c.nu c.lam) (GLs (c.nU (ty d)) (c.cU (ty d)) fun p => mv (pa d) (pc d) (po d * LL) (dec c.sa (c.gU (ty d) p)))) U' = c.UU
    refine sum_congr rfl fun k _ => (lc_left _ _ _ _ _).trans (sum_congr rfl fun p hp => congrArg _ ?_)
    --> k : ℕ;  x✝ : k ∈ range 34;  p : ℕ;  hp : p ∈ range (c.nU (ty k))
    --> ⊢ ((Rk c.nu c.lam) (Gs ((fun p => mv (pa k) (pc k) (po k * LL) (dec c.sa (c.gU (ty k) p))) p))) U' = ∑ l ∈ range 34, ∑ q ∈ range (c.nU (ty l)), R7 c.nu c.lam (mv (pa k) (pc k) (po k * LL) (dec c.sa (c.gU (ty k) p))) (mv (pa l) (pc l) (po l * LL) (dec c.sa (c.gU (ty l) q))) * c.cU (ty l) q
    rw [eU', map_sum]
    --> ⊢ ∑ x ∈ range 34, … (GLs (c.nU (ty x)) (c.cU (ty x)) fun p => mv (pa x) (pc x) (po x * LL) (dec c.sa (c.gU (ty x) p))) = …
    exact sum_congr rfl fun l _ => (lc_right _ _ _ _ _).trans (sum_congr rfl fun q hq => by
      --> l : ℕ;  x✝ : l ∈ range 34;  q : ℕ;  hq : q ∈ range (c.nU (ty l))
      --> ⊢ … (Gs ((fun p => mv (pa l) (pc l) (po l * LL) (dec c.sa (c.gU (ty l) p))) q)) * c.cU (ty l) q = …
      rw [Rk_Gs (mv_pos.2 (hU k p (mem_range.1 hp)).pos) (mv_pos.2 (hU l q (mem_range.1 hq)).pos)])
  rw [e1, e2] at main
  --> main : ex Ψ ⇑U - (c.z * c.UN + c.UU / 2) * (B Ψ) Ψ + … + … ≤ T / 2
  refine ⟨_, T / 2 - ex Ψ U, ((Has.sum (range 30) fun k _ => Has.sum (range c.nt) fun t _ =>
      (slc.rank (Ck k t) (Ml (Gk k t) (Ck k (c.nt + t)))).sub (slc.rank (Ck k (c.nt + t)) (Ml (Gk k t) (Ck k t)))).add
    (Has.sum (range 30) fun k _ => Has.sum (range (30 - k)) fun d _ => slc.bf (c.nt + c.nt) (AE c.nt c.E c.SS c.M c.ET d) (Ck k) (Ck (k + d)))).congr (fun f => ?_) rfl,
    ((iΦ.mul 2⁻¹).sub (int_ex (sw_Bd U) Ψ)).congr (fun x => ?_) (by ring), by linarith⟩
  --> f : Sw
  --> ⊢ (∑ a ∈ range 30, ∑ a_1 ∈ range c.nt, ((ip (Ck a a_1)) f * (ip ((Ml ⇑(Gk a a_1)) (Ck a (c.nt + a_1)))) f - (ip (Ck a (c.nt + a_1))) f * (ip ((Ml ⇑(Gk a a_1)) (Ck a a_1))) f) + ∑ a ∈ range 30, ∑ a_1 ∈ range (30 - a), BF (c.nt + c.nt) (AE c.nt c.E c.SS c.M c.ET a_1) (fun i => (ip (Ck a i)) f) fun i => (ip (Ck (a + a_1) i)) f) = …
  · have : ∀ (p) (f g : Sw), Ml (pf p f) (pf p g) = pf p (Ml f g) := fun p f g => by ext x; rw [Ml_sw]; /-> p : Iso;  g : Sw;  x : Space  ⊢ ((pf p) f) x * ((pf p) g) x = ((pf p) ((Ml ⇑f) g)) x -/ simp [pf, Ml_sw]
    simp only [Ck, Gk, this, ip_pf, qE, TF]; congr 1
    --> ⊢ ∑ x ∈ range 30, ∑ x_1 ∈ range c.nt, ((ip (vec c.nb c.CP (fam c.d) c.bx x_1)) ((pb (plk x)) f) * (ip ((Ml ⇑(vec c.na c.G (fam c.d) c.ax x_1)) (vec c.nb c.CP (fam c.d) c.bx (c.nt + x_1)))) ((pb (plk x)) f) - (ip (vec c.nb c.CP (fam c.d) c.bx (c.nt + x_1))) ((pb (plk x)) f) * (ip ((Ml ⇑(vec c.na c.G (fam c.d) c.ax x_1)) (vec c.nb c.CP (fam c.d) c.bx x_1))) ((pb (plk x)) f)) = …
    refine sum_congr rfl fun k _ => ?_
    --> k : ℕ;  x✝ : k ∈ range 30
    --> ⊢ ∑ x ∈ range c.nt, ((ip (vec c.nb c.CP (fam c.d) c.bx x)) ((pb (plk k)) f) * (ip ((Ml ⇑(vec c.na c.G (fam c.d) c.ax x)) (vec c.nb c.CP (fam c.d) c.bx (c.nt + x)))) ((pb (plk k)) f) - (ip (vec c.nb c.CP (fam c.d) c.bx (c.nt + x))) ((pb (plk k)) f) * (ip ((Ml ⇑(vec c.na c.G (fam c.d) c.ax x)) (vec c.nb c.CP (fam c.d) c.bx x))) ((pb (plk k)) f)) = …
    rw [qY, sum_range_add, ← sum_add_distrib]
    --> ⊢ … = ∑ x ∈ range c.nt, ((ip (vec c.nb c.CP (fam c.d) c.bx x)) ((pb (plk k)) f) * (ip ((Ml ⇑(vec c.na c.GA (fam c.d) c.ax x)) (vec c.nb c.CB (fam c.d) c.bx x))) ((pb (plk k)) f) + (ip (vec c.nb c.CP (fam c.d) c.bx (c.nt + x))) ((pb (plk k)) f) * (ip ((Ml ⇑(vec c.na c.GA (fam c.d) c.ax (c.nt + x))) (vec c.nb c.CB (fam c.d) c.bx (c.nt + x)))) ((pb (plk k)) f))
    refine sum_congr rfl fun t ht => ?_
    --> t : ℕ;  ht : t ∈ range c.nt  ⊢ (long)
    simp only [vec, GA, CB, cat2_r, cat2_l (mem_range.1 ht)]
    rw [show ∀ g, GLs c.nb (fun b => -c.CP t b) g = -GLs c.nb (c.CP t) g from fun g => by simp [GLs, lc]]
    simp only [map_neg, LinearMap.neg_apply]; ring
  --> x : Fin 242 → Space  ⊢ 2⁻¹ * (Φ x * (Ψ x * Ψ x)) - (∑ i, U (x i)) * (Ψ x * Ψ x) = …
  · simp only [Φ, eU, _root_.sum_apply, pf, pb_apply, fun k => GLs_apply (c := c.cU (ty k)) fun p l => (hU k p l).1, sum_add_distrib]; ring

theorem many (hK : KerOk c.nk c.kk c.vk c.lam) (h1 : c.Ok1) (h2 : c.Ok2) (h3 : c.Ok3) {d : ℝ} (hd : 0 < d) (Ψ : V (Fin 242)) (slc : Slc Ψ) (an : Anti (spin 121) Ψ) (T)
    (hT : Int (fun x => Wd c.wee (fun y => nsum fun R => reg d ‖y - R‖) x * (Ψ x * Ψ x)) T) : ∃ t, Has Ψ (c.Q d) t ∧ t + c.C * B Ψ Ψ ≤ T := by
  obtain ⟨tg, Tg, g1, g2, g3⟩ := gpart hK h1 h2 slc an
  --> tg Tg : ℝ
  --> g1 : Has Ψ (fun f => ∑ k ∈ range 30, qY (c.nt + c.nt) (vec c.nb c.CP (fam c.d) c.bx) (vec c.na c.GA (fam c.d) c.ax) (vec c.nb c.CB (fam c.d) c.bx) ((pb (plk k)) f) + c.qE f) tg
  --> g2 : Int (fun x => ((∑ i, ∑ j, c.w (‖x i - x j‖ ^ 2) + c.z * c.z * c.WN) / 2 - ∑ i, ((c.z * nsum fun R => c.w (‖x i - R‖ ^ 2)) + ∑ k ∈ range 34, GS (c.nU (ty k)) (c.cU (ty k)) (c.gU (ty k)) ((AffineIsometryEquiv.symm (PL k)) (x i)))) * (Ψ x * Ψ x)) Tg
  --> g3 : tg - (c.z * c.UN + c.UU / 2) * (B Ψ) Ψ ≤ Tg
  choose tp Tp p1 p2 p3 using fun k => ppart h1 h3 slc an (plk k)
  --> tp Tp : ℕ → ℝ
  --> p1 : ∀ (k : ℕ), Has Ψ (fun f => qP c.nI c.NP (vec c.nF c.Bc c.g c.fx) ((pb (plk k)) f)) (tp k)
  --> p2 : ∀ (k : ℕ), Int (fun x => (∑ i, ∑ j ∈ univ.erase i, w0 c.nd c.dd c.dc c.tl ((AffineIsometryEquiv.symm (plk k)) (x i), (AffineIsometryEquiv.symm (plk k)) (x j))) * (Ψ x * Ψ x)) (Tp k)
  --> p3 : ∀ (k : ℕ), tp k - c.cP * (B Ψ) Ψ ≤ Tp k / 2
  obtain ⟨⟨-, -, hl⟩, h0, hR, hD, r1, r2, hU⟩ := h1
  --> hl : 0 < c.tl;  h0 : 0 ≤ c.z ∧ 0 < c.e2 ∧ 0 < c.K ∧ 1 ≤ c.e2 * c.r c.nr
  --> hR : RadOk c.nk (kw c.nu c.sa c.kk c.vk) (vw c.sa c.vk) c.nr c.r;  hD : DOk c.nd c.dd c.dc
  --> r1 : c.w (c.r c.nr ^ 2) + 1 / ES c.nd c.dd c.dc (c.r c.nr ^ 2) ≤ c.e1
  --> r2 : ∀ i < c.nr, c.wee (c.r i ^ 2) * c.r (i + 1) ≤ 1
  --> hU : ∀ t < 3, (∀ p < c.nU t, Soft c.sa (c.gU t p)) ∧ (∀ p < c.nW t, c.ow t p < 3 ∧ 0 < c.aW t p) ∧ ∀ j < 3, NucOk c.nk (kw c.nu c.sa c.kk c.vk) (vw c.sa c.vk) c.nr c.r c.z c.e2 c.K (Zn t j) (c.nW t) (c.cWj t j) (c.aW t)
  replace hU := fun k => hU _ (ty_lt k)
  --> hU : ∀ (k : ℕ), (∀ p < c.nU (ty k), Soft c.sa (c.gU (ty k) p)) ∧ (∀ p < c.nW (ty k), c.ow (ty k) p < 3 ∧ 0 < c.aW (ty k) p) ∧ ∀ j < 3, NucOk c.nk (kw c.nu c.sa c.kk c.vk) (vw c.sa c.vk) c.nr c.r c.z c.e2 c.K (Zn (ty k) j) (c.nW (ty k)) (c.cWj (ty k) j) (c.aW (ty k))
  have bV : ∀ k, Bd fun y => c.Vt (ty k) ((PL k).symm y) := fun k => by
    --> k : ℕ  ⊢ Bd fun y => c.Vt (ty k) ((AffineIsometryEquiv.symm (PL k)) y)
    simp only [Vt, cV, gV, GS_cat]
    --> ⊢ Bd fun y => GS (c.nU (ty k)) (c.cU (ty k)) (c.gU (ty k)) … + GS (c.nW (ty k)) (fun p => -c.cW (ty k) p) (fun p => isoG (c.aW (ty k) p) (Rn (ty k) (c.ow (ty k) p) 0) (Rn (ty k) (c.ow (ty k) p) 1) (Rn (ty k) (c.ow (ty k) p) 2)) ((AffineIsometryEquiv.symm (PL k)) y)
    exact ((GS_bd fun p l => ((hU k).1 p l).1).add (GS_bd fun p l => by simpa [Pos, isoG] using ((hU k).2.1 p l).2)).comp (PL k).symm.continuous
  have bH : ∀ R : Space, Bd fun x => (‖x - R‖ ^ 2 + d)⁻¹ := fun R => ⟨Continuous.inv₀ (by fun_prop) fun x => by positivity, d⁻¹, by positivity,
    fun x => by rw [abs_of_pos (by positivity)]; /-> R x : Space  ⊢ (fun x => (‖x - R‖ ^ 2 + d)⁻¹) x ≤ d⁻¹ -/ exact inv_anti₀ hd (by simp)⟩
  have iV := Int.sum (range 34) fun k _ => int_ex (bV k) Ψ
  --> iV : Int (fun x => ∑ a ∈ range 34, (∑ i, c.Vt (ty a) ((AffineIsometryEquiv.symm (PL a)) (x i))) * (Ψ x * Ψ x)) (∑ a ∈ range 34, ex Ψ fun y => c.Vt (ty a) ((AffineIsometryEquiv.symm (PL a)) y))
  have iH := (Int.sum (range 34) fun k _ => Int.sum (range 3) fun j _ => (int_ex (bH (NV k j)) Ψ).mul (Zn (ty k) j)).mul (4 * c.K)⁻¹
  --> iH : Int (fun x => (4 * c.K)⁻¹ * ∑ a ∈ range 34, ∑ a_1 ∈ range 3, Zn (ty a) a_1 * ((∑ i, (‖x i - NV a a_1‖ ^ 2 + d)⁻¹) * (Ψ x * Ψ x))) ((4 * c.K)⁻¹ * ∑ a ∈ range 34, ∑ a_1 ∈ range 3, Zn (ty a) a_1 * ex Ψ fun x => (‖x - NV a a_1‖ ^ 2 + d)⁻¹)
  refine ⟨_, (((Has.sum (range 34) fun k _ => slc.pot (bV k)).sub ((Has.sum (range 34) fun k _ => Has.sum (range 3) fun j _ =>
    (slc.pot (bH (NV k j))).mul (Zn (ty k) j)).mul (4 * c.K)⁻¹)).add ((Has.sum (range 30) fun k _ => p1 k).add g1)).congr (fun f => ?_) rfl, ?_⟩
  --> f : Sw  ⊢ (long)
  · simp only [Q, X, sum_add_distrib, add_assoc, nsum]; congr 2
    --> ⊢ ∑ a ∈ range 34, pot (fun y => c.Vt (ty a) ((AffineIsometryEquiv.symm (PL a)) y)) ⇑f = ∑ k ∈ range 34, pot (c.Vt (ty k)) ⇑((pb (PL k)) f)
    refine sum_congr rfl fun k _ => ?_
    --> k : ℕ;  x✝ : k ∈ range 34
    --> ⊢ pot (fun y => c.Vt (ty k) ((AffineIsometryEquiv.symm (PL k)) y)) ⇑f = pot (c.Vt (ty k)) ⇑((pb (PL k)) f)
    rw [pot, ← int_iso (PL k)]; /-> ⊢ ∫ (x : Space), c.Vt (ty k) ((AffineIsometryEquiv.symm (PL k)) ((PL k) x)) * f ((PL k) x) ^ 2 = pot (c.Vt (ty k)) ⇑((pb (PL k)) f) -/ simp [pot]
  --> ⊢ ((∑ a ∈ range 34, ex Ψ fun y => c.Vt (ty a) ((AffineIsometryEquiv.symm (PL a)) y)) - (4 * c.K)⁻¹ * ∑ a ∈ range 34, ∑ a_1 ∈ range 3, Zn (ty a) a_1 * ex Ψ fun x => (‖x - NV a a_1‖ ^ 2 + d)⁻¹) + (∑ a ∈ range 30, tp a + tg) + c.C * (B Ψ) Ψ ≤ T
  have site : ∀ y, (nsum fun R => reg d ‖y - R‖) + ∑ k ∈ range 34, c.Vt (ty k) ((PL k).symm y) ≤ (c.z * nsum (fun R => c.w (‖y - R‖ ^ 2))
      + ∑ k ∈ range 34, GS (c.nU (ty k)) (c.cU (ty k)) (c.gU (ty k)) ((PL k).symm y)) + (4 * c.K)⁻¹ * nsum (fun R => (‖y - R‖ ^ 2 + d)⁻¹) + nsum fun _ => c.e2 := fun y => by
    --> y : Space
    --> ⊢ (nsum fun R => reg d ‖y - R‖) + ∑ k ∈ range 34, c.Vt (ty k) ((AffineIsometryEquiv.symm (PL k)) y) ≤ ((c.z * nsum fun R => c.w (‖y - R‖ ^ 2)) + ∑ k ∈ range 34, GS (c.nU (ty k)) (c.cU (ty k)) (c.gU (ty k)) ((AffineIsometryEquiv.symm (PL k)) y) + (4 * c.K)⁻¹ * nsum fun R => (‖y - R‖ ^ 2 + d)⁻¹) + nsum fun x => c.e2
    simp only [nsum, mul_sum (range 34), ← sum_add_distrib (s := range 34)]
    --> ⊢ ∑ x ∈ range 34, (∑ x_1 ∈ range 3, Zn (ty x) x_1 * reg d ‖y - NV x x_1‖ + c.Vt (ty x) ((AffineIsometryEquiv.symm (PL x)) y)) ≤ ∑ x ∈ range 34, (c.z * ∑ x_1 ∈ range 3, Zn (ty x) x_1 * c.w (‖y - NV x x_1‖ ^ 2) + GS (c.nU (ty x)) (c.cU (ty x)) (c.gU (ty x)) ((AffineIsometryEquiv.symm (PL x)) y) + (4 * c.K)⁻¹ * ∑ x_1 ∈ range 3, Zn (ty x) x_1 * (‖y - NV x x_1‖ ^ 2 + d)⁻¹ + ∑ x_1 ∈ range 3, Zn (ty x) x_1 * c.e2)
    refine sum_le_sum fun k _ => ?_
    --> k : ℕ;  x✝ : k ∈ range 34
    --> ⊢ ∑ x ∈ range 3, Zn (ty k) x * reg d ‖y - NV k x‖ + c.Vt (ty k) ((AffineIsometryEquiv.symm (PL k)) y) ≤ c.z * ∑ x ∈ range 3, Zn (ty k) x * c.w (‖y - NV k x‖ ^ 2) + GS (c.nU (ty k)) (c.cU (ty k)) (c.gU (ty k)) ((AffineIsometryEquiv.symm (PL k)) y) + (4 * c.K)⁻¹ * ∑ x ∈ range 3, Zn (ty k) x * (‖y - NV k x‖ ^ 2 + d)⁻¹ + ∑ x ∈ range 3, Zn (ty k) x * c.e2
    have e : c.Vt (ty k) ((PL k).symm y) = GS (c.nU (ty k)) (c.cU (ty k)) (c.gU (ty k)) ((PL k).symm y) - ∑ j ∈ range 3, ES (c.nW (ty k)) (c.cWj (ty k) j) (c.aW (ty k)) (‖y - NV k j‖ ^ 2) := by
      rw [Vt, cV, gV, GS_cat, sub_eq_add_neg]; congr 1
      --> ⊢ GS (c.nW (ty k)) (fun p => -c.cW (ty k) p) (fun p => isoG (c.aW (ty k) p) (Rn (ty k) (c.ow (ty k) p) 0) (Rn (ty k) (c.ow (ty k) p) 1) (Rn (ty k) (c.ow (ty k) p) 2)) … = -…
      simp only [ES, GS]; rw [sum_comm, ← sum_neg_distrib]
      --> ⊢ ∑ x ∈ range (c.nW (ty k)), -c.cW (ty k) x * Gf (isoG (c.aW (ty k) x) (Rn (ty k) (c.ow (ty k) x) 0) (Rn (ty k) (c.ow (ty k) x) 1) (Rn (ty k) (c.ow (ty k) x) 2)) … = ∑ x ∈ range (c.nW (ty k)), -∑ x_1 ∈ range 3, c.cWj (ty k) x_1 x * Real.exp (-c.aW (ty k) x * ‖y - NV k x_1‖ ^ 2)
      refine sum_congr rfl fun p hp => ?_
      --> p : ℕ;  hp : p ∈ range (c.nW (ty k))
      --> ⊢ -c.cW (ty k) p * Gf (isoG (c.aW (ty k) p) (Rn (ty k) (c.ow (ty k) p) 0) (Rn (ty k) (c.ow (ty k) p) 1) (Rn (ty k) (c.ow (ty k) p) 2)) … = -∑ x ∈ range 3, c.cWj (ty k) x p * Real.exp (-c.aW (ty k) p * ‖y - NV k x‖ ^ 2)
      simp only [cWj, ite_mul, zero_mul, sum_ite_eq, mem_range, ((hU k).2.1 p (mem_range.1 hp)).1, if_true]
      --> ⊢ … = -(c.cW (ty k) p * Real.exp (-c.aW (ty k) p * ‖y - NV k (c.ow (ty k) p)‖ ^ 2))
      have : ∀ j, NV k j = PL k !₂[Rn (ty k) j 0, Rn (ty k) j 1, Rn (ty k) j 2] := fun j => by simp [PL, pl_apply, NV, NX]
      rw [this, ← dist_eq_norm, ← (PL k).symm.dist_map, AffineIsometryEquiv.symm_apply_apply, dist_eq_norm, ← Gf_iso, neg_mul]; /-> ⊢ -(c.cW (ty k) p * …) = -(c.cW (ty k) p * Gf (isoV (c.aW (ty k) p) !₂[Rn (ty k) (c.ow (ty k) p) 0, Rn (ty k) (c.ow (ty k) p) 1, Rn (ty k) (c.ow (ty k) p) 2]) ((AffineIsometryEquiv.symm (PL k)) y)) -/ rfl
    have r := fun j hj => rad_nuc hR ((hU k).2.2 j hj) h0 hd (norm_nonneg (y - NV k j))
    --> r : ∀ j < 3, Zn (ty k) j * reg d ‖y - NV k j‖ ≤ Zn (ty k) j * (c.z * ES c.nk (kw c.nu c.sa c.kk c.vk) (vw c.sa c.vk) (‖y - NV k j‖ ^ 2) + c.e2) + ES (c.nW (ty k)) (c.cWj (ty k) j) (c.aW (ty k)) (‖y - NV k j‖ ^ 2) + Zn (ty k) j / (4 * c.K) * (‖y - NV k j‖ ^ 2 + d)⁻¹
    simp only [e, sum_range_succ, sum_range_zero, w]
    linear_combination r 0 (by omega) + r 1 (by omega) + r 2 (by omega)
  --> site : ∀ (y : Space), (nsum fun R => reg d ‖y - R‖) + ∑ k ∈ range 34, c.Vt (ty k) ((AffineIsometryEquiv.symm (PL k)) y) ≤ ((c.z * nsum fun R => c.w (‖y - R‖ ^ 2)) + ∑ k ∈ range 34, GS (c.nU (ty k)) (c.cU (ty k)) (c.gU (ty k)) ((AffineIsometryEquiv.symm (PL k)) y) + (4 * c.K)⁻¹ * nsum fun R => (‖y - R‖ ^ 2 + d)⁻¹) + nsum fun x => c.e2
  have main := (((g2.add ((Int.sum (range 30) fun k _ => p2 k).mul 2⁻¹)).add (iV.sub iH)).sub ((Int.b Ψ Ψ).mul (c.z * c.z * c.WN / 2 + 121 * c.w 0 + 29161 * c.e1 + 58564 * c.e2))).le hT fun x => by
    --> x : Fin 242 → Space  ⊢ (long)
    have a1 := sum_le_sum (s := univ) fun i _ => site (x i)
    --> a1 : ∑ i, ((nsum fun R => reg d ‖x i - R‖) + ∑ k ∈ range 34, c.Vt (ty k) ((AffineIsometryEquiv.symm (PL k)) (x i))) ≤ ∑ i, (((c.z * nsum fun R => c.w (‖x i - R‖ ^ 2)) + ∑ k ∈ range 34, GS (c.nU (ty k)) (c.cU (ty k)) (c.gU (ty k)) ((AffineIsometryEquiv.symm (PL k)) (x i)) + (4 * c.K)⁻¹ * nsum fun R => (‖x i - R‖ ^ 2 + d)⁻¹) + nsum fun x => c.e2)
    --> ⊢ (long)
    rw [sum_add_distrib, sum_add_distrib, sum_add_distrib, nsum_const, sum_const, card_univ, Fintype.card_fin, sum_comm (t := range 34), ← mul_sum] at a1
    --> a1 : (∑ x_1, nsum fun R => reg d ‖x x_1 - R‖) + ∑ y ∈ range 34, ∑ x_1, c.Vt (ty y) ((AffineIsometryEquiv.symm (PL y)) (x x_1)) ≤ (∑ x_1, ((c.z * nsum fun R => c.w (‖x x_1 - R‖ ^ 2)) + ∑ k ∈ range 34, GS (c.nU (ty k)) (c.cU (ty k)) (c.gU (ty k)) ((AffineIsometryEquiv.symm (PL k)) (x x_1))) + (4 * c.K)⁻¹ * ∑ i, nsum fun R => (‖x i - R‖ ^ 2 + d)⁻¹) + 242 • (242 * c.e2)
    --> ⊢ (long)
    have a2 : ∑ k ∈ range 30, ∑ i, ∑ j ∈ univ.erase i, w0 c.nd c.dd c.dc c.tl ((plk k).symm (x i), (plk k).symm (x j)) + ∑ i, ∑ j, c.w (‖x i - x j‖ ^ 2) ≤
        ∑ i, (∑ j ∈ univ.erase i, c.wee (‖x i - x j‖ ^ 2) + (c.w 0 + 241 * c.e1)) := by
      rw [sum_comm, ← sum_add_distrib]
      --> ⊢ ∑ x_1, (∑ x_2 ∈ range 30, ∑ j ∈ univ.erase x_1, w0 c.nd c.dd c.dc c.tl ((AffineIsometryEquiv.symm (plk x_2)) (x x_1), (AffineIsometryEquiv.symm (plk x_2)) (x j)) + ∑ j, c.w (‖x x_1 - x j‖ ^ 2)) ≤ …
      refine sum_le_sum fun i _ => ?_
      --> i : Fin 242;  x✝ : i ∈ univ
      --> ⊢ ∑ x_1 ∈ range 30, ∑ j ∈ univ.erase i, w0 c.nd c.dd c.dc c.tl ((AffineIsometryEquiv.symm (plk x_1)) (x i), (AffineIsometryEquiv.symm (plk x_1)) (x j)) + ∑ j, c.w (‖x i - x j‖ ^ 2) ≤ … + (c.w 0 + 241 * c.e1)
      have := sum_le_sum (s := univ.erase i) fun j _ => w0_sum hD hl 30 (x i) (x j)
      --> this : ∑ i_1 ∈ univ.erase i, ∑ k ∈ range 30, w0 c.nd c.dd c.dc c.tl ((AffineIsometryEquiv.symm (plk k)) (x i), (AffineIsometryEquiv.symm (plk k)) (x i_1)) ≤ ∑ i_1 ∈ univ.erase i, 1 / ES c.nd c.dd c.dc (‖x i - x i_1‖ ^ 2)
      rw [sum_comm, ← add_sum_erase _ _ (mem_univ i)]
      --> ⊢ ∑ y ∈ univ.erase i, ∑ x_1 ∈ range 30, w0 c.nd c.dd c.dc c.tl (…, … (x y)) + (c.w (‖x i - x i‖ ^ 2) + ∑ x_1 ∈ univ.erase i, c.w (‖x i - x x_1‖ ^ 2)) ≤ …
      simp only [wee, sum_sub_distrib, sum_add_distrib, sum_const, card_erase_of_mem (mem_univ i), card_univ, Fintype.card_fin, sub_self, norm_zero, nsmul_eq_mul]
      --> ⊢ … + (c.w (0 ^ 2) + …) ≤ ∑ x_1 ∈ univ.erase i, c.w (‖x i - x x_1‖ ^ 2) + ∑ x_1 ∈ univ.erase i, 1 / ES c.nd c.dd c.dc (‖x i - x x_1‖ ^ 2) - ↑(242 - 1) * c.e1 + (c.w 0 + 241 * c.e1)
      norm_num only; /-> ⊢ … + (c.w 0 + …) ≤ … - 241 * c.e1 + (c.w 0 + 241 * c.e1) -/ linarith
    rw [sum_add_distrib, sum_const, card_univ, Fintype.card_fin] at a2
    --> a2 : … ≤ ∑ x_1, ∑ j ∈ univ.erase x_1, c.wee (‖x x_1 - x j‖ ^ 2) + 242 • (c.w 0 + 241 * c.e1)
    --> ⊢ (long)
    have a3 : ∑ i, nsum (fun R => (‖x i - R‖ ^ 2 + d)⁻¹) = ∑ k ∈ range 34, ∑ j ∈ range 3, Zn (ty k) j * ∑ i, (‖x i - NV k j‖ ^ 2 + d)⁻¹ := by
      simp only [nsum, mul_sum]; /-> ⊢ ∑ i, ∑ x_1 ∈ range 34, ∑ x_2 ∈ range 3, Zn (ty x_1) x_2 * (‖x i - NV x_1 x_2‖ ^ 2 + d)⁻¹ = ∑ x_1 ∈ range 34, ∑ x_2 ∈ range 3, ∑ i, Zn (ty x_1) x_2 * (‖x i - NV x_1 x_2‖ ^ 2 + d)⁻¹ -/ exact sum_comm_cycle.symm
    rw [a3] at a1
    --> a1 : … ≤ … + (4 * c.K)⁻¹ * ∑ k ∈ range 34, ∑ j ∈ range 3, Zn (ty k) j * ∑ i, (‖x i - NV k j‖ ^ 2 + d)⁻¹ + 242 • (242 * c.e2)
    --> ⊢ (long)
    simp only [nsmul_eq_mul, Nat.cast_ofNat] at a1 a2
    --> a1 : … ≤ … + 242 * (242 * c.e2);  a2 : … ≤ … + 242 * (c.w 0 + 241 * c.e1)  ⊢ (long)
    have p := mul_self_nonneg (Ψ x)
    --> p : 0 ≤ Ψ x * Ψ x  ⊢ (long)
    generalize Ψ x * Ψ x = P at *
    --> P : ℝ;  p : 0 ≤ P  ⊢ (long)
    simp only [Wd, ← mul_assoc _ _ P, ← sum_mul _ _ P]
    linear_combination mul_le_mul_of_nonneg_right a1 p + mul_le_mul_of_nonneg_right a2 p / 2
  --> main : Tg + 2⁻¹ * ∑ a ∈ range 30, Tp a + ((∑ a ∈ range 34, ex Ψ fun y => c.Vt (ty a) ((AffineIsometryEquiv.symm (PL a)) y)) - (4 * c.K)⁻¹ * ∑ a ∈ range 34, ∑ a_1 ∈ range 3, Zn (ty a) a_1 * ex Ψ fun x => (‖x - NV a a_1‖ ^ 2 + d)⁻¹) - (c.z * c.z * c.WN / 2 + 121 * c.w 0 + 29161 * c.e1 + 58564 * c.e2) * (B Ψ) Ψ ≤ T
  have := sum_le_sum (s := range 30) fun k _ => p3 k
  --> this : ∑ i ∈ range 30, (tp i - c.cP * (B Ψ) Ψ) ≤ ∑ i ∈ range 30, Tp i / 2
  simp only [sum_sub_distrib, sum_const, card_range, nsmul_eq_mul, Nat.cast_ofNat, ← sum_div] at this
  --> this : ∑ x ∈ range 30, tp x - 30 * (c.cP * (B Ψ) Ψ) ≤ (∑ i ∈ range 30, Tp i) / 2
  unfold C; /-> ⊢ … + -(c.z * c.UN + c.UU / 2 + c.z * c.z * c.WN / 2 + 121 * c.w 0 + 29161 * c.e1 + 58564 * c.e2 + 30 * c.cP) * (B Ψ) Ψ ≤ T -/ linarith

variable (c)
def UM (n : ℕ) (U : Mat) : Mat := tri fun i j => ∑ k ∈ range n, U i k * U j k
def ME (s : ℝ) (d : ℕ) : Mat := QS (c.nt + c.nt) (AE c.nt c.E c.SS c.M c.ET d) (MV c.nb c.CP fun b => Dm s (fun i j => if i = j then 1 else 0) (c.bx b))
def FM (s : ℝ) (np : ℕ) (inv : ℕ → ℕ → ℕ) (M : ℕ → Mat) (n : ℕ) (U : Mat) : Mat := fun i j =>
  ∑ k ∈ range 34, emb np (inv k) (inv k) (M (ty k)) i j
  + ∑ k ∈ range 30, (if inv k i < np then ∑ d ∈ range (min c.ne (30 - k)), emb np (inv k) (inv (k + d)) (c.ME s d) i j else 0) + UM n U i j
def TrU (s : ℝ) (N : ℕ) (D : Mat) (n : ℕ) (U : Mat) : ℝ := ∑ i ∈ range N, ∑ j ∈ range N,
  if i < j then 0 else UM n U i j * (2 * (I7 (dbl (fam D) (2 * i) + dbl (fam D) (2 * j)) + s * I7 (dbl (fam D) (2 * i) + dbl (fam D) (2 * j + 1))))
def Loc (s ca cc kp : ℝ) (np : ℕ) (t : ℕ) (lam : ℝ) (M : Mat) : Prop := ∀ f, Par s f → BF np M (mo s c.d f) (mo s c.d f) ≤
  kp * (kin (cut ca cc f) (cut ca cc f) + lam * ip (cut ca cc f) (cut ca cc f)) + pot (c.Vt t) f + if t = 0 then c.X f else 0
def Sector (s mu T : ℝ) : Prop := ∃ (n : ℕ) (u : ℕ → Sw), ∑ k ∈ range n, ip (u k) (u k) = T ∧ (∀ k, Par s (u k)) ∧
  ∀ d, 0 < d → ∀ f, Par s f → mu * ip f f ≤ kin f f / 2 + c.Q d f + ∑ k ∈ range n, ip (u k) f * ip (u k) f
variable {c}

theorem mkLoc {s ca cc kp np t lam M g nh} {px : ℕ → ℕ} {X : Sw → ℝ} (hpx : ∀ b < np, px b < nh ∧ g (px b) = fam c.d b)
    (H : ∀ f, Par s f → BF np M (pubm s g px f) (pubm s g px f) ≤
      kp * (kin (cut ca cc f) (cut ca cc f) + lam * ip (cut ca cc f) (cut ca cc f)) + pot (c.Vt t) f + X f)
    (hX : ∀ f, X f = if t = 0 then c.X f else 0) : c.Loc s ca cc kp np t lam M := fun f hf =>
  hX f ▸ le_trans (le_of_eq (sum_congr rfl fun i hi => sum_congr rfl fun j hj => by
    --> ⊢ mo s c.d f i * M i j * mo s c.d f j = pubm s g px f i * M i j * pubm s g px f j
    simp only [pubm, mo, Sy_eq, (hpx i (mem_range.1 hi)).2, (hpx j (mem_range.1 hj)).2])) (H f hf)

theorem sector {s ca cc dl kp mu np N NS D gx inv n U} {lam : ℕ → ℝ} {M : ℕ → Mat} (hs : s * s = 1)
    (h0 : 0 < c.ne ∧ 0 ≤ ca ∧ 0 < dl ∧ 0 ≤ kp ∧ 0 < c.K ∧ kp + 242 / c.K ≤ 1 / 2 ∧ (∀ b < np, Pos (fam c.d b)) ∧ ∀ b < c.nb, c.bx b < 2 * np)
    (hpt : PartOk 34 po ca cc dl kp mu fun k => lam (ty k)) (hpl : Place 34 pa pc po np c.d N D gx inv) (hc : Cut s NS N (fam D))
    (hl : ∀ t < 3, c.Loc s ca cc kp np t (lam t) (M t)) (hp : Psd NS (c.FM s np inv M n U)) : c.Sector s mu (TrU s NS D n U) := by
  obtain ⟨hne, ha, hd, hk, hK, hkk, hpos, hbx⟩ := h0
  --> hne : 0 < c.ne;  ha : 0 ≤ ca;  hd : 0 < dl;  hk : 0 ≤ kp;  hK : 0 < c.K;  hkk : kp + 242 / c.K ≤ 1 / 2
  --> hpos : ∀ b < np, Pos (fam c.d b);  hbx : ∀ b < c.nb, c.bx b < 2 * np
  have tr : ∀ F : Mat, (∀ i j, F i j = F j i) → ∑ i ∈ range NS, ∑ j ∈ range NS, UM n U i j * F i j = ∑ k ∈ range n, BF NS F (U · k) (U · k) := fun F h => by
    --> F : Mat;  h : ∀ (i j : ℕ), F i j = F j i
    --> ⊢ ∑ i ∈ range NS, ∑ j ∈ range NS, UM n U i j * F i j = ∑ k ∈ range n, BF NS F (fun x => U x k) fun x => U x k
    rw [sum_congr rfl fun k _ => (BF_tri (fun i _ j _ => h i j) (U · k)).symm]
    --> ⊢ … = ∑ k ∈ range n, BF NS (tri F) (fun x => U x k) fun x => U x k
    simp only [BF]; rw [← sum_comm_cycle]
    --> ⊢ … = ∑ x ∈ range NS, ∑ y ∈ range NS, ∑ z ∈ range n, U x z * tri F x y * U y z
    refine sum_congr rfl fun i _ => sum_congr rfl fun j _ => ?_
    --> i : ℕ;  x✝¹ : i ∈ range NS;  j : ℕ;  x✝ : j ∈ range NS
    --> ⊢ UM n U i j * F i j = ∑ z ∈ range n, U i z * tri F i j * U j z
    by_cases l : i < j <;> simp only [UM, tri, l, if_true, if_false]
    --> l : i < j  ⊢ 0 * F i j = ∑ x ∈ range n, U i x * 0 * U j x
    · simp
    --> l : ¬i < j
    --> ⊢ ((if i = j then 1 else 2) * ∑ k ∈ range n, U i k * U j k) * F i j = ∑ x ∈ range n, U i x * ((if i = j then 1 else 2) * F i j) * U j x
    · rw [mul_sum, sum_mul]; scong; /-> x✝ : x✝¹ ∈ range n  ⊢ (if i = j then 1 else 2) * (U i x✝¹ * U j x✝¹) * F i j = U i x✝¹ * ((if i = j then 1 else 2) * F i j) * U j x✝¹ -/ ring
  refine ⟨n, fun k => lc NS (U · k) (Sy s (dbl (fam D))), ?_, fun k => par_lc (par_Sy hs _), fun d hd' f hf => ?_⟩
  --> ⊢ ∑ k ∈ range n, (ip ((fun k => lc NS (fun x => U x k) (Sy s (dbl (fam D)))) k)) ((fun k => lc NS (fun x => U x k) (Sy s (dbl (fam D)))) k) = TrU s NS D n U
  · simp only [lc_lc]; rw [← tr _ fun _ _ => ip_comm _ _]
    --> ⊢ ∑ i ∈ range NS, ∑ j ∈ range NS, UM n U i j * (ip (Sy s (dbl (fam D)) i)) (Sy s (dbl (fam D)) j) = TrU s NS D n U
    refine sum_congr rfl fun i hi => sum_congr rfl fun j hj => ?_
    --> i : ℕ;  hi : i ∈ range NS;  j : ℕ;  hj : j ∈ range NS
    --> ⊢ … = if i < j then 0 else UM n U i j * (2 * (I7 (dbl (fam D) (2 * i) + dbl (fam D) (2 * j)) + s * I7 (dbl (fam D) (2 * i) + dbl (fam D) (2 * j + 1))))
    rw [mem_range] at hi hj
    --> hi : i < NS;  hj : j < NS
    have := par_prim hs (par_Sy hs (fam D) j) (fam D) (2 * i)
    --> this : (ip (Gs (dbl (fam D) (2 * i)))) (Sy s (dbl (fam D)) j) = uf s (fun i => (ip (Sy s (dbl (fam D)) i)) (Sy s (dbl (fam D)) j) / 2) (2 * i)
    rw [uf_even, eq_div_iff two_ne_zero, mul_comm] at this
    --> this : 2 * (ip (Gs (dbl (fam D) (2 * i)))) (Sy s (dbl (fam D)) j) = (ip (Sy s (dbl (fam D)) i)) (Sy s (dbl (fam D)) j)
    rw [← this, Sy, two, map_add, map_smul, ip_Gs (hc.pos' (by omega)) (hc.pos' (by omega)), ip_Gs (hc.pos' (by omega)) (hc.pos' (by omega))]
    --> ⊢ UM n U i j * (2 * (… + s • …)) = if i < j then 0 else UM n U i j * (2 * (I7 (dbl (fam D) (2 * i) + dbl (fam D) (2 * j)) + s * I7 (dbl (fam D) (2 * i) + dbl (fam D) (2 * j + 1))))
    split_ifs with l; /-> l : i < j  ⊢ UM n U i j * (2 * (I7 (dbl (fam D) (2 * i) + dbl (fam D) (2 * j)) + s • I7 (dbl (fam D) (2 * i) + dbl (fam D) (2 * j + 1)))) = 0 -/ exacts [by simp [UM, tri, l], rfl]
  --> d : ℝ;  hd' : 0 < d;  f : Sw;  hf : Par s f
  --> ⊢ mu * (ip f) f ≤ (kin f) f / 2 + c.Q d f + ∑ k ∈ range n, (ip ((fun k => lc NS (fun x => U x k) (Sy s (dbl (fam D)))) k)) f * (ip ((fun k => lc NS (fun x => U x k) (Sy s (dbl (fam D)))) k)) f
  have pp : ∀ k, Par s (pb (PL k) f) := fun k => by
    --> k : ℕ  ⊢ Par s ((pb (PL k)) f)
    ext x; have := congrArg (· (PL k x)) hf
    --> x : Space;  this : ((pb mI) f) ((PL k) x) = (s • f) ((PL k) x)
    --> ⊢ ((pb mI) ((pb (PL k)) f)) x = (s • (pb (PL k)) f) x
    simpa [PL, mI_apply, pl_apply] using this
  have cutb : ∀ A, BF N A (mo s D f) (mo s D f) = BF NS A (mo s D f) (mo s D f) := fun A => by
    --> A : Mat  ⊢ BF N A (mo s D f) (mo s D f) = BF NS A (mo s D f) (mo s D f)
    have z : ∀ i ∈ range N, i ∉ range NS → mo s D f i = 0 := fun i a b => by simp [mo, hc.zero (mem_range.1 a) (mem_range.not.1 b)]
    have sub := range_mono hc.1
    --> sub : range NS ⊆ range N
    rw [BF, ← sum_subset sub fun i a b => by simp [z i a b]]
    --> ⊢ ∑ x ∈ range NS, ∑ j ∈ range N, mo s D f x * A x j * mo s D f j = BF NS A (mo s D f) (mo s D f)
    exact sum_congr rfl fun i _ => (sum_subset sub fun j a b => by simp [z j a b]).symm
  have a1 := sum_le_sum (s := range 34) fun k l => ((hpl.bf hpos (mem_range.1 l) (mem_range.1 l) s (M (ty k)) f).trans (cutb _)).ge.trans (hl _ (ty_lt k) _ (pp k))
  rw [sum_add_distrib, sum_add_distrib] at a1
  have a2 := partition hpt ha hd hk pa pc f
  --> a2 : ∑ k ∈ range 34, kp * ((kin ((cut ca cc) ((pb (pl (pa k) (pc k) (po k * LL))) f))) ((cut ca cc) ((pb (pl (pa k) (pc k) (po k * LL))) f)) + lam (ty k) * (ip ((cut ca cc) ((pb (pl (pa k) (pc k) (po k * LL))) f))) ((cut ca cc) ((pb (pl (pa k) (pc k) (po k * LL))) f))) ≤ kp * (kin f) f - mu * (ip f) f
  have a3 : ∑ k ∈ range 34, (if ty k = 0 then c.X (pb (PL k) f) else 0) = ∑ k ∈ range 30, c.X (pb (plk k) f) := by
    rw [← sum_subset (range_mono (show 30 ≤ 34 by omega)) fun k _ h => if_neg (by simp only [ty, mem_range] at h ⊢; /-> k : ℕ;  x✝ : k ∈ range 34;  h : ¬k < 30  ⊢ ¬(if k < 30 then 0 else if k < 32 then 1 else 2) = 0 -/ grind)]
    --> ⊢ (∑ x ∈ range 30, if ty x = 0 then c.X ((pb (PL x)) f) else 0) = ∑ k ∈ range 30, c.X ((pb (plk k)) f)
    exact sum_congr rfl fun k h => by rw [mem_range] at h; /-> k : ℕ;  h : k < 30  ⊢ (if ty k = 0 then c.X ((pb (PL k)) f) else 0) = c.X ((pb (plk k)) f) -/ rw [PL_eq h, if_pos (show ty k = 0 from if_pos h)]
  have a4 : c.qE f = ∑ k ∈ range 30, BF NS (fun i j => if inv k i < np then ∑ d ∈ range (min c.ne (30 - k)), emb np (inv k) (inv (k + d)) (c.ME s d) i j else 0) (mo s D f) (mo s D f) := by
    rw [qE, TF]
    --> ⊢ (∑ k ∈ range 30, ∑ d ∈ range (30 - k), BF (c.nt + c.nt) (AE c.nt c.E c.SS c.M c.ET d) (fun i => (ip (vec c.nb c.CP (fam c.d) c.bx i)) ((pb (plk k)) f)) fun i => (ip (vec c.nb c.CP (fam c.d) c.bx i)) ((pb (plk (k + d))) f)) = …
    refine sum_congr rfl fun k l => ?_
    --> k : ℕ;  l : k ∈ range 30  ⊢ (∑ d ∈ range (30 - k), …) = …
    rw [mem_range] at l
    --> l : k < 30
    rw [BF_congr (B := fun i j => ∑ d ∈ range (min c.ne (30 - k)), emb np (inv k) (inv (k + d)) (c.ME s d) i j) fun i _ j _ => by
      --> i : ℕ;  x✝¹ : i < NS;  j : ℕ;  x✝ : j < NS
      --> ⊢ (if inv k i < np then … else 0) = ∑ d ∈ range (min c.ne (30 - k)), emb np (inv k) (inv (k + d)) (c.ME s d) i j
      split_ifs with h; exacts [rfl, by simp [emb, h]], BF_sum, ← sum_subset (range_mono (min_le_right c.ne (30 - k))) fun d a b => ?_]
    --> ⊢ (∑ x ∈ range (min c.ne (30 - k)), BF (c.nt + c.nt) (AE c.nt c.E c.SS c.M c.ET x) … fun i => … ((pb (plk (k + x))) f)) = ∑ k_1 ∈ range (min c.ne (30 - k)), BF NS (emb np (inv k) (inv (k + k_1)) (c.ME s k_1)) (mo s D f) (mo s D f)
    · refine sum_congr rfl fun d l' => ?_
      --> hd' : 0 < d✝;  d : ℕ;  l' : d ∈ range (min c.ne (30 - k))
      --> ⊢ (BF (c.nt + c.nt) (AE c.nt c.E c.SS c.M c.ET d) … fun i => … ((pb (plk (k + d))) f)) = BF NS (emb np (inv k) (inv (k + d)) (c.ME s d)) (mo s D f) (mo s D f)
      rw [mem_range] at l'
      --> l' : d < min c.ne (30 - k)
      have : ∀ k < 30, ∀ i, ip (vec c.nb c.CP (fam c.d) c.bx i) (pb (plk k) f) = ∑ j ∈ range np, MV c.nb c.CP (fun b => Dm s (fun i j => if i = j then 1 else 0) (c.bx b)) i j * mo s c.d (pb (PL k) f) j := fun k l i => by
        --> l✝ : k✝ < 30;  l' : d < min c.ne (30 - k✝);  i : ℕ
        --> ⊢ … = ∑ j ∈ range np, MV c.nb c.CP (fun b => Dm s (fun i j => if i = j then 1 else 0) (c.bx b)) i j * mo s c.d ((pb (PL k)) f) j
        simp only [MV, sum_mv, vec, GLs, lc_left, ← PL_eq l, par_prim hs (pp k)]
        --> ⊢ ∑ x ∈ range c.nb, c.CP i x * uf s (fun i => (ip (Sy s (dbl (fam c.d)) i)) ((pb (PL k)) f) / 2) (c.bx x) = ∑ k_1 ∈ range c.nb, c.CP i k_1 * ∑ j ∈ range np, Dm s (fun i j => if i = j then 1 else 0) (c.bx k_1) j * mo s c.d ((pb (PL k)) f) j
        refine sum_congr rfl fun b hb => congrArg _ ?_
        --> b : ℕ;  hb : b ∈ range c.nb
        --> ⊢ uf s … (c.bx b) = ∑ j ∈ range np, Dm s (fun i j => if i = j then 1 else 0) (c.bx b) j * mo s c.d ((pb (PL k)) f) j
        have := hbx b (mem_range.1 hb)
        --> this : c.bx b < 2 * np
        rw [sum_eq_single_of_mem (c.bx b / 2) (mem_range.2 (by omega)) fun j _ h => by simp [Dm, h.symm]]
        --> ⊢ … = Dm s (fun i j => if i = j then 1 else 0) (c.bx b) (c.bx b / 2) * mo s c.d ((pb (PL k)) f) (c.bx b / 2)
        simp only [Dm, uf, if_true, mo]; /-> ⊢ (if c.bx b % 2 = 0 then 1 else s) * ((ip (Sy s (dbl (fam c.d)) (c.bx b / 2))) ((pb (PL k)) f) / 2) = (if c.bx b % 2 = 0 then 1 else s) * 1 / 2 * (ip (Sy s (dbl (fam c.d)) (c.bx b / 2))) ((pb (PL k)) f) -/ ring
      rw [← cutb, ← hpl.bf hpos (by omega) (by omega)]
      --> ⊢ … = BF np (c.ME s d) (mo s c.d ((pb (pl (pa k) (pc k) (po k * LL))) f)) (mo s c.d ((pb (pl (pa (k + d)) (pc (k + d)) (po (k + d) * LL))) f))
      simp only [this k l, this (k + d) (by omega)]; /-> ⊢ (BF (c.nt + c.nt) (AE c.nt c.E c.SS c.M c.ET d) (fun i => ∑ j ∈ range np, MV c.nb c.CP (fun b => Dm s (fun i j => if i = j then 1 else 0) (c.bx b)) i j * mo s c.d ((pb (PL k)) f) j) fun i => ∑ j ∈ range np, MV c.nb c.CP (fun b => Dm s (fun i j => if i = j then 1 else 0) (c.bx b)) i j * mo s c.d ((pb (PL (k + d))) f) j) = … -/ exact (BF_sand2 _ _ _ _ _ _).symm
    --> hd' : 0 < d✝;  d : ℕ;  a : d ∈ range (30 - k);  b : d ∉ range (min c.ne (30 - k))
    --> ⊢ (BF (c.nt + c.nt) (AE c.nt c.E c.SS c.M c.ET d) … …) = 0
    · have h : ¬d < c.ne := by simp only [mem_range] at a b; /-> a : d < 30 - k;  b : ¬d < min c.ne (30 - k) -/ omega
      simp [BF, AE, blk, E, dg, h, show d ≠ 0 by omega]
  have a5 : BF NS (UM n U) (mo s D f) (mo s D f) = ∑ k ∈ range n, ip (lc NS (U · k) (Sy s (dbl (fam D)))) f * ip (lc NS (U · k) (Sy s (dbl (fam D)))) f := by
    rw [UM, BF_tri fun i _ j _ => by simp only [mul_comm], BF_sum]; /-> ⊢ ∑ k ∈ range n, BF NS (fun i j => U i k * U j k) (mo s D f) (mo s D f) = … -/ simp only [BF_one, lc_left, mo]
  have a6 : nsum (fun R => pot (fun x => (‖x - R‖ ^ 2 + d)⁻¹) f) ≤ nsum fun _ => 4 * kin f f :=
    sum_le_sum fun k _ => sum_le_sum fun j _ => mul_le_mul_of_nonneg_left (hardy _ hd' f) (Zn_nonneg _ _)
  --> a6 : (nsum fun R => pot (fun x => (‖x - R‖ ^ 2 + d)⁻¹) ⇑f) ≤ nsum fun x => 4 * (kin f) f
  rw [nsum_const] at a6
  --> a6 : (nsum fun R => pot (fun x => (‖x - R‖ ^ 2 + d)⁻¹) ⇑f) ≤ 242 * (4 * (kin f) f)
  have a7 := hp (mo s D f)
  --> a7 : 0 ≤ BF NS (c.FM s np inv M n U) (mo s D f) (mo s D f)
  unfold FM at a7
  --> a7 : 0 ≤ BF NS (fun i j => (∑ k ∈ range 34, emb np (inv k) (inv k) (M (ty k)) i j + ∑ k ∈ range 30, if inv k i < np then ∑ d ∈ range (min c.ne (30 - k)), emb np (inv k) (inv (k + d)) (c.ME s d) i j else 0) + UM n U i j) (mo s D f) (mo s D f)
  rw [BF_add, BF_add, BF_sum, BF_sum, ← a4, a5] at a7
  --> a7 : 0 ≤ ∑ k ∈ range 34, BF NS (emb np (inv k) (inv k) (M (ty k))) (mo s D f) (mo s D f) + c.qE f + ∑ k ∈ range n, (ip (lc NS (fun x => U x k) (Sy s (dbl (fam D))))) f * (ip (lc NS (fun x => U x k) (Sy s (dbl (fam D))))) f
  simp only [Q, PL] at a3 ⊢
  --> a3 : (∑ k ∈ range 34, if ty k = 0 then c.X ((pb (pl (pa k) (pc k) (po k * LL))) f) else 0) = …
  --> ⊢ mu * (ip f) f ≤ (kin f) f / 2 + ((∑ k ∈ range 34, pot (c.Vt (ty k)) ⇑((pb (pl (pa k) (pc k) (po k * LL))) f) - (4 * c.K)⁻¹ * nsum fun R => pot (fun x => (‖x - R‖ ^ 2 + d)⁻¹) ⇑f) + (∑ k ∈ range 30, c.X ((pb (plk k)) f) + c.qE f)) + ∑ x ∈ range n, (ip (lc NS (fun x_1 => U x_1 x) (Sy s (dbl (fam D))))) f * (ip (lc NS (fun x_1 => U x_1 x) (Sy s (dbl (fam D))))) f
  rw [a3] at a1
  linear_combination a1 + a2 + a7 + mul_le_mul_of_nonneg_left a6 (by positivity : 0 ≤ (4 * c.K)⁻¹) + mul_le_mul_of_nonneg_right hkk (kin_nonneg f)

theorem final (hK : KerOk c.nk c.kk c.vk c.lam) (h1 : c.Ok1) (h2 : c.Ok2) (h3 : c.Ok3) {mu T T' b : ℝ} (s1 : c.Sector 1 mu T) (s2 : c.Sector (-1) mu T')
    (hb : b ≤ NN ∧ b ≤ NN + (c.C + mu * 242 - 2 * (T + T'))) : Claim b := by
  obtain ⟨n, u, rfl, p1, q1⟩ := s1
  --> n : ℕ;  u : ℕ → Sw
  --> hb : b ≤ NN ∧ b ≤ NN + (c.C + mu * 242 - 2 * (∑ k ∈ range n, (ip (u k)) (u k) + T'))
  --> p1 : ∀ (k : ℕ), Par 1 (u k)
  --> q1 : ∀ (d : ℝ), 0 < d → ∀ (f : Sw), Par 1 f → mu * (ip f) f ≤ (kin f) f / 2 + c.Q d f + ∑ k ∈ range n, (ip (u k)) f * (ip (u k)) f
  obtain ⟨m, u', rfl, p2, q2⟩ := s2
  --> m : ℕ;  u' : ℕ → Sw
  --> hb : b ≤ NN ∧ b ≤ NN + (c.C + mu * 242 - 2 * (∑ k ∈ range n, (ip (u k)) (u k) + ∑ k ∈ range m, (ip (u' k)) (u' k)))
  --> p2 : ∀ (k : ℕ), Par (-1) (u' k)
  --> q2 : ∀ (d : ℝ), 0 < d → ∀ (f : Sw), Par (-1) f → mu * (ip f) f ≤ (kin f) f / 2 + c.Q d f + ∑ k ∈ range m, (ip (u' k)) f * (ip (u' k)) f
  have ⟨_, _, hR, hD, r1, r2, _⟩ := h1
  --> left✝¹ : 0 < c.sa ∧ 0 < c.nu ∧ 0 < c.tl;  left✝ : 0 ≤ c.z ∧ 0 < c.e2 ∧ 0 < c.K ∧ 1 ≤ c.e2 * c.r c.nr
  --> hR : RadOk c.nk (kw c.nu c.sa c.kk c.vk) (vw c.sa c.vk) c.nr c.r;  hD : DOk c.nd c.dd c.dc
  --> r1 : c.w (c.r c.nr ^ 2) + 1 / ES c.nd c.dd c.dc (c.r c.nr ^ 2) ≤ c.e1
  --> r2 : ∀ i < c.nr, c.wee (c.r i ^ 2) * c.r (i + 1) ≤ 1
  --> right✝ : ∀ t < 3, (∀ p < c.nU t, Soft c.sa (c.gU t p)) ∧ (∀ p < c.nW t, c.ow t p < 3 ∧ 0 < c.aW t p) ∧ ∀ j < 3, NucOk c.nk (kw c.nu c.sa c.kk c.vk) (vw c.sa c.vk) c.nr c.r c.z c.e2 c.K (Zn t j) (c.nW t) (c.cWj t j) (c.aW t)
  rw [Claim, TotalEnergyAtLeast, NN_eq]
  --> ⊢ EnergyAtLeast 242 121 (alkane 30) (b - NN)
  refine reduce (w := c.wee) (by linarith [hb.1]) alkane_pos ((Bd.add ⟨by unfold w ES; fun_prop, c.w 0, ES_nonneg hR.1 _, fun y => by
    --> y : Space × Space  ⊢ |c.w (‖y.1 - y.2‖ ^ 2)| ≤ c.w 0
    exact (abs_of_nonneg (ES_nonneg hR.1 _)).le.trans (ES_anti hR.1 (sq_nonneg _))⟩ hD.bd).sub (.const _))
    (fun s hs => sub_le_iff_le_add.2 (rad_ee hR hD r1 r2 hs)) fun d hd Ψ slc an t T ht hT => ?_
  --> d : ℝ;  hd : 0 < d;  Ψ : V (Fin 242);  slc : Slc Ψ;  an : Anti (spin 121) Ψ;  t : ℝ
  --> ht : Has Ψ (fun f => (kin f) f) t
  --> hT : Int (fun x => Wd c.wee (fun y => nucf (alkane 30) fun R => reg d ‖y - R‖) x * (Ψ x * Ψ x)) T
  --> ⊢ (b - NN) * (B Ψ) Ψ ≤ t / 2 + T
  refine le_trans (mul_le_mul_of_nonneg_right ?_ (B_nonneg _)) (combine (fun b y => ?_) (many hK h1 h2 h3 hd) ⟨p1, q1 d hd⟩ ⟨p2, q2 d hd⟩ Ψ slc an t T ht hT)
  --> ⊢ b - NN ≤ c.C + mu * ↑242 - 2 * (∑ k ∈ range n, (ip (u k)) (u k) + ∑ k ∈ range m, (ip (u' k)) (u' k))
  · push_cast; /-> ⊢ b - NN ≤ c.C + mu * 242 - 2 * (∑ k ∈ range n, (ip (u k)) (u k) + ∑ k ∈ range m, (ip (u' k)) (u' k)) -/ linarith [hb.2]
  --> hb : b✝ ≤ NN ∧ b✝ ≤ …;  b : ℕ;  y : Space
  --> ⊢ (nucf (alkane 30) fun R => reg d ‖(rot b) y - R‖) = nsum fun R => reg d ‖y - R‖
  · simp only [nucf_eq b, ← map_sub, LinearIsometryEquiv.norm_map]
end Cert

end

/-! ### The certificate -/
open Lean Elab Tactic in
/-- Closes the goal with a term whose type unfolds to the goal, and leaves that unfolding to the kernel. -/
elab "unfolds " t:term : tactic => withMainContext do (← getMainGoal).assign (← Term.withSynthesize (Term.elabTerm t none))

def cert : Cert := ⟨Numerics.nkW, Numerics.kkW, Numerics.vkW, Numerics.lamW, Numerics.sa, Numerics.nu, Numerics.nd, Numerics.dd, Numerics.dc, Numerics.tl, Numerics.eps1, Numerics.eps2, Numerics.zeta, Numerics.KK, Numerics.nr, Numerics.rr, Numerics.nU, Numerics.cU, Numerics.gU, Numerics.nW, Numerics.cW, Numerics.aW, Numerics.ow, Numerics.dP, Numerics.na, Numerics.nb, Numerics.nt, Numerics.ne, Numerics.aix, Numerics.bix, Numerics.GG, Numerics.CP, Numerics.E0, Numerics.MM, Numerics.ET, Numerics.gL0, Numerics.nE, Numerics.nF, Numerics.nI, Numerics.nZ, Numerics.fix, Numerics.pr1, Numerics.pr2, Numerics.pinv, Numerics.B0, Numerics.nB, Numerics.nS, Numerics.uu, Numerics.W0, Numerics.qq, Numerics.mm, Numerics.sg⟩
theorem basic (H : Facts) : 0 < cert.ne ∧ 0 ≤ Numerics.ca ∧ 0 < Numerics.dl ∧ 0 ≤ Numerics.kp ∧ 0 < cert.K ∧ Numerics.kp + 242 / cert.K ≤ 1 / 2 ∧ (∀ b < Numerics.npub, Pos (fam cert.d b)) ∧ ∀ b < cert.nb, cert.bx b < 2 * Numerics.npub := by unfolds H.2.2.2.2.2.1
theorem kerW (H : Facts) : KerOk Numerics.nkW Numerics.kkW Numerics.vkW Numerics.lamW := KerChk.ok (m := Numerics.mkW) (r := Numerics.rkW) (by unfolds H.1)
theorem ker0 (H : Facts) : KerOk Numerics.nk0 Numerics.kk0 Numerics.vk0 (Numerics.lam 0) := KerChk.ok (m := Numerics.mk0) (r := Numerics.rk0) (by unfolds H.2.2.2.2.2.2.2.2.2.2.2.2.1)
theorem ker1 (H : Facts) : KerOk Numerics.nk1 Numerics.kk1 Numerics.vk1 (Numerics.lam 1) := …  -- left out, as it's much like another proof
theorem ker2 (H : Facts) : KerOk Numerics.nk2 Numerics.kk2 Numerics.vk2 (Numerics.lam 2) := …  -- left out, as it's much like another proof
theorem px0 (H : Facts) : ∀ b < Numerics.npub, Numerics.px0 b < Numerics.nh0 ∧ Numerics.gL0 (Numerics.px0 b) = fam cert.d b := fun b h => by
  --> ⊢ Numerics.px0 b < Numerics.nh0 ∧ Numerics.gL0 (Numerics.px0 b) = fam cert.d b
  have k : ∀ b < Numerics.npub, Numerics.px0 b < Numerics.nh0 ∧ ∀ j < 7, Numerics.dL0 (Numerics.px0 b) j = Numerics.dP b j := by unfolds H.2.2.2.2.2.2.2.2.2.2.2.2.2.1
  exact ⟨(k b h).1, by unfolds cgs_congr (k b h).2⟩
theorem bumps0 (H : Facts) : Bumps 61 (cert.cV 0) (til Numerics.ca Numerics.cc (til Numerics.ca Numerics.cc (cert.gV 0))) 21 Numerics.hh0 Numerics.nu0 Numerics.gb0 Numerics.tb0 (Numerics.kp - Numerics.kone0) (Numerics.lam 0) :=
  and_assoc.1 ⟨by unfolds H.2.2.2.2.2.2.2.2.2.2.2.2.2.2.2.1, BoxOk.pos (nn := Numerics.nnA0) (bx := Numerics.bxA0) (ch := Numerics.chA0) (ax := Numerics.axA0) (R := Numerics.bRA0) (by unfolds H.2.2.2.2.2.2.2.2.2.2.2.2.2.2.2.2.1), BoxOk.pos (nn := Numerics.nnB0) (bx := Numerics.bxB0) (ch := Numerics.chB0) (ax := Numerics.axB0) (R := Numerics.bRB0) (by unfolds H.2.2.2.2.2.2.2.2.2.2.2.2.2.2.2.2.2.1)⟩
theorem px1 (H : Facts) : ∀ b < Numerics.npub, Numerics.px1 b < Numerics.nh1 ∧ Numerics.gL1 (Numerics.px1 b) = fam cert.d b := …  -- left out, as it's much like another proof
theorem bumps1 (H : Facts) : Bumps 28 (cert.cV 1) (til Numerics.ca Numerics.cc (til Numerics.ca Numerics.cc (cert.gV 1))) 7 Numerics.hh1 Numerics.nu1 Numerics.gb1 Numerics.tb1 (Numerics.kp - Numerics.kone1) (Numerics.lam 1) := …  -- left out, as it's much like another proof
theorem px2 (H : Facts) : ∀ b < Numerics.npub, Numerics.px2 b < Numerics.nh2 ∧ Numerics.gL2 (Numerics.px2 b) = fam cert.d b := …  -- left out, as it's much like another proof
theorem bumps2 (H : Facts) : Bumps 0 (cert.cV 2) (til Numerics.ca Numerics.cc (til Numerics.ca Numerics.cc (cert.gV 2))) 0 Numerics.hh2 Numerics.nu2 Numerics.gb2 Numerics.tb2 (Numerics.kp - Numerics.kone2) (Numerics.lam 2) := …  -- left out, as it's much like another proof
theorem ok1 (H : Facts) : cert.Ok1 := by unfolds H.2.1
theorem ok2 (H : Facts) : cert.Ok2 := by unfolds H.2.2.2.2.2.2.1
theorem ok3 (H : Facts) : cert.Ok3 := by unfolds H.2.2.2.2.2.2.2.2.2.2.1
theorem cut0E (H : Facts) : Cut 1 Numerics.ns0E Numerics.nh0 (til Numerics.ca Numerics.cc Numerics.gL0) := by unfolds H.2.2.2.2.2.2.2.2.2.2.2.2.2.2.2.2.2.2.1
theorem cum0E_0 (H : Facts) : Cum 1 Numerics.ns0E Numerics.nh0 (til Numerics.ca Numerics.cc Numerics.gL0) Numerics.EP0E (cert.cV 0) (til Numerics.ca Numerics.cc (til Numerics.ca Numerics.cc (cert.gV 0))) Numerics.hh0 0 0 Numerics.Q0E_0 := Cum.zero _ _ _ _ _ _ _ _
theorem cum0E_1 (H : Facts) : Cum 1 Numerics.ns0E Numerics.nh0 (til Numerics.ca Numerics.cc Numerics.gL0) Numerics.EP0E (cert.cV 0) (til Numerics.ca Numerics.cc (til Numerics.ca Numerics.cc (cert.gV 0))) Numerics.hh0 11 1 Numerics.Q0E_1 :=
  (cum0E_0 H).step (cut0E H) 11 Numerics.ng0E_0 Numerics.cx0E_0 1 Numerics.Lm0E_0 _ _ _ (by unfolds H.2.2.2.2.2.2.2.2.2.2.2.2.2.2.2.2.2.2.2.2.1) rfl rfl (by unfolds Eq.refl Numerics.Q0E_1)

-- Left out here: 20 repetitive declarations (cum0E_2, cum0E_3, cum0E_4, …, cum0E_21).
theorem extra0E (H : Facts) : Extra 1 Numerics.ns0E Numerics.nh0 Numerics.gL0 Numerics.EP0E Numerics.ca Numerics.cc (Numerics.hh0 21) cert.X Numerics.QX0E := by
  have hp : ProdOk cert.d Numerics.rP cert.na cert.nb Numerics.nprod Numerics.nt cert.ax cert.bx Numerics.prd Numerics.bk (fun k => cert.GA (Numerics.im1 k)) fun k => cert.CB (Numerics.im1 k) := by unfolds H.2.2.2.2.2.2.2.1
  unfolds (extra_ok (s := 1) (eps := Numerics.EP0E) (h := Numerics.hh0 21) (ng := Numerics.ng0EG) (cx := Numerics.cx0EG) (nF := cert.nF) (fx := cert.fx) (g := cert.g) (by norm_num) (basic H).2.1 (cut0E H) hp (px0 H)
    (by unfolds H.2.2.2.2.2.2.2.2.1) (basic H).2.2.2.2.2.2.2 (by unfolds H.2.2.2.2.2.2.2.2.2.2.2.1) (by unfolds H.2.2.2.2.2.2.2.2.2.2.2.2.2.2.2.2.2.2.2.2.2.2.2.2.2.2.2.2.2.2.2.2.2.2.2.2.2.2.2.2.2.1) (fun k b => 2 * cert.CP (Numerics.im1 k) b) Numerics.Lm0EG cert.nI cert.NP cert.Bc).congr (Y := cert.X) fun f hf => by
      --> f : Sw;  hf : Par 1 f
      --> ⊢ qP cert.nI cert.NP (vec cert.nF cert.Bc cert.g cert.fx) f + qY Numerics.nt (vec cert.nb (fun k b => 2 * cert.CP (Numerics.im1 k) b) (fam cert.d) cert.bx) (vec cert.na (fun k => cert.GA (Numerics.im1 k)) (fam cert.d) cert.ax) (vec cert.nb (fun k => cert.CB (Numerics.im1 k)) (fam cert.d) cert.bx) f = cert.X f
      rw [Cert.X, qY_half (K2 := cert.nt + cert.nt) (i2 := Numerics.im2) (iv := Numerics.imv) (pa := Numerics.mirA) (pb := Numerics.mirB) (by norm_num) hf (fun b h => ((ok2 H).1 b h).1) (ok2 H).2.1 (by unfolds H.2.2.2.2.2.2.2.2.2.1)]
theorem loc0E (H : Facts) : cert.Loc 1 Numerics.ca Numerics.cc Numerics.kp Numerics.npub 0 (Numerics.lam 0) Numerics.MP0E :=
  Cert.mkLoc (px0 H) (by unfolds local_ineq (np := Numerics.npub) (px := Numerics.px0) (M := Numerics.MP0E) (Z := Numerics.ZZ0E) (by norm_num) (cut0E H) (by unfolds H.2.2.2.2.2.2.2.2.2.2.2.2.2.2.1) (by unfolds H.2.2.2.2.2.2.2.2.2.2.2.2.2.2.2.2.2.2.2.1) (ker0 H) (cum0E_21 H) (bumps0 H) (extra0E H) (by unfolds H.2.2.2.2.2.2.2.2.2.2.2.2.2.2.2.2.2.2.2.2.2.2.2.2.2.2.2.2.2.2.2.2.2.2.2.2.2.2.2.2.2.2.1)) (X := cert.X) fun _ => (if_pos rfl).symm
theorem cut0O (H : Facts) : Cut (-1) Numerics.ns0O Numerics.nh0 (til Numerics.ca Numerics.cc Numerics.gL0) := by unfolds H.2.2.2.2.2.2.2.2.2.2.2.2.2.2.2.2.2.2.2.2.2.2.2.2.2.2.2.2.2.2.2.2.2.2.2.2.2.2.2.2.2.2.2.1
theorem cum0O_0 (H : Facts) : Cum (-1) Numerics.ns0O Numerics.nh0 (til Numerics.ca Numerics.cc Numerics.gL0) Numerics.EP0O (cert.cV 0) (til Numerics.ca Numerics.cc (til Numerics.ca Numerics.cc (cert.gV 0))) Numerics.hh0 0 0 Numerics.Q0O_0 := Cum.zero _ _ _ _ _ _ _ _
theorem cum0O_1 (H : Facts) : Cum (-1) Numerics.ns0O Numerics.nh0 (til Numerics.ca Numerics.cc Numerics.gL0) Numerics.EP0O (cert.cV 0) (til Numerics.ca Numerics.cc (til Numerics.ca Numerics.cc (cert.gV 0))) Numerics.hh0 11 1 Numerics.Q0O_1 :=
  (cum0O_0 H).step (cut0O H) 11 Numerics.ng0O_0 Numerics.cx0O_0 (-1) Numerics.Lm0O_0 _ _ _ (by unfolds H.2.2.2.2.2.2.2.2.2.2.2.2.2.2.2.2.2.2.2.2.2.2.2.2.2.2.2.2.2.2.2.2.2.2.2.2.2.2.2.2.2.2.2.2.2.1) rfl rfl (by unfolds Eq.refl Numerics.Q0O_1)

-- Left out here: 20 repetitive declarations (cum0O_2, cum0O_3, cum0O_4, …, cum0O_21).
theorem extra0O (H : Facts) : Extra (-1) Numerics.ns0O Numerics.nh0 Numerics.gL0 Numerics.EP0O Numerics.ca Numerics.cc (Numerics.hh0 21) cert.X Numerics.QX0O := by
  have hp : ProdOk cert.d Numerics.rP cert.na cert.nb Numerics.nprod Numerics.nt cert.ax cert.bx Numerics.prd Numerics.bk (fun k => cert.GA (Numerics.im1 k)) fun k => cert.CB (Numerics.im1 k) := by unfolds H.2.2.2.2.2.2.2.1
  unfolds (extra_ok (s := (-1)) (eps := Numerics.EP0O) (h := Numerics.hh0 21) (ng := Numerics.ng0OG) (cx := Numerics.cx0OG) (nF := cert.nF) (fx := cert.fx) (g := cert.g) (by norm_num) (basic H).2.1 (cut0O H) hp (px0 H)
    (by unfolds H.2.2.2.2.2.2.2.2.1) (basic H).2.2.2.2.2.2.2 (by unfolds H.2.2.2.2.2.2.2.2.2.2.2.1) (by unfolds H.2.2.2.2.2.2.2.2.2.2.2.2.2.2.2.2.2.2.2.2.2.2.2.2.2.2.2.2.2.2.2.2.2.2.2.2.2.2.2.2.2.2.2.2.2.2.2.2.2.2.2.2.2.2.2.2.2.2.2.2.2.2.2.2.2.2.1) (fun k b => 2 * cert.CP (Numerics.im1 k) b) Numerics.Lm0OG cert.nI cert.NP cert.Bc).congr (Y := cert.X) fun f hf => by
      --> f : Sw;  hf : Par (-1) f
      --> ⊢ qP cert.nI cert.NP (vec cert.nF cert.Bc cert.g cert.fx) f + qY Numerics.nt (vec cert.nb (fun k b => 2 * cert.CP (Numerics.im1 k) b) (fam cert.d) cert.bx) (vec cert.na (fun k => cert.GA (Numerics.im1 k)) (fam cert.d) cert.ax) (vec cert.nb (fun k => cert.CB (Numerics.im1 k)) (fam cert.d) cert.bx) f = cert.X f
      rw [Cert.X, qY_half (K2 := cert.nt + cert.nt) (i2 := Numerics.im2) (iv := Numerics.imv) (pa := Numerics.mirA) (pb := Numerics.mirB) (by norm_num) hf (fun b h => ((ok2 H).1 b h).1) (ok2 H).2.1 (by unfolds H.2.2.2.2.2.2.2.2.2.1)]
theorem loc0O (H : Facts) : cert.Loc (-1) Numerics.ca Numerics.cc Numerics.kp Numerics.npub 0 (Numerics.lam 0) Numerics.MP0O :=
  Cert.mkLoc (px0 H) (by unfolds local_ineq (np := Numerics.npub) (px := Numerics.px0) (M := Numerics.MP0O) (Z := Numerics.ZZ0O) (by norm_num) (cut0O H) (by unfolds H.2.2.2.2.2.2.2.2.2.2.2.2.2.2.1) (by unfolds H.2.2.2.2.2.2.2.2.2.2.2.2.2.2.2.2.2.2.2.2.2.2.2.2.2.2.2.2.2.2.2.2.2.2.2.2.2.2.2.2.2.2.2.2.1) (ker0 H) (cum0O_21 H) (bumps0 H) (extra0O H) (by unfolds H.2.2.2.2.2.2.2.2.2.2.2.2.2.2.2.2.2.2.2.2.2.2.2.2.2.2.2.2.2.2.2.2.2.2.2.2.2.2.2.2.2.2.2.2.2.2.2.2.2.2.2.2.2.2.2.2.2.2.2.2.2.2.2.2.2.2.2.1)) (X := cert.X) fun _ => (if_pos rfl).symm
theorem cut1E (H : Facts) : Cut 1 Numerics.ns1E Numerics.nh1 (til Numerics.ca Numerics.cc Numerics.gL1) := by unfolds H.2.2.2.2.2.2.2.2.2.2.2.2.2.2.2.2.2.2.2.2.2.2.2.2.2.2.2.2.2.2.2.2.2.2.2.2.2.2.2.2.2.2.2.2.2.2.2.2.2.2.2.2.2.2.2.2.2.2.2.2.2.2.2.2.2.2.2.2.2.2.2.2.2.2.1

-- Left out here: 8 repetitive declarations (cum1E_0, cum1E_1, cum1E_2, …, cum1E_7).
theorem loc1E (H : Facts) : cert.Loc 1 Numerics.ca Numerics.cc Numerics.kp Numerics.npub 1 (Numerics.lam 1) Numerics.MP1E :=
  Cert.mkLoc (px1 H) (by unfolds local_ineq (np := Numerics.npub) (px := Numerics.px1) (M := Numerics.MP1E) (Z := Numerics.ZZ1E) (by norm_num) (cut1E H) (by unfolds H.2.2.2.2.2.2.2.2.2.2.2.2.2.2.2.2.2.2.2.2.2.2.2.2.2.2.2.2.2.2.2.2.2.2.2.2.2.2.2.2.2.2.2.2.2.2.2.2.2.2.2.2.2.2.2.2.2.2.2.2.2.2.2.2.2.2.2.2.2.2.1) (by unfolds H.2.2.2.2.2.2.2.2.2.2.2.2.2.2.2.2.2.2.2.2.2.2.2.2.2.2.2.2.2.2.2.2.2.2.2.2.2.2.2.2.2.2.2.2.2.2.2.2.2.2.2.2.2.2.2.2.2.2.2.2.2.2.2.2.2.2.2.2.2.2.2.2.2.2.2.1) (ker1 H) (cum1E_7 H) (bumps1 H) (Extra.zero _ _ _ _ _ _ _ _) (by unfolds H.2.2.2.2.2.2.2.2.2.2.2.2.2.2.2.2.2.2.2.2.2.2.2.2.2.2.2.2.2.2.2.2.2.2.2.2.2.2.2.2.2.2.2.2.2.2.2.2.2.2.2.2.2.2.2.2.2.2.2.2.2.2.2.2.2.2.2.2.2.2.2.2.2.2.2.2.2.2.2.2.2.2.2.1)) (X := fun _ => 0) fun _ => (if_neg (by omega)).symm

-- Left out here: 10 repetitive declarations (cut1O, cum1O_0, cum1O_1, …, loc1O).
theorem cut2E (H : Facts) : Cut 1 Numerics.ns2E Numerics.nh2 (til Numerics.ca Numerics.cc Numerics.gL2) := by unfolds H.2.2.2.2.2.2.2.2.2.2.2.2.2.2.2.2.2.2.2.2.2.2.2.2.2.2.2.2.2.2.2.2.2.2.2.2.2.2.2.2.2.2.2.2.2.2.2.2.2.2.2.2.2.2.2.2.2.2.2.2.2.2.2.2.2.2.2.2.2.2.2.2.2.2.2.2.2.2.2.2.2.2.2.2.2.2.2.2.2.2.2.2.2.2.2.2.2.2.2.2.1
theorem cum2E_0 (H : Facts) : Cum 1 Numerics.ns2E Numerics.nh2 (til Numerics.ca Numerics.cc Numerics.gL2) Numerics.EP2E (cert.cV 2) (til Numerics.ca Numerics.cc (til Numerics.ca Numerics.cc (cert.gV 2))) Numerics.hh2 0 0 Numerics.Q2E_0 := Cum.zero _ _ _ _ _ _ _ _
theorem loc2E (H : Facts) : cert.Loc 1 Numerics.ca Numerics.cc Numerics.kp Numerics.npub 2 (Numerics.lam 2) Numerics.MP2E := …  -- left out, as it's much like another proof
theorem cut2O (H : Facts) : Cut (-1) Numerics.ns2O Numerics.nh2 (til Numerics.ca Numerics.cc Numerics.gL2) := …  -- left out, as it's much like another proof
theorem cum2O_0 (H : Facts) : Cum (-1) Numerics.ns2O Numerics.nh2 (til Numerics.ca Numerics.cc Numerics.gL2) Numerics.EP2O (cert.cV 2) (til Numerics.ca Numerics.cc (til Numerics.ca Numerics.cc (cert.gV 2))) Numerics.hh2 0 0 Numerics.Q2O_0 := Cum.zero _ _ _ _ _ _ _ _
theorem loc2O (H : Facts) : cert.Loc (-1) Numerics.ca Numerics.cc Numerics.kp Numerics.npub 2 (Numerics.lam 2) Numerics.MP2O := …  -- left out, as it's much like another proof
theorem secE (H : Facts) : cert.Sector 1 Numerics.mu Numerics.TrE := by
  have pt : PartOk 34 po Numerics.ca Numerics.cc Numerics.dl Numerics.kp Numerics.mu fun k => Numerics.lam (ty k) := ⟨BoxOk.pos (nn := Numerics.nnP1) (bx := Numerics.bxP1) (ch := Numerics.chP1) (ax := Numerics.axP1) (R := Numerics.bRP1) (by unfolds H.2.2.1), BoxOk.pos (nn := Numerics.nnP2) (bx := Numerics.bxP2) (ch := Numerics.chP2) (ax := Numerics.axP2) (R := Numerics.bRP2) (by unfolds H.2.2.2.1)⟩
  have hl : ∀ t < 3, cert.Loc 1 Numerics.ca Numerics.cc Numerics.kp Numerics.npub t (Numerics.lam t) (Numerics.MTE t) := fun t h => by
    --> t : ℕ;  h : t < 3
    --> ⊢ cert.Loc 1 Numerics.ca Numerics.cc Numerics.kp Numerics.npub t (Numerics.lam t) (Numerics.MTE t)
    interval_cases t
    --> h : 0 < 3
    --> ⊢ cert.Loc 1 Numerics.ca Numerics.cc Numerics.kp Numerics.npub 0 (Numerics.lam 0) (Numerics.MTE 0)
    · unfolds loc0E H
    --> h : 1 < 3
    --> ⊢ cert.Loc 1 Numerics.ca Numerics.cc Numerics.kp Numerics.npub 1 (Numerics.lam 1) (Numerics.MTE 1)
    · unfolds loc1E H
    --> h : 2 < 3
    --> ⊢ cert.Loc 1 Numerics.ca Numerics.cc Numerics.kp Numerics.npub 2 (Numerics.lam 2) (Numerics.MTE 2)
    · unfolds loc2E H
  unfolds Cert.sector (N := Numerics.NG) (NS := Numerics.NGE) (D := Numerics.dG) (gx := Numerics.gx) (inv := Numerics.inv) (n := Numerics.nOE) (U := Numerics.UOE) (by norm_num) (basic H) pt (by unfolds H.2.2.2.2.1) (by unfolds H.2.2.2.2.2.2.2.2.2.2.2.2.2.2.2.2.2.2.2.2.2.2.2.2.2.2.2.2.2.2.2.2.2.2.2.2.2.2.2.2.2.2.2.2.2.2.2.2.2.2.2.2.2.2.2.2.2.2.2.2.2.2.2.2.2.2.2.2.2.2.2.2.2.2.2.2.2.2.2.2.2.2.2.2.2.2.2.2.2.2.2.2.2.2.2.2.2.2.2.2.2.2.2.2.2.2.1) hl (by unfolds H.2.2.2.2.2.2.2.2.2.2.2.2.2.2.2.2.2.2.2.2.2.2.2.2.2.2.2.2.2.2.2.2.2.2.2.2.2.2.2.2.2.2.2.2.2.2.2.2.2.2.2.2.2.2.2.2.2.2.2.2.2.2.2.2.2.2.2.2.2.2.2.2.2.2.2.2.2.2.2.2.2.2.2.2.2.2.2.2.2.2.2.2.2.2.2.2.2.2.2.2.2.2.2.2.2.2.2.1)
theorem secO (H : Facts) : cert.Sector (-1) Numerics.mu Numerics.TrO := by
  have pt : PartOk 34 po Numerics.ca Numerics.cc Numerics.dl Numerics.kp Numerics.mu fun k => Numerics.lam (ty k) := ⟨BoxOk.pos (nn := Numerics.nnP1) (bx := Numerics.bxP1) (ch := Numerics.chP1) (ax := Numerics.axP1) (R := Numerics.bRP1) (by unfolds H.2.2.1), BoxOk.pos (nn := Numerics.nnP2) (bx := Numerics.bxP2) (ch := Numerics.chP2) (ax := Numerics.axP2) (R := Numerics.bRP2) (by unfolds H.2.2.2.1)⟩
  have hl : ∀ t < 3, cert.Loc (-1) Numerics.ca Numerics.cc Numerics.kp Numerics.npub t (Numerics.lam t) (Numerics.MTO t) := fun t h => by
    --> t : ℕ;  h : t < 3
    --> ⊢ cert.Loc (-1) Numerics.ca Numerics.cc Numerics.kp Numerics.npub t (Numerics.lam t) (Numerics.MTO t)
    interval_cases t
    --> h : 0 < 3
    --> ⊢ cert.Loc (-1) Numerics.ca Numerics.cc Numerics.kp Numerics.npub 0 (Numerics.lam 0) (Numerics.MTO 0)
    · unfolds loc0O H
    --> h : 1 < 3
    --> ⊢ cert.Loc (-1) Numerics.ca Numerics.cc Numerics.kp Numerics.npub 1 (Numerics.lam 1) (Numerics.MTO 1)
    · unfolds loc1O H
    --> h : 2 < 3
    --> ⊢ cert.Loc (-1) Numerics.ca Numerics.cc Numerics.kp Numerics.npub 2 (Numerics.lam 2) (Numerics.MTO 2)
    · unfolds loc2O H
  unfolds Cert.sector (N := Numerics.NG) (NS := Numerics.NGO) (D := Numerics.dG) (gx := Numerics.gx) (inv := Numerics.inv) (n := Numerics.nOO) (U := Numerics.UOO) (by norm_num) (basic H) pt (by unfolds H.2.2.2.2.1) (by unfolds H.2.2.2.2.2.2.2.2.2.2.2.2.2.2.2.2.2.2.2.2.2.2.2.2.2.2.2.2.2.2.2.2.2.2.2.2.2.2.2.2.2.2.2.2.2.2.2.2.2.2.2.2.2.2.2.2.2.2.2.2.2.2.2.2.2.2.2.2.2.2.2.2.2.2.2.2.2.2.2.2.2.2.2.2.2.2.2.2.2.2.2.2.2.2.2.2.2.2.2.2.2.2.2.2.2.2.2.2.1) hl (by unfolds H.2.2.2.2.2.2.2.2.2.2.2.2.2.2.2.2.2.2.2.2.2.2.2.2.2.2.2.2.2.2.2.2.2.2.2.2.2.2.2.2.2.2.2.2.2.2.2.2.2.2.2.2.2.2.2.2.2.2.2.2.2.2.2.2.2.2.2.2.2.2.2.2.2.2.2.2.2.2.2.2.2.2.2.2.2.2.2.2.2.2.2.2.2.2.2.2.2.2.2.2.2.2.2.2.2.2.2.2.2.1)
theorem result (H : Facts) : Claim (-1210.806) := Cert.final (c := cert) (kerW H) (ok1 H) (ok2 H) (ok3 H) (secE H) (secO H) (by unfolds H.2.2.2.2.2.2.2.2.2.2.2.2.2.2.2.2.2.2.2.2.2.2.2.2.2.2.2.2.2.2.2.2.2.2.2.2.2.2.2.2.2.2.2.2.2.2.2.2.2.2.2.2.2.2.2.2.2.2.2.2.2.2.2.2.2.2.2.2.2.2.2.2.2.2.2.2.2.2.2.2.2.2.2.2.2.2.2.2.2.2.2.2.2.2.2.2.2.2.2.2.2.2.2.2.2.2.2.2.2.2.1)

end LB
end

theorem main : Facts → Claim (-1210.806) :=
  LB.result
```
